# The static structure factor in the jellium model of sodium: bounds proved in Lean

## Problem

I want rigorous lower and upper bounds on the static structure factor S(q) of the electrons in the ground state of the jellium model of sodium, which sets the total intensity that they scatter. It is averaged over directions at q = 0.8 per bohr, with a Gaussian resolution of σ = 0.2. So it is the mean of Σ sinc(qr) exp(−σ²r²/2) per electron, where r is the distance between two electrons, and the sum is over ordered pairs and includes each electron with itself. There is one electron for each cube of side 6.448 bohr, so the Wigner–Seitz radius is 4 bohr. The electrons are nonrelativistic, have spin 1/2 and repel as 1/r, and a rigid, uniform positive background makes the system neutral. The n³ electrons move in all of space, and the background fills n × n × n cells, in the limit of large n. Take the smallest value among the states whose energy per electron tends to the lowest possible.

## Result

The exact value is between 0.648411 and 1.160353. The bounds differ by 44% of the upper one.

## The claim in Lean 4

```lean
import Mathlib

open MeasureTheory

abbrev Space := EuclideanSpace ℝ (Fin 3)

/-- `ψ` is a normalised state of `N` electrons, of which the first `up` have spin up. -/
def IsState (N up : ℕ) (ψ : (Fin N → Space) → ℝ) : Prop :=
  ContDiff ℝ (⊤ : ℕ∞) ψ ∧ HasCompactSupport ψ ∧
    (∀ i j : Fin N, i ≠ j → (i.val < up ↔ j.val < up) → ∀ x, ψ (x ∘ Equiv.swap i j) = -ψ x) ∧
    ∫ x, ψ x ^ 2 = 1

noncomputable def kinetic {N : ℕ} (ψ : (Fin N → Space) → ℝ) : ℝ :=
  1 / 2 * ∫ x, ∑ i, ∑ k, fderiv ℝ ψ x (Pi.single i (EuclideanSpace.single k 1)) ^ 2

/-- The mean energy of `ψ`, if particles at `x` have the potential energy `V x`. -/
noncomputable def energy {N : ℕ} (V ψ : (Fin N → Space) → ℝ) : ℝ :=
  kinetic ψ + ∫ x, V x * ψ x ^ 2

/-- The edges of a cell, which has one electron and a unit of uniform positive charge. -/
noncomputable def edge : Fin 3 → Space :=
  ![!₂[6.448, 0, 0], !₂[0, 6.448, 0], !₂[0, 0, 6.448]]

/-- The electric potential at `r` of the positive charge in `n` cells along each edge. -/
noncomputable def background (n : ℕ) (r : Space) : ℝ :=
  ∫ t in Set.Icc (0 : Fin 3 → ℝ) (fun _ => n), 1 / ‖r - ∑ k, t k • edge k‖

/-- The Coulomb energy of electrons at `x` and of that positive charge. -/
noncomputable def coulomb {N : ℕ} (n : ℕ) (x : Fin N → Space) : ℝ :=
  (∑ i, ∑ j ∈ Finset.Iio i, 1 / ‖x i - x j‖) - (∑ i, background n (x i)) +
    (∫ t in Set.Icc (0 : Fin 3 → ℝ) (fun _ => n), background n (∑ k, t k • edge k)) / 2

/-- The mean of cos(q·r) over the directions of q, times the factor that sets the resolution. -/
noncomputable def interference (r : Space) : ℝ :=
  (∫ z in (-1)..1, ∫ θ in 0..2 * Real.pi,
    Real.cos (0.8 * (√(1 - z ^ 2) * (Real.cos θ * r 0 + Real.sin θ * r 1) + z * r 2))) /
    (4 * Real.pi) * Real.exp (-(0.2 * ‖r‖) ^ 2 / 2)

/-- The intensity that electrons at `x` scatter into the detector. -/
noncomputable def intensity {N : ℕ} (x : Fin N → Space) : ℝ :=
  ∑ i, ∑ j, interference (x i - x j)

/-- At every large enough size, the static structure factor is at least `bound`
in every state whose energy per particle is close enough to the lowest. -/
def Claim (bound : ℝ) : Prop :=
  ∃ ε : ℝ, 0 < ε ∧ ∀ᶠ n : ℕ in Filter.atTop, ∀ ψ, IsState (n ^ 3) (n ^ 3 / 2) ψ →
    (∀ φ, IsState (n ^ 3) (n ^ 3 / 2) φ →
      energy (coulomb n) ψ ≤ energy (coulomb n) φ + ε * n ^ 3) →
    n ^ 3 * bound ≤ ∫ x, intensity x * ψ x ^ 2
```

## Numerical facts

These assertions were checked in ball arithmetic. The proof assumes them, as the proposition `Facts` about exact real numbers, with their definitions in the namespace `Numerics`. A body of `...` stands for an array in the certificate.

```python
bits = 128
# Two certificates: s = 0 for the lower bound and s = 1 for the upper bound.
# Each has three sums of squares: u = 3s (anticommutators of cubic operators), 3s+1 (density and
# current fluctuations) and 3s+2 (positivity of the pair density matrix).
def na(u: Nat) -> Nat: ...
def nb(u: Nat) -> Nat: ...
def nmax() -> Nat: ...
def rank() -> Nat: ...
def al(u: Nat, i: Nat) -> Real: ...
def be(u: Nat, i: Nat, k: Nat) -> Real: ...
def Lf(u: Nat, c: Nat, i: Nat, r: Nat) -> Real: ...
def row(t: Nat) -> Nat: ...
def col(t: Nat) -> Nat: ...
# 0: weight of H, 1: chemical potential, 2: scale of the current residual, 3: weight of omega,
# 4: bound on the squared residual, 5: a tiny slack, 6: the claimed bound times its sign.
def par(s: Nat, k: Nat) -> Real: ...
def ny(o: Nat) -> Nat: ...
def yz(s: Nat, o: Nat, i: Nat, k: Nat) -> Real: ...
def nom() -> Nat: ...
def om(i: Nat, k: Nat) -> Real: ...
def nq() -> Nat: ...
def tq(i: Nat) -> Real: ...
def niv(c: Nat) -> Nat: ...
def rv(i: Nat) -> Real: ...

rho = 1 / 6.448**3
eta = 1 / real(8192)
def G3(s: Real) -> Real:
    return pi / s * sqrt(pi / s)
def tri(n: Nat) -> Nat:
    return n * (n + 1) // 2
@table(6, 4, 4, nmax(), nmax())
def X(u: Nat, c: Nat, d: Nat, i: Nat, j: Nat) -> Real:
    return sum(Lf(u, c, i, r) * Lf(u, d, j, r) for r in range(rank()))

# Convolution of two correlated Gaussians.
def ks(u: Nat, m: Nat, n: Nat) -> Real:
    return be(u, m, 2) + be(u, n, 2) + (be(u, m, 0) + be(u, n, 0))
def kx(u: Nat, m: Nat, n: Nat) -> Real:
    return be(u, m, 2) * (be(u, m, 0) + be(u, n, 0)) / ks(u, m, n) + be(u, m, 1)
def UC(u: Nat, m: Nat, n: Nat) -> Real:
    return G3(ks(u, m, n)) * G3(kx(u, m, n) + kx(u, n, m))
def UA(u: Nat, m: Nat, n: Nat) -> Real:
    return kx(u, m, n) * kx(u, n, m) / (kx(u, m, n) + kx(u, n, m)) + be(u, m, 2) * be(u, n, 2) / ks(u, m, n)
def I2(A: Real, B: Real, C: Real) -> Real:
    return G3(A + C) * G3(B + A * C / (A + C))
assert all(all(0 < al(u, i) for i in range(na(u))) and all(
    0 < be(u, m, 0) + be(u, m, 2) and 0 < be(u, m, 0) + be(u, m, 1)
    and 0 < be(u, m, 0) * be(u, m, 1) + (be(u, m, 0) + be(u, m, 1)) * be(u, m, 2)
    and all(0 < kx(u, m, n) + kx(u, n, m) and 0 < UA(u, m, n) for n in range(nb(u)))
    and all(row(tri(m) + n) == m and col(tri(m) + n) == n for n in range(m + 1)) for m in range(nb(u))) for u in range(6))

# A term of the residual: a Gaussian exp(-e) times the scalar f0 + fq Q and the vector Q w + l.
def pk(ex: Real, ey: Real, es: Real, v1: Real, v2: Real, u1: Real, u2: Real, f0: Real, fq: Real, w1: Real, w2: Real, l1: Real, l2: Real, k: Nat) -> Real:
    return (ex + es if k == 0 else ey + es if k == 1 else -2 * es if k == 2 else v1 * u1 if k == 3 else v2 * u2 if k == 4 else
            v1 * u2 + v2 * u1 if k == 5 else f0 if k == 6 else fq if k == 7 else w1 if k == 8 else w2 if k == 9 else l1 if k == 10 else l2)
def t0(ex: Real, ey: Real, es: Real, f: Real, k: Nat) -> Real:
    return pk(ex, ey, es, 0, 0, 0, 0, f, 0, 0, 0, 0, 0, k)
# The integral over z of such a term, with vectors v0 z + v1 x + v2 x' and so on.
def tz(a: Real, b: Real, c: Real, ex: Real, ey: Real, es: Real, v0: Real, v1: Real, v2: Real, u0: Real, u1: Real, u2: Real,
       f0: Real, fq: Real, w0: Real, w1: Real, w2: Real, l0: Real, l1: Real, l2: Real, k: Nat) -> Real:
    s = a + b + c
    h = 1 / (2 * s)
    g = G3(s)
    p = a / s
    q = b / s
    V1 = v1 + v0 * p
    V2 = v2 + v0 * q
    U1 = u1 + u0 * p
    U2 = u2 + u0 * q
    W1 = w1 + w0 * p
    W2 = w2 + w0 * q
    return pk(a * c / s + ex, b * c / s + ey, a * b / s + es, V1, V2, U1, U2, g * (f0 + fq * 3 * h * v0 * u0), g * fq, g * W1, g * W2,
              g * (l1 + l0 * p + h * (3 * v0 * u0 * W1 + w0 * (u0 * V1 + v0 * U1))), g * (l2 + l0 * q + h * (3 * v0 * u0 * W2 + w0 * (u0 * V2 + v0 * U2))), k)
def t1(D: Real, E: Real, F: Real, A: Real, B: Real, C: Real, bb: Real, bc: Real, cb: Real, cc: Real, k: Nat) -> Real:
    p = 2 * bc - 6 * cc * (E + F)
    q = 4 * cc * C
    return tz(D, E + A, B, 0, C, F, -E, -F, E + F, -2 * E - 4 * A, -2 * F, 2 * (E + F) + 4 * (A + C), 3 * cb * (E + F) - bb, -cb,
              -2 * cc * B, 0, -2 * cc * C, -p * B - q * E, -q * F, q * (E + F) - p * C, k)
def t2(D: Real, E: Real, F: Real, A: Real, B: Real, C: Real, cb: Real, cc: Real, dc: Real, k: Nat) -> Real:
    p = 4 * cc * (B + C)
    q = 4 * dc * (E + F)
    return tz(D, A, E + B, F, C, 0, -E, -F, 0, -B, 0, -C, 0, -4 * cb, 8 * (dc * E - cc * B), 8 * dc * F, -8 * cc * C, p * E - q * B, p * F, -q * C, k)
def wt(m: Nat, n: Nat) -> Real:
    return 1 / 2 if m == n else 1
def f1(u: Nat, m: Nat, n: Nat, k: Nat) -> Real:
    return t0(al(u, m) + be(u, n, 0), be(u, n, 1), be(u, n, 2), X(u, 0, 2, m, n), k)
def f2(u: Nat, m: Nat, n: Nat, k: Nat) -> Real:
    return t0(kx(u, m, n), kx(u, n, m), be(u, m, 2) * be(u, n, 2) / ks(u, m, n), wt(m, n) * (X(u, 2, 2, m, n) * G3(ks(u, m, n))), k)
def f3(u: Nat, m: Nat, n: Nat, k: Nat) -> Real:
    return t1(al(u, m), 0, 0, be(u, n, 0), be(u, n, 1), be(u, n, 2), X(u, 1, 2, m, n) - X(u, 0, 2, m, n), X(u, 1, 3, m, n) - X(u, 0, 3, m, n), 0, 0, k)
def f4(u: Nat, m: Nat, n: Nat, k: Nat) -> Real:
    return t1(be(u, m, 0), be(u, m, 1), be(u, m, 2), be(u, n, 0), be(u, n, 1), be(u, n, 2), X(u, 2, 2, m, n), X(u, 2, 3, m, n), X(u, 3, 2, m, n), X(u, 3, 3, m, n), k)
def f5(u: Nat, m: Nat, n: Nat, k: Nat) -> Real:
    return t2(be(u, m, 0), be(u, m, 1), be(u, m, 2), be(u, n, 0), be(u, n, 1), be(u, n, 2), wt(m, n) * (X(u, 3, 2, m, n) + X(u, 3, 2, n, m)), wt(m, n) * X(u, 3, 3, m, n), wt(m, n) * X(u, 3, 3, n, m), k)
def nP(u: Nat) -> Nat:
    return na(u) * nb(u) + tri(nb(u))
def nT(u: Nat) -> Nat:
    return na(u) * nb(u) + (nb(u) * nb(u) + tri(nb(u)))
def rawP(u: Nat, i: Nat, k: Nat) -> Real:
    j = i - na(u) * nb(u)
    return f1(u, i // nb(u), i % nb(u), k) if i < na(u) * nb(u) else f2(u, row(j), col(j), k)
def rawT(u: Nat, i: Nat, k: Nat) -> Real:
    j = i - na(u) * nb(u)
    l = j - nb(u) * nb(u)
    return f3(u, i // nb(u), i % nb(u), k) if i < na(u) * nb(u) else f4(u, j // nb(u), j % nb(u), k) if j < nb(u) * nb(u) else f5(u, row(l), col(l), k)
def nR(s: Nat) -> Nat:
    return nP(3 * s + 2) + nT(3 * s)
def raw(s: Nat, i: Nat, k: Nat) -> Real:
    return rawP(3 * s + 2, i, k) if i < nP(3 * s + 2) else rawT(3 * s, i - nP(3 * s + 2), k)
def flp(k: Nat) -> Nat:
    return k + 1 if k == 0 or k == 3 or k == 8 or k == 10 else k - 1 if k == 1 or k == 4 or k == 9 or k == 11 else k
@table(2, 2, nR(0), 15)
def TT(s: Nat, o: Nat, i: Nat, k: Nat) -> Real:
    x = raw(s, i, k if o == 0 else flp(k))
    return (x - eta / 2 if k < 2 else x if k < 8 else par(s, 2) * (x if o == 0 else -x) if k < 12 else
            raw(s, i, 2) / 2 if k == 12 else raw(s, i, 5) / 2 if k == 13 else raw(s, i, 6) / 3)

# Weighted overlaps of two terms.
k1 = real(1)
k5 = real(5)
k7 = real(7)
wa = real(65025)
wb = real(130560)
wc = real(65536)
eta1 = 2 * eta
eta2 = 2 * eta * eta
def ho(d: Real, p: Real, q: Real, w: Real, a: Real, b: Real, c: Real, pq: Real, f: Real) -> Real:
    i = k1 / d
    return (((w * (p * q * i * k7 - pq) + p * a + q * b) * i * k5 + c) * i + f) * i * sqrt(i)
def ov(e0: Real, e1: Real, e2: Real, eh: Real, p0: Real, p1: Real, p2: Real, ph: Real, f: Real, fq: Real, v1: Real, v2: Real, l1: Real, l2: Real,
       q0: Real, q1: Real, q2: Real, qh: Real, g: Real, gq: Real, u1: Real, u2: Real, m1: Real, m2: Real, ff: Real) -> Real:
    x = fq * gq
    y = fq * g
    z = f * gq
    w0 = v1 * u1
    w1 = v2 * u2
    w2 = v1 * u2 + v2 * u1
    a0 = v1 * m1
    a1 = v2 * m2
    a2 = v1 * m2 + v2 * m1
    b0 = l1 * u1
    b1 = l2 * u2
    b2 = l1 * u2 + l2 * u1
    c0 = l1 * m1
    c1 = l2 * m2
    pq = p0 * q1 + p1 * q0 - ph * q2
    e = e0 * e1
    d = e + e - eh * e2
    p = e0 * p1 + e1 * p0 - eh * p2
    q = e0 * q1 + e1 * q0 - eh * q2
    w = e0 * w1 + e1 * w0 - eh * w2
    a = e0 * a1 + e1 * a0 - eh * a2 + x * q - (q0 * w1 + q1 * w0 - qh * w2)
    b = e0 * b1 + e1 * b0 - eh * b2 - (p0 * w1 + p1 * w0 - ph * w2)
    c = e0 * c1 + e1 * c0 - eh * (l1 * m2 + l2 * m1) + y * p + z * q - (p0 * a1 + p1 * a0 - ph * a2 + x * pq) - (q0 * b1 + q1 * b0 - qh * b2)
    D = eta1 * (e0 + e1)
    P = eta * (p0 + p1)
    Q = eta * (q0 + q1)
    W = eta * (w0 + w1)
    A = eta * (a0 + a1) + x * Q
    B = eta * (b0 + b1)
    C = eta * (c0 + c1) + y * P + z * Q
    E = d + eta2
    return wa * ho(E + D, p + P, q + Q, w + W, a + A, b + B, c + C, pq, ff) - wb * ho(d, p, q, w, a, b, c, pq, ff) + wc * ho(E - D, p - P, q - Q, w - W, a - A, b - B, c - C, pq, ff)
def ho1(d: Real, c: Real, f: Real) -> Real:
    i = k1 / d
    return (c * i + f) * i * sqrt(i)
def ov1(e0: Real, e1: Real, e2: Real, eh: Real, p0: Real, p1: Real, p2: Real, f: Real, fq: Real) -> Real:
    e = e0 * e1
    d = e + e - eh * e2
    c = fq * (e0 * p1 + e1 * p0 - eh * p2)
    D = eta1 * (e0 + e1)
    C = fq * (eta * (p0 + p1))
    E = d + eta2
    return wa * ho1(E + D, c + C, f) - wb * ho1(d, c, f) + wc * ho1(E - D, c - C, f)
def ovF(s: Nat, o: Nat, i: Nat, j: Nat) -> Real:
    return ov(TT(s, 0, i, 0) + TT(s, o, j, 0), TT(s, 0, i, 1) + TT(s, o, j, 1), TT(s, 0, i, 2) + TT(s, o, j, 2), TT(s, 0, i, 12) + TT(s, o, j, 12),
              TT(s, 0, i, 3), TT(s, 0, i, 4), TT(s, 0, i, 5), TT(s, 0, i, 13), TT(s, 0, i, 6), TT(s, 0, i, 7), TT(s, 0, i, 8), TT(s, 0, i, 9), TT(s, 0, i, 10), TT(s, 0, i, 11),
              TT(s, o, j, 3), TT(s, o, j, 4), TT(s, o, j, 5), TT(s, o, j, 13), TT(s, o, j, 6), TT(s, o, j, 7), TT(s, o, j, 8), TT(s, o, j, 9), TT(s, o, j, 10), TT(s, o, j, 11),
              TT(s, 0, i, 14) * TT(s, o, j, 6))
def ovP(s: Nat, o: Nat, i: Nat, j: Nat) -> Real:
    return TT(s, o, j, 6) * ov1(TT(s, 0, i, 0) + TT(s, o, j, 0), TT(s, 0, i, 1) + TT(s, o, j, 1), TT(s, 0, i, 2) + TT(s, o, j, 2), TT(s, 0, i, 12) + TT(s, o, j, 12),
              TT(s, 0, i, 3), TT(s, 0, i, 4), TT(s, 0, i, 5), TT(s, 0, i, 14), TT(s, 0, i, 7))
def ovS(s: Nat, i: Nat, j: Nat) -> Real:
    return ovP(s, 0, i, j) + ovP(s, 1, i, j) if j < nP(3 * s + 2) else ovF(s, 0, i, j) + ovF(s, 1, i, j)

# Terms of functions of one variable: c r^m exp(-a r²), where m = 5 stands for sin(0.8 r).
def tm(c: Real, a: Real, m: Real, k: Nat) -> Real:
    return c if k == 0 else a if k == 1 else m
# One-body kernels (o0 + o1 r² + o2 r⁴) exp(-o3 r²).
def oe(D: Real, E: Real, F: Real, A: Real, B: Real, C: Real, bb: Real, bc: Real, cb: Real, cc: Real, k: Nat) -> Real:
    s = D + B + (E + A)
    h = 1 / (2 * s)
    m = (D + B) / s
    v = -E * m - F
    w = D * (1 - m) + F
    V = B * (1 - m) + C
    W = -A * m - C
    p2 = 2 * E * E + 4 * E * A
    p1 = -4 * (E * v + E * W + A * v)
    px = 2 * v * v + 4 * v * W
    p0 = 3 * h * p2 - 3 * (E + F)
    q2 = 2 * B * B + 4 * B * D
    q1 = -4 * (B * V + B * w + D * V)
    qx = 2 * V * V + 4 * V * w
    q0 = 3 * h * q2 - 3 * (B + C)
    return (G3(s) * (bb + cb * p0 + bc * q0 + cc * (p0 * q0 + 6 * h * h * p2 * q2 + 12 * F * C + 24 * h * (F * B * (E + A) + C * E * (D + B)))) if k == 0 else
            G3(s) * (cb * px + bc * qx + cc * (p0 * qx + px * q0 + h * p1 * q1 + 8 * (F * V * (v + W) + C * v * (w + V)))) if k == 1 else
            G3(s) * cc * px * qx if k == 2 else (D + B) * (E + A) / s + F + C)
def o1(u: Nat, m: Nat, n: Nat, k: Nat) -> Real:
    return oe(al(u, m), 0, 0, al(u, n), 0, 0, X(u, 0, 0, m, n) - X(u, 1, 1, m, n), 0, 0, 0, k)
def o2(u: Nat, m: Nat, n: Nat, k: Nat) -> Real:
    return oe(al(u, m), 0, 0, be(u, n, 0), be(u, n, 1), be(u, n, 2), -2 * X(u, 1, 2, m, n), -2 * X(u, 1, 3, m, n), 0, 0, k)
def o3(u: Nat, m: Nat, n: Nat, k: Nat) -> Real:
    return oe(be(u, m, 0), be(u, m, 1), be(u, m, 2), be(u, n, 0), be(u, n, 1), be(u, n, 2), -X(u, 2, 2, m, n), -X(u, 2, 3, m, n), -X(u, 3, 2, m, n), -X(u, 3, 3, m, n), k)
def nO(u: Nat) -> Nat:
    return na(u) * na(u) + (na(u) * nb(u) + nb(u) * nb(u))
def OL(u: Nat, i: Nat, k: Nat) -> Real:
    j = i - na(u) * na(u)
    l = j - na(u) * nb(u)
    return o1(u, i // na(u), i % na(u), k) if i < na(u) * na(u) else o2(u, j // nb(u), j % nb(u), k) if j < na(u) * nb(u) else o3(u, l // nb(u), l % nb(u), k)
def ft(c0: Real, c1: Real, c2: Real, a: Real, j: Nat, k: Nat) -> Real:
    return tm(-G3(a) * (c0 + 3 * c1 / (2 * a) + 15 * c2 / (4 * a**2) if j == 0 else -c1 / (4 * a**2) - 5 * c2 / (4 * a**3) if j == 1 else c2 / (16 * a**4)), 1 / (4 * a), 2 * j, k)
def nU(u: Nat) -> Nat:
    return nb(u) * nb(u)
def UL(u: Nat, c: Nat, i: Nat, k: Nat) -> Real:
    return tm(X(u, c, c, i // nb(u), i % nb(u)) * UC(u, i // nb(u), i % nb(u)), UA(u, i // nb(u), i % nb(u)), 0, k)
def nV(s: Nat) -> Nat:
    return nU(3 * s) + nU(3 * s + 1)
def VL(s: Nat, c: Nat, i: Nat, k: Nat) -> Real:
    return UL(3 * s, c, i, k) if i < nU(3 * s) else UL(3 * s + 1, c, i - nU(3 * s), k)
# The weight of the second frequency moment, and those of the third (o = 0) and the first (o = 1).
def nC(s: Nat) -> Nat:
    return 1 + nV(s)
def CL(s: Nat, i: Nat, k: Nat) -> Real:
    return tm(par(s, 5), 3, 0, k) if i < 1 else VL(s, 3, i - 1, k)
def smo(y: Real, t: Real, c: Real, a: Real, k: Nat) -> Real:
    b = a / (1 + 4 * a * t)
    return tm(y * c * G3(a) / G3(b), b, 0, k)
def ZL(s: Nat, o: Nat, i: Nat, k: Nat) -> Real:
    return smo(yz(s, o, i // nC(s), 0), yz(s, o, i // nC(s), 1), CL(s, i % nC(s), 0), CL(s, i % nC(s), 1), k)
def sg1(s: Nat) -> Real:
    return 1 if s == 0 else -1
# A lower bound on erfc(0.01 r).
def QL(i: Nat, k: Nat) -> Real:
    a = tq(i) if i < nq() else tq(nq())
    return (tm(2 / sqrt(pi) * (tq(i + 1) - a), (a**2 + a * tq(i + 1) + tq(i + 1)**2) / 3, 1, k) if i < nq() else
            tm(1, a**2, 0, k) if i == nq() else tm(-(2 / sqrt(pi)) * a, a**2, 1, k))
def n0(s: Nat) -> Nat:
    return nq() + 2 + (1 + (nV(s) + (ny(0) * nC(s) + (na(3 * s + 2) * na(3 * s + 2) + nom()))))
def L0(s: Nat, i: Nat, k: Nat) -> Real:
    u = 3 * s + 2
    a = i - (nq() + 2)
    b = a - 1
    c = b - nV(s)
    d = c - ny(0) * nC(s)
    e = d - na(u) * na(u)
    return (tm(par(s, 0) / 2 * QL(i, 0), QL(i, 1), QL(i, 2), k) if i < nq() + 2 else
            tm(sg1(s) * 1.25, 0.02, 5, k) if a < 1 else
            tm(-2 * VL(s, 2, b, 0), VL(s, 2, b, 1), 1, k) if b < nV(s) else
            tm(-4 * (ZL(s, 0, c, 0) * ZL(s, 0, c, 1)**2), ZL(s, 0, c, 1), 0, k) if c < ny(0) * nC(s) else
            tm(-X(u, 0, 0, d // na(u), d % na(u)), al(u, d // na(u)) + al(u, d % na(u)), 1, k) if d < na(u) * na(u) else
            tm(-par(s, 3) * om(e, 0), om(e, 1), 1, k))
def zm(s: Nat, o: Nat, p: Nat) -> Real:
    return sum(ZL(s, o, i, 0) * ZL(s, o, i, 1)**p for i in range(ny(o) * nC(s)))
def kin(s: Nat) -> Real:
    return par(s, 0) - 60 * zm(s, 0, 2) - 2 * par(s, 4) / par(s, 3) / par(s, 2)**2
def n1(s: Nat) -> Nat:
    return 2 + nO(3 * s) * 3
def L1(s: Nat, i: Nat, k: Nat) -> Real:
    j = (i - 2) // 3
    return ((tm(kin(s) / 2, 0, 2, k) if i == 0 else tm(-par(s, 1), 0, 0, k)) if i < 2 else
            ft(OL(3 * s, j, 0), OL(3 * s, j, 1), OL(3 * s, j, 2), OL(3 * s, j, 3), (i - 2) % 3, k))
def L2(s: Nat, i: Nat, k: Nat) -> Real:
    return tm(CL(s, i, 0) * G3(CL(s, i, 1)), 1 / (4 * CL(s, i, 1)), 0, k)
def L3(s: Nat, i: Nat, k: Nat) -> Real:
    return tm(yz(s, 0, i // ny(1), 0) * yz(s, 1, i % ny(1), 0), yz(s, 0, i // ny(1), 1) + yz(s, 1, i % ny(1), 1), 0, k) if i < ny(0) * ny(1) else tm(-1, 0, 0, k)
def L4(a: Real, b: Real, t: Real, i: Nat, k: Nat) -> Real:
    return tm(om(i // 3, 0) * (a * wc if i % 3 == 0 else -a * wb if i % 3 == 1 else a * wa - b), om(i // 3, 1) - t * (2 - i % 3), 0, k) if i < nom() * 3 else tm(-1, 0, 0, k)
def nL(s: Nat, c: Nat) -> Nat:
    return n0(s) if c == 0 else n1(s) if c == 1 else nC(s) if c == 2 else ny(0) * ny(1) + 1 if c == 3 else nom() * 3 + 1
def LJ(s: Nat, c: Nat, i: Nat, k: Nat) -> Real:
    return L0(s, i, k) if c == 0 else L1(s, i, k) if c == 1 else L2(s, i, k) if c == 2 else L3(s, i, k) if c == 3 else L4(1, 0, 2 * eta, i, k) if c == 4 else L4(4, 2, eta, i, k)
@table(2, 6, n0(0), 3)
def LI(s: Nat, c: Nat, i: Nat, k: Nat) -> Real:
    return LJ(s, c, i, k) if i < nL(s, c) else 0
def tag(x: Real) -> Nat:
    return 0 if x == 0 else 1 if x == 1 else 2 if x == 2 else 4 if x == 4 else 5
@table(2, 6, n0(0))
def TG(s: Nat, c: Nat, i: Nat) -> Nat:
    return tag(LI(s, c, i, 2))
@table(2, 6, 25, n0(0))
def PW(s: Nat, c: Nat, k: Nat, i: Nat) -> Real:
    return LI(s, c, i, 1)**k
def phi(m: Nat, r: Real) -> Real:
    return r**m if m < 5 else sin(0.8 * r)
fac = 2 / factorial(24)
def rem(x: Real) -> Real:
    return x**24 * (fac if x < 12 else exp(x))
# Zero if the function (s, c) is shown to be nonnegative between a and b.
def bad(s: Nat, c: Nat, a: Real, b: Real) -> Nat:
    h = b**2 - a**2
    @table(nL(s, c))
    def E(i: Nat) -> Real:
        return LI(s, c, i, 0) * exp(-LI(s, c, i, 1) * a**2)
    @table(6, 24)
    def A(m: Nat, k: Nat) -> Real:
        return sum(E(i) * PW(s, c, k, i) if TG(s, c, i) == m else 0 for i in range(nL(s, c))) * ((-h)**k / factorial(k))
    def F(r: Real) -> Real:
        t = (r**2 - a**2) / h
        return sum(phi(m, r) * sum(A(m, k) * t**k for k in range(24)) for m in range(6))
    err = sum(abs(E(i)) * (b**TG(s, c, i) if TG(s, c, i) < 5 else 1) * rem(abs(LI(s, c, i, 1)) * h) for i in range(nL(s, c)))
    cur = sum(abs(A(m, k)) * (b**m if m < 5 else 1) * ((m / b if m < 5 else 1) + k * (2 * b / h))**2 for m in range(6) for k in range(24))
    d = (b - a) / 600
    return sum(0 if err + cur * d**2 / 2 <= F(a + j * d) else 1 for j in range(601))
def cst(u: Nat) -> Real:
    return 2 * (sum((X(u, 2, 2, m, n) + 6 * UA(u, m, n) * X(u, 3, 2, m, n)) * UC(u, m, n) for m in range(nb(u)) for n in range(nb(u)))
        + 2 * sum(X(u, 1, 2, m, n) * I2(al(u, m) + be(u, n, 0), be(u, n, 1), be(u, n, 2)) for m in range(na(u)) for n in range(nb(u)))
        + sum(X(u, 1, 1, m, n) * G3(al(u, m) + al(u, n)) for m in range(na(u)) for n in range(na(u))) / rho)
def far(s: Nat, c: Nat, i: Nat) -> Real:
    return rv(niv(c))**TG(s, c, i) * exp(-LI(s, c, i, 1) * rv(niv(c))**2)

assert 0.01 < tq(0) and all(tq(i) < tq(i + 1) for i in range(nq()))
assert rv(0) == 0 and all(1 < rv(niv(c)) and 0 < nL(s, c) and TG(s, c, 0) < 5
    and all(LI(s, c, 0, 1) <= LI(s, c, i + 1, 1) and real(TG(s, c, i + 1)) - TG(s, c, 0) <= 2 * (LI(s, c, i + 1, 1) - LI(s, c, 0, 1)) * rv(niv(c))**2 for i in range(nL(s, c) - 1))
    and sum((max(-LI(s, c, i + 1, 0), 0) if TG(s, c, i + 1) < 5 else abs(LI(s, c, i + 1, 0))) * far(s, c, i + 1) for i in range(nL(s, c) - 1)) <= LI(s, c, 0, 0) * far(s, c, 0)
    and all(0 <= rv(j) and rv(j) < rv(j + 1) and bad(s, c, rv(j), rv(j + 1)) == 0 for j in range(niv(c))) for s in range(2) for c in range(6))
assert all(0 < par(s, 0) and 0 < par(s, 2) and 0 < par(s, 3) and 0 < par(s, 5)
    and all(0 <= yz(s, 0, i, 0) for i in range(ny(0))) and all(0 < ZL(s, o, i, 1) for o in range(2) for i in range(ny(o) * nC(s)))
    and par(s, 6) < show(sg1(s) + par(s, 1) - par(s, 0) * (0.01 / sqrt(pi) + 5000 * rho * pi - 0.045481) - cst(3 * s) - cst(3 * s + 1)
        - 3 * zm(s, 1, 1) - 105 * zm(s, 0, 3) - 4 * pi * rho * zm(s, 0, 1) - par(s, 4) / par(s, 3) / 2) for s in range(2))
assert all(0 < zm(s, 0, 1) and all(0 < CL(s, i, 1) for i in range(nC(s))) and all(0 < OL(3 * s, i, 3) for i in range(nO(3 * s)))
    and all(0 < L0(s, i, 1) for i in range(n0(s))) for s in range(2)) and 0.648411 < par(0, 6) and -1.160353 < par(1, 6)
assert all(all(eta < raw(s, i, 0) and raw(s, i, 2)**2 < 4 * (raw(s, i, 0) - eta) * (raw(s, i, 1) - eta) for i in range(nR(s)))
    and show(12 * sqrt(2) * pi**3 * sum(ovS(s, i, i) + 2 * sum(ovS(s, i, j) for j in range(i)) for i in range(nR(s)))) < par(s, 4) for s in range(2))
```

The certificate's arrays, by value or by size: na = [16, 1, 14, 16, 1, 14]; nb = [80, 31, 88, 80, 31, 88]; nmax = 100; rank = 230; al: 6 × 100; be: 6 × 100 × 3; Lf: 6 × 4 × 100 × 230; row: 5050; col: 5050; par: 2 × 7; ny = [5, 10]; yz: 2 × 2 × 10 × 2; nom = 26; om: 26 × 2; nq = 9824; tq: 9825; niv = [313, 244, 222, 244, 313, 313]; rv: 321.

The calls to `show` printed:

```text
[0.6484115801229115971108400 +/- 1.57e-27]
[-1.160352912584404730077723 +/- 2.29e-25]
[1.417691011227247576593198e-7 +/- 1.81e-17]
[1.377633920340556858772315e-6 +/- 1.46e-17]
```

## Proof

Comments that start with `-->` or `/->` are Lean's own output: what is new in the first goal and its hypotheses before the next tactic, apart from very long entries. In them, … is a subterm that hasn't changed since that goal or hypothesis was last shown.

```lean
/-! Bounds on the structure factor of jellium. The energy is bounded above by a Hartree–Fock state (`hf`).
A sum-of-squares certificate (`cert`) combines anticommutators of cubic operators in the density and the
current (`T2`), positivity of the pair density matrix (`pcone`), and the inequality between the first three
frequency moments that holds in a ground state (`kkt3`). What is left over is bounded by `resid`. -/
noncomputable section
namespace J
open MeasureTheory Real Filter Topology Function Finset
open scoped RealInnerProductSpace
set_option autoImplicit false
set_option maxHeartbeats 250000
/-! Integrals with their values, polynomial bounds and rapid decay. -/
section
variable {P Q : Type} [MeasureSpace P] [MeasureSpace Q] {f g : P → ℝ} {a b : ℝ}
structure HI (f : P → ℝ) (a : ℝ) : Prop where
  int : Integrable f
  eq : ∫ x, f x = a
lemma HI.add (h : HI f a) (k : HI g b) : HI (fun x => f x + g x) (a+b) :=
  ⟨h.1.add k.1, by rw [integral_add h.1 k.1, h.2, k.2]⟩
lemma HI.sub (h : HI f a) (k : HI g b) : HI (fun x => f x - g x) (a-b) :=
  ⟨h.1.sub k.1, by rw [integral_sub h.1 k.1, h.2, k.2]⟩
lemma HI.mul (h : HI f a) (c : ℝ) : HI (fun x => c * f x) (c*a) :=
  ⟨h.1.const_mul c, by rw [integral_const_mul, h.2]⟩
lemma HI.mulr (h : HI f a) (c : ℝ) : HI (fun x => f x * c) (a*c) :=
  ⟨h.1.mul_const c, by rw [integral_mul_const, h.2]⟩
lemma HI.zero : HI (fun _ : P => 0) 0 := ⟨by simp, by simp⟩
lemma HI.sum {ι} (s : Finset ι) {f : ι → P → ℝ} {a : ι → ℝ} (h : ∀ i ∈ s, HI (f i) (a i)) :
    HI (fun x => ∑ i ∈ s, f i x) (∑ i ∈ s, a i) := …  -- left out, as it's much like another proof
lemma HI.cg (h : HI f a) (e : ∀ x, f x = g x) (e' : a = b) : HI g b := by
  rwa [← e', ← funext e]
lemma HI.le (h : HI f a) (k : HI g b) (e : ∀ x, f x ≤ g x) : a ≤ b :=
  h.2 ▸ k.2 ▸ integral_mono h.1 k.1 e
lemma HI.nn (h : HI f a) (e : ∀ x, 0 ≤ f x) : 0 ≤ a := HI.zero.le h e
lemma HI.uq (h : HI f a) (k : HI g b) (e : ∀ x, f x = g x) : a = b :=
  (h.cg e rfl).2.symm.trans k.2
lemma hi (h : Integrable f) : HI f (∫ x, f x) := ⟨h, rfl⟩
lemma HI.comp (h : HI f a) {T : Q → P} (m : MeasurePreserving T) : HI (fun x => f (T x)) a :=
  ⟨m.integrable_comp_of_integrable h.1, by
    rw [← h.2, ← m.map_eq, integral_map m.aemeasurable (m.map_eq ▸ h.1.1)]⟩
lemma icg (e : ∀ x, f x = g x) {μ : Measure P} : ∫ x, f x ∂μ = ∫ x, g x ∂μ := by simp only [e]
lemma exI (P : Type) [MeasureSpace P] : ∃ I : (P → ℝ) →ₗ[ℝ] ℝ, ∀ f, Integrable f → I f = ∫ x, f x := by
  let S : Submodule ℝ (P → ℝ) := ⟨⟨⟨{f | Integrable f volume}, fun h k => Integrable.add (μ := volume) h k⟩, integrable_zero _ _ _⟩, fun c _ h => Integrable.smul (μ := volume) c h⟩
  obtain ⟨I, h⟩ := LinearMap.exists_extend (p := S) (V' := ℝ) ⟨⟨fun f => ∫ x, f.1 x, fun f g => integral_add f.2 g.2⟩, fun c f => integral_smul c f.1⟩
  exact ⟨I, fun f hf => LinearMap.congr_fun h ⟨f, hf⟩⟩
/-- A linear extension of the integral to all functions. -/
def II (f : P → ℝ) : ℝ := (exI P).choose f
lemma II_eq (h : Integrable f) : II f = ∫ x, f x := (exI P).choose_spec f h
lemma hI (h : Integrable f) : HI f (II f) := ⟨h, (II_eq h).symm⟩
lemma HI.ii (h : HI f a) : II f = a := (II_eq h.1).trans h.2
lemma II_add (f g : P → ℝ) : II (fun x => f x + g x) = II f + II g := map_add _ f g
lemma II_sub (f g : P → ℝ) : II (fun x => f x - g x) = II f - II g := map_sub _ f g
lemma II_mul (c : ℝ) (g : P → ℝ) : II (fun x => c * g x) = c * II g := map_smul (exI P).choose c g
lemma II_sum {ι} (s : Finset ι) (f : ι → P → ℝ) : II (fun x => ∑ i ∈ s, f i x) = ∑ i ∈ s, II (f i) := by
  rw [← Finset.sum_fn]; /-> ⊢ II (∑ c ∈ s, f c) = ∑ i ∈ s, II (f i) -/ exact map_sum _ f s
attribute [irreducible] II
lemma Icg (e : ∀ x, f x = g x) : II f = II g := by rw [funext e]
variable [SigmaFinite (volume : Measure P)] [SigmaFinite (volume : Measure Q)]
lemma HI.prod {g : Q → ℝ} (h : HI f a) (k : HI g b) : HI (fun p : P × Q => f p.1 * g p.2) (a*b) :=
  ⟨h.1.mul_prod k.1, by rw [← h.2, ← k.2]; exact integral_prod_mul f g⟩
lemma HI.fst {F : P × Q → ℝ} (h : HI F a) : HI (fun x => ∫ y, F (x,y)) a :=
  ⟨h.1.integral_prod_left, (integral_prod F h.1).symm.trans h.2⟩
lemma HI.snd {F : P × Q → ℝ} (h : HI F a) : HI (fun y => ∫ x, F (x,y)) a :=
  ⟨h.1.integral_prod_right, (integral_prod_symm F h.1).symm.trans h.2⟩
end
section
variable {E F G : Type} [NormedAddCommGroup E] [NormedAddCommGroup F] [NormedAddCommGroup G]
@[fun_prop] structure Pol (f : E → F) : Prop where
  c : Continuous f
  b : ∃ C n, 0 ≤ C ∧ ∀ x, ‖f x‖ ≤ C * (1+‖x‖)^(n:ℕ)
lemma pol_lin {f : E → F} (h : Continuous f) (k : ∀ x, ‖f x‖ ≤ ‖x‖) : Pol f :=
  ⟨h, 1, 1, by simp, fun x => by linarith [k x]⟩
lemma pol_bd {f : E → F} (h : Continuous f) (C) (k : ∀ x, ‖f x‖ ≤ C) : Pol f :=
  ⟨h, C, 0, (norm_nonneg _).trans (k 0), by simpa⟩
@[fun_prop] lemma Pol.id : Pol (fun x : E => x) := pol_lin (by fun_prop) (by simp)
@[fun_prop] lemma Pol.const (c : F) : Pol (fun _ : E => c) := pol_bd (by fun_prop) _ fun _ => le_rfl
lemma one_le_w (x : E) (n : ℕ) : 1 ≤ (1+‖x‖)^n := one_le_pow₀ (by simp)
@[fun_prop] lemma Pol.comp {g : F → G} {f : E → F} (h : Pol g) (k : Pol f) : Pol (fun x => g (f x)) := by
  obtain ⟨c, C, n, p, h⟩ := h; obtain ⟨d, D, m, q, k⟩ := k
  --> c : Continuous[PseudoMetricSpace.toUniformSpace.toTopologicalSpace, PseudoMetricSpace.toUniformSpace.toTopologicalSpace] g
  --> C : ℝ;  n : ℕ;  p : 0 ≤ C;  h : ∀ (x : F), ‖g x‖ ≤ C * (1 + ‖x‖) ^ n
  --> d : Continuous[PseudoMetricSpace.toUniformSpace.toTopologicalSpace, PseudoMetricSpace.toUniformSpace.toTopologicalSpace] f
  --> D : ℝ;  m : ℕ;  q : 0 ≤ D;  k : ∀ (x : E), ‖f x‖ ≤ D * (1 + ‖x‖) ^ m
  refine ⟨c.comp d, C*(1+D)^n, m*n, by positivity, fun x => (h _).trans ?_⟩
  --> x : E  ⊢ C * (1 + ‖f x‖) ^ n ≤ C * (1 + D) ^ n * (1 + ‖x‖) ^ (m * n)
  rw [pow_mul, mul_assoc, ← mul_pow]; gcongr; /-> ⊢ 1 + ‖f x‖ ≤ (1 + D) * (1 + ‖x‖) ^ m -/ linarith [k x, one_le_w x m]
lemma Pol.two {H : Type} [NormedAddCommGroup H] {g : E → G} {f : E → F} {u : E → H} (h : Pol f) (k : Pol g) (c : Continuous u)
    (e : ∀ x, ‖u x‖ ≤ ‖f x‖ + ‖g x‖) : Pol u := by
  obtain ⟨_, C, n, p, h⟩ := h; obtain ⟨_, D, m, q, k⟩ := k
  --> c✝¹ : Continuous[PseudoMetricSpace.toUniformSpace.toTopologicalSpace, PseudoMetricSpace.toUniformSpace.toTopologicalSpace] f
  --> C : ℝ;  n : ℕ;  p : 0 ≤ C;  h : ∀ (x : E), ‖f x‖ ≤ C * (1 + ‖x‖) ^ n
  --> c✝ : Continuous[PseudoMetricSpace.toUniformSpace.toTopologicalSpace, PseudoMetricSpace.toUniformSpace.toTopologicalSpace] g
  --> D : ℝ;  m : ℕ;  q : 0 ≤ D;  k : ∀ (x : E), ‖g x‖ ≤ D * (1 + ‖x‖) ^ m
  refine ⟨c, C+D, m+n, by positivity, fun x => (e _).trans ((add_le_add (h x) (k x)).trans ?_)⟩
  --> x : E  ⊢ C * (1 + ‖x‖) ^ n + D * (1 + ‖x‖) ^ m ≤ (C + D) * (1 + ‖x‖) ^ (m + n)
  rw [add_mul]; /-> ⊢ C * (1 + ‖x‖) ^ n + D * (1 + ‖x‖) ^ m ≤ C * (1 + ‖x‖) ^ (m + n) + D * (1 + ‖x‖) ^ (m + n) -/ gcongr <;> simp
lemma Pol.twom {H : Type} [NormedAddCommGroup H] {g : E → G} {f : E → F} {u : E → H} (h : Pol f) (k : Pol g) (c : Continuous u)
    (e : ∀ x, ‖u x‖ ≤ ‖f x‖ * ‖g x‖) : Pol u := by
  obtain ⟨_, C, n, p, h⟩ := h; obtain ⟨_, D, m, q, k⟩ := k
  --> c✝¹ : Continuous[PseudoMetricSpace.toUniformSpace.toTopologicalSpace, PseudoMetricSpace.toUniformSpace.toTopologicalSpace] f
  --> C : ℝ;  n : ℕ;  p : 0 ≤ C;  h : ∀ (x : E), ‖f x‖ ≤ C * (1 + ‖x‖) ^ n
  --> c✝ : Continuous[PseudoMetricSpace.toUniformSpace.toTopologicalSpace, PseudoMetricSpace.toUniformSpace.toTopologicalSpace] g
  --> D : ℝ;  m : ℕ;  q : 0 ≤ D;  k : ∀ (x : E), ‖g x‖ ≤ D * (1 + ‖x‖) ^ m
  refine ⟨c, C*D, m+n, by positivity, fun x => ?_⟩
  --> x : E  ⊢ ‖u x‖ ≤ C * D * (1 + ‖x‖) ^ (m + n)
  grw [e, h, k]; apply le_of_eq; /-> ⊢ C * (1 + ‖x‖) ^ n * (D * (1 + ‖x‖) ^ m) = C * D * (1 + ‖x‖) ^ (m + n) -/ ring
@[fun_prop] lemma Pol.add {f g : E → F} (h : Pol f) (k : Pol g) : Pol (fun x => f x + g x) := h.two k (h.1.add k.1) fun _ => norm_add_le _ _
@[fun_prop] lemma Pol.sub {f g : E → F} (h : Pol f) (k : Pol g) : Pol (fun x => f x - g x) := h.two k (h.1.sub k.1) fun _ => norm_sub_le _ _
@[fun_prop] lemma Pol.neg {f : E → F} (h : Pol f) : Pol (fun x => -f x) := by simpa using (Pol.const 0).sub h
@[fun_prop] lemma Pol.pair {f : E → F} {g : E → G} (h : Pol f) (k : Pol g) : Pol (fun x => (f x, g x)) := h.two k (h.1.prodMk k.1) (by simp)
@[fun_prop] lemma Pol.fst {f : E → F × G} (h : Pol f) : Pol (fun x => (f x).1) := (pol_lin continuous_fst norm_fst_le).comp h
@[fun_prop] lemma Pol.snd {f : E → F × G} (h : Pol f) : Pol (fun x => (f x).2) := (pol_lin continuous_snd norm_snd_le).comp h
@[fun_prop] lemma Pol.mul {f g : E → ℝ} (h : Pol f) (k : Pol g) : Pol (fun x => f x * g x) := h.twom k (h.1.mul k.1) (by simp)
@[fun_prop] lemma Pol.divc {f : E → ℝ} (h : Pol f) (c : ℝ) : Pol (fun x => f x / c) := h.mul (.const _)
@[fun_prop] lemma Pol.inner {f g : E → Space} (h : Pol f) (k : Pol g) : Pol (fun x => ⟪f x, g x⟫) := h.twom k (h.1.inner k.1) fun _ => norm_inner_le_norm _ _
@[fun_prop] lemma Pol.pow {f : E → ℝ} (h : Pol f) (n : ℕ) : Pol (fun x => f x ^ n) := by
  induction n <;> simp only [pow_zero, pow_succ] <;> fun_prop
@[fun_prop] lemma Pol.norm {f : E → F} (h : Pol f) : Pol (fun x => ‖f x‖) := (pol_lin continuous_norm (by simp)).comp h
@[fun_prop] lemma Pol.cos : Pol Real.cos := pol_bd (by fun_prop) 1 abs_cos_le_one
@[fun_prop] lemma Pol.sin : Pol Real.sin := pol_bd (by fun_prop) 1 abs_sin_le_one
@[fun_prop] lemma Pol.co (k : Fin 3) : Pol (fun x : Space => x k) := pol_lin (by fun_prop) fun x => PiLp.norm_apply_le x k

structure Rap (f : E → ℝ) : Prop where
  c : Continuous f
  b : ∀ n : ℕ, ∃ C, ∀ x, (1+‖x‖)^n * |f x| ≤ C
variable {f g : E → ℝ}
lemma Rap.zero : Rap (fun _ : E => 0) := ⟨by fun_prop, fun _ => ⟨0, by simp⟩⟩
lemma Rap.cg (h : Rap f) (e : ∀ x, f x = g x) : Rap g := funext e ▸ h
lemma Rap.mono (h : Rap f) (c : Continuous g) (e : ∀ x, |g x| ≤ |f x|) : Rap g :=
  ⟨c, fun n => (h.b n).imp fun C h x => by grw [e, h]⟩
lemma Rap.abs (h : Rap f) : Rap (fun x => |f x|) := h.mono h.1.abs (by simp)
lemma Rap.add (h : Rap f) (k : Rap g) : Rap (fun x => f x + g x) := ⟨h.1.add k.1, fun n => by
  --> ⊢ ∃ C, ∀ (x : E), (1 + ‖x‖) ^ n * |f x + g x| ≤ C
  obtain ⟨C, h⟩ := h.b n; obtain ⟨D, k⟩ := k.b n
  --> C : ℝ;  h : ∀ (x : E), (1 + ‖x‖) ^ n * |f x| ≤ C;  D : ℝ;  k : ∀ (x : E), (1 + ‖x‖) ^ n * |g x| ≤ D
  exact ⟨C+D, fun x => by grw [abs_add_le, mul_add, h, k]⟩⟩
lemma Rap.mul (h : Rap f) (g : E → ℝ) (k : Pol g := by fun_prop) : Rap (fun x => g x * f x) := ⟨k.1.mul h.1, fun n => by
  --> ⊢ ∃ C, ∀ (x : E), (1 + ‖x‖) ^ n * |g x * f x| ≤ C
  obtain ⟨D, m, p, k⟩ := k.b; obtain ⟨C, h⟩ := h.b (n+m); simp only [norm_eq_abs] at k
  --> D : ℝ;  m : ℕ;  p : 0 ≤ D;  k : ∀ (x : E), |g x| ≤ D * (1 + ‖x‖) ^ m;  C : ℝ
  --> h : ∀ (x : E), (1 + ‖x‖) ^ (n + m) * |f x| ≤ C
  exact ⟨D*C, fun x => by grw [abs_mul, k, ← h x]; apply le_of_eq; /-> x : E  ⊢ (1 + ‖x‖) ^ n * (D * (1 + ‖x‖) ^ m * |f x|) = D * ((1 + ‖x‖) ^ (n + m) * |f x|) -/ ring⟩⟩
lemma Rap.cmul (h : Rap f) (c : ℝ) : Rap (fun x => c * f x) := h.mul fun _ => c
lemma Rap.sub (h : Rap f) (k : Rap g) : Rap (fun x => f x - g x) := (h.add (k.cmul (-1))).cg fun _ => by ring
lemma Rap.sum {ι} (s : Finset ι) {f : ι → E → ℝ} (h : ∀ i ∈ s, Rap (f i)) : Rap (fun x => ∑ i ∈ s, f i x) := by
  rw [← Finset.sum_fn]; exact Finset.sum_induction _ Rap (fun _ _ => Rap.add) Rap.zero h
lemma Rap.bd (h : Rap f) : ∃ C, ∀ x, |f x| ≤ C := by simpa using h.b 0
lemma Rap.pol (h : Rap f) : Pol f := h.bd.elim (pol_bd h.1)
lemma Rap.comp (h : Rap f) (T : F → E) (S : E → F) (e : ∀ x, S (T x) = x := by simp) (c : Continuous T := by fun_prop) (k : Pol S := by fun_prop) :
    Rap (fun x => f (T x)) := ⟨h.1.comp c, fun n => (h.mul fun y => (1+‖S y‖)^n).bd.imp fun C h x => by
  --> ⊢ (1 + ‖x‖) ^ n * |f (T x)| ≤ C
  have := h (T x); /-> this : |(1 + ‖S (T x)‖) ^ n * f (T x)| ≤ C -/ rwa [e, abs_mul, abs_of_nonneg (by positivity)] at this⟩
lemma Rap.swap {f : E × F → ℝ} (h : Rap f) : Rap (fun p : F × E => f (p.2,p.1)) := h.comp _ fun p => (p.2,p.1)
lemma Rap.right {f : E × F → ℝ} (h : Rap f) (x : E) : Rap (fun y => f (x,y)) := h.comp _ fun p => p.2
lemma Rap.left {f : E × F → ℝ} (h : Rap f) (y : F) : Rap (fun x => f (x,y)) := h.comp _ fun p => p.1
lemma Rap.prod {g : F → ℝ} (h : Rap f) (k : Rap g) : Rap (fun p : E × F => f p.1 * g p.2) := ⟨h.1.fst'.mul k.1.snd', fun n => by
  --> ⊢ ∃ C, ∀ (x : E × F), (1 + ‖x‖) ^ n * |f x.1 * g x.2| ≤ C
  obtain ⟨C, h⟩ := h.b n; obtain ⟨D, k⟩ := k.b n
  --> C : ℝ;  h : ∀ (x : E), (1 + ‖x‖) ^ n * |f x| ≤ C;  D : ℝ;  k : ∀ (x : F), (1 + ‖x‖) ^ n * |g x| ≤ D
  refine ⟨C*D, fun p => le_trans ?_ (mul_le_mul (h p.1) (k p.2) (by positivity) (le_trans (by positivity) (h 0)))⟩
  --> p : E × F
  --> ⊢ (1 + ‖p‖) ^ n * |f p.1 * g p.2| ≤ (1 + ‖p.1‖) ^ n * |f p.1| * ((1 + ‖p.2‖) ^ n * |g p.2|)
  have : 1+‖p‖ ≤ (1+‖p.1‖)*(1+‖p.2‖) := by
    have : ‖p‖ ≤ ‖p.1‖+‖p.2‖ := by simp [Prod.norm_def]
    nlinarith [norm_nonneg p.1, norm_nonneg p.2]
  grw [this, mul_pow, abs_mul]; apply le_of_eq; /-> ⊢ (1 + ‖p.1‖) ^ n * (1 + ‖p.2‖) ^ n * (|f p.1| * |g p.2|) = … -/ ring⟩
lemma rap_cs (c : Continuous f) (h : HasCompactSupport f) : Rap f := ⟨c, fun n =>
  ((h.abs.mul_left (f := fun x => (1+‖x‖)^n)).exists_bound_of_continuous (Continuous.mul (by fun_prop) c.abs)).imp fun C h x => (le_abs_self _).trans (h x)⟩
def gs (a : ℝ) (x : E) : ℝ := exp (-a * ‖x‖^2)
lemma gs_pos (a) (x : E) : 0 < gs a x := exp_pos _
@[fun_prop] lemma gs_c (a) : Continuous (gs a : E → ℝ) := by unfold gs; /-> ⊢ Continuous[PseudoMetricSpace.toUniformSpace.toTopologicalSpace, _] fun x => rexp (-a * ‖x‖ ^ 2) -/ fun_prop
@[simp] lemma gs_zero (a) : gs a (0:E) = 1 := by simp [gs]
lemma gs_le {a} (h : 0 ≤ a) (x : E) : gs a x ≤ 1 := by simp [gs]; /-> ⊢ 0 ≤ a * ‖x‖ ^ 2 -/ positivity
lemma rap_gs {a} (h : 0 < a) : Rap (gs a : E → ℝ) := ⟨gs_c a, fun n => ⟨exp (n^2/(4*a)), fun x => by
  --> ⊢ (1 + ‖x‖) ^ n * |gs a x| ≤ rexp (↑n ^ 2 / (4 * a))
  grw [gs, abs_exp, add_comm, add_one_le_exp, ← exp_nat_mul, ← exp_add, exp_le_exp, le_div_iff₀ (by positivity)]
  --> ⊢ (↑n * ‖x‖ + -a * ‖x‖ ^ 2) * (4 * a) ≤ ↑n ^ 2
  nlinarith [sq_nonneg (n-2*a*‖x‖)]⟩⟩
def hw (x : E) : ℝ := ((1+‖x‖)^8)⁻¹
lemma hw_pos (x : E) : 0 < hw x := by unfold hw; /-> ⊢ 0 < ((1 + ‖x‖) ^ 8)⁻¹ -/ positivity
lemma hw_le (x : E) : hw x ≤ 1 := inv_le_one_of_one_le₀ (one_le_w x 8)
@[fun_prop] lemma hw_c : Continuous (hw : E → ℝ) := Continuous.inv₀ (by fun_prop) fun _ => by positivity
lemma Rap.le_hw (h : Rap f) : ∃ C, 0 ≤ C ∧ ∀ x, |f x| ≤ C * hw x := (h.b 8).imp fun C h =>
  ⟨le_trans (by positivity) (h 0), fun x => by rw [hw, le_mul_inv_iff₀ (by positivity), mul_comm]; /-> ⊢ (1 + ‖x‖) ^ 8 * |f x| ≤ C -/ exact h x⟩
variable [NormedSpace ℝ E] [FiniteDimensional ℝ E] [MeasureSpace E] [BorelSpace E] [(volume : Measure E).IsAddHaarMeasure]
instance : (volume : Measure (Space × E)).IsAddHaarMeasure := Measure.prod.instIsAddHaarMeasure _ _
lemma hw_int (d : Module.finrank ℝ E < 8 := by simp) : Integrable (hw : E → ℝ) := by
  convert integrable_one_add_norm (E := E) (μ := volume) (r := 8) (by exact_mod_cast d) using 2 with x
  --> x : E  ⊢ hw x = (1 + ‖x‖) ^ (-8)
  rw [rpow_neg (by positivity), hw]; /-> ⊢ ((1 + ‖x‖) ^ 8)⁻¹ = ((1 + ‖x‖) ^ 8)⁻¹ -/ norm_cast
lemma Rap.int (h : Rap f) (d : Module.finrank ℝ E < 8 := by simp) : Integrable f := by
  obtain ⟨C, _, k⟩ := h.le_hw
  --> C : ℝ;  left✝ : 0 ≤ C;  k : ∀ (x : E), |f x| ≤ C * hw x
  exact ((hw_int d).const_mul C).mono' h.1.aestronglyMeasurable (.of_forall k)
lemma mp_inv (T : E → E) (l : IsLinearMap ℝ T) (h : ∀ x, T (T x) = x) : MeasurePreserving T := by
  have : |LinearMap.det (l.mk' T)| = 1 := by
    have e : l.mk' T * l.mk' T = 1 := LinearMap.ext h
    apply_fun LinearMap.det at e
    --> e : LinearMap.det (IsLinearMap.mk' T l * IsLinearMap.mk' T l) = LinearMap.det 1
    rw [map_mul, map_one, mul_self_eq_one_iff] at e
    --> e : LinearMap.det (IsLinearMap.mk' T l) = 1 ∨ LinearMap.det (IsLinearMap.mk' T l) = -1
    rcases e with e | e <;> simp [e]
  refine ⟨(l.mk' T).continuous_of_finiteDimensional.measurable, (Measure.map_linearMap_addHaar_eq_smul_addHaar volume (f := l.mk' T) (by intro e; simp [e] at this)).trans (by simp [this])⟩
end
end J
end

noncomputable section
namespace J
open MeasureTheory Real Filter Topology Function Finset
open scoped RealInnerProductSpace
set_option autoImplicit false
set_option maxHeartbeats 250000
/-! The differential algebra of smooth functions. -/
section
variable {E F : Type} [NormedAddCommGroup E] [NormedSpace ℝ E] [NormedAddCommGroup F] [NormedSpace ℝ F]
variable (E) in
def smA : Subalgebra ℝ (E → ℝ) where
  carrier := {f : E → ℝ | ContDiff ℝ ((⊤:ℕ∞) : WithTop ℕ∞) f}
  mul_mem' := by intro a b h k; simp only [Set.mem_setOf_eq] at *; exact h.mul k
  add_mem' := by intro a b h k; simp only [Set.mem_setOf_eq] at *; exact h.add k
  algebraMap_mem' _ := by simp only [Set.mem_setOf_eq]; exact contDiff_const
variable (E) in
def Sm : Type := smA E
instance : CommRing (Sm E) := inferInstanceAs (CommRing (smA E))
instance : Algebra ℝ (Sm E) := inferInstanceAs (Algebra ℝ (smA E))
@[coe] def Sm.f (f : Sm E) : E → ℝ := f.1
instance : CoeFun (Sm E) (fun _ => E → ℝ) := ⟨Sm.f⟩
def sm (f : E → ℝ) (h : ContDiff ℝ (⊤:ℕ∞) f := by fun_prop) : Sm E := ⟨f, h⟩
variable (f g : Sm E) (x v w : E)
@[simp] lemma sm_ap (f : E → ℝ) (h) : sm f h x = f x := rfl
@[ext] lemma Sm.ext {f g : Sm E} (h : ∀ x, f x = g x) : f = g := Subtype.ext (funext h)
@[fun_prop] lemma Sm.cd : ContDiff ℝ (⊤:ℕ∞) f.f := f.2
@[fun_prop] lemma Sm.c : Continuous f.f := f.cd.continuous
@[fun_prop] lemma Sm.df : Differentiable ℝ f.f := f.cd.differentiable (by simp)
@[simp] lemma add_ap : (f+g) x = f x + g x := rfl
@[simp] lemma sub_ap : (f-g) x = f x - g x := rfl
@[simp] lemma mul_ap : (f*g) x = f x * g x := rfl
@[simp] lemma neg_ap : (-f) x = -f x := rfl
@[simp] lemma smul_ap (c : ℝ) : (c • f) x = c * f x := rfl
@[simp] lemma zero_ap : (0 : Sm E) x = 0 := rfl
@[simp] lemma one_ap : (1 : Sm E) x = 1 := rfl
@[simp] lemma sum_ap {ι} (s : Finset ι) (f : ι → Sm E) : (∑ i ∈ s, f i) x = ∑ i ∈ s, f i x :=
  map_sum (AddMonoidHom.mk' (fun f : Sm E => f x) fun _ _ => rfl) f s
def dd0 : Sm E := sm (fun x => fderiv ℝ f x v) ((f.cd.fderiv_right (by simp)).clm_apply contDiff_const)
def dd : Sm E →ₗ[ℝ] Sm E where
  toFun f := dd0 f v
  map_add' f g := Sm.ext fun x => congr($(fderiv_add (f.df x) (g.df x)) v)
  map_smul' c f := Sm.ext fun x => congr($(fderiv_const_smul (f.df x) c) v)
lemma dd_ap : dd v f x = fderiv ℝ f x v := rfl
lemma Sm.hd (t : ℝ) : HasDerivAt (fun t : ℝ => f (x + t • v)) (dd v f (x + t • v)) t := by
  have := (f.df _).hasFDerivAt.comp_hasDerivAt t (((hasDerivAt_id t).smul_const v).const_add x)
  --> this : HasDerivAt (↑f ∘ fun x_1 => x + id x_1 • v) ((fderiv ℝ (↑f) (x + id t • v)) (1 • v)) t
  simpa using! this
lemma dd_of {f : Sm E} {x v : E} {a b} (h : HasDerivAt (fun t : ℝ => f (x + t • v)) a 0) (e : a = b) : dd v f x = b := by
  simpa [e] using (f.hd x v 0).unique h
@[simp] lemma dd_mul : dd v (f*g) = dd v f * g + f * dd v g := Sm.ext fun x => dd_of ((f.hd x v 0).mul (g.hd x v 0)) (by simp only [zero_smul, add_zero]; /-> ⊢ ↑((dd v) f) x * ↑g x + ↑f x * ↑((dd v) g) x = ↑((dd v) f * g + f * (dd v) g) x -/ rfl)
@[simp] lemma dd_one : dd v (1 : Sm E) = 0 := Sm.ext fun x => dd_of (hasDerivAt_const _ 1) rfl
@[simp] lemma dd_zero : dd 0 f = 0 := by ext; /-> x✝ : E  ⊢ ↑((dd 0) f) x✝ = ↑0 x✝ -/ simp [dd_ap]
lemma dd_add : dd (v+w) f = dd v f + dd w f := by ext; /-> ⊢ ↑((dd (v + w)) f) x✝ = ↑((dd v) f + (dd w) f) x✝ -/ simp [dd_ap]
lemma dd_sub : dd (v-w) f = dd v f - dd w f := by ext; /-> ⊢ ↑((dd (v - w)) f) x✝ = ↑((dd v) f - (dd w) f) x✝ -/ simp [dd_ap]
lemma dd_smul (c : ℝ) : dd (c • v) f = c • dd v f := by ext; /-> ⊢ ↑((dd (c • v)) f) x✝ = ↑(c • (dd v) f) x✝ -/ simp [dd_ap]
lemma dd_sum {ι} (s : Finset ι) (v : ι → E) : dd (∑ i ∈ s, v i) f = ∑ i ∈ s, dd (v i) f := by ext; /-> x✝ : E  ⊢ ↑((dd (∑ i ∈ s, v i)) f) x✝ = ↑(∑ i ∈ s, (dd (v i)) f) x✝ -/ simp [dd_ap]
lemma dd_comm : dd v (dd w f) = dd w (dd v f) := by
  ext x
  --> x : E  ⊢ ↑((dd v) ((dd w) f)) x = ↑((dd w) ((dd v) f)) x
  have d : DifferentiableAt ℝ (fderiv ℝ f.f) x := (f.cd.fderiv_right (m := (⊤:ℕ∞)) (by simp)).differentiable (by simp) x
  change fderiv ℝ (fun x => fderiv ℝ f x w) x v = fderiv ℝ (fun x => fderiv ℝ f x v) x w
  simpa [fderiv_clm_apply d] using f.cd.contDiffAt.isSymmSndFDerivAt (x := x) (by simp; exact WithTop.coe_le_coe.2 le_top) v w
def pb (L : F →L[ℝ] E) (z : E) (f : Sm E) : Sm F := sm fun y => f (L y - z)
@[simp] lemma pb_ap (L : F →L[ℝ] E) (y) : pb L x f y = f (L y - x) := rfl
@[simp] lemma dd_pb (L : F →L[ℝ] E) (u) : dd u (pb L x f) = pb L x (dd (L u) f) :=
  Sm.ext fun y => dd_of (by simpa [add_sub_right_comm] using f.hd (L y - x) (L u) 0) rfl
@[simp] lemma pb_zero (L : F →L[ℝ] E) : pb L x 0 = 0 := rfl
def lin (L : E →L[ℝ] ℝ) : Sm E := sm L
@[simp] lemma lin_ap (L : E →L[ℝ] ℝ) : lin L x = L x := rfl
@[simp] lemma dd_lin (L : E →L[ℝ] ℝ) : dd v (lin L) = L v • 1 := Sm.ext fun x => by change fderiv ℝ L x v = _; /-> ⊢ (fderiv ℝ (⇑L) x) v = ↑(L v • 1) x -/ simp
def sexp : Sm E := sm fun x => exp (f x)
def scos : Sm E := sm fun x => cos (f x)
def ssin : Sm E := sm fun x => sin (f x)
@[simp] lemma sexp_ap : sexp f x = exp (f x) := rfl
@[simp] lemma scos_ap : scos f x = cos (f x) := rfl
@[simp] lemma ssin_ap : ssin f x = sin (f x) := rfl
@[simp] lemma dd_exp : dd v (sexp f) = dd v f * sexp f := Sm.ext fun x => dd_of (f.hd x v 0).exp (by simp [mul_comm])
@[simp] lemma dd_cos : dd v (scos f) = -(dd v f * ssin f) := Sm.ext fun x => dd_of (f.hd x v 0).cos (by simp [mul_comm])
@[simp] lemma dd_sin : dd v (ssin f) = dd v f * scos f := Sm.ext fun x => dd_of (f.hd x v 0).sin (by simp [mul_comm])
def ds : List E → Sm E →ₗ[ℝ] Sm E
  | [] => LinearMap.id
  | v :: l => ds l ∘ₗ dd v
@[simp] lemma ds_nil : ds [] f = f := rfl
@[simp] lemma ds_cons (l) : ds (v::l) f = ds l (dd v f) := rfl
lemma ds_dd (l) : ds l (dd v f) = dd v (ds l f) := by
  induction l generalizing f with
  --> ⊢ (ds []) ((dd v) f) = (dd v) ((ds []) f)
  | nil => rfl
  --> w : E;  ih : ∀ (f : Sm E), (ds l) ((dd v) f) = (dd v) ((ds l) f)
  --> ⊢ (ds (w :: l)) ((dd v) f) = (dd v) ((ds (w :: l)) f)
  | cons w l ih => rw [ds_cons, dd_comm, ih, ds_cons]
lemma ds_pb (L : F →L[ℝ] E) (l) : ds l (pb L x f) = pb L x (ds (l.map L) f) := by
  induction l generalizing f <;> simp [*]
variable {f g}
def AllD (P : (E → ℝ) → Prop) (f : Sm E) : Prop := ∀ l, P (ds l f)
lemma AllD.d {P} (h : AllD P f) (v : E) : AllD P (dd v f) := fun l => h (v::l)
lemma AllD.z {P} (h : AllD P f) : P f := h []
lemma AllD.co {P : (E → ℝ) → Prop} (S : Sm E → Prop) (a : ∀ f, S f → P f) (b : ∀ f v, S f → S (dd v f)) (h : S f) : AllD P f := fun l => by
  --> ⊢ P ↑((ds l) f)
  induction l generalizing f with
  --> ⊢ P ↑((ds []) f)
  | nil => exact a f h
  --> v : E;  ih : ∀ {f : Sm E}, S f → P ↑((ds l) f)  ⊢ P ↑((ds (v :: l)) f)
  | cons v l ih => exact ih (b f v h)
def Bdd (f : E → ℝ) : Prop := ∃ C, ∀ x, |f x| ≤ C
abbrev Sch (f : Sm E) := AllD Rap f
abbrev BS (f : Sm E) := AllD Bdd f
lemma Sch.bs (h : Sch f) : BS f := fun l => (h l).bd
lemma Sch.add (h : Sch f) (k : Sch g) : Sch (f+g) := fun l => ((h l).add (k l)).cg (by simp)
lemma Sch.smul (h : Sch f) (c : ℝ) : Sch (c • f) := fun l => ((h l).cmul c).cg (by simp)
lemma Sch.zero : Sch (0 : Sm E) := fun l => Rap.zero.cg (by simp)
lemma Sch.sum {ι} (s : Finset ι) {f : ι → Sm E} (h : ∀ i ∈ s, Sch (f i)) : Sch (∑ i ∈ s, f i) :=
  Finset.sum_induction _ Sch (fun _ _ => Sch.add) Sch.zero h
inductive Gen (S : Sm E → Prop) : Sm E → Prop
  | of {f : Sm E} : S f → Gen S f
  | one : Gen S 1
  | smul {f : Sm E} : Gen S f → ∀ c : ℝ, Gen S (c • f)
  | add {f g : Sm E} : Gen S f → Gen S g → Gen S (f+g)
  | mul {f g : Sm E} : Gen S f → Gen S g → Gen S (f*g)
lemma Gen.d {S} (h : Gen S f) (v) (k : ∀ f, S f → Gen S (dd v f)) : Gen S (dd v f) := by
  induction h with
  --> h : S f✝  ⊢ Gen S ((dd v) f✝)
  | of h => exact k _ h
  --> ⊢ Gen S ((dd v) 1)
  | one => simpa using Gen.one.smul (S := S) 0
  --> a✝ : Gen S f✝;  c : ℝ;  h : Gen S ((dd v) f✝)  ⊢ Gen S ((dd v) (c • f✝))
  | smul _ c h => simpa using h.smul c
  --> a✝¹ : Gen S f✝;  a✝ : Gen S g✝;  h : Gen S ((dd v) f✝);  k : Gen S ((dd v) g✝)
  --> ⊢ Gen S ((dd v) (f✝ + g✝))
  | add _ _ h k => simpa using h.add k
  --> a : Gen S f✝;  b : Gen S g✝;  h : Gen S ((dd v) f✝);  k : Gen S ((dd v) g✝)
  --> ⊢ Gen S ((dd v) (f✝ * g✝))
  | mul a b h k => simpa using (h.mul b).add (a.mul k)
lemma Gen.sub {S} (h : Gen S f) (k : Gen S g) : Gen S (f-g) := by simpa [sub_eq_add_neg] using h.add (k.smul (-1))
lemma Gen.bs {S} (h : Gen S f) (b : ∀ f, S f → Bdd f.f) (k : ∀ v f, S f → Gen S (dd v f)) : BS f := by
  refine AllD.co (Gen S) (fun f h => ?_) (fun f v h => h.d v (k v)) h
  --> h✝ : Gen S f✝  ⊢ Bdd ↑f
  induction h with
  --> h✝ : Gen S f✝¹;  h : S f✝  ⊢ Bdd ↑f✝
  | of h => exact b _ h
  --> h : Gen S f✝  ⊢ Bdd ↑1
  | one => exact ⟨1, by simp⟩
  --> h✝ : Gen S f✝¹;  c : ℝ;  h : Bdd ↑f✝  ⊢ Bdd ↑(c • f✝)
  | smul _ c h => obtain ⟨C, h⟩ := h; /-> C : ℝ;  h : ∀ (x : E), |↑f✝ x| ≤ C -/ exact ⟨|c| * C, fun x => by grw [smul_ap, abs_mul, h]⟩
  --> h✝ : Gen S f✝¹;  a✝ : Gen S g✝;  h : Bdd ↑f✝;  k : Bdd ↑g✝  ⊢ Bdd ↑(f✝ + g✝)
  | add _ _ h k => obtain ⟨C, h⟩ := h; obtain ⟨D, k⟩ := k; /-> C : ℝ;  h : ∀ (x : E), |↑f✝ x| ≤ C;  D : ℝ;  k : ∀ (x : E), |↑g✝ x| ≤ D -/ exact ⟨C+D, fun x => by grw [add_ap, abs_add_le, h, k]⟩
  --> h✝ : Gen S f✝¹;  a✝ : Gen S g✝;  h : Bdd ↑f✝;  k : Bdd ↑g✝  ⊢ Bdd ↑(f✝ * g✝)
  | mul _ _ h k => obtain ⟨C, h⟩ := h; obtain ⟨D, k⟩ := k; have := (abs_nonneg _).trans (h 0); /-> C : ℝ;  h : ∀ (x : E), |↑f✝ x| ≤ C;  D : ℝ;  k : ∀ (x : E), |↑g✝ x| ≤ D;  this : 0 ≤ C -/ exact ⟨C*D, fun x => by grw [mul_ap, abs_mul, h, k]⟩
lemma bs_gen (h : Gen BS f) : BS f := h.bs (fun _ h => h.z) fun v _ h => .of (h.d v)
lemma BS.pb (h : BS f) (L : F →L[ℝ] E) (z) : BS (pb L z f) := fun l => by
  --> ⊢ Bdd ↑((ds l) (J.pb L z f))
  rw [ds_pb]; /-> ⊢ Bdd ↑(J.pb L z ((ds (List.map (⇑L) l)) f)) -/ exact (h _).imp fun C h x => h _
abbrev Pl (f : Sm E) := Gen (fun f => ∃ L, f = lin L) f
lemma pl_lin (L : E →L[ℝ] ℝ) : Pl (lin L) := .of ⟨L, rfl⟩
lemma pl_d (h : Pl f) (v) : Pl (dd v f) := h.d v (by rintro _ ⟨L, rfl⟩; rw [dd_lin]; /-> L : E →L[ℝ] ℝ  ⊢ Gen (fun f => ∃ L, f = lin L) (L v • 1) -/ exact Gen.one.smul _)
lemma pl_pol (h : Pl f) : Pol f.f := by
  induction h with
  --> h : ∃ L, f✝ = lin L  ⊢ Pol ↑f✝
  | of h => obtain ⟨L, rfl⟩ := h; /-> L : E →L[ℝ] ℝ  ⊢ Pol ↑(lin L) -/ exact ⟨L.2, ‖L‖, 1, by simp, fun x => (L.le_opNorm x).trans (by gcongr; /-> x : E  ⊢ ‖x‖ ≤ (1 + ‖x‖) ^ 1 -/ simp)⟩
  --> ⊢ Pol ↑1
  | one => exact .const 1
  --> a✝ : Gen (fun f => ∃ L, f = lin L) f✝;  c : ℝ;  h : Pol ↑f✝  ⊢ Pol ↑(c • f✝)
  | smul _ c h => exact (Pol.const c).mul h
  --> a✝¹ : Gen (fun f => ∃ L, f = lin L) f✝;  a✝ : Gen (fun f => ∃ L, f = lin L) g✝;  h : Pol ↑f✝
  --> k : Pol ↑g✝  ⊢ Pol ↑(f✝ + g✝)
  | add _ _ h k => exact h.add k
  --> a✝¹ : Gen (fun f => ∃ L, f = lin L) f✝;  a✝ : Gen (fun f => ∃ L, f = lin L) g✝;  h : Pol ↑f✝
  --> k : Pol ↑g✝  ⊢ Pol ↑(f✝ * g✝)
  | mul _ _ h k => exact h.mul k
lemma sch_exp (h : Pl f) (r : Rap (sexp f).f) : Sch (sexp f) := by
  refine AllD.co (fun g => ∃ p, Pl p ∧ g = p * sexp f) ?_ ?_ ⟨1, .one, by simp⟩
  --> ⊢ ∀ (f_1 : Sm E), (∃ p, Pl p ∧ f_1 = p * sexp f) → Rap ↑f_1
  · rintro _ ⟨p, k, rfl⟩; /-> p : Sm E;  k : Pl p  ⊢ Rap ↑(p * sexp f) -/ exact r.mul p (pl_pol k)
  --> ⊢ ∀ (f_1 : Sm E) (v : E), (∃ p, Pl p ∧ f_1 = p * sexp f) → ∃ p, Pl p ∧ (dd v) f_1 = p * sexp f
  · rintro _ v ⟨p, k, rfl⟩; /-> v : E;  p : Sm E;  k : Pl p  ⊢ ∃ p_1, Pl p_1 ∧ (dd v) (p * sexp f) = p_1 * sexp f -/ exact ⟨_, (pl_d k v).add (k.mul (pl_d h v)), by simp; /-> ⊢ (dd v) p * sexp f + p * ((dd v) f * sexp f) = ((dd v) p + p * (dd v) f) * sexp f -/ ring⟩

section
variable [FiniteDimensional ℝ E] {P : Type} [TopologicalSpace P] [SecondCountableTopology P] [MeasurableSpace P] [OpensMeasurableSpace P] (μ : Measure P)
def Dom (Φ : P → Sm E) : Prop := ∀ l, (∀ x, Continuous fun p => ds l (Φ p) x) ∧ ∃ b, Integrable b μ ∧ ∀ p x, |ds l (Φ p) x| ≤ b p
variable {μ} {Φ : P → Sm E}
lemma Dom.d (h : Dom μ Φ) (v) : Dom μ fun p => dd v (Φ p) := fun l => h (v::l)
lemma Dom.fd (h : Dom μ Φ) (x) : ∃ L : E →L[ℝ] ℝ, HasFDerivAt (fun x => ∫ p, Φ p x ∂μ) L x ∧ ∀ v, L v = ∫ p, dd v (Φ p) x ∂μ := by
  choose c b i h using h
  --> c : ∀ (l : List E) (x : E), Continuous[inst✝³, _] fun p => ↑((ds l) (Φ p)) x;  b : List E → P → ℝ
  --> i : ∀ (l : List E), Integrable (b l) μ
  --> h : ∀ (l : List E) (p : P) (x : E), |↑((ds l) (Φ p)) x| ≤ b l p
  let e := Module.finBasis ℝ E
  obtain ⟨C, _, k⟩ := e.exists_opNorm_le (F := ℝ)
  --> C : ℝ;  left✝ : C > 0
  --> k : ∀ {u : E →L[ℝ] ℝ} {M : ℝ}, 0 ≤ M → (∀ (i : Fin (Module.finrank ℝ E)), ‖u (e i)‖ ≤ M) → ‖u‖ ≤ C * M
  have b0 l p : 0 ≤ b l p := (abs_nonneg _).trans (h l p 0)
  have B p x : ‖fderiv ℝ (Φ p).f x‖ ≤ C * ∑ j, b [e j] p := k (sum_nonneg fun _ _ => b0 _ _) fun j =>
    (h [e j] p x).trans (single_le_sum (f := fun j => b [e j] p) (fun _ _ => b0 _ _) (mem_univ j))
  have I := (integrable_finset_sum univ fun j _ => i [e j]).const_mul C
  --> I : Integrable (fun x => C * ∑ i, b [e i] x) μ
  have m : AEStronglyMeasurable (fun p => fderiv ℝ (Φ p).f x) μ := (continuous_clm_apply.2 fun v => c [v] x).aestronglyMeasurable
  exact ⟨_, hasFDerivAt_integral_of_dominated_of_fderiv_le (F' := fun x p => fderiv ℝ (Φ p).f x) univ_mem (.of_forall fun x => (c [] x).aestronglyMeasurable)
    ((i []).mono' (c [] x).aestronglyMeasurable (.of_forall fun p => h [] p x)) m (.of_forall fun p x _ => B p x) I
    (.of_forall fun p x _ => ((Φ p).df x).hasFDerivAt), ContinuousLinearMap.integral_apply (I.mono' m (.of_forall fun p => B p x))⟩
lemma Dom.fd' (h : Dom μ Φ) (x v) : fderiv ℝ (fun x => ∫ p, Φ p x ∂μ) x v = ∫ p, dd v (Φ p) x ∂μ := by
  obtain ⟨L, a, b⟩ := h.fd x; /-> L : E →L[ℝ] ℝ;  a : HasFDerivAt (fun x => ∫ (p : P), ↑(Φ p) x ∂μ) L x;  b : ∀ (v : E), L v = ∫ (p : P), ↑((dd v) (Φ p)) x ∂μ -/ rw [a.fderiv, b]
lemma Dom.cd (h : Dom μ Φ) : ContDiff ℝ (⊤:ℕ∞) fun x => ∫ p, Φ p x ∂μ := by
  have d {Φ : P → Sm E} (h : Dom μ Φ) : Differentiable ℝ fun x => ∫ p, Φ p x ∂μ := fun x => (h.fd x).imp fun _ h => h.1
  refine contDiff_infty.2 fun n => ?_
  --> n : ℕ  ⊢ ContDiff ℝ ↑n fun x => ∫ (p : P), ↑(Φ p) x ∂μ
  induction n generalizing Φ with
  --> ⊢ ContDiff ℝ ↑0 fun x => ∫ (p : P), ↑(Φ p) x ∂μ
  | zero => exact contDiff_zero.2 (d h).continuous
  | succ n ih =>
    --> ih : ∀ {Φ : P → Sm E}, Dom μ Φ → ContDiff ℝ ↑n fun x => ∫ (p : P), ↑(Φ p) x ∂μ
    --> ⊢ ContDiff ℝ ↑(n + 1) fun x => ∫ (p : P), ↑(Φ p) x ∂μ
    push_cast; rw [contDiff_succ_iff_fderiv_apply]
    --> ⊢ (Differentiable ℝ fun x => ∫ (p : P), ↑(Φ p) x ∂μ) ∧ (↑n = ⊤ → AnalyticOnNhd ℝ (fun x => ∫ (p : P), ↑(Φ p) x ∂μ) Set.univ) ∧ ∀ (y : E), ContDiff ℝ ↑n fun x => (fderiv ℝ (fun x => ∫ (p : P), ↑(Φ p) x ∂μ) x) y
    exact ⟨d h, by simp, fun v => by simp only [h.fd']; /-> v : E  ⊢ ContDiff ℝ ↑n fun x => ∫ (p : P), ↑((dd v) (Φ p)) x ∂μ -/ exact ih (Φ := fun p => dd v (Φ p)) (h.d v)⟩
lemma Dom.eq (h : Dom μ Φ) {U : Sm E} (e : ∀ x, U x = ∫ p, Φ p x ∂μ) (l x) : ds l U x = ∫ p, ds l (Φ p) x ∂μ := by
  induction l generalizing Φ U with
  --> ⊢ ↑((ds []) U) x = ∫ (p : P), ↑((ds []) (Φ p)) x ∂μ
  | nil => exact e x
  --> v : E
  --> ih : ∀ {Φ : P → Sm E}, Dom μ Φ → ∀ {U : Sm E}, (∀ (x : E), ↑U x = ∫ (p : P), ↑(Φ p) x ∂μ) → ↑((ds l) U) x = ∫ (p : P), ↑((ds l) (Φ p)) x ∂μ
  --> ⊢ ↑((ds (v :: l)) U) x = ∫ (p : P), ↑((ds (v :: l)) (Φ p)) x ∂μ
  | cons v l ih => simp only [ds_cons]; /-> ⊢ ↑((ds l) ((dd v) U)) x = ∫ (p : P), ↑((ds l) ((dd v) (Φ p))) x ∂μ -/ exact ih (Φ := fun p => dd v (Φ p)) (U := dd v U) (h.d v) fun x => by rw [dd_ap, funext e, h.fd']
lemma dom_pb {f : Sm F} (h : BS f) {g : P → ℝ} (i : Integrable g μ) (c : Continuous g) (L : E →L[ℝ] F) {z : P → F} (d : Continuous z) :
    Dom μ fun p => g p • pb L (z p) f := fun l => by
  --> ⊢ (∀ (x : E), Continuous[inst✝³, _] fun p => ↑((ds l) ((fun p => g p • pb L (z p) f) p)) x) ∧ ∃ b, Integrable b μ ∧ ∀ (p : P) (x : E), |↑((ds l) ((fun p => g p • pb L (z p) f) p)) x| ≤ b p
  simp only [map_smul, ds_pb, smul_ap, pb_ap]
  --> ⊢ (∀ (x : E), Continuous[inst✝³, _] fun p => g p * ↑((ds (List.map (⇑L) l)) f) (L x - z p)) ∧ ∃ b, Integrable b μ ∧ ∀ (p : P) (x : E), |g p * ↑((ds (List.map (⇑L) l)) f) (L x - z p)| ≤ b p
  obtain ⟨C, h⟩ := h (l.map L)
  --> C : ℝ;  h : ∀ (x : F), |↑((ds (List.map (⇑L) l)) f) x| ≤ C
  exact ⟨fun x => by fun_prop, _, i.abs.mul_const C, fun p x => by grw [abs_mul, h]⟩
end

def CS (f : Sm E) : Prop := HasCompactSupport f.f
lemma CS.add (h : CS f) (k : CS g) : CS (f+g) := HasCompactSupport.add h k
lemma CS.ml (h : CS f) : CS (g*f) := HasCompactSupport.mul_left h
lemma CS.mr (h : CS f) : CS (f*g) := HasCompactSupport.mul_right h
lemma CS.smul (h : CS f) {c : ℝ} : CS (c • f) := by simpa using h.ml (g := c • 1)
lemma CS.neg (h : CS f) : CS (-f) := by simpa using h.ml (g := -1)
lemma CS.sub (h : CS f) (k : CS g) : CS (f-g) := by rw [sub_eq_add_neg]; /-> ⊢ CS (f + -g) -/ exact h.add k.neg
lemma CS.d (h : CS f) {v} : CS (dd v f) := HasCompactSupport.fderiv_apply ℝ h v
lemma CS.sum {ι} {s : Finset ι} {f : ι → Sm E} (h : ∀ i, CS (f i)) : CS (∑ i ∈ s, f i) :=
  Finset.sum_induction _ CS (fun _ _ => CS.add) HasCompactSupport.zero fun i _ => h i
variable [FiniteDimensional ℝ E] [MeasureSpace E] [BorelSpace E] [(volume : Measure E).IsAddHaarMeasure]
def In : Sm E →ₗ[ℝ] ℝ := ⟨⟨fun f => II f.f, fun f g => II_add f.f g.f⟩, fun c f => II_mul c f.f⟩
lemma In_eq (f : Sm E) : In f = II fun x => f x := rfl
lemma CS.hi (h : CS f) : HI (fun x => f x) (In f) := hI (f.c.integrable_of_hasCompactSupport h)
lemma CS.ibp (h : CS f) (v) : In (dd v f) = 0 := by
  rw [← h.d.hi.2]
  --> ⊢ ∫ (x : E), ↑((dd v) f) x = 0
  simpa [dd_ap] using integral_mul_fderiv_eq_neg_fderiv_mul_of_integrable (μ := volume) (f := fun _ => (1:ℝ)) (g := f.f) (v := v) (by simp)
    (by simpa [dd_ap] using (h.d (v := v)).hi.1) (by simpa using h.hi.1) (by simp) fun x _ => f.df x
lemma In_div {ι} (s : Finset ι) (v : ι → E) (u : ι → Sm E) (h : ∀ i, CS (u i)) (e : f = g + ∑ i ∈ s, dd (v i) (u i)) : In f = In g := by
  simp [e, (h _).ibp]
lemma In_div1 (v : E) (u : Sm E) (h : CS u) (e : f = g + dd v u) : In f = In g := by
  simp [e, h.ibp]

/-- The skew operator of the vector field `ξ • v`. -/
def Dv (v : E) (ξ : Sm E) : Sm E →ₗ[ℝ] Sm E := ξ • dd v + ((1/2:ℝ) • dd v ξ) • LinearMap.id
omit [FiniteDimensional ℝ E] [MeasureSpace E] [BorelSpace E] [(volume : Measure E).IsAddHaarMeasure] in
lemma Dv_eq (ξ f : Sm E) : Dv v ξ f = ξ * dd v f + ((1/2:ℝ) • dd v ξ) * f := rfl
lemma Dv_skew (h : CS (f*g)) (v ξ) : In (Dv v ξ f * g) = - In (f * Dv v ξ g) := by
  rw [← map_neg]; apply In_div1 v (ξ*(f*g)) h.ml; ext x; simp [Dv_eq]; /-> x : E  ⊢ (↑ξ x * ↑((dd v) f) x + 2⁻¹ * (↑((dd v) ξ) x * ↑f x)) * ↑g x = -(↑f x * (↑ξ x * ↑((dd v) g) x + 2⁻¹ * (↑((dd v) ξ) x * ↑g x))) + (↑((dd v) ξ) x * (↑f x * ↑g x) + ↑ξ x * (↑((dd v) f) x * ↑g x + ↑f x * ↑((dd v) g) x)) -/ ring
end

def ee (k : Fin 3) : Space := EuclideanSpace.single k 1
@[simp] lemma ee_ap (k l) : ee k l = if l = k then 1 else 0 := by simp [ee]
@[simp] lemma inner_ee (x : Space) (k) : ⟪x, ee k⟫ = x k := by simp [ee, EuclideanSpace.inner_single_right]
@[simp] lemma ee_inner (x : Space) (k) : ⟪ee k, x⟫ = x k := by rw [real_inner_comm, inner_ee]
@[simp] lemma norm_ee (k) : ‖ee k‖ = 1 := by simp [ee]
lemma sum_ee (x : Space) : ∑ k, x k • ee k = x := by ext; simp
lemma n3 (x : Space) : ‖x‖^2 = x 0^2 + x 1^2 + x 2^2 := by simp [EuclideanSpace.norm_sq_eq, Fin.sum_univ_three]
lemma i3 (x y : Space) : ⟪x,y⟫ = x 0*y 0 + x 1*y 1 + x 2*y 2 := by simp [PiLp.inner_apply, Fin.sum_univ_three, mul_comm]
def li (v : Space) : Sm Space := lin (innerSL ℝ v)
@[simp] lemma li_ap (v x) : li v x = ⟪v,x⟫ := rfl
@[simp] lemma dd_li (v w) : dd w (li v) = ⟪v,w⟫ • 1 := dd_lin _ _
def nsq : Sm Space := li (ee 0) * li (ee 0) + li (ee 1) * li (ee 1) + li (ee 2) * li (ee 2)
@[simp] lemma nsq_ap (x) : nsq x = ‖x‖^2 := by rw [n3]; /-> ⊢ ↑nsq x = x.ofLp 0 ^ 2 + x.ofLp 1 ^ 2 + x.ofLp 2 ^ 2 -/ simp [nsq, sq]
@[simp] lemma dd_nsq (v) : dd v nsq = (2:ℝ) • li v := by ext x; simp [nsq]; rw [i3]; /-> x : Space  ⊢ v.ofLp 0 * x.ofLp 0 + v.ofLp 0 * x.ofLp 0 + (v.ofLp 1 * x.ofLp 1 + v.ofLp 1 * x.ofLp 1) + (v.ofLp 2 * x.ofLp 2 + v.ofLp 2 * x.ofLp 2) = 2 * (v.ofLp 0 * x.ofLp 0 + v.ofLp 1 * x.ofLp 1 + v.ofLp 2 * x.ofLp 2) -/ ring
lemma pl_nsq {E : Type} [NormedAddCommGroup E] [NormedSpace ℝ E] (L : E →L[ℝ] Space) : Pl (pb L 0 nsq) := by
  have h k := pl_lin (innerSL ℝ (ee k) ∘L L)
  --> h : ∀ (k : Fin 3), Pl (lin ((innerSL ℝ) (ee k) ∘SL L))
  convert (((h 0).mul (h 0)).add ((h 1).mul (h 1))).add ((h 2).mul (h 2))
  --> ⊢ pb L 0 nsq = lin ((innerSL ℝ) (ee 0) ∘SL L) * lin ((innerSL ℝ) (ee 0) ∘SL L) + lin ((innerSL ℝ) (ee 1) ∘SL L) * lin ((innerSL ℝ) (ee 1) ∘SL L) + lin ((innerSL ℝ) (ee 2) ∘SL L) * lin ((innerSL ℝ) (ee 2) ∘SL L)
  ext; /-> x✝ : E  ⊢ ↑(pb L 0 nsq) x✝ = ↑(… + …) x✝ -/ simp [nsq]
def sg (a : ℝ) : Sm Space := sexp ((-a) • nsq)
@[simp] lemma sg_ap (a x) : sg a x = gs a x := by simp [sg, gs]
@[simp] lemma dd_sg (a v) : dd v (sg a) = (-2*a) • (li v * sg a) := by ext; simp [sg]; /-> ⊢ a * (2 * (⟪v, x✝⟫ * rexp (-(a * ‖x✝‖ ^ 2)))) = 2 * a * (⟪v, x✝⟫ * rexp (-(a * ‖x✝‖ ^ 2))) -/ ring
lemma sch_sg {a} (h : 0 < a) : Sch (sg a) :=
  sch_exp (.smul (by convert pl_nsq (.id ℝ _); ext; simp) _) ((rap_gs h).cg fun x => (sg_ap a x).symm)
end J
end

noncomputable section
namespace J
open MeasureTheory Real Filter Topology Function Finset
open scoped RealInnerProductSpace
set_option autoImplicit false
set_option maxHeartbeats 250000
/-! Configuration space, slices and the Pauli principle. -/
section
abbrev Conf (N : ℕ) := Fin N → Space
instance (N : ℕ) : (volume : Measure (Conf N)).IsAddHaarMeasure :=
  have (i : Fin N) : (volume : Measure Space).IsAddHaarMeasure := inferInstance
  Measure.pi.isAddHaarMeasure fun _ : Fin N => (volume : Measure Space)
instance : (volume : Measure (Space × Space)).IsAddHaarMeasure := Measure.prod.instIsAddHaarMeasure _ _
instance (N : ℕ) : (volume : Measure (Space × Conf N)).IsAddHaarMeasure := Measure.prod.instIsAddHaarMeasure _ _
abbrev Om (N : ℕ) := Space × Conf N
variable {N up : ℕ} {i j : Fin N} {φ χ ψ : Sm (Conf N)}
def sw (i : Fin N) (p : Om N) : Om N := (p.2 i, update p.2 i p.1)
@[simp] lemma sw_sw (p) : sw i (sw i p) = p := by simp [sw]
@[fun_prop] lemma sw_c : Continuous (sw i) := by unfold sw; /-> ⊢ Continuous fun p => (p.2 i, update p.2 i p.1) -/ fun_prop
lemma sw_mp (i : Fin N) : MeasurePreserving (sw i) := mp_inv _ ⟨by simp [sw, update_add], by simp [sw, update_smul]⟩ sw_sw
lemma slice {K : Type} [RCLike K] {Φ : Conf N → K} (h : Integrable Φ) (i) {η : Space → K} (e : ∫ x, η x = 1) :
    ∫ X, Φ X = ∫ X : Conf N, η (X i) * ∫ x, Φ (update X i x) := by
  have a : Integrable fun p : Om N => η p.1 * Φ p.2 := Integrable.mul_prod (f := η) (g := Φ) (μ := volume) (.of_integral_ne_zero (by simp [e])) h
  have b := integral_prod_symm _ ((sw_mp i).integrable_comp_of_integrable a)
  --> b : ∫ (z : Space × Conf N), ((fun p => η p.1 * Φ p.2) ∘ sw i) z ∂volume.prod volume = ∫ (y : Conf N) (x : Space), ((fun p => η p.1 * Φ p.2) ∘ sw i) (x, y)
  have c := integral_map (sw_mp i).aemeasurable ((sw_mp i).map_eq.symm ▸ a.1)
  --> c : ∫ (y : Om N), η y.1 * Φ y.2 ∂Measure.map (sw i) volume = ∫ (x : Om N), η (sw i x).1 * Φ (sw i x).2 ∂volume
  rw [(sw_mp i).map_eq] at c
  --> c : ∫ (y : Om N), η y.1 * Φ y.2 ∂volume = ∫ (x : Om N), η (sw i x).1 * Φ (sw i x).2 ∂volume
  simpa [sw, integral_const_mul, e] using (integral_prod_mul η Φ).symm.trans (c.trans b)
lemma ex_eta : ∃ η : Space → ℝ, (∀ x, 0 ≤ η x) ∧ ∫ x, η x = 1 :=
  ⟨(default : ContDiffBump (0:Space)).normed volume, ContDiffBump.nonneg_normed _, ContDiffBump.integral_normed _⟩
lemma HI.slice {Φ : Conf N → ℝ} {a} (h : HI Φ a) (i) (k : ∀ X, 0 ≤ ∫ x, Φ (update X i x)) : 0 ≤ a := by
  obtain ⟨η, p, e⟩ := ex_eta
  --> η : Space → ℝ;  p : ∀ (x : Space), 0 ≤ η x;  e : ∫ (x : Space), η x = 1
  rw [← h.2, J.slice h.1 i e]; /-> ⊢ 0 ≤ ∫ (X : Conf N), η (X i) * ∫ (x : Space), Φ (update X i x) -/ exact integral_nonneg fun X => mul_nonneg (p _) (k X)
section
variable {Z P : Type} [NormedAddCommGroup Z] [NormedSpace ℝ Z] [FiniteDimensional ℝ Z] [MeasureSpace Z] [BorelSpace Z] [(volume : Measure Z).IsAddHaarMeasure]
  [NormedAddCommGroup P] [NormedSpace ℝ P] [FiniteDimensional ℝ P] [MeasureSpace P] [BorelSpace P] [(volume : Measure P).IsAddHaarMeasure]
lemma HI.subl {f : Z → ℝ} {a} (h : HI f a) (x) : HI (fun z => f (x-z)) a := h.comp (Measure.measurePreserving_sub_left _ x)
lemma HI.subr {f : Z → ℝ} {a} (h : HI f a) (x) : HI (fun z => f (z-x)) a := h.comp (measurePreserving_sub_right _ x)
lemma HI.addr {f : Z → ℝ} {a} (h : HI f a) (x) : HI (fun z => f (z+x)) a := h.comp (measurePreserving_add_right _ x)
lemma int_dom {F B : Z × P → ℝ} {m : P → ℝ} (c : Continuous F) (h : ∀ p, HI (fun z => B (z,p)) (m p)) (i : Integrable m)
    (e : ∀ q, |F q| ≤ B q) : Integrable F := by
  refine (integrable_prod_iff' c.aestronglyMeasurable).2 ⟨.of_forall fun p => (h p).1.mono' (by fun_prop) (.of_forall fun _ => e _),
    i.mono' c.stronglyMeasurable.norm.integral_prod_left'.aestronglyMeasurable (.of_forall fun p => ?_)⟩
  --> p : P  ⊢ ‖∫ (x : Z), ‖F (x, p)‖‖ ≤ m p
  rw [← (h p).2]; /-> ⊢ ‖∫ (x : Z), ‖F (x, p)‖‖ ≤ ∫ (x : Z), B (x, p) -/ exact norm_integral_le_of_norm_le (h p).1 (.of_forall fun z => by simpa using e _)
lemma fub0 {K : Z → P → ℝ} {w : P → ℝ} (c : Continuous (uncurry K)) (cw : Continuous w) (s : HasCompactSupport w) (u : P → Z) {h : Z → ℝ}
    (i : Integrable h) (b : ∀ z p, |K z p| ≤ h (u p - z)) : Integrable fun q : Z × P => K q.1 q.2 * w q.2 :=
  int_dom (B := fun q => h (u q.2 - q.1) * |w q.2|) (c.mul cw.snd') (fun p => ((hi i).subl (u p)).mulr |w p|)
    ((cw.integrable_of_hasCompactSupport s).abs.const_mul _) fun q => by grw [abs_mul, b]
lemma fub {K : Z → P → ℝ} {w K' : P → ℝ} (c : Continuous (uncurry K)) (cw : Continuous w) (s : HasCompactSupport w) (u : P → Z) {h : Z → ℝ}
    (i : Integrable h) (b : ∀ z p, |K z p| ≤ h (u p - z)) (e : ∀ p, ∫ z, K z p = K' p) :
    HI (fun z => II fun p => K z p * w p) (II fun p => K' p * w p) := by
  have a := hi (fub0 c cw s u i b)
  --> a : HI (fun q => K q.1 q.2 * w q.2) (∫ (x : Z × P), K x.1 x.2 * w x.2)
  refine a.fst.cg (fun z => (II_eq (((c.uncurry_left z).mul cw).integrable_of_hasCompactSupport s.mul_left)).symm) ?_
  --> ⊢ ∫ (x : Z × P), K x.1 x.2 * w x.2 = II fun p => K' p * w p
  simpa only [integral_mul_const, e] using a.snd.ii.symm
end
def Ex (ψ : Sm (Conf N)) (F : Conf N → ℝ) : ℝ := II fun X => F X * ψ X ^ 2
lemma CS.sq (h : CS ψ) : HasCompactSupport fun X => ψ X ^ 2 := HasCompactSupport.comp_left (g := fun x : ℝ => x^2) h (by simp)
lemma CS.ex (h : CS ψ) (F : Conf N → ℝ) (c : Continuous F := by fun_prop) : HI (fun X => F X * ψ X ^ 2) (Ex ψ F) :=
  hI (Continuous.integrable_of_hasCompactSupport (by fun_prop) h.sq.mul_left)
lemma Ex_add (F G : Conf N → ℝ) : Ex ψ (fun X => F X + G X) = Ex ψ F + Ex ψ G := by simp only [Ex, add_mul, II_add]
lemma Ex_sub (F G : Conf N → ℝ) : Ex ψ (fun X => F X - G X) = Ex ψ F - Ex ψ G := by simp only [Ex, sub_mul, II_sub]
lemma Ex_mul (c) (F : Conf N → ℝ) : Ex ψ (fun X => c * F X) = c * Ex ψ F := by simp only [Ex, mul_assoc, II_mul]
lemma Ex_sum {ι} (s : Finset ι) (F : ι → Conf N → ℝ) : Ex ψ (fun X => ∑ i ∈ s, F i X) = ∑ i ∈ s, Ex ψ (F i) := by simp only [Ex, sum_mul, II_sum]
def nr (ψ : Sm (Conf N)) : ℝ := In (ψ*ψ)
@[simp] lemma Ex_const (c) : Ex ψ (fun _ => c) = c * nr ψ := by simp [Ex, II_mul, nr, In_eq, sq]
lemma CS.nr (h : CS ψ) : HI (fun X => ψ X ^ 2) (nr ψ) := by simpa using h.ex fun _ => 1
lemma CS.nr0 (h : CS ψ) : 0 ≤ J.nr ψ := h.nr.nn fun _ => sq_nonneg _
def Wx (i : Fin N) (φ χ : Sm (Conf N)) (K : Om N → ℝ) : ℝ := II fun p : Om N => K p * (φ p.2 * χ (update p.2 i p.1))
lemma CS.two (h : CS φ) (k : CS χ) (i) : HasCompactSupport fun p : Om N => φ p.2 * χ (update p.2 i p.1) := by
  refine .of_support_subset_isCompact ((IsCompact.image k (continuous_apply i)).prod h) fun p e => ?_
  --> p : Om N;  e : p ∈ support fun p => ↑φ p.2 * ↑χ (update p.2 i p.1)
  --> ⊢ p ∈ ((fun p => p i) '' tsupport ↑χ) ×ˢ tsupport ↑φ
  exact ⟨⟨_, subset_tsupport χ.f (right_ne_zero_of_mul e), by simp⟩, subset_tsupport _ (left_ne_zero_of_mul e)⟩
lemma CS.sl (k : CS χ) (i X) : HasCompactSupport fun x => χ (update X i x) :=
  .of_support_subset_isCompact (IsCompact.image k (continuous_apply i)) fun p e => ⟨_, subset_tsupport χ.f e, by simp⟩
lemma CS.wx (h : CS φ) (k : CS χ) (i) (K : Om N → ℝ) (c : Continuous K := by fun_prop) :
    HI (fun p : Om N => K p * (φ p.2 * χ (update p.2 i p.1))) (Wx i φ χ K) :=
  hI (Continuous.integrable_of_hasCompactSupport (by fun_prop) (h.two k i).mul_left)
lemma part_pos (G : Conf N → ℝ) (i) {F a} (h : HI F a) (e : ∀ p : Om N, F p = G p.2 * G (update p.2 i p.1)) : 0 ≤ a :=
  h.snd.slice i fun X => by simp [e, integral_const_mul, integral_mul_const, mul_self_nonneg]
def AS (up : ℕ) (s : Finset (Fin N)) (χ : Conf N → ℝ) : Prop :=
  ∀ i ∈ s, ∀ l ∈ s, i ≠ l → (i.val < up ↔ l.val < up) → ∀ X, χ (X ∘ Equiv.swap i l) = -χ X
lemma pauli {F : Om N → ℝ} {a} (s) (c : Continuous F) (h : HI (fun p => F p ^ 2) a) (A : ∀ x, AS up s fun X => F (x,X)) :
    ∑ i ∈ s, ∫ p, F p * F (sw i p) ≤ 2*a := by
  have m : MemLp F 2 volume := (memLp_two_iff_integrable_sq c.aestronglyMeasurable).2 h.1
  let b i := ∫ p, F p * F (sw i p)
  have B i : HI (fun p => F p * F (sw i p)) (b i) := hi (m.integrable_mul (m.comp_measurePreserving (sw_mp i)))
  have key t (ts : t ⊆ s) (u : ∀ i ∈ t, ∀ l ∈ t, (i.val < up ↔ l.val < up)) : ∑ i ∈ t, b i ≤ a := by
    have C i (hi : i ∈ t) l (hl : l ∈ t) : HI (fun p => F (sw i p) * F (sw l p)) ((if i = l then a + b l else 0) - b l) := by
      split_ifs with e
      --> e : i = l  ⊢ HI (fun p => F (sw i p) * F (sw l p)) (a + b l - b l)
      · exact (h.comp (sw_mp l)).cg (by simp [e, sq]) (by simp)
      --> e : ¬i = l  ⊢ HI (fun p => F (sw i p) * F (sw l p)) (0 - b l)
      refine (((B l).comp (sw_mp i)).mul (-1)).cg (fun p => ?_) (by simp)
      --> p : Om N  ⊢ -1 * (F (sw i p) * F (sw l (sw i p))) = F (sw i p) * F (sw l p)
      have : sw l (sw i p) = (p.2 l, update p.2 l p.1 ∘ Equiv.swap i l) := by
        simp [sw, Ne.symm e]; funext k; simp [update_apply, Equiv.swap_apply_def]; /-> k : Fin N  ⊢ (if k = l then p.2 i else if k = i then p.1 else p.2 k) = if ¬k = i → (if k = l then i else k) = l then p.1 else p.2 (if k = i then l else if k = l then i else k) -/ grind
      have A := A (p.2 l) i (ts hi) l (ts hl) e (u i hi l hl); dsimp only at A
      --> A : ∀ (X : Fin N → Space), F (p.2 l, X ∘ ⇑(Equiv.swap i l)) = -F (p.2 l, X)
      rw [this, A]; /-> ⊢ -1 * (F (sw i p) * -F (p.2 l, update p.2 l p.1)) = F (sw i p) * F (sw l p) -/ simp [sw]
    have := ((h.sub ((HI.sum t fun i _ => B i).mul 2)).add (HI.sum t fun i hi => HI.sum t (C i hi))).nn fun p => by
      --> p : Om N
      --> ⊢ 0 ≤ F p ^ 2 - 2 * ∑ i ∈ t, F p * F (sw i p) + ∑ i ∈ t, ∑ i_1 ∈ t, F (sw i p) * F (sw i_1 p)
      rw [← sum_mul_sum, ← mul_sum]; /-> ⊢ 0 ≤ F p ^ 2 - 2 * (F p * ∑ i ∈ t, F (sw i p)) + (∑ i ∈ t, F (sw i p)) * ∑ j ∈ t, F (sw j p) -/ nlinarith [sq_nonneg (F p - ∑ i ∈ t, F (sw i p))]
    --> this : 0 ≤ a - 2 * ∑ i ∈ t, b i + ∑ i ∈ t, ∑ i_1 ∈ t, ((if i = i_1 then a + b i_1 else 0) - b i_1)
    simp [sum_add_distrib] at this
    --> this : 0 ≤ a - 2 * ∑ i ∈ t, b i + (↑(#t) * a + ∑ i ∈ t, b i - ↑(#t) * ∑ i ∈ t, b i)
    nlinarith [Nat.cast_nonneg (α := ℝ) #t]
  rw [← sum_filter_add_sum_filter_not s (·.val < up), two_mul]
  --> ⊢ (∑ x ∈ s with ↑x < up, ∫ (p : Om N), F p * F (sw x p)) + ∑ x ∈ s with ¬↑x < up, ∫ (p : Om N), F p * F (sw x p) ≤ a + a
  apply add_le_add <;> exact key _ (filter_subset _ _) (by grind)
def pr (i : Fin N) : Conf N →L[ℝ] Space := .proj i
@[simp] lemma pr_ap (X) : pr i X = X i := rfl
lemma AS.dd {s} (h : AS up s ψ) {i l} (a : i ∈ s) (b : l ∈ s) (c : i ≠ l) (d : i.val < up ↔ l.val < up) (j v X) :
    dd (Pi.single (Equiv.swap i l j) v) ψ (X ∘ Equiv.swap i l) = -dd (Pi.single j v) ψ X := by
  let L : Conf N →L[ℝ] Conf N := .pi fun k => pr (Equiv.swap i l k)
  have e : pb L 0 ψ = -ψ := Sm.ext fun X => by simpa using! h i a l b c d X
  have f : L (Pi.single j v) = Pi.single (Equiv.swap i l j) v := by funext k; /-> k : Fin N  ⊢ L (Pi.single j v) k = Pi.single ((Equiv.swap i l) j) v k -/ simp [L, Pi.single_apply, Equiv.swap_apply_eq_iff]
  simpa [f] using! congr(J.dd (Pi.single j v) $e X)
lemma AS.d (h : AS up univ ψ) (j v) : AS up (univ.erase j) (J.dd (Pi.single j v) ψ) := fun i a l b c d X => by
  --> ⊢ ↑((J.dd (Pi.single j v)) ψ) (X ∘ ⇑(Equiv.swap i l)) = -↑((J.dd (Pi.single j v)) ψ) X
  rw [← h.dd (mem_univ i) (mem_univ l) c d, Equiv.swap_apply_of_ne_of_ne (ne_of_mem_erase a).symm (ne_of_mem_erase b).symm]
structure St (up : ℕ) (ψ : Sm (Conf N)) : Prop where
  cs : CS ψ
  as : AS up univ ψ
  nr : nr ψ = 1
def Fam (up : ℕ) (χ : Fin N → Sm (Conf N)) : Prop := ∀ j, CS (χ j) ∧ AS up (univ.erase j) (χ j)
abbrev dj (ψ : Sm (Conf N)) (k : Fin 3) (j : Fin N) := dd (Pi.single j (ee k)) ψ
lemma St.f0 (h : St up ψ) : Fam up fun _ => ψ := fun j => ⟨h.1, fun i _ l _ => h.2 i (mem_univ _) l (mem_univ _)⟩
lemma St.f1 (h : St up ψ) (k) : Fam up (dj ψ k) := fun j => ⟨h.1.d, h.2.d j _⟩
def Kin (ψ : Sm (Conf N)) : ℝ := (∑ k, ∑ j, nr (dj ψ k j)) / 2
lemma CS.kin (h : CS ψ) : 0 ≤ Kin ψ := div_nonneg (sum_nonneg fun _ _ => sum_nonneg fun _ _ => h.d.nr0) (by simp)
def S2 (f : Fin N → Fin N → ℝ) : ℝ := ∑ j, ∑ i ∈ univ.erase j, f i j
lemma S2_add (f g : Fin N → Fin N → ℝ) : S2 (fun i j => f i j + g i j) = S2 f + S2 g := by simp only [S2, sum_add_distrib]
lemma S2_sub (f g : Fin N → Fin N → ℝ) : S2 (fun i j => f i j - g i j) = S2 f - S2 g := by simp only [S2, sum_sub_distrib]
lemma S2_mul (c) (f : Fin N → Fin N → ℝ) : S2 (fun i j => c * f i j) = c * S2 f := by simp only [S2, mul_sum]
lemma S2_sum {ι} (s : Finset ι) (f : ι → Fin N → Fin N → ℝ) : S2 (fun i j => ∑ k ∈ s, f k i j) = ∑ k ∈ s, S2 (f k) := by simp only [S2, sum_comm (t := s)]
lemma S2_swap (f : Fin N → Fin N → ℝ) : S2 f = S2 fun i j => f j i := sum_comm' (by simp [eq_comm])
lemma S2_le {f g : Fin N → Fin N → ℝ} (h : ∀ i j, j ≠ i → f i j ≤ g i j) : S2 f ≤ S2 g :=
  sum_le_sum fun j _ => sum_le_sum fun i e => h i j (ne_of_mem_erase e).symm
lemma S2_cg {f g : Fin N → Fin N → ℝ} (h : ∀ i j, j ≠ i → f i j = g i j) : S2 f = S2 g :=
  sum_congr rfl fun j _ => sum_congr rfl fun i e => h i j (ne_of_mem_erase e).symm
lemma S2_nn {f : Fin N → Fin N → ℝ} (h : ∀ i j, j ≠ i → 0 ≤ f i j) : 0 ≤ S2 f := le_trans (by simp [S2]) (S2_le h)
lemma HI.S2 {P} [MeasureSpace P] {f : Fin N → Fin N → P → ℝ} {a : Fin N → Fin N → ℝ} (h : ∀ i j, j ≠ i → HI (f i j) (a i j)) :
    HI (fun p => S2 fun i j => f i j p) (S2 a) := HI.sum _ fun j _ => HI.sum _ fun i e => h i j (ne_of_mem_erase e).symm
def Pair (ψ : Sm (Conf N)) (u : Space → ℝ) : ℝ := S2 fun i j => Ex ψ fun X => u (X i - X j)
def Den (χ : Fin N → Sm (Conf N)) (u : Space → ℝ) : ℝ := ∑ j, Ex (χ j) fun X => u (X j)
def Semi (ψ : Sm (Conf N)) (χ : Fin N → Sm (Conf N)) (K : Space → Space → Space → ℝ) : ℝ :=
  S2 fun i j => Wx i ψ (χ j) fun p => K (p.2 i) p.1 (p.2 j)
def Uno (ψ : Sm (Conf N)) (K : Space → Space → ℝ) : ℝ := ∑ i, Wx i ψ ψ fun p => K (p.2 i) p.1
lemma Pair_add (u v : Space → ℝ) : Pair ψ (fun r => u r + v r) = Pair ψ u + Pair ψ v := by simp only [Pair, Ex_add, S2_add]
lemma Pair_sub (u v : Space → ℝ) : Pair ψ (fun r => u r - v r) = Pair ψ u - Pair ψ v := by simp only [Pair, Ex_sub, S2_sub]
lemma Pair_mul (c) (u : Space → ℝ) : Pair ψ (fun r => c * u r) = c * Pair ψ u := by simp only [Pair, Ex_mul, S2_mul]
lemma Pair_sum {ι} (s : Finset ι) (u : ι → Space → ℝ) : Pair ψ (fun r => ∑ i ∈ s, u i r) = ∑ i ∈ s, Pair ψ (u i) := by simp only [Pair, Ex_sum, S2_sum]
lemma pauli1 (h : CS χ) (A : AS up (univ.erase j) χ) (f : Space × Space → ℝ) (m : Space → ℝ) (c : Continuous f) (cm : Continuous m)
    (B : Space × Space → ℝ) (hB : ∀ y, HI (fun x => B (x,y)) (m y)) (e : ∀ q, f q ^ 2 ≤ B q) :
    ∑ i ∈ univ.erase j, Wx i χ χ (fun p => f (p.2 i, p.2 j) * f (p.1, p.2 j)) ≤ 2 * Ex χ fun X => m (X j) := by
  have k := h.ex fun X => m (X j)
  --> k : HI (fun X => m (X j) * ↑χ X ^ 2) (Ex χ fun X => m (X j))
  have I : Integrable fun p : Om N => (f (p.1, p.2 j) * χ p.2)^2 := int_dom (B := fun p => B (p.1, p.2 j) * χ p.2 ^ 2) (by fun_prop)
    (fun X => (hB (X j)).mulr (χ X ^ 2)) k.1 fun p => by grw [abs_sq, mul_pow, e]
  have a := pauli (up := up) (univ.erase j) (by fun_prop) (hi I) fun x i a l b c d X => by
    --> x : Space;  i : Fin N;  a : i ∈ univ.erase j;  l : Fin N;  b : l ∈ univ.erase j;  c : i ≠ l
    --> d : ↑i < up ↔ ↑l < up;  X : Fin N → Space
    --> ⊢ (fun X => f ((x, X).1, (x, X).2 j) * ↑χ (x, X).2) (X ∘ ⇑(Equiv.swap i l)) = -(fun X => f ((x, X).1, (x, X).2 j) * ↑χ (x, X).2) X
    simp [A i a l b c d, Equiv.swap_apply_of_ne_of_ne (ne_of_mem_erase a).symm (ne_of_mem_erase b).symm]
  --> a : ∑ i ∈ univ.erase j, ∫ (p : Om N), f (p.1, p.2 j) * ↑χ p.2 * (f ((sw i p).1, (sw i p).2 j) * ↑χ (sw i p).2) ≤ 2 * ∫ (x : Om N), (f (x.1, x.2 j) * ↑χ x.2) ^ 2
  have b := (hi I).snd.le k fun X => by
    --> X : Conf N  ⊢ ∫ (x : Space), (f ((x, X).1, (x, X).2 j) * ↑χ (x, X).2) ^ 2 ≤ m (X j) * ↑χ X ^ 2
    rw [← ((hB (X j)).mulr _).2]
    --> ⊢ ∫ (x : Space), (f ((x, X).1, (x, X).2 j) * ↑χ (x, X).2) ^ 2 ≤ ∫ (x : Space), B (x, X j) * ↑χ X ^ 2
    exact integral_mono_of_nonneg (.of_forall fun _ => sq_nonneg _) ((hB _).mulr _).1 (.of_forall fun x => by dsimp only; /-> x : Space  ⊢ (f (x, X j) * ↑χ X) ^ 2 ≤ B (x, X j) * ↑χ X ^ 2 -/ grw [mul_pow, e])
  --> b : ∫ (x : Om N), (f (x.1, x.2 j) * ↑χ x.2) ^ 2 ≤ Ex χ fun X => m (X j)
  grw [← b, ← a]
  --> ⊢ … ≤ ∑ i ∈ univ.erase j, ∫ (p : Om N), f (p.1, p.2 j) * ↑χ p.2 * (f ((sw i p).1, (sw i p).2 j) * ↑χ (sw i p).2)
  refine sum_le_sum fun i e => le_of_eq ((h.wx h i _).2.symm.trans (icg fun p => ?_))
  --> i : Fin N;  e : i ∈ univ.erase j;  p : Om N
  --> ⊢ f (p.2 i, p.2 j) * f (p.1, p.2 j) * (↑χ p.2 * ↑χ (update p.2 i p.1)) = …
  simp [sw, (ne_of_mem_erase e).symm]; /-> ⊢ … = f (p.1, p.2 j) * ↑χ p.2 * (f (p.2 i, p.2 j) * ↑χ (update p.2 i p.1)) -/ ring
lemma Rap.hw2 {K : Space × Space → ℝ} (h : Rap K) : ∃ C, 0 ≤ C ∧ ∀ x y, |K (x,y)| ≤ C * hw x * hw y := by
  obtain ⟨C, h⟩ := (h.mul fun p => (1+‖p.1‖)^8*(1+‖p.2‖)^8).bd
  --> C : ℝ;  h : ∀ (x : Space × Space), |(1 + ‖x.1‖) ^ 8 * (1 + ‖x.2‖) ^ 8 * K x| ≤ C
  refine ⟨C, (abs_nonneg _).trans (h 0), fun x y => ?_⟩
  --> x y : Space
  have := h (x,y); rw [abs_mul, abs_of_nonneg (by positivity)] at this
  --> this : (1 + ‖(x, y).1‖) ^ 8 * (1 + ‖(x, y).2‖) ^ 8 * |K (x, y)| ≤ C
  rw [hw, hw, le_mul_inv_iff₀ (by positivity), le_mul_inv_iff₀ (by positivity)]; /-> ⊢ |K (x, y)| * (1 + ‖y‖) ^ 8 * (1 + ‖x‖) ^ 8 ≤ C -/ exact le_trans (le_of_eq (by dsimp only; ac_rfl)) this
def KK (K : Space × Space → ℝ) (q : Space × Space) : ℝ := ∫ v, K (v,q.1) * K (v,q.2)
lemma Rap.kk {K : Space × Space → ℝ} (h : Rap K) : ∃ b : Space → ℝ, Integrable b ∧ ∀ v x y, |K (v,x) * K (v,y)| ≤ b (0-v) := by
  obtain ⟨C, p, k⟩ := h.hw2; obtain ⟨D, l⟩ := h.bd; have := (abs_nonneg _).trans (l 0)
  --> C : ℝ;  p : 0 ≤ C;  k : ∀ (x y : Space), |K (x, y)| ≤ C * hw x * hw y;  D : ℝ
  --> l : ∀ (x : Space × Space), |K x| ≤ D;  this : 0 ≤ D
  refine ⟨fun v => C * hw v * D, ((hw_int (E := Space)).const_mul _).mul_const _, fun v x y => ?_⟩
  --> v x y : Space  ⊢ |K (v, x) * K (v, y)| ≤ (fun v => C * hw v * D) (0 - v)
  have := hw_pos v
  --> this : 0 < hw v
  grw [abs_mul, l (v,y), k, hw_le x]; /-> ⊢ C * hw v * 1 * D ≤ (fun v => C * hw v * D) (0 - v) -/ simp [hw]
lemma Rap.kkc {K : Space × Space → ℝ} (h : Rap K) : Continuous (KK K) := by
  obtain ⟨b, i, k⟩ := h.kk; have := h.1
  --> b : Space → ℝ;  i : Integrable b volume;  k : ∀ (v x y : Space), |K (v, x) * K (v, y)| ≤ b (0 - v)
  --> this : Continuous K
  exact continuous_of_dominated (fun _ => by fun_prop) (fun _ => .of_forall fun _ => k _ _ _) ((hi i).subl 0).1 (.of_forall fun _ => by fun_prop)
lemma cs_prod {u v : Space → ℝ} (a : HasCompactSupport u) (b : HasCompactSupport v) : HasCompactSupport fun q : Space × Space => u q.1 * v q.2 :=
  .of_support_subset_isCompact (IsCompact.prod a b) fun p e => ⟨subset_tsupport _ (left_ne_zero_of_mul e), subset_tsupport _ (right_ne_zero_of_mul e)⟩
lemma pcone (a : CS ψ) (b : CS χ) (e : j ≠ i) {K : Space × Space → ℝ} (h : Rap K) {g : Space → ℝ} (c : Continuous g) :
    0 ≤ Ex ψ (fun X => g (X i - X j)^2) + 2 * Wx i ψ χ (fun p => g (p.2 i - p.2 j) * K (p.2 i - p.2 j, p.1 - p.2 j))
      + Wx i χ χ fun p => KK K (p.2 i - p.2 j, p.1 - p.2 j) := by
  have := h.1; have := h.kkc
  --> this✝ : Continuous K;  this : Continuous (KK K)
  refine (((a.ex _).add ((a.wx b i _).snd.mul 2)).add (b.wx b i _).snd).slice i fun X => ?_
  --> X : Fin N → Space  ⊢ (long)
  simp only [update_self, update_of_ne e, update_idem]
  --> ⊢ 0 ≤ ∫ (x : Space), (g (x - X j) ^ 2 * ↑ψ (update X i x) ^ 2 + 2 * ∫ (x_1 : Space), g (x - X j) * K (x - X j, x_1 - X j) * (↑ψ (update X i x) * ↑χ (update X i x_1))) + ∫ (x_1 : Space), KK K (x - X j, x_1 - X j) * (↑χ (update X i x) * ↑χ (update X i x_1))
  obtain ⟨B, I, k⟩ := h.kk
  --> B : Space → ℝ;  I : Integrable B volume;  k : ∀ (v x y : Space), |K (v, x) * K (v, y)| ≤ B (0 - v)
  have s := cs_prod (b.sl i X) (b.sl i X)
  --> s : HasCompactSupport fun q => ↑χ (update X i q.1) * ↑χ (update X i q.2)
  have h1 : Integrable fun x => g (x - X j)^2 * (ψ (update X i x) * ψ (update X i x)) :=
    Continuous.integrable_of_hasCompactSupport (by fun_prop) (a.sl i X).mul_left.mul_left
  have h2 : Integrable fun q : Space × Space => g (q.1 - X j) * K (q.1 - X j, q.2 - X j) * (ψ (update X i q.1) * χ (update X i q.2)) :=
    Continuous.integrable_of_hasCompactSupport (by fun_prop) (cs_prod (a.sl i X) (b.sl i X)).mul_left
  have h3 : Integrable fun q : Space × Space => KK K (q.1 - X j, q.2 - X j) * (χ (update X i q.1) * χ (update X i q.2)) :=
    Continuous.integrable_of_hasCompactSupport (by fun_prop) s.mul_left
  have h4 := (fub (K := fun v q => K (v, q.1 - X j) * K (v, q.2 - X j)) (K' := fun q => KK K (q.1 - X j, q.2 - X j)) (by fun_prop) (by fun_prop) s (fun _ => 0) I (fun _ _ => k _ _ _) fun _ => rfl).subr (X j)
  --> h4 : HI (fun z => II fun p => K (z - X j, p.1 - X j) * K (z - X j, p.2 - X j) * (↑χ (update X i p.1) * ↑χ (update X i p.2))) (II fun p => KK K (p.1 - X j, p.2 - X j) * (↑χ (update X i p.1) * ↑χ (update X i p.2)))
  have h5 := (hi h1).add ((hi h2).fst.mul 2)
  --> h5 : HI (fun x => g (x - X j) ^ 2 * (↑ψ (update X i x) * ↑ψ (update X i x)) + 2 * ∫ (y : Space), g ((x, y).1 - X j) * K ((x, y).1 - X j, (x, y).2 - X j) * (↑ψ (update X i (x, y).1) * ↑χ (update X i (x, y).2))) ((∫ (x : Space), g (x - X j) ^ 2 * (↑ψ (update X i x) * ↑ψ (update X i x))) + 2 * ∫ (x : Space × Space), g (x.1 - X j) * K (x.1 - X j, x.2 - X j) * (↑ψ (update X i x.1) * ↑χ (update X i x.2)))
  simp only [sq (ψ _)]
  --> ⊢ 0 ≤ ∫ (x : Space), (g (x - X j) ^ 2 * (↑ψ (update X i x) * ↑ψ (update X i x)) + …) + …
  refine le_of_le_of_eq ((h5.add h4).nn fun x => ?_) (h5.add (hI h3).fst).2.symm
  --> x : Space
  --> ⊢ 0 ≤ (… + 2 * ∫ (y : Space), g ((x, y).1 - X j) * K ((x, y).1 - X j, (x, y).2 - X j) * (↑ψ (update X i (x, y).1) * ↑χ (update X i (x, y).2))) + II fun p => K (x - X j, p.1 - X j) * K (x - X j, p.2 - X j) * (↑χ (update X i p.1) * ↑χ (update X i p.2))
  have h6 : Integrable fun y => K (x - X j, y - X j) * χ (update X i y) := Continuous.integrable_of_hasCompactSupport (by fun_prop) (b.sl i X).mul_left
  rw [(((hi h6).prod (hi h6)).cg (fun _ => ?_) rfl).ii, (((hi h6).mul (g (x - X j) * ψ (update X i x))).cg (fun _ => ?_) rfl).2]
  --> ⊢ 0 ≤ … + 2 * (g (x - X j) * ↑ψ (update X i x) * ∫ (x_1 : Space), K (x - X j, x_1 - X j) * ↑χ (update X i x_1)) + (∫ (x_1 : Space), K (x - X j, x_1 - X j) * ↑χ (update X i x_1)) * ∫ (x_1 : Space), K (x - X j, x_1 - X j) * ↑χ (update X i x_1)
  · nlinarith [sq_nonneg (g (x - X j) * ψ (update X i x) + ∫ y, K (x - X j, y - X j) * χ (update X i y))]
  --> ⊢ g (x - X j) * ↑ψ (update X i x) * (K (x - X j, x✝ - X j) * ↑χ (update X i x✝)) = g ((x, x✝).1 - X j) * K ((x, x✝).1 - X j, (x, x✝).2 - X j) * (↑ψ (update X i (x, x✝).1) * ↑χ (update X i (x, x✝).2))
  all_goals ring
lemma pauliK (b : CS χ) (A : AS up (univ.erase j) χ) {K : Space × Space → ℝ} (h : Rap K) :
    ∑ i ∈ univ.erase j, Wx i χ χ (fun p => KK K (p.2 i - p.2 j, p.1 - p.2 j)) ≤ 2 * ((∫ q, K q ^ 2) * nr χ) := by
  obtain ⟨B, I, k⟩ := h.kk; have := h.1
  --> B : Space → ℝ;  I : Integrable B volume;  k : ∀ (v x y : Space), |K (v, x) * K (v, y)| ≤ B (0 - v)
  --> this : Continuous K
  have r : Rap fun q => K q ^ 2 := (h.mul K h.pol).cg (by simp [sq])
  refine (HI.sum (univ.erase j) fun i _ => fub (K := fun v p => K (v, p.2 i - p.2 j) * K (v, p.1 - p.2 j)) (by fun_prop) (by fun_prop) (b.two b i) (fun _ => 0) I (fun _ _ => k _ _ _) fun _ => rfl).le
    (((hi r.int).fst.mulr _).mul 2) fun v => ?_
  --> v : Space
  --> ⊢ (∑ i ∈ univ.erase j, II fun p => K (v, p.2 i - p.2 j) * K (v, p.1 - p.2 j) * (↑χ p.2 * ↑χ (update p.2 i p.1))) ≤ 2 * ((∫ (y : Space), K (v, y) ^ 2) * nr χ)
  rw [← Ex_const]
  --> ⊢ … ≤ 2 * Ex χ fun x => ∫ (y : Space), K (v, y) ^ 2
  exact pauli1 b A (fun q => K (v, q.1 - q.2)) (fun _ => _) (by fun_prop) continuous_const (fun q => K (v, q.1 - q.2)^2) (fun y => (hi (r.right v).int).subr y) fun _ => le_rfl
def SemiT (ψ : Sm (Conf N)) (χ : Fin N → Sm (Conf N)) (E : Space × Space → ℝ) : ℝ := Semi ψ χ fun x x' y => E (x-y, x'-y)
lemma Wx_add (F G : Om N → ℝ) : Wx i ψ χ (fun X => F X + G X) = Wx i ψ χ F + Wx i ψ χ G := by simp only [Wx, add_mul, II_add]
lemma Wx_sub (F G : Om N → ℝ) : Wx i ψ χ (fun X => F X - G X) = Wx i ψ χ F - Wx i ψ χ G := by simp only [Wx, sub_mul, II_sub]
lemma Wx_mul (c) (F : Om N → ℝ) : Wx i ψ χ (fun X => c * F X) = c * Wx i ψ χ F := by simp only [Wx, mul_assoc, II_mul]
lemma Wx_sum {ι} (s : Finset ι) (F : ι → Om N → ℝ) : Wx i ψ χ (fun X => ∑ i ∈ s, F i X) = ∑ k ∈ s, Wx i ψ χ (F k) := by simp only [Wx, sum_mul, II_sum]
lemma Wx_swap (a : CS ψ) (b : CS χ) (F : Om N → ℝ) (c : Continuous F := by fun_prop) : Wx i ψ χ F = Wx i χ ψ fun p => F (sw i p) :=
  ((a.wx b i F).comp (sw_mp i)).uq (b.wx a i _) fun p => by simp [sw, mul_comm]
lemma resid0 (a : CS ψ) {χ : Fin N → Sm (Conf N)} (b : Fam up χ) {K : Space × Space → ℝ} (h : Rap K) {g : Space → ℝ} (c : Continuous g) :
    0 ≤ Pair ψ (fun r => g r ^ 2) + 2 * SemiT ψ χ (fun q => g q.1 * K q) + 2 * ((∫ q, K q ^ 2) * ∑ j, nr (χ j)) := by
  have := S2_nn fun i j e => pcone a (b j).1 e h c
  --> this : 0 ≤ S2 fun i j => ((Ex ψ fun X => g (X i - X j) ^ 2) + 2 * Wx i ψ (χ j) fun p => g (p.2 i - p.2 j) * K (p.2 i - p.2 j, p.1 - p.2 j)) + Wx i (χ j) (χ j) fun p => KK K (p.2 i - p.2 j, p.1 - p.2 j)
  rw [S2_add, S2_add, S2_mul] at this
  --> this : 0 ≤ ((S2 fun i j => Ex ψ fun X => g (X i - X j) ^ 2) + 2 * S2 fun i j => …) + S2 fun i j => …
  refine this.trans (add_le_add le_rfl ?_)
  --> ⊢ (S2 fun i j => Wx i (χ j) (χ j) fun p => KK K (p.2 i - p.2 j, p.1 - p.2 j)) ≤ …
  simp only [mul_sum]; /-> ⊢ … ≤ ∑ i, 2 * ((∫ (q : Space × Space), K q ^ 2) * nr (χ i)) -/ exact sum_le_sum fun j _ => pauliK (b j).1 (b j).2 h
end
end J
end

noncomputable section
namespace J
open MeasureTheory Real Filter Topology Function Finset
open scoped RealInnerProductSpace
set_option autoImplicit false
set_option maxHeartbeats 250000
/-! The anticommutator of cubic operators: algebra. -/
section
variable {E : Type} [NormedAddCommGroup E] [NormedSpace ℝ E] {φ φ' f g : Sm E}
structure Su (φ f : Sm E) : Prop where h : tsupport f.f ⊆ tsupport φ.f
lemma Su.rf : Su φ φ := ⟨le_rfl⟩
lemma Su.add (h : Su φ f) (k : Su φ g) : Su φ (f+g) := ⟨(tsupport_add f.f g.f).trans (Set.union_subset h.1 k.1)⟩
lemma Su.ml (h : Su φ f) : Su φ (g*f) := ⟨(tsupport_mul_subset_right (f := g.f) (g := f.f)).trans h.1⟩
lemma Su.sub (h : Su φ f) (k : Su φ g) : Su φ (f-g) := by simpa [sub_eq_add_neg] using h.add (k.ml (g := -1))
lemma Su.d (h : Su φ f) {v} : Su φ (dd v f) := ⟨(tsupport_fderiv_apply_subset ℝ v).trans h.1⟩
variable {ι κ : Type} [Fintype ι] [Fintype κ] {v : ι → E} {ξ ξ' : ι → Sm E}
def Vf (v : ι → E) (ξ : ι → Sm E) (f : Sm E) : Sm E := ∑ a, ξ a * dd (v a) f
def hd (v : ι → E) (ξ : ι → Sm E) : Sm E := (1/2:ℝ) • ∑ a, dd (v a) (ξ a)
def DD (v : ι → E) (ξ : ι → Sm E) (f : Sm E) : Sm E := Vf v ξ f + hd v ξ * f
lemma Su.vf (h : Su φ f) : Su φ (Vf v ξ f) :=
  Finset.sum_induction _ (Su φ) (fun _ _ => Su.add) (by simpa using h.ml (g := 0)) fun i _ => h.d.ml
lemma Su.D (h : Su φ f) : Su φ (DD v ξ f) := h.vf.add h.ml
lemma Vf_add : Vf v ξ (f+g) = Vf v ξ f + Vf v ξ g := by simp [Vf, mul_add, sum_add_distrib]
lemma Vf_sub : Vf v ξ (f-g) = Vf v ξ f - Vf v ξ g := by simp [Vf, mul_sub]
lemma Vf_mul : Vf v ξ (f*g) = Vf v ξ f * g + f * Vf v ξ g := by
  simp only [Vf, dd_mul, mul_sum, sum_mul, ← sum_add_distrib]; /-> ⊢ ∑ x, ξ x * ((dd (v x)) f * g + f * (dd (v x)) g) = ∑ x, (ξ x * (dd (v x)) f * g + f * (ξ x * (dd (v x)) g)) -/ exact sum_congr rfl fun _ _ => by ring
lemma Vf_comm : Vf v ξ (Vf v ξ' f) - Vf v (fun a => Vf v ξ (ξ' a)) f = Vf v ξ' (Vf v ξ f) - Vf v (fun a => Vf v ξ' (ξ a)) f := by
  have (ξ ξ' : ι → Sm E) : Vf v ξ (Vf v ξ' f) - Vf v (fun a => Vf v ξ (ξ' a)) f = ∑ a, ∑ b, ξ b * ξ' a * dd (v b) (dd (v a) f) := by
    simp only [Vf, map_sum, dd_mul, mul_sum, sum_mul]; rw [sum_comm]; simp only [← sum_sub_distrib]; congr! 2; /-> x✝¹ : ι;  a✝¹ : x✝¹ ∈ univ;  x✝ : ι;  a✝ : x✝ ∈ univ  ⊢ ξ x✝ * ((dd (v x✝)) (ξ' x✝¹) * (dd (v x✝¹)) f + ξ' x✝¹ * (dd (v x✝)) ((dd (v x✝¹)) f)) - ξ x✝ * (dd (v x✝)) (ξ' x✝¹) * (dd (v x✝¹)) f = ξ x✝ * ξ' x✝¹ * (dd (v x✝)) ((dd (v x✝¹)) f) -/ ring
  rw [this, this, sum_comm]; congr! 2; rw [dd_comm]; /-> x✝¹ : ι;  a✝¹ : x✝¹ ∈ univ;  x✝ : ι;  a✝ : x✝ ∈ univ  ⊢ ξ x✝¹ * ξ' x✝ * (dd (v x✝)) ((dd (v x✝¹)) f) = ξ' x✝ * ξ x✝¹ * (dd (v x✝)) ((dd (v x✝¹)) f) -/ ring
lemma hd_comm : hd v (fun a => Vf v ξ (ξ' a)) - Vf v ξ (hd v ξ') = hd v (fun a => Vf v ξ' (ξ a)) - Vf v ξ' (hd v ξ) := by
  have (ξ ξ' : ι → Sm E) : hd v (fun a => Vf v ξ (ξ' a)) - Vf v ξ (hd v ξ') = (1/2:ℝ) • ∑ a, ∑ b, dd (v b) (ξ a) * dd (v a) (ξ' b) := by
    simp only [Vf, hd, map_smul, mul_smul_comm, ← smul_sum, ← smul_sub, map_sum, dd_mul, mul_sum]; rw [sum_comm]; simp only [← sum_sub_distrib]; congr! 3; rw [dd_comm]; /-> x✝¹ : ι;  a✝¹ : x✝¹ ∈ univ;  x✝ : ι;  a✝ : x✝ ∈ univ  ⊢ (dd (v x✝)) (ξ x✝¹) * (dd (v x✝¹)) (ξ' x✝) + ξ x✝¹ * (dd (v x✝¹)) ((dd (v x✝)) (ξ' x✝)) - ξ x✝¹ * (dd (v x✝¹)) ((dd (v x✝)) (ξ' x✝)) = (dd (v x✝)) (ξ x✝¹) * (dd (v x✝¹)) (ξ' x✝) -/ ring
  rw [this, this, sum_comm]; congr! 3; /-> x✝¹ : ι;  a✝¹ : x✝¹ ∈ univ;  x✝ : ι;  a✝ : x✝ ∈ univ  ⊢ (dd (v x✝¹)) (ξ x✝) * (dd (v x✝)) (ξ' x✝¹) = (dd (v x✝)) (ξ' x✝¹) * (dd (v x✝¹)) (ξ x✝) -/ ring
def Op (v : ι → E) (f : Sm E) (ξ : ι → Sm E) (φ : Sm E) := f*φ + DD v ξ φ
def Oq (v : ι → E) (f : Sm E) (ξ : ι → Sm E) (φ : Sm E) := f*φ - DD v ξ φ
lemma Su.p (h : Su φ g) : Su φ (Op v f ξ g) := h.ml.add h.D
lemma Su.q (h : Su φ g) : Su φ (Oq v f ξ g) := h.ml.sub h.D
lemma Op_comm : Oq v f ξ (Op v g ξ' φ) = Op v g ξ' (Oq v f ξ φ) - Op v (Vf v ξ g) (fun a => Vf v ξ (ξ' a)) φ - Oq v (Vf v ξ' f) (fun a => Vf v ξ' (ξ a)) φ := by
  simp only [Op, Oq, DD, Vf_add, Vf_sub, Vf_mul]
  linear_combination φ * hd_comm (v := v) (ξ := ξ) (ξ' := ξ') - Vf_comm (v := v) (ξ := ξ) (ξ' := ξ') (f := φ)
lemma dd_Op (u) (a : dd u f = 0) (b : ∀ a, dd u (ξ a) = 0) : dd u (Op v f ξ g) = Op v f ξ (dd u g) := by
  simp [Op, DD, Vf, hd, dd_comm _ u, a, b]
lemma Op_Oq {w : κ → E} {η : κ → Sm E} (a : ∀ a, dd (v a) g = 0) (b : ∀ a k, dd (v a) (η k) = 0) (c : ∀ k, dd (w k) φ = 0) :
    Op w g η (Oq v f ξ φ) = Oq v (Op w g η f) (fun a => Op w g η (ξ a)) φ := by
  let R : Sm E →ₗ[ℝ] Sm E := ⟨⟨Op w g η, fun _ _ => by simp only [Op, DD, Vf_add]; ring⟩, fun _ _ => by simp [Op, DD, Vf, smul_sum]⟩
  have e (u) (c : ∀ k, dd (w k) u = 0) (f) : R (f*u) = R f * u := by
    have : Vf w η u = 0 := by simp [Vf, c]
    simp [R, Op, DD, Vf_mul, this]; /-> ⊢ g * (f * u) + (Vf w η f * u + hd w η * (f * u)) = (g * f + (Vf w η f + hd w η * f)) * u -/ ring
  have e2 a := e (dd (v a) φ) fun k => by rw [dd_comm, c, map_zero]
  --> e2 : ∀ (a : ι) (f : Sm E), R (f * (dd (v a)) φ) = R f * (dd (v a)) φ
  change R _ = _
  --> ⊢ R (Oq v f ξ φ) = Oq v (Op w g η f) (fun a => Op w g η (ξ a)) φ
  simp only [Oq, DD, Vf, hd, map_sub, map_add, map_sum, map_smul, e φ c, e2, dd_Op _ (a _) (b _)]; /-> ⊢ R f * φ - (∑ x, R (ξ x) * (dd (v x)) φ + ((1 / 2) • ∑ x, R ((dd (v x)) (ξ x))) * φ) = Op w g η f * φ - (∑ x, Op w g η (ξ x) * (dd (v x)) φ + ((1 / 2) • ∑ x, Op w g η ((dd (v x)) (ξ x))) * φ) -/ rfl
variable [FiniteDimensional ℝ E] [MeasureSpace E] [BorelSpace E] [(volume : Measure E).IsAddHaarMeasure]
def Cp (φ φ' : Sm E) : Prop := ∀ {f g}, Su φ f → Su φ' g → CS (f*g)
lemma Cp.symm (h : Cp φ φ') : Cp φ' φ := fun a b => by rw [mul_comm]; /-> ⊢ CS (g✝ * f✝) -/ exact h b a
lemma Op_adj (h : CS (φ*φ')) : In (Op v f ξ φ * φ') = In (φ * Oq v f ξ φ') := by
  apply In_div univ v (fun a => ξ a * (φ*φ')) fun _ => h.ml
  --> ⊢ Op v f ξ φ * φ' = φ * Oq v f ξ φ' + ∑ i, (dd (v i)) (ξ i * (φ * φ'))
  have this (u : Sm E) : ∑ a, dd (v a) (ξ a * u) = Vf v ξ u + (2:ℝ) • hd v ξ * u := by simp [hd, Vf, sum_add_distrib, sum_mul, add_comm]
  rw [this]; ext; simp [Op, Oq, DD, Vf_mul]; /-> x✝ : E  ⊢ (↑f x✝ * ↑φ x✝ + (↑(Vf v ξ φ) x✝ + ↑(hd v ξ) x✝ * ↑φ x✝)) * ↑φ' x✝ = ↑φ x✝ * (↑f x✝ * ↑φ' x✝ - (↑(Vf v ξ φ') x✝ + ↑(hd v ξ) x✝ * ↑φ' x✝)) + (↑(Vf v ξ φ) x✝ * ↑φ' x✝ + ↑φ x✝ * ↑(Vf v ξ φ') x✝ + 2 * (↑(hd v ξ) x✝ * (↑φ x✝ * ↑φ' x✝))) -/ ring
def Bf (v : ι → E) (φ φ' f : Sm E) (ξ : ι → Sm E) := f*(φ*φ') + (1/2:ℝ) • (φ * Vf v ξ φ' - Vf v ξ φ * φ')
lemma Op_Bf (h : CS (φ*φ')) : In (φ * Op v f ξ φ') = In (Bf v φ φ' f ξ) := by
  have a := Op_adj (v := v) (f := f) (ξ := ξ) (mul_comm φ φ' ▸ h)
  --> a : In (Op v f ξ φ' * φ) = In (φ' * Oq v f ξ φ)
  have : Bf v φ φ' f ξ = (1/2:ℝ) • (Op v f ξ φ' * φ + φ' * Oq v f ξ φ) := by ext; simp [Bf, Op, Oq, DD]; /-> x✝ : E  ⊢ ↑f x✝ * (↑φ x✝ * ↑φ' x✝) + 2⁻¹ * (↑φ x✝ * ↑(Vf v ξ φ') x✝ - ↑(Vf v ξ φ) x✝ * ↑φ' x✝) = 2⁻¹ * ((↑f x✝ * ↑φ' x✝ + (↑(Vf v ξ φ') x✝ + ↑(hd v ξ) x✝ * ↑φ' x✝)) * ↑φ x✝) + 2⁻¹ * (↑φ' x✝ * (↑f x✝ * ↑φ x✝ - (↑(Vf v ξ φ) x✝ + ↑(hd v ξ) x✝ * ↑φ x✝))) -/ ring
  rw [this, mul_comm]; simp [a]; /-> ⊢ In (φ' * Oq v f ξ φ) = 2⁻¹ * In (φ' * Oq v f ξ φ) + 2⁻¹ * In (φ' * Oq v f ξ φ) -/ ring
lemma Oq_Bf (h : CS (φ*φ')) : In (φ * Oq v f ξ φ') = In (Bf v φ' φ f ξ) := by
  rw [← Op_adj h, mul_comm, Op_Bf (mul_comm φ φ' ▸ h)]
def LL (v : ι → E) (w : κ → E) (α d : Sm E) (ξ : ι → Sm E) (η : κ → Sm E) (g : Sm E) := α*g - Op w d η g - Vf v ξ g
lemma half (h : Cp φ φ') {w : κ → E} {η : κ → Sm E} (α f ξ ξ') (a : ∀ a, dd (v a) g = 0) (b : ∀ a k, dd (v a) (η k) = 0) (c : ∀ k, dd (w k) φ = 0) (e : ∀ a, dd (v a) α = 0) :
    In (Bf v φ φ' (LL v w α g ξ η f) fun a => LL v w α g ξ η (ξ' a)) = In (φ * (α * Op v f ξ' φ')) - In (Oq v f ξ' φ * Oq w g η φ') - In (Bf v φ φ' (Vf v ξ f) fun a => Vf v ξ (ξ' a)) := by
  have : α * Op v f ξ' φ' = Op v (α*f) (fun a => α * ξ' a) φ' := by simp [Op, DD, Vf, hd, e, mul_add, mul_assoc, ← mul_sum]
  rw [← Op_adj (h Su.rf.q .rf), Op_Oq a b c, mul_comm _ φ', Oq_Bf (Cp.symm h .rf .rf), this, Op_Bf (h .rf .rf), ← map_sub, ← map_sub]
  --> ⊢ … = In (((Bf v φ φ' (α * f) fun a => α * ξ' a) - Bf v φ φ' (Op w g η f) fun a => Op w g η (ξ' a)) - Bf v φ φ' (Vf v ξ f) fun a => Vf v ξ (ξ' a))
  have (x y : ι → Sm E) u : Vf v (fun a => x a - y a) u = Vf v x u - Vf v y u := by simp [Vf, sub_mul]
  congr 1; ext; simp [Bf, LL, this]; /-> x✝ : E  ⊢ (long) -/ ring
def OO (w w' : Fin 3 → E) (d d' : Sm E) (η η' : Fin 3 → Sm E) := (d + hd w η) * (d' + hd w' η') + Vf w' η' (d + hd w η) + Vf w η (d' + hd w' η')
  + ∑ k, ∑ l, dd (w k) (η' l) * dd (w' l) (η k)
lemma one_body (h : Cp φ φ') {w w' : Fin 3 → E} (d d' η η') (c : ∀ k, dd (w k) φ = 0) (c' : ∀ k, dd (w' k) φ' = 0) :
    In (Oq w' d' η' φ * Oq w d η φ') = In (OO w w' d d' η η' * (φ*φ')) := by
  rw [← Op_adj (h Su.rf.q .rf)]; symm
  --> ⊢ In (OO w w' d d' η η' * (φ * φ')) = In (Op w d η (Oq w' d' η' φ) * φ')
  apply In_div univ w' (fun l => Op w d η (η' l) * (φ*φ')) fun _ => (h .rf .rf).ml
  --> ⊢ OO w w' d d' η η' * (φ * φ') = Op w d η (Oq w' d' η' φ) * φ' + ∑ i, (dd (w' i)) (Op w d η (η' i) * (φ * φ'))
  have e (f : Sm E) k l := dd_comm f (w k) (w' l)
  --> e : ∀ (f : Sm E) (k l : Fin 3), (dd (w k)) ((dd (w' l)) f) = (dd (w' l)) ((dd (w k)) f)
  simp only [Op, Oq, DD, OO, Vf, hd, Fin.sum_univ_three, map_add, map_sub, map_smul, dd_mul, e, c, c', map_zero]
  ext x; simp only [add_ap, sub_ap, mul_ap, smul_ap, zero_ap]; /-> x : E  ⊢ (long) -/ ring
lemma anti (h : Cp φ φ') (v : ι → E) (w w' : Fin 3 → E) (α α' d d' f f' : Sm E) (ξ ξ') (η η' : Fin 3 → Sm E)
    (a : ∀ a, dd (v a) d = 0) (b : ∀ a k, dd (v a) (η k) = 0) (c : ∀ k, dd (w k) φ = 0) (e : ∀ a, dd (v a) α = 0)
    (a' : ∀ a, dd (v a) d' = 0) (b' : ∀ a k, dd (v a) (η' k) = 0) (c' : ∀ k, dd (w' k) φ' = 0) (e' : ∀ a, dd (v a) α' = 0) :
    In ((α*φ + Op v f ξ φ) * (α'*φ' + Op v f' ξ' φ')) - In ((Oq w' d' η' φ + Oq v f' ξ' φ) * (Oq w d η φ' + Oq v f ξ φ')) =
    In ((α*α' - OO w w' d d' η η') * (φ*φ')) + In (Bf v φ φ' (LL v w α d ξ η f') fun a => LL v w α d ξ η (ξ' a))
     + In (Bf v φ' φ (LL v w' α' d' ξ' η' f) fun a => LL v w' α' d' ξ' η' (ξ a)) := by
  rw [half h α f' ξ ξ' a b c e, half (Cp.symm h) α' f ξ' ξ a' b' c' e']
  --> ⊢ … = … + (In (φ * (α * Op v f' ξ' φ')) - In (Oq v f' ξ' φ * Oq w d η φ') - In (Bf v φ φ' (Vf v ξ f') fun a => Vf v ξ (ξ' a))) + (In (φ' * (α' * Op v f ξ φ)) - In (Oq v f ξ φ' * Oq w' d' η' φ) - In (Bf v φ' φ (Vf v ξ' f) fun a => Vf v ξ' (ξ a)))
  have h1 := one_body h d d' η η' c c'
  --> h1 : In (Oq w' d' η' φ * Oq w d η φ') = In (OO w w' d d' η η' * (φ * φ'))
  have h2 : In (Op v f ξ φ * Op v f' ξ' φ') = _ := Op_adj (h .rf Su.rf.p)
  --> h2 : In (Op v f ξ φ * Op v f' ξ' φ') = In (φ * Oq v f ξ (Op v f' ξ' φ'))
  rw [Op_comm, mul_sub, mul_sub, map_sub, map_sub, Op_Bf (h .rf .rf), Oq_Bf (h .rf .rf), mul_comm φ, Op_adj (Cp.symm h Su.rf.q .rf)] at h2
  --> h2 : In (Op v f ξ φ * Op v f' ξ' φ') = In (Oq v f ξ φ' * Oq v f' ξ' φ) - In (Bf v φ φ' (Vf v ξ f') fun a => Vf v ξ (ξ' a)) - In (Bf v φ' φ (Vf v ξ' f) fun a => Vf v ξ' (ξ a))
  simp only [add_mul, mul_add, sub_mul, map_add, map_sub]
  --> ⊢ In (α * φ * (α' * φ')) + In (Op v f ξ φ * (α' * φ')) + (In (α * φ * Op v f' ξ' φ') + In (Op v f ξ φ * Op v f' ξ' φ')) - (In (Oq w' d' η' φ * Oq w d η φ') + In (Oq v f' ξ' φ * Oq w d η φ') + (In (Oq w' d' η' φ * Oq v f ξ φ') + In (Oq v f' ξ' φ * Oq v f ξ φ'))) = In (α * α' * (φ * φ')) - In (OO w w' d d' η η' * (φ * φ')) + … + …
  simp only [mul_comm, mul_left_comm, mul_assoc] at h1 h2 ⊢
  --> h1 : In (Oq w d η φ' * Oq w' d' η' φ) = In (φ * (φ' * OO w w' d d' η η'))
  --> ⊢ In (φ * (φ' * (α * α'))) + In (φ' * (α' * Op v f ξ φ)) + (In (φ * (α * Op v f' ξ' φ')) + In (Op v f ξ φ * Op v f' ξ' φ')) - (In (Oq w d η φ' * Oq w' d' η' φ) + In (Oq v f' ξ' φ * Oq w d η φ') + (In (Oq v f ξ φ' * Oq w' d' η' φ) + In (Oq v f ξ φ' * Oq v f' ξ' φ))) = In (φ * (φ' * (α * α'))) - In (φ * (φ' * OO w w' d d' η η')) + … + …
  linarith
end
abbrev SS := Space × Space
abbrev d1 (k : Fin 3) (c : Sm SS) := dd (ee k, 0) c
abbrev d2 (k : Fin 3) (c : Sm SS) := dd (0, ee k) c
def pp (b c : Sm SS) : Sm SS := b + (1/2:ℝ) • ∑ k, d2 k (d2 k c)
def Lk (b c g : Sm SS) (x x' y : Space) : ℝ := pp b c (x,x') * g (x',y) + ∑ k, d2 k c (x,x') * d1 k g (x',y) + ∑ k, d2 k c (x,y) * d2 k g (x',y)
def Ok (b c b' c' : Sm SS) (x y : Space) : ℝ := pp b c (x,y) * pp b' c' (y,x) + ∑ k, d2 k c' (y,x) * d1 k (pp b c) (x,y) + ∑ k, d2 k c (x,y) * d1 k (pp b' c') (y,x)
  + ∑ k, ∑ l, d1 k (d2 l c') (y,x) * d1 l (d2 k c) (x,y)
def Ob (β : Sm Space) (b c : Sm SS) (x y : Space) : ℝ := β x * pp b c (y,x) + ∑ k, dd (ee k) β x * d2 k c (y,x)
def Lt (α β : Sm Space) (b c g : Sm SS) (x x' y : Space) : ℝ := (α x - β x) * g (x',y) - Lk b c g x x' y
def Ot (α β : Sm Space) (b c : Sm SS) (x y : Space) : ℝ := α x * α y - β x * β y - Ob β b c x y - Ob β b c y x - Ok b c b c x y
section
variable {N up : ℕ} {ψ : Sm (Conf N)}
def x0 : Om N →L[ℝ] Space := .fst _ _ _
def xx : Om N →L[ℝ] Conf N := .snd _ _ _
def xi (i : Fin N) : Om N →L[ℝ] Space := pr i ∘L xx
def xu (i : Fin N) : Om N →L[ℝ] Conf N := ⟨⟨⟨fun p => update p.2 i p.1, by simp [update_add]⟩, by simp [update_smul]⟩, by dsimp; /-> ⊢ Continuous fun p => update p.2 i p.1 -/ fun_prop⟩
@[simp] lemma x0_ap (p : Om N) : x0 p = p.1 := rfl
@[simp] lemma xx_ap (p : Om N) : xx p = p.2 := rfl
@[simp] lemma xi_ap (i) (p : Om N) : xi i p = p.2 i := rfl
@[simp] lemma xu_ap (i) (p : Om N) : xu i p = update p.2 i p.1 := rfl
@[simp] lemma dd_00 {E : Type} [NormedAddCommGroup E] [NormedSpace ℝ E] (f : Sm (Space × E)) : dd (0,0) f = 0 := dd_zero f
lemma upd_single (i j : Fin N) (v : Space) : update (Pi.single j v : Conf N) i 0 = if j = i then 0 else Pi.single j v := by
  funext k; /-> k : Fin N  ⊢ update (Pi.single j v) i 0 k = (if j = i then 0 else Pi.single j v) k -/ split_ifs <;> simp [update_apply, Pi.single_apply] <;> grind
lemma CS.cp (h : CS ψ) (i) : Cp (pb xx 0 ψ) (pb (xu i) 0 ψ) := fun {f g} a b => by
  --> ⊢ CS (f * g)
  have t (L : Om N →L[ℝ] Conf N) : tsupport (pb L 0 ψ).f ⊆ L ⁻¹' tsupport ψ.f :=
    closure_minimal (fun p e => subset_tsupport ψ.f (by simpa using e)) ((isClosed_tsupport _).preimage L.2)
  refine .of_support_subset_isCompact ((IsCompact.image h (continuous_apply i)).prod h) fun p (e : f p * g p ≠ 0) => ?_
  --> p : Om N;  e : ↑f p * ↑g p ≠ 0  ⊢ p ∈ ((fun p => p i) '' tsupport ↑ψ) ×ˢ tsupport ↑ψ
  exact ⟨⟨_, t _ (b.1 (subset_tsupport _ (right_ne_zero_of_mul e))), by simp⟩, t _ (a.1 (subset_tsupport _ (left_ne_zero_of_mul e)))⟩
def Fb (ψ : Sm (Conf N)) (b c : Sm SS) (z : Space) (p : Om N) (j : Fin N) : ℝ :=
  (2 * b (p.1-z, p.2 j-z) - pp b c (p.1-z, p.2 j-z)) * ψ p.2 - ∑ k, d2 k c (p.1-z, p.2 j-z) * dj ψ k j p.2
def SVi (ψ : Sm (Conf N)) (K : Space → Space → Space → ℝ) (V : Fin 3 → Space → Space → Space → ℝ) (i j : Fin N) : ℝ :=
  2 * Wx i ψ ψ (fun p => K (p.2 i) p.1 (p.2 j)) + ∑ k, Wx i ψ (dj ψ k j) fun p => V k (p.2 i) p.1 (p.2 j) - V k p.1 (p.2 i) (p.2 j)
lemma anti_i (h : CS ψ) (α β b c z) (i : Fin N) :
    let F (p : Om N) := β (p.1-z) * ψ p.2 + ∑ j, Fb ψ b c z p j
    0 ≤ (∫ p, F p * F (sw i p)) + Wx i ψ ψ (fun p => Ot α β b c (p.2 i-z) (p.1-z)) +
     ∑ j ∈ univ.erase i, SVi ψ (fun x x' y => Lt α β b c b (x-z) (x'-z) (y-z)) (fun k x x' y => Lt α β b c (d2 k c) (x-z) (x'-z) (y-z)) i j := by
  intro F
  --> F : Om N → ℝ
  --> ⊢ 0 ≤ ((∫ (p : Om N), F p * F (sw i p)) + Wx i ψ ψ fun p => Ot α β b c (p.2 i - z) (p.1 - z)) + ∑ j ∈ univ.erase i, SVi ψ (fun x x' y => Lt α β b c b (x - z) (x' - z) (y - z)) (fun k x x' y => Lt α β b c (d2 k c) (x - z) (x' - z) (y - z)) i j
  let v (a : {j // j ≠ i} × Fin 3) : Om N := (0, Pi.single a.1.1 (ee a.2))
  let w (k) : Om N := (ee k, 0)
  let w' (k) : Om N := (0, Pi.single i (ee k))
  let P (x y : Om N →L[ℝ] Space) (g : Sm SS) := pb (x.prod y) (z,z) g
  let f x := ∑ j : {j // j ≠ i}, P x (xi j) b
  let ξ x (a : {j // j ≠ i} × Fin 3) := P x (xi a.1) (d2 a.2 c)
  let η x y k := P x y (d2 k c)
  let d x y := pb x z β + P x y b
  have n1 (j : {j // j ≠ i}) : j.1 ≠ i := j.2
  have n2 (j : {j // j ≠ i}) : i ≠ j.1 := j.2.symm
  have A := anti (h.cp i) v w w' (pb (xi i) z α) (pb x0 z α) (d (xi i) x0) (d x0 (xi i)) (f (xi i)) (f x0) (ξ (xi i)) (ξ x0) (η (xi i) x0) (η x0 (xi i))
  iterate 8 specialize A (by simp [v, w, w', P, d, η, n2, upd_single])
  have vf x (y : Om N →L[ℝ] Space) (hy : ∀ (j : {j // j ≠ i}) u, y (0, Pi.single j.1 u) = 0) (j : {j // j ≠ i}) g : Vf v (ξ x) (P y (xi j) g) = ∑ k, P x (xi j) (d2 k c) * P y (xi j) (d2 k g) := by
    rw [Vf, Fintype.sum_prod_type, Fintype.sum_eq_single j]
    --> ⊢ ∑ y_1, ξ x (j, y_1) * (dd (v (j, y_1))) (P y (xi ↑j) g) = ∑ k, P x (xi ↑j) (d2 k c) * P y (xi ↑j) (d2 k g)
    · simp [v, ξ, P, hy]
    --> ⊢ ∀ (x_1 : { j // j ≠ i }), x_1 ≠ j → ∑ y_1, ξ x (x_1, y_1) * (dd (v (x_1, y_1))) (P y (xi ↑j) g) = 0
    · intro l e; /-> l : { j // j ≠ i };  e : l ≠ j  ⊢ ∑ y_1, ξ x (l, y_1) * (dd (v (l, y_1))) (P y (xi ↑j) g) = 0 -/ simp [v, P, hy, Subtype.coe_ne_coe.2 e.symm]
  let L := LL v w (pb (xi i) z α) (d (xi i) x0) (ξ (xi i)) (η (xi i) x0)
  let L' := LL v w' (pb x0 z α) (d x0 (xi i)) (ξ x0) (η x0 (xi i))
  have l1 (j : {j // j ≠ i}) g p : L (P x0 (xi j) g) p = Lt α β b c g (p.2 i-z) (p.1-z) (p.2 j-z) := by
    simp only [L, LL, vf _ x0 (by simp)]; simp [Op, DD, Vf, hd, w, d, η, P, Lt, Lk, pp]; ring
  have l2 (j : {j // j ≠ i}) g p : L' (P (xi i) (xi j) g) p = Lt α β b c g (p.1-z) (p.2 i-z) (p.2 j-z) := by
    simp only [L', LL, vf _ (xi i) (by simp [n2])]; simp [n1, Op, DD, Vf, hd, w', d, η, P, Lt, Lk, pp]; ring
  have ls (w : Fin 3 → _) α d ξ η x : LL v w α d ξ η (f x) = ∑ j : {j // j ≠ i}, LL v w α d ξ η (P x (xi j) b) :=
    map_sum (AddMonoidHom.mk' (LL v w α d ξ η) fun _ _ => by simp only [LL, Op, DD, Vf_add]; ring) _ _
  let K g j (p : Om N) := Lt α β b c g (p.2 i-z) (p.1-z) (p.2 j-z)
  have kc g j : Continuous (K g j) := by unfold K Lt Lk; /-> ⊢ Continuous fun p => (↑α (p.2 i - z) - ↑β (p.2 i - z)) * ↑g (p.1 - z, p.2 j - z) - (↑(pp b c) (p.2 i - z, p.1 - z) * ↑g (p.1 - z, p.2 j - z) + ∑ k, ↑(d2 k c) (p.2 i - z, p.1 - z) * ↑(d1 k g) (p.1 - z, p.2 j - z) + ∑ k, ↑(d2 k c) (p.2 i - z, p.2 j - z) * ↑(d2 k g) (p.1 - z, p.2 j - z)) -/ fun_prop
  have B := HI.sum univ fun (j : {j // j ≠ i}) _ => (h.wx h i (K b j)).add
    ((HI.sum univ fun k _ => (h.wx (χ := dj ψ k j) h.d i (K (d2 k c) j)).sub (CS.wx (φ := dj ψ k j) h.d h i (K (d2 k c) j))).mul (1/2))
  --> B : HI (fun x => ∑ i_1, (K b (↑i_1) x * (↑ψ x.2 * ↑ψ (update x.2 i x.1)) + 1 / 2 * ∑ i_2, (K (d2 i_2 c) (↑i_1) x * (↑ψ x.2 * ↑(dj ψ i_2 ↑i_1) (update x.2 i x.1)) - K (d2 i_2 c) (↑i_1) x * (↑(dj ψ i_2 ↑i_1) x.2 * ↑ψ (update x.2 i x.1))))) (∑ i_1, (Wx i ψ ψ (K b ↑i_1) + 1 / 2 * ∑ i_2, (Wx i ψ (dj ψ i_2 ↑i_1) (K (d2 i_2 c) ↑i_1) - Wx i (dj ψ i_2 ↑i_1) ψ (K (d2 i_2 c) ↑i_1))))
  rw [ls, ls, In_eq (Bf ..), In_eq (Bf ..), (B.cg (fun p => ?b1) rfl).ii, ((B.comp (sw_mp i)).cg (fun p => ?b2) rfl).ii] at A
  case b1 | b2 =>
    unfold L at l1; unfold L' at l2
    simp only [Bf, Vf, add_ap, sub_ap, mul_ap, smul_ap, sum_ap, Fintype.sum_prod_type, Fin.sum_univ_three, mul_sum, sum_mul, ← sum_sub_distrib, ← sum_add_distrib]
    refine sum_congr rfl fun j _ => ?_
    simp only [ξ, l1, l2]; simp [v, K, sw, n1, upd_single]; ring
  have sp (g : Fin N → ℝ) : ∑ j ∈ univ.erase i, g j = ∑ j : {j // j ≠ i}, g j := sum_subtype _ (by simp) _
  rw [sub_eq_iff_eq_add] at A
  replace A := le_of_le_of_eq (part_pos (fun X => (pb (xi i) z α * pb xx 0 ψ + Op v (f (xi i)) (ξ (xi i)) (pb xx 0 ψ)) (0,X)) i
    (h.cp i (Su.rf.ml.add Su.rf.p) (Su.rf.ml.add Su.rf.p)).hi (by simp [Op, DD, Vf, hd, v, f, ξ, P, n1, n2, upd_single])) A
  have f1 p : F p = (Oq w' (d x0 (xi i)) (η x0 (xi i)) (pb xx 0 ψ) + Oq v (f x0) (ξ x0) (pb xx 0 ψ)) p := by
    unfold F; rw [← add_sum_erase _ _ (mem_univ i), sp]
    --> ⊢ ↑β (p.1 - z) * ↑ψ p.2 + (Fb ψ b c z p i + ∑ j, Fb ψ b c z p ↑j) = …
    simp [Oq, DD, Vf, hd, v, f, ξ, P, w', d, η, Fb, pp, Fintype.sum_prod_type, ← sum_mul, ← mul_sum, sum_add_distrib]; ring
  rw [← ((h.cp i (Su.rf.q.add Su.rf.q) (Su.rf.q.add Su.rf.q)).hi.cg (g := fun p => F p * F (sw i p)) ?c1 rfl).2, In_eq,
    ((h.wx h i (fun p => Ot α β b c (p.2 i-z) (p.1-z)) (by unfold Ot Ob Ok; fun_prop)).cg ?c2 rfl).ii] at A
  case c1 => intro p; /-> p : Om N  ⊢ ↑((Oq w' (d x0 (xi i)) (η x0 (xi i)) (pb xx 0 ψ) + Oq v (f x0) (ξ x0) (pb xx 0 ψ)) * (Oq w (d (xi i) x0) (η (xi i) x0) (pb (xu i) 0 ψ) + Oq v (f (xi i)) (ξ (xi i)) (pb (xu i) 0 ψ))) p = F p * F (sw i p) -/ simp [show ∀ u, update (0 : Conf N) i u = Pi.single i u from fun _ => rfl, f1, Oq, DD, Vf, hd, v, f, ξ, P, w', w, d, η, sw, n1, n2, upd_single]
  case c2 => intro p; simp [-mul_eq_mul_right_iff, Ot, Ob, Ok, OO, pp, Vf, hd, P, w', w, d, η, Fin.sum_univ_three]; /-> p : Om N  ⊢ (long) -/ ring
  --> A : 0 ≤ (Wx i ψ ψ fun p => Ot α β b c (p.2 i - z) (p.1 - z)) + ∑ i_1, (Wx i ψ ψ (K b ↑i_1) + 1 / 2 * ∑ i_2, (Wx i ψ (dj ψ i_2 ↑i_1) (K (d2 i_2 c) ↑i_1) - Wx i (dj ψ i_2 ↑i_1) ψ (K (d2 i_2 c) ↑i_1))) + ∑ i_1, (Wx i ψ ψ (K b ↑i_1) + 1 / 2 * ∑ i_2, (Wx i ψ (dj ψ i_2 ↑i_1) (K (d2 i_2 c) ↑i_1) - Wx i (dj ψ i_2 ↑i_1) ψ (K (d2 i_2 c) ↑i_1))) + ∫ (x : Om N), F x * F (sw i x)
  have key (j : {j // j ≠ i}) k : Wx i (dj ψ k j) ψ (K (d2 k c) j) = Wx i ψ (dj ψ k j) fun p => Lt α β b c (d2 k c) (p.1-z) (p.2 i-z) (p.2 j-z) := by
    rw [Wx_swap h.d h _]; /-> ⊢ (Wx i ψ ((dd (Pi.single (↑j) (ee k))) ψ) fun p => K (d2 k c) (↑j) (sw i p)) = … -/ simp [K, sw, n1]
  simp only [key] at A
  --> A : 0 ≤ … + ∑ x, (Wx i ψ ψ (K b ↑x) + 1 / 2 * ∑ x_1, (Wx i ψ (dj ψ x_1 ↑x) (K (d2 x_1 c) ↑x) - Wx i ψ (dj ψ x_1 ↑x) fun p => Lt α β b c (d2 x_1 c) (p.1 - z) (p.2 i - z) (p.2 ↑x - z))) + ∑ x, (Wx i ψ ψ (K b ↑x) + 1 / 2 * ∑ x_1, (Wx i ψ (dj ψ x_1 ↑x) (K (d2 x_1 c) ↑x) - Wx i ψ (dj ψ x_1 ↑x) fun p => Lt α β b c (d2 x_1 c) (p.1 - z) (p.2 i - z) (p.2 ↑x - z))) + ∫ (x : Om N), F x * F (sw i x)
  simp only [sp, SVi, Wx_sub, K, sum_add_distrib, ← mul_sum] at A ⊢
  --> ⊢ 0 ≤ … + ((2 * ∑ i_1, Wx i ψ ψ fun p => Lt α β b c b (p.2 i - z) (p.1 - z) (p.2 ↑i_1 - z)) + ∑ x, ∑ x_1, ((Wx i ψ (dj ψ x_1 ↑x) fun X => Lt α β b c (d2 x_1 c) (X.2 i - z) (X.1 - z) (X.2 ↑x - z)) - Wx i ψ (dj ψ x_1 ↑x) fun X => Lt α β b c (d2 x_1 c) (X.1 - z) (X.2 i - z) (X.2 ↑x - z)))
  linarith
end
end J
end

noncomputable section
namespace J
open MeasureTheory Real Filter Topology Function Finset
open scoped RealInnerProductSpace
set_option autoImplicit false
set_option maxHeartbeats 250000
/-! Translation averages, and bounds on the terms that need a cutoff. -/
section
variable {N up : ℕ} {ψ : Sm (Conf N)} {φ χ : Fin N → Sm (Conf N)}
def HW : ℝ := ∫ x : Space, hw x
lemma hiw : HI (hw : Space → ℝ) HW := hi hw_int
lemma HW0 : 0 ≤ HW := hiw.nn fun _ => (hw_pos _).le
def Lc (χ : Fin N → Sm (Conf N)) (z : Space) := Den χ fun y => hw (y-z)
lemma Lc0 (h : Fam up χ) (z) : 0 ≤ Lc χ z := by unfold Lc Den; /-> ⊢ 0 ≤ ∑ j, Ex (χ j) fun X => (fun y => hw (y - z)) (X j) -/ exact sum_nonneg fun j _ => ((h j).1.ex fun X => hw (X j-z)).nn fun _ => mul_nonneg (hw_pos _).le (sq_nonneg _)
lemma Lc_hi (h : Fam up χ) : HI (Lc χ) (HW * ∑ j, nr (χ j)) := by
  simp only [mul_sum, ← Ex_const]
  --> ⊢ HI (Lc χ) (∑ x, Ex (χ x) fun x => HW)
  unfold Lc Den Ex
  --> ⊢ HI (fun z => ∑ j, II fun X => (fun X => (fun y => hw (y - z)) (X j)) X * ↑(χ j) X ^ 2) (∑ x, II fun X => (fun x => HW) X * ↑(χ x) X ^ 2)
  exact HI.sum _ fun j _ => fub (K := fun z (X : Conf N) => hw (X j - z)) (K' := fun _ => HW) (w := fun X => χ j X ^ 2) (by fun_prop) (by fun_prop) (h j).1.sq (· j) hiw.1 (fun z X => (abs_of_pos (hw_pos (X j-z))).le) fun X => (hiw.subl (X j)).2
lemma rank0 (a : Fam up φ) (b : Fam up χ) (u v : SS → ℝ) (cu : Continuous u) (cv : Continuous v) (C D z)
    (hu : ∀ q, u q^2 ≤ hw (q.1-z) * (C * hw (q.2-z))) (hv : ∀ q, v q^2 ≤ hw (q.1-z) * (D * hw (q.2-z))) :
    0 ≤ S2 (fun i j => Wx i (φ j) (χ j) fun p => u (p.2 i, p.2 j) * v (p.1, p.2 j)) + HW * (C * Lc φ z) + HW * (D * Lc χ z) := by
  simp only [S2, Lc, Den, mul_sum, ← sum_add_distrib]
  --> ⊢ 0 ≤ ∑ x, ((∑ x_1 ∈ univ.erase x, Wx x_1 (φ x) (χ x) fun p => u (p.2 x_1, p.2 x) * v (p.1, p.2 x)) + HW * (C * Ex (φ x) fun X => hw (X x - z)) + HW * (D * Ex (χ x) fun X => hw (X x - z)))
  refine sum_nonneg fun j _ => ?_
  --> j : Fin N;  x✝ : j ∈ univ
  --> ⊢ 0 ≤ (∑ x ∈ univ.erase j, Wx x (φ j) (χ j) fun p => u (p.2 x, p.2 j) * v (p.1, p.2 j)) + HW * (C * Ex (φ j) fun X => hw (X j - z)) + HW * (D * Ex (χ j) fun X => hw (X j - z))
  have h1 := pauli1 (a j).1 (a j).2 u (fun y => HW * (C * hw (y-z))) cu (by fun_prop) (fun q => hw (q.1-z) * (C * hw (q.2-z))) (fun y => (hiw.subr z).mulr (C * hw (y-z))) hu
  --> h1 : (∑ i ∈ univ.erase j, Wx i (φ j) (φ j) fun p => u (p.2 i, p.2 j) * u (p.1, p.2 j)) ≤ 2 * Ex (φ j) fun X => HW * (C * hw (X j - z))
  have h2 := pauli1 (b j).1 (b j).2 v (fun y => HW * (D * hw (y-z))) cv (by fun_prop) (fun q => hw (q.1-z) * (D * hw (q.2-z))) (fun y => (hiw.subr z).mulr (D * hw (y-z))) hv
  --> h2 : (∑ i ∈ univ.erase j, Wx i (χ j) (χ j) fun p => v (p.2 i, p.2 j) * v (p.1, p.2 j)) ≤ 2 * Ex (χ j) fun X => HW * (D * hw (X j - z))
  simp only [Ex_mul] at h1 h2
  --> h1 : … ≤ 2 * (HW * (C * Ex (φ j) fun X => hw (X j - z)))
  --> h2 : … ≤ 2 * (HW * (D * Ex (χ j) fun X => hw (X j - z)))
  replace a := (a j).1; replace b := (b j).1
  --> a : CS (φ j);  b : CS (χ j)
  let W i φ χ (u v : SS → ℝ) := Wx i φ χ fun p => u (p.2 i, p.2 j) * v (p.1, p.2 j)
  have : 0 ≤ ∑ i ∈ univ.erase j, (W i (φ j) (φ j) u u + W i (χ j) (χ j) v v + W i (φ j) (χ j) u v + W i (φ j) (χ j) u v) := sum_nonneg fun i e => by
    --> i : Fin N;  e : i ∈ univ.erase j
    --> ⊢ 0 ≤ W i (φ j) (φ j) u u + W i (χ j) (χ j) v v + W i (φ j) (χ j) u v + W i (φ j) (χ j) u v
    have e := (ne_of_mem_erase e).symm
    --> e : j ≠ i
    unfold W; nth_rw 2 [Wx_swap a b _]
    --> ⊢ 0 ≤ (((Wx i (φ j) (φ j) fun p => u (p.2 i, p.2 j) * u (p.1, p.2 j)) + Wx i (χ j) (χ j) fun p => v (p.2 i, p.2 j) * v (p.1, p.2 j)) + Wx i (φ j) (χ j) fun p => u (p.2 i, p.2 j) * v (p.1, p.2 j)) + Wx i (χ j) (φ j) fun p => u ((sw i p).2 i, (sw i p).2 j) * v ((sw i p).1, (sw i p).2 j)
    refine part_pos (fun X => u (X i, X j) * φ j X + v (X i, X j) * χ j X) i ((((a.wx a i _).add (b.wx b i _)).add (a.wx b i _)).add (b.wx a i _)) fun p => ?_
    --> p : Om N  ⊢ (long)
    simp [sw, e]; ring
  simp only [sum_add_distrib, W] at this
  --> this : 0 ≤ (((∑ x ∈ univ.erase j, Wx x (φ j) (φ j) fun p => u (p.2 x, p.2 j) * u (p.1, p.2 j)) + ∑ x ∈ univ.erase j, Wx x (χ j) (χ j) fun p => v (p.2 x, p.2 j) * v (p.1, p.2 j)) + ∑ x ∈ univ.erase j, Wx x (φ j) (χ j) fun p => u (p.2 x, p.2 j) * v (p.1, p.2 j)) + ∑ x ∈ univ.erase j, Wx x (φ j) (χ j) fun p => u (p.2 x, p.2 j) * v (p.1, p.2 j)
  linarith
lemma rank1 {f : Space → ℝ} {g : SS → ℝ} (hf : Rap f) (hg : Rap g) : ∃ C, 0 ≤ C ∧ ∀ {N up} {φ χ : Fin N → _}, Fam up φ → Fam up χ → ∀ z, ∀ t > 0,
    0 ≤ S2 (fun i j => Wx i (φ j) (χ j) fun p => f (p.2 i-z) * g (p.1-z, p.2 j-z)) + C * t * Lc φ z + C / t * Lc χ z := by
  obtain ⟨C, c, h⟩ := (hf.mul f hf.pol).le_hw
  --> C : ℝ;  c : 0 ≤ C;  h : ∀ (x : Space), |f x * f x| ≤ C * hw x
  obtain ⟨D, d, k⟩ := ((hg.mul g hg.pol).mul fun q => (1+‖q.2‖)^8).hw2
  --> D : ℝ;  d : 0 ≤ D
  --> k : ∀ (x y : Space), |(1 + ‖(x, y).2‖) ^ 8 * (g (x, y) * g (x, y))| ≤ D * hw x * hw y
  refine ⟨HW * max C D, by have := HW0; positivity, fun a b z t p => ?_⟩
  --> N✝ up✝ : ℕ;  φ✝ χ✝ : Fin N✝ → Sm (Conf N✝);  a : Fam up✝ φ✝;  b : Fam up✝ χ✝;  z : Space;  t : ℝ
  --> p : t > 0
  --> ⊢ 0 ≤ (S2 fun i j => Wx i (φ✝ j) (χ✝ j) …) + HW * max C D * t * Lc φ✝ z + HW * max C D / t * Lc χ✝ z
  have := hf.1; have := hg.1
  --> this✝ : Continuous f;  this : Continuous g
  have P (y : Space) : 0 < t * hw y := mul_pos p (hw_pos _)
  have Q y := (sqrt_pos.2 (P y)).ne'
  --> Q : ∀ (y : Space), √(t * hw y) ≠ 0
  have := rank0 a b (fun q => f (q.1-z) * √(t * hw (q.2-z))) (fun q => g (q.1-z,q.2-z) / √(t * hw (q.2-z))) (by fun_prop)
    (.div (by fun_prop) (by fun_prop) fun _ => Q _) (max C D * t) (max C D / t) z (fun q => ?_) fun q => ?_
  --> this : 0 ≤ (S2 fun i j => Wx i (φ✝ j) (χ✝ j) fun p => f ((p.2 i, p.2 j).1 - z) * √(t * hw ((p.2 i, p.2 j).2 - z)) * (g ((p.1, p.2 j).1 - z, (p.1, p.2 j).2 - z) / √(t * hw ((p.1, p.2 j).2 - z)))) + HW * (max C D * t * Lc φ✝ z) + HW * (max C D / t * Lc χ✝ z)
  · simp only [mul_assoc (f _), mul_div_cancel₀ _ (Q _)] at this; /-> this : 0 ≤ (S2 fun i j => Wx i (φ✝ j) (χ✝ j) fun p => f (p.2 i - z) * g (p.1 - z, p.2 j - z)) + HW * (max C D * t * Lc φ✝ z) + HW * (max C D / t * Lc χ✝ z) -/ exact this.trans_eq (by ring)
  --> q : SS  ⊢ (f (q.1 - z) * √(t * hw (q.2 - z))) ^ 2 ≤ hw (q.1 - z) * (max C D * t * hw (q.2 - z))
  all_goals have := hw_pos (q.1-z); have := hw_pos (q.2-z)
  --> this✝ : 0 < hw (q.1 - z);  this : 0 < hw (q.2 - z)
  · grw [mul_pow, sq_sqrt (P _).le, sq, (le_abs_self _).trans (h _), ← le_max_left]; apply le_of_eq; /-> ⊢ C * hw (q.1 - z) * (t * hw (q.2 - z)) = hw (q.1 - z) * (C * t * hw (q.2 - z)) -/ ring
  --> this✝ : 0 < hw (q.1 - z);  this : 0 < hw (q.2 - z)
  --> ⊢ (g (q.1 - z, q.2 - z) / √(t * hw (q.2 - z))) ^ 2 ≤ hw (q.1 - z) * (max C D / t * hw (q.2 - z))
  · have k := (le_abs_self _).trans (k (q.1-z) (q.2-z))
    --> k : (1 + ‖(q.1 - z, q.2 - z).2‖) ^ 8 * (g (q.1 - z, q.2 - z) * g (q.1 - z, q.2 - z)) ≤ D * hw (q.1 - z) * hw (q.2 - z)
    rw [← inv_inv (_^8), ← hw] at k
    --> k : (hw (q.1 - z, q.2 - z).2)⁻¹ * (g (q.1 - z, q.2 - z) * g (q.1 - z, q.2 - z)) ≤ D * hw (q.1 - z) * hw (q.2 - z)
    grw [div_pow, sq_sqrt (P _).le, ← le_max_right]
    --> ⊢ g (q.1 - z, q.2 - z) ^ 2 / (t * hw (q.2 - z)) ≤ hw (q.1 - z) * (D / t * hw (q.2 - z))
    exact le_of_eq_of_le (by ring) ((div_le_div_of_nonneg_right k p.le).trans_eq (by ring))
lemma uno_loc {O : SS → ℝ} (h : Rap O) : ∃ C, 0 ≤ C ∧ ∀ {N} {ψ : Sm (Conf N)}, CS ψ → ∀ z,
    Uno ψ (fun x y => O (x-z,y-z)) ≤ C * Lc (fun _ => ψ) z := by
  obtain ⟨C, c, k⟩ := h.hw2; have := h.1
  --> C : ℝ;  c : 0 ≤ C;  k : ∀ (x y : Space), |O (x, y)| ≤ C * hw x * hw y;  this : Continuous O
  refine ⟨C * HW, mul_nonneg c HW0, fun {N ψ} a z => ?_⟩
  --> N : ℕ;  ψ : Sm (Conf N);  a : CS ψ;  z : Space
  --> ⊢ (Uno ψ fun x y => O (x - z, y - z)) ≤ C * HW * Lc (fun x => ψ) z
  rw [Lc, Den, mul_sum]; refine sum_le_sum fun i _ => ?_
  --> i : Fin N;  x✝ : i ∈ univ
  --> ⊢ (Wx i ψ ψ fun p => (fun x y => O (x - z, y - z)) (p.2 i) p.1) ≤ C * HW * Ex ψ fun X => hw (X i - z)
  have b := (hiw.subr z).prod (a.ex fun X => hw (X i - z))
  --> b : HI (fun p => hw (p.1 - z) * (hw (p.2 i - z) * ↑ψ p.2 ^ 2)) (HW * Ex ψ fun X => hw (X i - z))
  refine ((a.wx a i _).le ((b.add (b.comp (sw_mp i))).mul (C/2)) fun p => ?_).trans_eq (by ring)
  --> p : Om N
  --> ⊢ … * (↑ψ p.2 * ↑ψ (update p.2 i p.1)) ≤ C / 2 * (hw (p.1 - z) * (hw (p.2 i - z) * ↑ψ p.2 ^ 2) + hw ((sw i p).1 - z) * (hw ((sw i p).2 i - z) * ↑ψ (sw i p).2 ^ 2))
  have := hw_pos (p.1-z); have := hw_pos (p.2 i-z)
  --> this✝ : 0 < hw (p.1 - z);  this : 0 < hw (p.2 i - z)
  have e (x y : ℝ) : |x*y| ≤ (x^2+y^2)/2 := abs_le.2 ⟨by nlinarith [sq_nonneg (x+y)], by nlinarith [sq_nonneg (x-y)]⟩
  refine (le_abs_self _).trans ?_
  --> ⊢ |(fun x y => O (x - z, y - z)) (p.2 i) p.1 * (↑ψ p.2 * ↑ψ (update p.2 i p.1))| ≤ C / 2 * (hw (p.1 - z) * (hw (p.2 i - z) * ↑ψ p.2 ^ 2) + hw ((sw i p).1 - z) * (hw ((sw i p).2 i - z) * ↑ψ (sw i p).2 ^ 2))
  grw [abs_mul, k, e]; simp [sw]; apply le_of_eq; /-> ⊢ C * hw (p.2 i - z) * hw (p.1 - z) * ((↑ψ p.2 ^ 2 + ↑ψ (update p.2 i p.1) ^ 2) / 2) = C / 2 * (… + hw (p.2 i - z) * (hw (p.1 - z) * ↑ψ (update p.2 i p.1) ^ 2)) -/ ring
def Xc (ψ : Sm (Conf N)) (α β : Sm Space) (b c : Sm SS) (z : Space) : ℝ := Uno ψ (fun x y => Ot α β b c (x-z) (y-z)) +
  S2 (SVi ψ (fun x x' y => Lt α β b c b (x-z) (x'-z) (y-z)) (fun k x x' y => Lt α β b c (d2 k c) (x-z) (x'-z) (y-z)))
variable {α β : Sm Space} {b c g : Sm SS}
lemma sch_pp (hb : Sch b) (hc : Sch c) : Sch (pp b c) := hb.add (.smul (.sum _ fun _ _ => (hc.d _).d _) _)
lemma Rap.m {E : Type} [NormedAddCommGroup E] {f g : E → ℝ} (h : Rap f) (k : Rap g) : Rap fun x => f x * g x := k.mul f h.pol
lemma rap_Ob (hβ : Sch β) (hb : Sch b) (hc : Sch c) : Rap fun q : SS => Ob β b c q.1 q.2 :=
  ((sch_pp hb hc).z.swap.mul _ (hβ.z.pol.comp Pol.id.fst)).add (.sum _ fun k _ => (hc.d _).z.swap.mul _ ((hβ.d _).z.pol.comp Pol.id.fst))
lemma rap_Ot (hα : Sch α) (hβ : Sch β) (hb : Sch b) (hc : Sch c) : Rap fun q : SS => Ot α β b c q.1 q.2 := by
  have p := sch_pp hb hc; have o := rap_Ob hβ hb hc
  --> p : Sch (pp b c);  o : Rap fun q => Ob β b c q.1 q.2
  exact ((((hα.z.prod hα.z).sub (hβ.z.prod hβ.z)).sub o).sub o.swap).sub ((((p.z.m p.z.swap).add (.sum _ fun k _ => (hc.d _).z.swap.m (p.d _).z)).add
    (.sum _ fun k _ => (hc.d _).z.m (p.d _).z.swap)).add (.sum _ fun k _ => .sum _ fun l _ => ((hc.d _).d _).z.swap.m ((hc.d _).d _).z))
lemma Xc_loc (hβ : Sch β) (hb : Sch b) (hc : Sch c) {ε : ℝ} (e : 0 < ε) : ∃ C, ∀ {N up} {ψ : Sm (Conf N)}, St up ψ → ∀ z,
    Xc ψ α 0 b c z ≤ Xc ψ α β b c z + C * Lc (fun _ => ψ) z + ε * ∑ k, Lc (dj ψ k) z := by
  obtain ⟨C1, -, h1⟩ := uno_loc (((hβ.z.prod hβ.z).add (rap_Ob hβ hb hc)).add (rap_Ob hβ hb hc).swap)
  --> C1 : ℝ
  --> h1 : ∀ {N : ℕ} {ψ : Sm (Conf N)}, CS ψ → ∀ (z : Space), (Uno ψ fun x y => ↑β (x - z, y - z).1 * ↑β (x - z, y - z).2 + Ob β b c (x - z, y - z).1 (x - z, y - z).2 + Ob β b c ((x - z, y - z).2, (x - z, y - z).1).1 ((x - z, y - z).2, (x - z, y - z).1).2) ≤ C1 * Lc (fun x => ψ) z
  obtain ⟨C2, -, h2⟩ := rank1 (hβ.z.cmul (-1)) hb.z
  --> C2 : ℝ
  --> h2 : ∀ {N up : ℕ} {φ χ : Fin N → Sm (Conf N)}, Fam up φ → Fam up χ → ∀ (z : Space), ∀ t > 0, 0 ≤ (S2 fun i j => Wx i (φ j) (χ j) fun p => -1 * ↑β (p.2 i - z) * ↑b (p.1 - z, p.2 j - z)) + C2 * t * Lc φ z + C2 / t * Lc χ z
  have h3 k : ∃ C, ∀ {N up} {ψ : Sm (Conf N)}, St up ψ → ∀ z, S2 (fun i j => Wx i ψ (dj ψ k j) fun p => β (p.2 i-z) * d2 k c (p.1-z, p.2 j-z))
      - S2 (fun i j => Wx i ψ (dj ψ k j) fun p => β (p.1-z) * d2 k c (p.2 i-z, p.2 j-z)) ≤ C * Lc (fun _ => ψ) z + ε * Lc (dj ψ k) z := by
    obtain ⟨C, _, a⟩ := rank1 (hβ.z.cmul (-1)) (hc.d (0, ee k)).z
    --> C : ℝ;  left✝ : 0 ≤ C
    --> a : ∀ {N up : ℕ} {φ χ : Fin N → Sm (Conf N)}, Fam up φ → Fam up χ → ∀ (z : Space), ∀ t > 0, 0 ≤ (S2 fun i j => Wx i (φ j) (χ j) fun p => -1 * ↑β (p.2 i - z) * ↑((dd (0, ee k)) c) (p.1 - z, p.2 j - z)) + C * t * Lc φ z + C / t * Lc χ z
    obtain ⟨D, _, b⟩ := rank1 hβ.z (hc.d (0, ee k)).z
    --> hb : Sch b✝
    --> h1 : ∀ {N : ℕ} {ψ : Sm (Conf N)}, CS ψ → ∀ (z : Space), (Uno ψ fun x y => … + Ob β b✝ c (x - z, y - z).1 (x - z, y - z).2 + Ob β b✝ c … …) ≤ C1 * Lc (fun x => ψ) z
    --> h2 : ∀ {N up : ℕ} {φ χ : Fin N → Sm (Conf N)}, Fam up φ → Fam up χ → ∀ (z : Space), ∀ t > 0, 0 ≤ (S2 fun i j => Wx i (φ j) (χ j) fun p => -1 * ↑β (p.2 i - z) * ↑b✝ (p.1 - z, p.2 j - z)) + C2 * t * Lc φ z + C2 / t * Lc χ z
    --> D : ℝ;  left✝ : 0 ≤ D
    --> b : ∀ {N up : ℕ} {φ χ : Fin N → Sm (Conf N)}, Fam up φ → Fam up χ → ∀ (z : Space), ∀ t > 0, 0 ≤ (S2 fun i j => Wx i (φ j) (χ j) fun p => ↑β (p.2 i - z) * ↑((dd (0, ee k)) c) (p.1 - z, p.2 j - z)) + D * t * Lc φ z + D / t * Lc χ z
    obtain ⟨t, p, q⟩ := exists_pos_mul_lt e (C+D)
    --> t : ℝ;  p : 0 < t;  q : (C + D) * t < ε
    refine ⟨(C+D)/t, fun {N up ψ} s z => ?_⟩
    --> N up : ℕ;  ψ : Sm (Conf N);  s : St up ψ;  z : Space
    --> ⊢ … ≤ (C + D) / t * Lc (fun x => ψ) z + ε * Lc (dj ψ k) z
    have a := a s.f0 (s.f1 k) z t⁻¹ (by positivity); have b := b (s.f1 k) s.f0 z t p
    --> hb : Sch b✝¹
    --> h1 : ∀ {N : ℕ} {ψ : Sm (Conf N)}, CS ψ → ∀ (z : Space), (Uno ψ fun x y => … + Ob β b✝¹ c (x - z, y - z).1 (x - z, y - z).2 + Ob β b✝¹ c … …) ≤ C1 * Lc (fun x => ψ) z
    --> h2 : ∀ {N up : ℕ} {φ χ : Fin N → Sm (Conf N)}, Fam up φ → Fam up χ → ∀ (z : Space), ∀ t > 0, 0 ≤ (S2 fun i j => Wx i (φ j) (χ j) fun p => -1 * ↑β (p.2 i - z) * ↑b✝¹ (p.1 - z, p.2 j - z)) + C2 * t * Lc φ z + C2 / t * Lc χ z
    --> a : 0 ≤ (S2 fun i j => Wx i ψ (dj ψ k j) …) + C * t⁻¹ * Lc (fun x => ψ) z + C / t⁻¹ * Lc (dj ψ k) z
    --> b : 0 ≤ (S2 fun i j => Wx i (dj ψ k j) ψ …) + D * t * Lc (dj ψ k) z + D / t * Lc (fun x => ψ) z
    rw [S2_cg (g := fun i j => Wx i ψ (dj ψ k j) fun p => β (p.1-z) * d2 k c (p.2 i-z, p.2 j-z)) fun i j e => by rw [Wx_swap s.1.d s.1 _]; simp [sw, e]] at b
    --> b : 0 ≤ (S2 fun i j => Wx i ψ (dj ψ k j) fun p => ↑β (p.1 - z) * ↑(d2 k c) (p.2 i - z, p.2 j - z)) + D * t * Lc (dj ψ k) z + D / t * Lc (fun x => ψ) z
    simp only [mul_assoc, Wx_mul, S2_mul, div_eq_mul_inv, inv_inv] at a b ⊢
    --> a : 0 ≤ (-1 * S2 fun i j => Wx i ψ (dj ψ k j) fun X => ↑β (X.2 i - z) * ↑((dd (0, ee k)) c) (X.1 - z, X.2 j - z)) + C * (t⁻¹ * Lc (fun x => ψ) z) + C * (t * Lc (dj ψ k) z)
    --> b : 0 ≤ … + D * (t * Lc (dj ψ k) z) + D * (t⁻¹ * Lc (fun x => ψ) z)
    --> ⊢ … ≤ (C + D) * (t⁻¹ * Lc (fun x => ψ) z) + ε * Lc (dj ψ k) z
    nlinarith [Lc0 (s.f1 k) z]
  --> h3 : ∀ (k : Fin 3), ∃ C, ∀ {N up : ℕ} {ψ : Sm (Conf N)}, St up ψ → ∀ (z : Space), ((S2 fun i j => Wx i ψ (dj ψ k j) fun p => ↑β (p.2 i - z) * ↑(d2 k c) (p.1 - z, p.2 j - z)) - S2 fun i j => Wx i ψ (dj ψ k j) fun p => ↑β (p.1 - z) * ↑(d2 k c) (p.2 i - z, p.2 j - z)) ≤ C * Lc (fun x => ψ) z + ε * Lc (dj ψ k) z
  choose C3 h3 using h3
  --> C3 : Fin 3 → ℝ
  --> h3 : ∀ (k : Fin 3) {N up : ℕ} {ψ : Sm (Conf N)}, St up ψ → ∀ (z : Space), … ≤ C3 k * Lc (fun x => ψ) z + ε * Lc (dj ψ k) z
  refine ⟨C1 + 4*C2 + ∑ k, C3 k, fun {N up ψ} s z => ?_⟩
  --> N up : ℕ;  ψ : Sm (Conf N);  s : St up ψ;  z : Space
  --> ⊢ Xc ψ α 0 b c z ≤ Xc ψ α β b c z + (C1 + 4 * C2 + ∑ k, C3 k) * Lc (fun x => ψ) z + ε * ∑ k, Lc (dj ψ k) z
  have h1 := h1 s.1 z; have h2 := h2 s.f0 s.f0 z 1 one_pos; have h3 := sum_le_sum (s := univ) fun k _ => h3 k s z
  --> h1 : (Uno ψ fun x y => ↑β (x - z, y - z).1 * ↑β (x - z, y - z).2 + Ob β b c (x - z, y - z).1 (x - z, y - z).2 + Ob β b c ((x - z, y - z).2, (x - z, y - z).1).1 ((x - z, y - z).2, (x - z, y - z).1).2) ≤ C1 * Lc (fun x => ψ) z
  --> h2 : 0 ≤ (S2 fun i j => Wx i ψ ψ …) + C2 * 1 * Lc (fun x => ψ) z + C2 / 1 * Lc (fun x => ψ) z
  --> h3 : ∑ i, ((S2 fun i_1 j => Wx i_1 ψ (dj ψ i j) fun p => ↑β (p.2 i_1 - z) * ↑(d2 i c) (p.1 - z, p.2 j - z)) - S2 fun i_1 j => Wx i_1 ψ (dj ψ i j) fun p => ↑β (p.1 - z) * ↑(d2 i c) (p.2 i_1 - z, p.2 j - z)) ≤ ∑ i, (C3 i * Lc (fun x => ψ) z + ε * Lc (dj ψ i) z)
  have e1 x y : Ot α 0 b c x y = Ot α β b c x y + (β x * β y + Ob β b c x y + Ob β b c y x) := by simp [Ot, Ob]; /-> ⊢ ↑α x * ↑α y - Ok b c b c x y = ↑α x * ↑α y - ↑β x * ↑β y - (↑β x * ↑(pp b c) (y, x) + ∑ k, ↑((dd (ee k)) β) x * ↑(d2 k c) (y, x)) - (↑β y * ↑(pp b c) (x, y) + ∑ k, ↑((dd (ee k)) β) y * ↑(d2 k c) (x, y)) - Ok b c b c x y + (↑β x * ↑β y + (↑β x * ↑(pp b c) (y, x) + ∑ k, ↑((dd (ee k)) β) x * ↑(d2 k c) (y, x)) + (↑β y * ↑(pp b c) (x, y) + ∑ k, ↑((dd (ee k)) β) y * ↑(d2 k c) (x, y))) -/ ring
  have e2 g x x' y : Lt α 0 b c g x x' y = Lt α β b c g x x' y + β x * g (x',y) := by simp [Lt]; /-> ⊢ ↑α x * ↑g (x', y) - Lk b c g x x' y = (↑α x - ↑β x) * ↑g (x', y) - Lk b c g x x' y + ↑β x * ↑g (x', y) -/ ring
  unfold Xc SVi
  simp only [e1, e2, Uno, mul_assoc, Wx_mul, Wx_add, Wx_sub, S2_add, S2_sub, S2_mul, Fin.sum_univ_three, sum_add_distrib] at h1 h2 h3 ⊢
  --> h1 : (((∑ x, Wx x ψ ψ fun X => ↑β (X.2 x - z) * ↑β (X.1 - z)) + ∑ x, Wx x ψ ψ fun X => Ob β b c (X.2 x - z) (X.1 - z)) + ∑ x, Wx x ψ ψ fun X => Ob β b c (X.1 - z) (X.2 x - z)) ≤ C1 * Lc (fun x => ψ) z
  --> h2 : 0 ≤ (-1 * S2 fun i j => Wx i ψ ψ fun X => ↑β (X.2 i - z) * ↑b (X.1 - z, X.2 j - z)) + C2 * (1 * Lc (fun x => ψ) z) + C2 / 1 * Lc (fun x => ψ) z
  --> ⊢ (long)
  linarith
structure Kr (K : Space → Space → Space → ℝ) : Prop where
  c : Continuous fun p : Space × SS => K p.1 p.2.1 p.2.2
  b : ∃ C, ∀ x x' y, |K x x' y| ≤ C * hw x'
variable {K K' : Space → Space → Space → ℝ}
lemma Kr.add (h : Kr K) (k : Kr K') : Kr fun x x' y => K x x' y + K' x x' y := by
  obtain ⟨c, C, h⟩ := h; obtain ⟨d, D, k⟩ := k
  --> c : Continuous fun p => K p.1 p.2.1 p.2.2;  C : ℝ;  h : ∀ (x x' y : Space), |K x x' y| ≤ C * hw x'
  --> d : Continuous fun p => K' p.1 p.2.1 p.2.2;  D : ℝ;  k : ∀ (x x' y : Space), |K' x x' y| ≤ D * hw x'
  exact ⟨c.add d, C+D, fun _ _ _ => by grw [abs_add_le, h, k, add_mul]⟩
lemma Kr.sub (h : Kr K) (k : Kr K') : Kr fun x x' y => K x x' y - K' x x' y := h.add ⟨k.1.neg, by simpa using k.2⟩
lemma Kr.sum {K : Fin 3 → _} (h : ∀ k, Kr (K k)) : Kr fun x x' y => ∑ k, K k x x' y := by
  simp only [Fin.sum_univ_three]; /-> ⊢ Kr fun x x' y => K 0 x x' y + K 1 x x' y + K 2 x x' y -/ exact ((h 0).add (h 1)).add (h 2)
lemma Rap.kr {g : SS → ℝ} (h : Rap g) : Kr fun _ x' y => g (x',y) := by
  obtain ⟨C, _, k⟩ := h.hw2
  --> C : ℝ;  left✝ : 0 ≤ C;  k : ∀ (x y : Space), |g (x, y)| ≤ C * hw x * hw y
  exact ⟨h.1.snd', C, fun _ x y => by have := hw_pos x; /-> x✝ x y : Space;  this : 0 < hw x  ⊢ |g (x, y)| ≤ C * hw x -/ grw [k, hw_le y, mul_one]⟩
lemma Kr.m {E : Type} [NormedAddCommGroup E] {f : E → ℝ} (k : Kr K) (h : Rap f) (T : Space → Space → Space → E)
    (c : Continuous fun p : Space × SS => T p.1 p.2.1 p.2.2 := by fun_prop) : Kr fun x x' y => f (T x x' y) * K x x' y := by
  obtain ⟨C, a⟩ := h.bd; obtain ⟨d, D, k⟩ := k; have := (abs_nonneg _).trans (a 0)
  --> C : ℝ;  a : ∀ (x : E), |f x| ≤ C;  d : Continuous fun p => K p.1 p.2.1 p.2.2;  D : ℝ
  --> k : ∀ (x x' y : Space), |K x x' y| ≤ D * hw x';  this : 0 ≤ C
  exact ⟨(h.1.comp c).mul d, C*D, fun _ _ _ => by grw [abs_mul, a, k, mul_assoc]⟩
lemma kr_Lt (hα : Sch α) (hβ : Sch β) (hb : Sch b) (hc : Sch c) (h : Sch g) : Kr (Lt α β b c g) :=
  (h.z.kr.m (hα.z.sub hβ.z) fun x _ _ => x).sub (((h.z.kr.m (sch_pp hb hc).z fun x y _ => (x,y)).add
    (.sum fun k => (h.d _).z.kr.m (hc.d _).z fun x y _ => (x,y))).add (.sum fun k => (h.d _).z.kr.m (hc.d _).z fun x _ y => (x,y)))
def Zi (K : Space → Space → Space → ℝ) (q : SS) : ℝ := ∫ z, K (q.1-z) (q.2-z) (0-z)
lemma Zi_eq (K : Space → Space → Space → ℝ) (x x' y) : ∫ z, K (x-z) (x'-z) (y-z) = Zi K (x-y,x'-y) := by
  rw [← integral_add_left_eq_self _ y]; /-> ⊢ ∫ (x_1 : Space), K (x - (y + x_1)) (x' - (y + x_1)) (y - (y + x_1)) ∂volume = Zi K (x - y, x' - y) -/ simp [Zi, sub_sub]
lemma Kr.fub (h : Kr K) {χ} (a : CS ψ) (b : CS χ) (i) (u v w : Om N → Space) (c : Continuous u := by fun_prop) (d : Continuous v := by fun_prop) (e : Continuous w := by fun_prop) :
    HI (fun z => Wx i ψ χ fun p => K (u p-z) (v p-z) (w p-z)) (Wx i ψ χ fun p => Zi K (u p - w p, v p - w p)) := by
  obtain ⟨k, C, h⟩ := h
  --> k : Continuous fun p => K p.1 p.2.1 p.2.2;  C : ℝ;  h : ∀ (x x' y : Space), |K x x' y| ≤ C * hw x'
  exact J.fub (K := fun z p => K (u p-z) (v p-z) (w p-z)) (k.comp (f := fun q : Space × Om N => (u q.2 - q.1, v q.2 - q.1, w q.2 - q.1)) (by fun_prop)) (by fun_prop) (a.two b i) v (hiw.mul C).1 (fun _ _ => h _ _ _) fun _ => Zi_eq ..
def SV (ψ : Sm (Conf N)) (E : SS → ℝ) (V : Fin 3 → SS → ℝ) : ℝ :=
  SemiT ψ (fun _ => ψ) (fun q => E q + E (q.2,q.1)) + ∑ k, SemiT ψ (dj ψ k) fun q => V k q - V k (q.2,q.1)
def UnoT (ψ : Sm (Conf N)) (h : Space → ℝ) := Uno ψ fun x y => h (x-y)
def XT (ψ : Sm (Conf N)) (α β : Sm Space) (b c : Sm SS) : ℝ :=
  UnoT ψ (fun r => ∫ z, Ot α β b c (r-z) (0-z)) + SV ψ (Zi (Lt α β b c b)) fun k => Zi (Lt α β b c (d2 k c))
lemma Xc_hi (a : CS ψ) (hα : Sch α) (hβ : Sch β) (hb : Sch b) (hc : Sch c) : HI (Xc ψ α β b c) (XT ψ α β b c) := by
  refine .add (.sum _ fun i _ => ?_) ?_
  --> i : Fin N;  x✝ : i ∈ univ
  --> ⊢ HI (fun x => Wx i ψ ψ fun p => (fun x_1 y => Ot α β b c (x_1 - x) (y - x)) (p.2 i) p.1) (Wx i ψ ψ fun p => (fun x y => (fun r => ∫ (z : Space), Ot α β b c (r - z) (0 - z)) (x - y)) (p.2 i) p.1)
  · have k : Kr fun x y _ => Ot α β b c x y := ⟨by unfold Ot Ob Ok; fun_prop, (rap_Ot hα hβ hb hc).swap.kr.2.imp fun _ h _ _ _ => h 0 _ _⟩
    --> k : Kr fun x y x_1 => Ot α β b c x y
    simpa only [Zi, sub_self] using k.fub a a i (·.2 i) (·.1) (·.1)
  --> ⊢ HI (fun x => S2 (SVi ψ (fun x_1 x' y => Lt α β b c b (x_1 - x) (x' - x) (y - x)) fun k x_1 x' y => Lt α β b c (d2 k c) (x_1 - x) (x' - x) (y - x))) (SV ψ (Zi (Lt α β b c b)) fun k => Zi (Lt α β b c (d2 k c)))
  simp only [SV, SemiT, Semi, ← S2_sum, ← S2_add]
  --> ⊢ HI … (S2 fun i j => (Wx i ψ ψ fun p => Zi (Lt α β b c b) (p.2 i - p.2 j, p.1 - p.2 j) + Zi (Lt α β b c b) (p.1 - p.2 j, p.2 i - p.2 j)) + ∑ k, Wx i ψ (dj ψ k j) fun p => Zi (Lt α β b c (d2 k c)) (p.2 i - p.2 j, p.1 - p.2 j) - Zi (Lt α β b c (d2 k c)) (p.1 - p.2 j, p.2 i - p.2 j))
  refine HI.S2 fun i j e => ?_
  --> i j : Fin N;  e : j ≠ i  ⊢ HI (fun x => SVi ψ … (fun k x_1 x' y => …) i j) (… + …)
  simp only [SVi, Wx_add, Wx_sub, two_mul]
  have k {g} := kr_Lt (g := g) hα hβ hb hc
  --> k : ∀ {g : Sm SS}, Sch g → Kr (Lt α β b c g)  ⊢ (long)
  refine .add (.add ((k hb).fub a a i _ _ _) (((k hb).fub a a i _ _ _).cg (fun z => ?_) rfl)) (.sum _ fun l _ => .sub ((k (hc.d _)).fub a a.d i _ _ _) ((k (hc.d _)).fub a a.d i _ _ _))
  --> z : Space
  --> ⊢ (Wx i ψ ψ fun p => Lt α β b c b (p.1 - z) (p.2 i - z) (p.2 j - z)) = Wx i ψ ψ fun p => Lt α β b c b (p.2 i - z) (p.1 - z) (p.2 j - z)
  rw [Wx_swap a a _ (by unfold Lt Lk; fun_prop)]; /-> ⊢ (Wx i ψ ψ fun p => Lt α β b c b ((sw i p).1 - z) ((sw i p).2 i - z) ((sw i p).2 j - z)) = … -/ simp [sw, e]
end
end J
end

noncomputable section
namespace J
open MeasureTheory Real Filter Topology Function Finset
open scoped RealInnerProductSpace
set_option autoImplicit false
set_option maxHeartbeats 250000
/-! The diagonal term, and the integrated inequality. -/
section
variable {N up : ℕ} {ψ : Sm (Conf N)} {α β U U1 U2 U3 : Sm Space} {b c : Sm SS}
structure Cv (b c : Sm SS) (U : Sm Space) : Prop where
  l : Sch b
  r : Sch c
  e : ∀ y y', ∫ q : SS, b (q.1, y-q.2) * c (q.1, y'-q.2) = U (y-y')
lemma Cv.symm (h : Cv b c U) : Cv c b (pb (-.id ℝ _) 0 U) := ⟨h.2, h.1, fun y y' => by simp [mul_comm (c _), h.3]⟩
lemma Cv.dl (h : Cv b c U) (v) : Cv (dd (0,v) b) c (dd v U) := ⟨h.1.d _, h.2, fun y y' => by
  --> ⊢ ∫ (q : SS), ↑((dd (0, v)) b) (q.1, y - q.2) * ↑c (q.1, y' - q.2) = ↑((dd v) U) (y - y')
  have r := h.2.z.comp (fun q : SS => (q.1, y'-q.2)) fun q : SS => (q.1, y'-q.2)
  --> r : Rap fun x => ↑c (x.1, y' - x.2)
  have := (dom_pb h.1.bs r.int r.1 (.inr ℝ Space Space) (z := fun q => (-q.1, q.2)) (by fun_prop)).eq (U := pb (.id ℝ _) y' U) (by simp [mul_comm (c _), h.3]) [v] y
  --> this : ↑((ds [v]) (pb (ContinuousLinearMap.id ℝ Space) y' U)) y = ∫ (p : SS), ↑((ds [v]) (↑c (p.1, y' - p.2) • pb (ContinuousLinearMap.inr ℝ Space Space) (-p.1, p.2) b)) y
  simpa [mul_comm (c _)] using this.symm⟩
lemma Cv.dr (h : Cv b c U) (v) : Cv b (dd (0,v) c) (-dd v U) := by
  convert (h.symm.dl v).symm; ext; simp; /-> ⊢ -↑((dd v) U) x✝ = ↑((dd (-v)) U) x✝ -/ simp [dd_ap]
def inr' (v : Space) : SS := (0,v)
lemma Cv.dsl (h : Cv b c U) (l : List Space) : Cv (ds (l.map inr') b) c (ds l U) := by
  induction l generalizing b U with
  --> ⊢ Cv ((ds (List.map inr' [])) b) c ((ds []) U)
  | nil => exact h
  --> v : Space;  ih : ∀ {U : Sm Space} {b : Sm SS}, Cv b c U → Cv ((ds (List.map inr' l)) b) c ((ds l) U)
  --> ⊢ Cv ((ds (List.map inr' (v :: l))) b) c ((ds (v :: l)) U)
  | cons v l ih => exact ih (h.dl v)
lemma Cv.dsr (h : Cv b c U) (l : List Space) : Cv b (ds (l.map inr') c) ((-1:ℝ)^l.length • ds l U) := by
  induction l generalizing c U with
  --> ⊢ Cv b ((ds (List.map inr' [])) c) ((-1) ^ [].length • (ds []) U)
  | nil => simpa using h
  --> v : Space
  --> ih : ∀ {U : Sm Space} {c : Sm SS}, Cv b c U → Cv b ((ds (List.map inr' l)) c) ((-1) ^ l.length • (ds l) U)
  --> ⊢ Cv b ((ds (List.map inr' (v :: l))) c) ((-1) ^ (v :: l).length • (ds (v :: l)) U)
  | cons v l ih => simpa [inr', pow_succ] using ih (h.dr v)
lemma rap_fl {b : SS → ℝ} (h : Rap b) : Integrable fun q : SS => |b (-q.1,q.2)| := (h.comp (fun q : SS => (-q.1,q.2)) fun q : SS => (-q.1,q.2)).abs.int
lemma Cv.hi (h : Cv b c U) {w : Sm (Conf N)} (s : CS w) (i j) :
    HI (fun q : SS => II fun X : Conf N => b (q.1, X i-q.2) * c (q.1, X j-q.2) * w X) (II fun X : Conf N => U (X i - X j) * w X) := by
  obtain ⟨C, k⟩ := h.2.z.bd
  --> C : ℝ;  k : ∀ (x : SS), |↑c x| ≤ C
  exact fub (by fun_prop) w.c s (fun X => (0, X i)) ((rap_fl h.1.z).mul_const C) (fun q X => by grw [abs_mul, k]; simp) fun _ => h.3 ..
def la (a : Fin N × Fin 3 × Bool) : List Space := bif a.2.2 then [ee a.2.1] else [ee a.2.1, ee a.2.1]
def ca (ψ : Sm (Conf N)) (a : Fin N × Fin 3 × Bool) := bif a.2.2 then dj ψ a.2.1 a.1 else (1/2:ℝ) • ψ
lemma CS.ca (h : CS ψ) (a) : CS (ca ψ a) := by rcases a with ⟨_, _, _ | _⟩; /-> fst✝¹ : Fin N;  fst✝ : Fin 3  ⊢ CS (J.ca ψ (fst✝¹, fst✝, false)) -/ exacts [h.smul, h.d]
def M2 (ψ : Sm (Conf N)) (U : Sm Space) : ℝ := ∑ a, ∑ b, II fun X : Conf N => ((-1:ℝ)^(la b).length • ds (la b) (ds (la a) U)) (X a.1 - X b.1) * (ca ψ a * ca ψ b) X
def lap : Sm Space →ₗ[ℝ] Sm Space := ∑ k, dd (ee k) ∘ₗ dd (ee k)
lemma lap_eq : lap U = ∑ k, dd (ee k) (dd (ee k) U) := by simp [lap]
def Dg (ψ : Sm (Conf N)) (U1 U2 U3 : Sm Space) : ℝ := N * U1 0 + Pair ψ U1 - N * lap U2 0 + M2 ψ U3
lemma S2_full (f : Fin N → Fin N → ℝ) : ∑ i, ∑ j, f i j = ∑ i, f i i + S2 f := by rw [sum_comm]; /-> ⊢ ∑ y, ∑ x, f x y = ∑ i, f i i + S2 f -/ simp [S2]
lemma CS.wi {w : Sm (Conf N)} (h : CS w) (F : Conf N → ℝ) (c : Continuous F := by fun_prop) : HI (fun X => F X * w X) (II fun X => F X * w X) :=
  hI ((c.mul w.c).integrable_of_hasCompactSupport (HasCompactSupport.mul_left h))
lemma diag (s : St up ψ) (h1 : Cv b b U1) (h2 : Cv c b U2) (h3 : Cv c c U3) : ∃ G : SS → ℝ, HI G (Dg ψ U1 U2 U3) ∧ ∀ w z t,
    HI (fun X => (t * ψ X + ∑ j, Fb ψ b c z (w+z,X) j)^2) (t^2 + 2*t* Den (fun _ => ψ) (fun y => b (w,y-z)) + G (w,z)) := by
  have s2 : CS (ψ*ψ) := s.1.ml
  have s3 a b : CS (ca ψ a * ca ψ b) := (s.1.ca b).ml
  refine ⟨_, (((HI.sum univ fun i _ => .sum univ fun j _ => h1.hi s2 i j).add ((HI.sum univ fun i _ => .sum univ fun k _ => ((h2.dl (ee k)).dr (ee k)).hi s2 i i).mul 1)).add
    (.sum univ fun a _ => .sum univ fun b _ => ((h3.dsl (la a)).dsr (la b)).hi (s3 a b) a.1 b.1)).cg (fun _ => rfl) ?_, fun w z t => ?_⟩
  --> ⊢ (((∑ i, ∑ i_1, II fun X => ↑U1 (X i - X i_1) * ↑(ψ * ψ) X) + 1 * ∑ i, ∑ i_1, II fun X => ↑(-(dd (ee i_1)) ((dd (ee i_1)) U2)) (X i - X i) * ↑(ψ * ψ) X) + ∑ i, ∑ i_1, II fun X => ↑((-1) ^ (la i_1).length • (ds (la i_1)) ((ds (la i)) U3)) (X i.1 - X i_1.1) * ↑(ca ψ i * ca ψ i_1) X) = Dg ψ U1 U2 U3
  · have : II (fun X => ψ X ^ 2) = 1 := s.1.nr.ii.trans s.3
    rw [Dg, M2, S2_full]; congr 1; simp only [mul_ap]; simp [Pair, Ex, ← sq, II_mul, this, lap_eq, -neg_mul]; /-> ⊢ (↑N * ↑U1 0 + S2 fun i i_1 => II fun X => ↑U1 (X i - X i_1) * ↑ψ X ^ 2) + -(↑N * ∑ x, ↑((dd (ee x)) ((dd (ee x)) U2)) 0) = (↑N * ↑U1 0 + S2 fun i j => II fun X => ↑U1 (X i - X j) * ↑ψ X ^ 2) - ↑N * ∑ i, ↑((dd (ee i)) ((dd (ee i)) U2)) 0 -/ ring
  --> w z : Space;  t : ℝ  ⊢ (long)
  let P (j : Fin N) (g : Sm SS) := pb (.prod 0 (pr j)) (-w,z) g
  let v (a : Fin N × Fin 3) : Conf N := Pi.single a.1 (ee a.2)
  let ξ (a : Fin N × Fin 3) := P a.1 (d2 a.2 c)
  obtain ⟨f, hf⟩ : ∃ f, f = t • 1 + ∑ j, P j b := ⟨_, rfl⟩
  have df a : dd (v a) f = P a.1 (d2 a.2 b) := by
    simp [hf]; /-> ⊢ ∑ x, (dd (v a)) (P x b) = P a.1 (d2 a.2 b) -/ rw [Fintype.sum_eq_single a.1] <;> simp +contextual [P, v]
  have ev X : f X = t + ∑ j, b (w, X j-z) := by simp [hf, P]
  have Z := HI.sum univ fun a _ => (s2.ml (g := ξ a * f)).d.hi.cg (fun _ => rfl) (s2.ml.ibp (v a))
  --> Z : HI (fun x => ∑ i, ↑((dd (v i)) (ξ i * f * (ψ * ψ))) x) (∑ i, 0)  ⊢ (long)
  refine ((((s.1.nr.mul (t^2)).add ((HI.sum univ fun j _ => s.1.ex fun X => b (w,X j-z)).mul (2*t))).add
    (((HI.sum univ fun i _ => .sum univ fun j _ => s2.wi fun X => b (w,X i-z) * b (w,X j-z)).add
    ((HI.sum univ fun i _ => .sum univ fun k _ => s2.wi fun X => d2 k c (w,X i-z) * d2 k b (w,X i-z)).mul 1)).add
    (.sum univ fun a _ => .sum univ fun b _ => (s3 a b).wi fun X => ds ((la a).map inr') c (w,X a.1-z) * ds ((la b).map inr') c (w,X b.1-z)))).sub Z).cg (fun X => ?_) (by simp [s.3, Den])
  --> X : Conf N
  --> ⊢ t ^ 2 * ↑ψ X ^ 2 + 2 * t * ∑ i, ↑b (w, X i - z) * ↑ψ X ^ 2 + (∑ i, ∑ i_1, ↑b (w, X i - z) * ↑b (w, X i_1 - z) * ↑(ψ * ψ) X + 1 * ∑ i, ∑ i_1, ↑(d2 i_1 c) (w, X i - z) * ↑(d2 i_1 b) (w, X i - z) * ↑(ψ * ψ) X + ∑ i, ∑ i_1, ↑((ds (List.map inr' (la i))) c) (w, X i.1 - z) * ↑((ds (List.map inr' (la i_1))) c) (w, X i_1.1 - z) * ↑(ca ψ i * ca ψ i_1) X) - ∑ i, ↑((dd (v i)) (ξ i * f * (ψ * ψ))) X = …
  let A := ∑ j, ∑ k, d2 k c (w,X j-z) * dj ψ k j X
  let B := ∑ j, ∑ k, d2 k (d2 k c) (w,X j-z)
  have e1 : ∑ a, ds ((la a).map inr') c (w,X a.1-z) * ca ψ a X = A + B * (2⁻¹ * ψ X) := by
    simp [Fintype.sum_prod_type, la, ca, inr', sum_add_distrib, A, B, sum_mul]
  have e2 : ∑ a, dd (v a) (ξ a * f * (ψ*ψ)) X = B * (f X * ψ X^2) + A * (2 * f X * ψ X) + (∑ i, ∑ k, d2 k c (w,X i-z) * d2 k b (w,X i-z)) * ψ X^2 := by
    simp only [A, B, sum_mul, ← sum_add_distrib, Fintype.sum_prod_type, dd_mul, df]; congr! 2; simp [v, ξ, P]; /-> x✝¹ : Fin N;  a✝¹ : x✝¹ ∈ univ;  x✝ : Fin 3;  a✝ : x✝ ∈ univ  ⊢ (long) -/ ring
  have e3 : ∑ j, Fb ψ b c z (w+z,X) j = (∑ j, b (w, X j-z) - B/2) * ψ X - A := by
    simp [Fb, pp, A, B, ← sum_mul, ← mul_sum, sum_add_distrib, -mul_eq_mul_right_iff]; /-> ⊢ (2 * ∑ i, ↑b (w, X i - z) - (∑ i, ↑b (w, X i - z) + 2⁻¹ * ∑ i, ∑ i_1, ↑(d2 i_1 (d2 i_1 c)) (w, X i - z))) * ↑ψ X = (∑ i, ↑b (w, X i - z) - (∑ j, ∑ k, ↑(d2 k (d2 k c)) (w, X j - z)) / 2) * ↑ψ X -/ ring
  rw [e2, e3, ev]; simp only [mul_ap, mul_mul_mul_comm _ _ (ca _ _ _), ← sum_mul_sum, e1]
  --> ⊢ … + (∑ i, ∑ i_1, ↑b (w, X i - z) * ↑b (w, X i_1 - z) * (↑ψ X * ↑ψ X) + 1 * ∑ i, ∑ i_1, … * (↑ψ X * ↑ψ X) + (A + B * (2⁻¹ * ↑ψ X)) * (A + B * (2⁻¹ * ↑ψ X))) - (B * ((t + ∑ j, ↑b (w, X j - z)) * ↑ψ X ^ 2) + A * (2 * (t + ∑ j, ↑b (w, X j - z)) * ↑ψ X) + (∑ i, ∑ k, ↑(d2 k c) (w, X i - z) * ↑(d2 k b) (w, X i - z)) * ↑ψ X ^ 2) = (t * ↑ψ X + ((∑ j, ↑b (w, X j - z) - B / 2) * ↑ψ X - A)) ^ 2
  simp only [← sum_mul, ← mul_sum]; /-> ⊢ t ^ 2 * ↑ψ X ^ 2 + 2 * t * ((∑ i, ↑b (w, X i - z)) * ↑ψ X ^ 2) + (((∑ i, ↑b (w, X i - z)) * ∑ i, ↑b (w, X i - z)) * (↑ψ X * ↑ψ X) + 1 * ((∑ i, ∑ i_1, …) * (↑ψ X * ↑ψ X)) + …) - (B * ((t + ∑ i, ↑b (w, X i - z)) * ↑ψ X ^ 2) + A * (2 * (t + ∑ i, ↑b (w, X i - z)) * ↑ψ X) + …) = (t * ↑ψ X + ((∑ i, ↑b (w, X i - z) - B / 2) * ↑ψ X - A)) ^ 2 -/ ring
lemma Dg_nn (s : St up ψ) (h1 : Cv b b U1) (h2 : Cv c b U2) (h3 : Cv c c U3) : 0 ≤ Dg ψ U1 U2 U3 := by
  obtain ⟨G, h, k⟩ := diag s h1 h2 h3
  --> G : SS → ℝ;  h : HI G (Dg ψ U1 U2 U3)
  --> k : ∀ (w z : Space) (t : ℝ), HI (fun X => (t * ↑ψ X + ∑ j, Fb ψ b c z (w + z, X) j) ^ 2) ((t ^ 2 + 2 * t * Den (fun x => ψ) fun y => ↑b (w, y - z)) + G (w, z))
  exact h.nn fun q => by simpa using (k q.1 q.2 0).nn fun _ => sq_nonneg _
lemma Kr.l2 {K} (h : Kr K) (s : CS ψ) (z) (u : Conf N → Space) (c : Continuous u := by fun_prop) : MemLp (fun p : Om N => K 0 (p.1-z) (u p.2) * ψ p.2) 2 volume := by
  obtain ⟨k, C, h⟩ := h
  --> k : Continuous fun p => K p.1 p.2.1 p.2.2;  C : ℝ;  h : ∀ (x x' y : Space), |K x x' y| ≤ C * hw x'
  have d : Continuous fun p : Om N => K 0 (p.1-z) (u p.2) * ψ p.2 := (k.comp (f := fun p : Om N => (0, p.1-z, u p.2)) (by fun_prop)).mul ψ.c.snd'
  refine (memLp_two_iff_integrable_sq d.aestronglyMeasurable).2 ((((hiw.subr z).mul (C^2)).prod s.nr).1.mono' (d.pow 2).aestronglyMeasurable (.of_forall fun p => ?_))
  --> p : Space × Conf N  ⊢ ‖(K 0 (p.1 - z) (u p.2) * ↑ψ p.2) ^ 2‖ ≤ C ^ 2 * hw (p.1 - z) * ↑ψ p.2 ^ 2
  grw [norm_eq_abs, abs_sq, mul_pow, ← sq_abs, h, mul_pow, pow_le_of_le_one (hw_pos _).le (hw_le _) two_ne_zero]
lemma hole (s : St up ψ) (hβ : Sch β) (hb : Sch b) (hc : Sch c) (α z) :
    0 ≤ Xc ψ α β b c z + 2 * ∫ w, ∫ X, (β w * ψ X + ∑ j, Fb ψ b c z (w+z,X) j)^2 := by
  have kb : Kr fun _ x _ => β x := ⟨by fun_prop, hβ.z.le_hw.imp fun _ h _ _ _ => h.2 _⟩
  --> kb : Kr fun x x_1 x_2 => ↑β x_1
  have m : MemLp (fun p : Om N => β (p.1-z) * ψ p.2 + ∑ j, Fb ψ b c z p j) 2 volume :=
    (kb.l2 s.1 z fun _ => 0).add (memLp_finset_sum _ fun j _ => (((hb.z.cmul 2).sub (sch_pp hb hc).z).kr.l2 s.1 z (· j - z)).sub
      (memLp_finset_sum _ fun k _ => (hc.d _).z.kr.l2 s.1.d z (· j - z)))
  have I := hi m.integrable_sq
  --> I : HI (fun x => (↑β (x.1 - z) * ↑ψ x.2 + ∑ j, Fb ψ b c z x j) ^ 2) (∫ (x : Om N), (↑β (x.1 - z) * ↑ψ x.2 + ∑ j, Fb ψ b c z x j) ^ 2)
  have a := pauli (up := up) univ (by unfold Fb; fun_prop) I fun x i a l b c d X => by
    --> hb : Sch b✝;  hc : Sch c✝
    --> m : MemLp (fun p => ↑β (p.1 - z) * ↑ψ p.2 + ∑ j, Fb ψ b✝ c✝ z p j) 2 volume
    --> I : HI (fun x => (↑β (x.1 - z) * ↑ψ x.2 + ∑ j, Fb ψ b✝ c✝ z x j) ^ 2) (∫ (x : Om N), (↑β (x.1 - z) * ↑ψ x.2 + ∑ j, Fb ψ b✝ c✝ z x j) ^ 2)
    --> x : Space;  i : Fin N;  a : i ∈ univ;  l : Fin N;  b : l ∈ univ;  c : i ≠ l;  d : ↑i < up ↔ ↑l < up
    --> X : Fin N → Space
    --> ⊢ (fun X => ↑β ((x, X).1 - z) * ↑ψ (x, X).2 + ∑ j, Fb ψ b✝ c✝ z (x, X) j) (X ∘ ⇑(Equiv.swap i l)) = -(fun X => ↑β ((x, X).1 - z) * ↑ψ (x, X).2 + ∑ j, Fb ψ b✝ c✝ z (x, X) j) X
    dsimp only; rw [← Equiv.sum_comp (Equiv.swap i l)]
    --> ⊢ ↑β (x - z) * ↑ψ (X ∘ ⇑(Equiv.swap i l)) + ∑ i_1, Fb ψ b✝ c✝ z (x, X ∘ ⇑(Equiv.swap i l)) ((Equiv.swap i l) i_1) = -(↑β (x - z) * ↑ψ X + ∑ j, Fb ψ b✝ c✝ z (x, X) j)
    simp [Fb, dj, s.2 i a l b c d, s.2.dd a b c d, sum_add_distrib]; /-> ⊢ -(↑β (x - z) * ↑ψ X) + (-∑ x_1, (2 * ↑b✝ (x - z, X x_1 - z) - ↑(pp b✝ c✝) (x - z, X x_1 - z)) * ↑ψ X + ∑ x_1, ∑ x_2, ↑(d2 x_2 c✝) (x - z, X x_1 - z) * ↑((dd (Pi.single x_1 (ee x_2))) ψ) X) = ∑ x_1, ∑ x_2, ↑(d2 x_2 c✝) (x - z, X x_1 - z) * ↑((dd (Pi.single x_1 (ee x_2))) ψ) X - ∑ x_1, (2 * ↑b✝ (x - z, X x_1 - z) - ↑(pp b✝ c✝) (x - z, X x_1 - z)) * ↑ψ X + -(↑β (x - z) * ↑ψ X) -/ ring
  --> a : ∑ i, ∫ (p : Om N), (↑β (p.1 - z) * ↑ψ p.2 + ∑ j, Fb ψ b c z p j) * (↑β ((sw i p).1 - z) * ↑ψ (sw i p).2 + ∑ j, Fb ψ b c z (sw i p) j) ≤ 2 * ∫ (x : Om N), (↑β (x.1 - z) * ↑ψ x.2 + ∑ j, Fb ψ b c z x j) ^ 2
  have b := sum_nonneg (s := univ) fun i _ => anti_i s.1 α β b c z i
  --> hb : Sch b✝;  m : MemLp (fun p => ↑β (p.1 - z) * ↑ψ p.2 + ∑ j, Fb ψ b✝ c z p j) 2 volume
  --> I : HI (fun x => (↑β (x.1 - z) * ↑ψ x.2 + ∑ j, Fb ψ b✝ c z x j) ^ 2) (∫ (x : Om N), (↑β (x.1 - z) * ↑ψ x.2 + ∑ j, Fb ψ b✝ c z x j) ^ 2)
  --> a : ∑ i, ∫ (p : Om N), (↑β (p.1 - z) * ↑ψ p.2 + ∑ j, Fb ψ b✝ c z p j) * (↑β ((sw i p).1 - z) * ↑ψ (sw i p).2 + ∑ j, Fb ψ b✝ c z (sw i p) j) ≤ 2 * ∫ (x : Om N), (↑β (x.1 - z) * ↑ψ x.2 + ∑ j, Fb ψ b✝ c z x j) ^ 2
  --> b : 0 ≤ ∑ i, (((∫ (p : Om N), (fun p => ↑β (p.1 - z) * ↑ψ p.2 + ∑ j, Fb ψ b✝ c z p j) p * (fun p => ↑β (p.1 - z) * ↑ψ p.2 + ∑ j, Fb ψ b✝ c z p j) (sw i p)) + Wx i ψ ψ fun p => Ot α β b✝ c (p.2 i - z) (p.1 - z)) + ∑ j ∈ univ.erase i, SVi ψ (fun x x' y => Lt α β b✝ c b✝ (x - z) (x' - z) (y - z)) (fun k x x' y => Lt α β b✝ c (d2 k c) (x - z) (x' - z) (y - z)) i j)
  --> ⊢ 0 ≤ Xc ψ α β b✝ c z + 2 * ∫ (w : Space) (X : Conf N), (↑β w * ↑ψ X + ∑ j, Fb ψ b✝ c z (w + z, X) j) ^ 2
  rw [← (I.fst.addr z).2] at a
  --> a : … ≤ 2 * ∫ (x : Space) (y : Conf N), (↑β ((x + z, y).1 - z) * ↑ψ (x + z, y).2 + ∑ j, Fb ψ b✝ c z (x + z, y) j) ^ 2
  simp only [add_sub_cancel_right] at a
  --> a : … ≤ 2 * ∫ (x : Space) (y : Conf N), (↑β x * ↑ψ y + ∑ j, Fb ψ b✝ c z (x + z, y) j) ^ 2
  rw [sum_add_distrib, sum_add_distrib] at b
  --> b : 0 ≤ ((∑ x, ∫ (p : Om N), … * … (sw x p)) + ∑ x, Wx x ψ ψ fun p => Ot α β b✝ c (p.2 x - z) (p.1 - z)) + ∑ x, ∑ j ∈ univ.erase x, SVi ψ … … x j
  rw [Xc, S2_swap, S2, Uno]; /-> ⊢ 0 ≤ (∑ i, Wx i ψ ψ fun p => Ot α β b✝ c (p.2 i - z) (p.1 - z)) + ∑ j, ∑ i ∈ univ.erase j, SVi ψ (fun x x' y => Lt α β b✝ c b✝ (x - z) (x' - z) (y - z)) (fun k x x' y => Lt α β b✝ c (d2 k c) (x - z) (x' - z) (y - z)) j i + … -/ linarith
lemma cross_hi (s : St up ψ) {g : SS → ℝ} (h : Rap g) : HI (fun q : SS => Den (fun _ => ψ) fun y => g (q.1,y-q.2)) (N * ∫ q, g q) := by
  have := h.1
  --> this : Continuous g
  refine (HI.sum univ fun j _ => fub (K := fun (q : SS) (X : Conf N) => g (q.1, X j-q.2)) (K' := fun _ => ∫ q, g q) (by fun_prop) (by fun_prop) s.1.sq (fun X => (0,X j)) (rap_fl h) (by simp)
    fun X => by exact ((hi h.int).comp ((MeasurePreserving.id volume).prod (Measure.measurePreserving_sub_left volume (X j)))).2).cg (fun _ => rfl) (by simp [II_mul, s.1.nr.ii, s.3])
theorem T2 (hα : Sch α) (hβ : Sch β) (h1 : Cv b b U1) (h2 : Cv c b U2) (h3 : Cv c c U3) {t ε : ℝ} (ht : t = 0 ∨ t = 1) (e : 0 < ε) :
    ∃ C, ∀ {N up} {ψ : Sm (Conf N)}, St up ψ → ∀ {θ : Space → ℝ} {V}, HI θ V → (∀ z, θ z = 0 ∨ θ z = 1) →
    0 ≤ t * XT ψ α β b c + 2 * (Dg ψ U1 U2 U3 + 2 * (N * ∫ q : SS, β q.1 * b q)) + 2 * (∫ w, β w * β w) * V
      + C * (HW * N - ∫ z, θ z * Lc (fun _ => ψ) z) + ε * (2 * HW * Kin ψ) := by
  obtain ⟨C, hC⟩ := Xc_loc (α := α) hβ h1.1 h3.1 e
  --> C : ℝ
  --> hC : ∀ {N up : ℕ} {ψ : Sm (Conf N)}, St up ψ → ∀ (z : Space), Xc ψ α 0 b c z ≤ Xc ψ α β b c z + C * Lc (fun x => ψ) z + ε * ∑ k, Lc (dj ψ k) z
  have r : Rap fun q : SS => β q.1 * b q := h1.1.z.mul _ (hβ.z.pol.comp Pol.id.fst)
  obtain ⟨D, _, hD⟩ := r.hw2
  --> D : ℝ;  left✝ : 0 ≤ D;  hD : ∀ (x y : Space), |↑β (x, y).1 * ↑b (x, y)| ≤ D * hw x * hw y
  refine ⟨t*C + 4*D*HW, fun {N up ψ} s θ V hθ z01 => ?_⟩
  --> N up : ℕ;  ψ : Sm (Conf N);  s : St up ψ;  θ : Space → ℝ;  V : ℝ;  hθ : HI θ V
  --> z01 : ∀ (z : Space), θ z = 0 ∨ θ z = 1  ⊢ 0 ≤ … + (t * C + 4 * D * HW) * … + ε * (2 * HW * Kin ψ)
  obtain ⟨G, hG, k⟩ := diag s h1 h2 h3
  --> G : SS → ℝ;  hG : HI G (Dg ψ U1 U2 U3)
  --> k : ∀ (w z : Space) (t : ℝ), HI (fun X => (t * ↑ψ X + ∑ j, Fb ψ b c z (w + z, X) j) ^ 2) ((t ^ 2 + 2 * t * Den (fun x => ψ) fun y => ↑b (w, y - z)) + G (w, z))
  have cr := cross_hi s r
  --> cr : HI (fun q => Den (fun x => ψ) fun y => ↑β (q.1, y - q.2).1 * ↑b (q.1, y - q.2)) (↑N * ∫ (q : SS), ↑β q.1 * ↑b q)
  have L : HI (Lc fun _ => ψ) (HW * N) := by simpa [s.3] using Lc_hi s.f0
  --> L : HI (Lc fun x => ψ) (HW * ↑N)
  have L1 : HI (fun z => ∑ k, Lc (dj ψ k) z) (2 * HW * Kin ψ) := (HI.sum univ fun k _ => Lc_hi (s.f1 k)).cg (fun _ => rfl) (by rw [← mul_sum, Kin]; /-> ⊢ HW * ∑ i, ∑ j, nr (dj ψ i j) = 2 * HW * ((∑ k, ∑ j, nr (dj ψ k j)) / 2) -/ ring)
  rw [← ((((((Xc_hi s.1 hα hβ h1.1 h3.1).mul t).add ((hG.snd.add (cr.snd.mul 2)).mul 2)).add (hθ.mul _)).add
    ((L.sub (hi (L.1.bdd_mul (c := 1) hθ.1.1 (.of_forall fun z => by rcases z01 z with e | e <;> simp [e])))).mul _)).add (L1.mul ε)).2]
  --> ⊢ 0 ≤ ∫ (x : Space), t * Xc ψ α β b c x + 2 * ((∫ (x_1 : Space), G (x_1, x)) + 2 * ∫ (x_1 : Space), Den (fun x => ψ) fun y => ↑β ((x_1, x).1, y - (x_1, x).2).1 * ↑b ((x_1, x).1, y - (x_1, x).2)) + (2 * ∫ (w : Space), ↑β w * ↑β w) * θ x + (t * C + 4 * D * HW) * (Lc (fun x => ψ) x - θ x * Lc (fun x => ψ) x) + ε * ∑ k, Lc (dj ψ k) x
  apply integral_nonneg_of_ae
  --> ⊢ 0 ≤ᵐ[volume] fun x => …
  filter_upwards [Integrable.prod_left_ae hG.1, Integrable.prod_left_ae cr.1] with z i1 i2
  --> z : Space;  i1 : Integrable (fun x => G (x, z)) volume
  --> i2 : Integrable (fun x => Den (fun x => ψ) fun y => ↑β x * ↑b (x, y - z)) volume
  --> ⊢ 0 z ≤ t * Xc ψ α β b c z + 2 * ((∫ (x : Space), G (x, z)) + 2 * ∫ (x : Space), Den (fun x => ψ) fun y => ↑β x * ↑b (x, y - z)) + (2 * ∫ (w : Space), ↑β w * ↑β w) * θ z + (t * C + 4 * D * HW) * (Lc (fun x => ψ) z - θ z * Lc (fun x => ψ) z) + ε * ∑ k, Lc (dj ψ k) z
  have a1 := hole s hβ h1.1 h3.1 α z
  --> a1 : 0 ≤ Xc ψ α β b c z + 2 * ∫ (w : Space) (X : Conf N), (↑β w * ↑ψ X + ∑ j, Fb ψ b c z (w + z, X) j) ^ 2
  have a0 := hole s .zero h1.1 h3.1 α z
  --> a0 : 0 ≤ Xc ψ α 0 b c z + 2 * ∫ (w : Space) (X : Conf N), (↑0 w * ↑ψ X + ∑ j, Fb ψ b c z (w + z, X) j) ^ 2
  simp only [(k _ _ _).2] at a1 a0
  --> a1 : 0 ≤ Xc ψ α β b c z + 2 * ∫ (w : Space), (↑β w ^ 2 + 2 * ↑β w * Den (fun x => ψ) fun y => ↑b (w, y - z)) + G (w, z)
  --> a0 : 0 ≤ Xc ψ α 0 b c z + 2 * ∫ (w : Space), (↑0 w ^ 2 + 2 * ↑0 w * Den (fun x => ψ) fun y => ↑b (w, y - z)) + G (w, z)
  have I := (((hi (hβ.z.m hβ.z).int).add ((hi i2).mul 2)).add (hi i1)).cg (g := fun w => β w^2 + 2*β w* Den (fun _ => ψ) (fun y => b (w,y-z)) + G (w,z))
    (fun w => by simp only [Den, Ex_mul, ← mul_sum]; ring) rfl
  --> I : HI (fun w => (↑β w ^ 2 + 2 * ↑β w * Den (fun x => ψ) fun y => ↑b (w, y - z)) + G (w, z)) (((∫ (x : Space), ↑β x * ↑β x) + 2 * ∫ (x : Space), Den (fun x => ψ) fun y => ↑β x * ↑b (x, y - z)) + ∫ (x : Space), G (x, z))
  rw [I.2] at a1; simp at a0
  --> a1 : 0 ≤ Xc ψ α β b c z + 2 * (((∫ (x : Space), ↑β x * ↑β x) + 2 * ∫ (x : Space), Den (fun x => ψ) fun y => ↑β x * ↑b (x, y - z)) + ∫ (x : Space), G (x, z))
  --> a0 : 0 ≤ Xc ψ α 0 b c z + 2 * ∫ (w : Space), G (w, z)
  have b1 := I.nn fun w => (k _ _ _).nn fun _ => sq_nonneg _
  --> b1 : 0 ≤ ((∫ (x : Space), ↑β x * ↑β x) + 2 * ∫ (x : Space), Den (fun x => ψ) fun y => ↑β x * ↑b (x, y - z)) + ∫ (x : Space), G (x, z)
  have b0 := (hi i1).nn fun w => by simpa using (k w z 0).nn fun _ => sq_nonneg _
  --> b0 : 0 ≤ ∫ (x : Space), G (x, z)
  have c1 := ((hiw.mul (-D)).mulr (Lc (fun _ => ψ) z)).le (hi i2) fun w => by
    --> w : Space  ⊢ -D * hw w * Lc (fun x => ψ) z ≤ Den (fun x => ψ) fun y => ↑β w * ↑b (w, y - z)
    rw [Lc, Den, mul_sum]
    --> ⊢ (∑ i, -D * hw w * Ex ψ fun X => hw (X i - z)) ≤ Den (fun x => ψ) fun y => ↑β w * ↑b (w, y - z)
    exact sum_le_sum fun j _ => ((s.1.ex _).mul _).le (s.1.ex _) fun X => by nlinarith [(abs_le.1 (hD w (X j-z))).1, sq_nonneg (ψ X)]
  --> c1 : -D * HW * Lc (fun x => ψ) z ≤ ∫ (x : Space), Den (fun x => ψ) fun y => ↑β x * ↑b (x, y - z)
  have c2 := hC s z
  --> c2 : Xc ψ α 0 b c z ≤ Xc ψ α β b c z + C * Lc (fun x => ψ) z + ε * ∑ k, Lc (dj ψ k) z
  have c3 := mul_nonneg e.le (sum_nonneg (s := univ) fun k _ => Lc0 (s.f1 k) z)
  --> c3 : 0 ≤ ε * ∑ i, Lc (dj ψ i) z
  rcases ht with rfl | rfl <;> rcases z01 z with e | e <;> simp only [e, Pi.zero_apply] at * <;> linarith
end
end J
end

noncomputable section
namespace J
open MeasureTheory Real Filter Topology Function Finset
open scoped RealInnerProductSpace
set_option autoImplicit false
set_option maxHeartbeats 250000
/-! Approximate ground states with a small residual, by mollification. -/
section
variable {N up : ℕ} {ψ η f g u W : Sm (Conf N)}
lemma CS.sch {E : Type} [NormedAddCommGroup E] [NormedSpace ℝ E] {f : Sm E} (h : CS f) : Sch f := AllD.co CS (fun f h => rap_cs f.c h) (fun _ _ h => h.d) h
lemma CS.dom (h : CS η) (k : CS f) : Dom volume fun p => η p • pb (.id ℝ _) p f := dom_pb k.sch.bs h.hi.1 η.c _ continuous_id
open Classical in
def cv (η f : Sm (Conf N)) : Sm (Conf N) := if h : CS η ∧ CS f then sm _ (h.1.dom h.2).cd else 0
lemma cv_ap (h : CS η) (k : CS f) (X) : cv η f X = ∫ p, η p * f (X-p) := by simp [cv, h, k]
lemma cv_comm (h : CS η) (k : CS f) : cv η f = cv f η := by
  ext X; rw [cv_ap h k, cv_ap k h, ← integral_sub_left_eq_self _ _ X]; /-> X : Conf N  ⊢ ∫ (x : Conf N), ↑η (X - x) * ↑f (X - (X - x)) ∂volume = ∫ (p : Conf N), ↑f p * ↑η (X - p) -/ simp [mul_comm]
lemma cv_dd (h : CS η) (k : CS f) (v) : dd v (cv η f) = cv η (dd v f) := by
  ext X; /-> X : Conf N  ⊢ ↑((dd v) (cv η f)) X = ↑(cv η ((dd v) f)) X -/ simpa [cv_ap h k.d] using (h.dom k).eq (cv_ap h k) [v] X
lemma CS.cv (h : CS η) (k : CS f) : CS (cv η f) := by
  rw [CS, show (J.cv η f).f = _ from funext (cv_ap h k)]
  --> ⊢ HasCompactSupport fun x => ∫ (p : Conf N), ↑η p * ↑f (x - p)
  exact HasCompactSupport.convolution (μ := volume) (ContinuousLinearMap.mul ℝ ℝ) h k
lemma shear : MeasurePreserving fun q : Conf N × Conf N => (q.1, q.2-q.1) := measurePreserving_prod_sub _ _
lemma cv_hi (h : CS η) (k : CS f) (l : CS u) : HI (fun q : Conf N × Conf N => u q.2 * (η q.1 * f (q.2-q.1))) (In (u * cv η f)) := by
  obtain ⟨C, b⟩ := l.sch.bs.z
  --> C : ℝ;  b : ∀ (x : Conf N), |↑u x| ≤ C
  have := hi (((h.hi.prod k.hi).comp shear).1.bdd_mul u.c.snd'.aestronglyMeasurable (.of_forall fun q => b q.2))
  --> this : HI (fun x => ↑u x.2 * (↑η (x.1, x.2 - x.1).1 * ↑f (x.1, x.2 - x.1).2)) (∫ (x : Conf N × Conf N), ↑u x.2 * (↑η (x.1, x.2 - x.1).1 * ↑f (x.1, x.2 - x.1).2))
  exact this.cg (fun _ => rfl) (this.snd.uq l.mr.hi (by simp [integral_const_mul, cv_ap h k]))
lemma cv_adj (h : CS η) (k : CS f) (l : CS u) (e : ∀ p, η (-p) = η p) : In (u * cv η f) = In (f * cv η u) :=
  (((cv_hi h k l).comp ((Measure.measurePreserving_neg volume).prod (.id volume))).comp shear).uq (cv_hi h l k) fun q => by simp [e]; /-> ⊢ ↑u (q.2 - q.1) * (↑η q.1 * ↑f q.2) = ↑f q.2 * (↑η q.1 * ↑u (q.2 - q.1)) -/ ring
lemma cv_bd (h : CS η) : ∃ C, ∀ f, CS f → nr (cv η f) ≤ C * nr f := by
  have a := hi h.hi.1.abs
  --> a : HI (fun a => |↑η a|) (∫ (x : Conf N), |↑η x|)
  obtain ⟨t, p, q⟩ := exists_pos_mul_lt one_pos (∫ x, |η x|)
  --> t : ℝ;  p : 0 < t;  q : (∫ (x : Conf N), |↑η x|) * t < 1
  refine ⟨(∫ x, |η x|) / t, fun f k => ?_⟩
  --> f : Sm (Conf N);  k : CS f  ⊢ nr (cv η f) ≤ (∫ (x : Conf N), |↑η x|) / t * nr f
  have l := h.cv k
  --> l : CS (cv η f)
  have := ((cv_hi h k l).mul (2*t)).le (((a.prod l.nr).mul (t^2)).add ((a.prod k.nr).comp shear)) fun q => by
    --> q : Conf N × Conf N
    --> ⊢ 2 * t * (↑(cv η f) q.2 * (↑η q.1 * ↑f (q.2 - q.1))) ≤ t ^ 2 * (|↑η q.1| * ↑(cv η f) q.2 ^ 2) + |↑η (q.1, q.2 - q.1).1| * ↑f (q.1, q.2 - q.1).2 ^ 2
    rcases abs_cases (η q.1) with ⟨e, _⟩ | ⟨e, _⟩ <;> simp only [e] <;> nlinarith [sq_nonneg (t * cv η f q.2 - f (q.2-q.1)), sq_nonneg (t * cv η f q.2 + f (q.2-q.1))]
  --> this : 2 * t * In (cv η f * cv η f) ≤ t ^ 2 * ((∫ (x : Conf N), |↑η x|) * nr (cv η f)) + (∫ (x : Conf N), |↑η x|) * nr f
  rw [← nr] at this
  --> this : 2 * t * nr (cv η f) ≤ t ^ 2 * ((∫ (x : Conf N), |↑η x|) * nr (cv η f)) + (∫ (x : Conf N), |↑η x|) * nr f
  rw [div_mul_eq_mul_div, le_div_iff₀ p]; /-> ⊢ nr (cv η f) * t ≤ (∫ (x : Conf N), |↑η x|) * nr f -/ nlinarith [mul_nonneg p.le l.nr0]
lemma ex_moll {r : ℝ} (h : 0 < r) : ∃ η : Sm (Conf N), CS η ∧ HI (fun p => η p) 1 ∧ (∀ p, 0 ≤ η p) ∧ (∀ p, η (-p) = η p) ∧ (∀ p, η p ≠ 0 → ‖p‖ ≤ r) ∧ ∀ (σ : Equiv.Perm (Fin N)) p, η (p ∘ σ) = η p := by
  let b : ContDiffBump (0 : Space) := ⟨r/2, r, by linarith, by linarith⟩
  have c : ContDiff ℝ (⊤:ℕ∞) (b.normed volume) := b.contDiff_normed
  have s (p : Conf N) (e : ∏ i, b.normed volume (p i) ≠ 0) : ‖p‖ ≤ r := (pi_norm_le_iff_of_nonneg h.le).2 fun i => by
    --> p : Conf N;  e : ∏ i, b.normed volume (p i) ≠ 0;  i : Fin N  ⊢ ‖p i‖ ≤ r
    have : p i ∈ support (b.normed volume) := prod_ne_zero_iff.1 e i (mem_univ _)
    rw [b.support_normed_eq] at this; /-> this : p i ∈ Metric.ball 0 b.rOut -/ exact (mem_ball_zero_iff.1 this).le
  let η : Sm (Conf N) := sm (fun p => ∏ i, b.normed volume (p i)) (contDiff_prod fun i _ => c.comp (by fun_prop))
  have k : CS η := HasCompactSupport.of_support_subset_isCompact (isCompact_closedBall 0 r) fun p e => by simpa using s p e
  exact ⟨η, k, ⟨k.hi.1, (integral_fintype_prod_volume_eq_pow _).trans (by simp [b.integral_normed])⟩, fun p => prod_nonneg (s := univ) fun i _ => b.nonneg_normed (μ := volume) (p i),
    fun p => by simp [η, b.normed_neg], s, fun σ p => Equiv.prod_comp σ fun i => b.normed volume (p i)⟩
abbrev eb (a : Fin N × Fin 3) : Conf N := Pi.single a.1 (ee a.2)
lemma dd_bas (v : Conf N) (f) : dd v f = ∑ a : Fin N × Fin 3, v a.1 a.2 • dd (eb a) f := by
  simp only [← dd_smul, ← dd_sum]; congr; funext i; /-> i : Fin N  ⊢ v i = (∑ i, (v i.1).ofLp i.2 • eb i) i -/ simp [Fintype.sum_prod_type, Pi.single_apply, sum_ee]
lemma lipb {C : _ → ℝ} (h : ∀ a X, |dd (eb a) f X| ≤ C a) (X p) : |f X - f (X-p)| ≤ (∑ a, C a) * ‖p‖ := by
  have := norm_image_sub_le_of_norm_deriv_le_segment_01' (C := (∑ a, C a) * ‖p‖) (fun t _ => (f.hd (X-p) p t).hasDerivWithinAt) fun t _ => by
    --> t : ℝ;  x✝ : t ∈ Set.Ico 0 1  ⊢ ‖↑((dd p) f) (X - p + t • p)‖ ≤ (∑ a, C a) * ‖p‖
    rw [dd_bas, sum_ap, sum_mul]; refine norm_sum_le_of_le _ fun a _ => ?_
    --> a : Fin N × Fin 3;  x✝ : a ∈ univ
    --> ⊢ ‖↑((p a.1).ofLp a.2 • (dd (eb a)) f) (X - p + t • p)‖ ≤ C a * ‖p‖
    have := (abs_nonneg _).trans (h a 0)
    --> this : 0 ≤ C a
    grw [smul_ap, norm_mul, PiLp.norm_apply_le, norm_le_pi_norm p, norm_eq_abs, h, mul_comm]
  --> this : ‖↑f (X - p + 1 • p) - ↑f (X - p + 0 • p)‖ ≤ (∑ a, C a) * ‖p‖
  simpa using this
def Lp (f : Sm (Conf N)) := ∑ a, dd (eb a) (dd (eb a) f)
def Hm (W f : Sm (Conf N)) := W*f - (1/2:ℝ) • Lp f
def QQ (W f g : Sm (Conf N)) := (∑ a, In (dd (eb a) f * dd (eb a) g))/2 + In (W*(f*g))
lemma CS.lp (h : CS f) : CS (Lp f) := .sum fun _ => h.d.d
lemma CS.hm (h : CS f) : CS (Hm W f) := h.ml.sub h.lp.smul
lemma ibp (h : CS f) (v g) : In (dd v f * g) = - In (f * dd v g) := by
  have := (h.mr (g := g)).ibp v; simp at this; /-> this : In ((dd v) f * g) + In (f * (dd v) g) = 0 -/ linarith
lemma QQ_eq (h : CS f) : QQ W f g = In (Hm W f * g) := by
  simp only [QQ, Hm, Lp, sub_mul, smul_mul_assoc, sum_mul, map_sub, map_smul, map_sum, ibp h.d]; simp [mul_assoc]; /-> ⊢ (∑ a, In ((dd (eb a)) f * (dd (eb a)) g)) / 2 + In (W * (f * g)) = In (W * (f * g)) + 2⁻¹ * ∑ x, In ((dd (eb x)) f * (dd (eb x)) g) -/ ring
lemma QQ_symm : QQ W f g = QQ W g f := by simp only [QQ, mul_comm]
lemma QQ_two (s t : ℝ) : QQ W (s•f+t•g) (s•f+t•g) = s^2 * QQ W f f + 2*s*t*QQ W f g + t^2 * QQ W g g := by
  have e u : QQ W (s•f+t•g) u = s * QQ W f u + t * QQ W g u := by simp [QQ, add_mul, mul_add, sum_add_distrib, ← mul_sum]; /-> ⊢ (s * ∑ i, In ((dd (eb i)) f * (dd (eb i)) u) + t * ∑ i, In ((dd (eb i)) g * (dd (eb i)) u)) / 2 + (s * In (W * (f * u)) + t * In (W * (g * u))) = s * ((∑ i, In ((dd (eb i)) f * (dd (eb i)) u)) / 2) + s * In (W * (f * u)) + (t * ((∑ i, In ((dd (eb i)) g * (dd (eb i)) u)) / 2) + t * In (W * (g * u))) -/ ring
  rw [e, QQ_symm, e, QQ_symm (g := _+_), e, QQ_symm (f := g) (g := f)]; /-> ⊢ s * (s * QQ W f f + t * QQ W f g) + t * (s * QQ W f g + t * QQ W g g) = … -/ ring
lemma QQ_smul (s : ℝ) : QQ W (s•f) (s•f) = s^2 * QQ W f f := by simpa using QQ_two (W := W) (f := f) (g := f) s 0
lemma nr_smul (s : ℝ) : nr (s•f) = s^2 * nr f := by simp [nr]; /-> ⊢ s * (s * In (f * f)) = s ^ 2 * In (f * f) -/ ring
lemma QQ_self : QQ W f f = Kin f + Ex f W := by simp [QQ, Kin, Fintype.sum_prod_type_right, nr, Ex, In_eq, sq]
lemma in_le (h : CS f) (k : CS g) (t : ℝ) : 2 * t * In (f*g) ≤ nr f + t^2 * nr g :=
  (h.mr.hi.mul _).le (h.nr.add (k.nr.mul _)) fun X => by rw [mul_ap]; /-> ⊢ 2 * t * (↑f X * ↑g X) ≤ ↑f X ^ 2 + t ^ 2 * ↑g X ^ 2 -/ nlinarith [sq_nonneg (f X - t * g X)]
lemma ex_bd (h : CS f) {C} (b : ∀ X, |W X| ≤ C) : -C * nr f ≤ Ex f W ∧ Ex f W ≤ C * nr f :=
  ⟨(h.nr.mul _).le (h.ex _) fun X => by grw [(abs_le.1 (b X)).1], (h.ex _).le (h.nr.mul _) fun X => by grw [(abs_le.1 (b X)).2]⟩
lemma Kin_eq : Kin f = (∑ a, nr (dd (eb a) f))/2 := by simp [Kin, Fintype.sum_prod_type_right]
lemma nr_le_kin (h : CS f) (a) : nr (dd (eb a) f) ≤ 2 * Kin f := by
  rw [Kin_eq]; /-> ⊢ nr ((dd (eb a)) f) ≤ 2 * ((∑ a, nr ((dd (eb a)) f)) / 2) -/ linarith [single_le_sum (f := fun a => nr (dd (eb a) f)) (fun _ _ => h.d.nr0) (mem_univ a)]
lemma AS.smul (h : AS up univ f) (c : ℝ) : AS up univ (c•f : Sm _) := fun i a l b c d X => by simp [h i a l b c d]
lemma AS.add (h : AS up univ f) (k : AS up univ g) : AS up univ (f+g : Sm _) := fun i a l b c d X => by simp [h i a l b c d, k i a l b c d, add_comm]
lemma normz (h : CS f) (a : AS up univ f) (p : 0 < nr f) : ∃ c : ℝ, c^2 * nr f = 1 ∧ St up (c•f) := by
  have : (√(nr f))⁻¹^2 * nr f = 1 := by simp [p.le, p.ne']
  exact ⟨_, this, h.smul, a.smul _, by rwa [nr_smul]⟩
lemma nr_pos (h : CS f) : f = 0 ∨ 0 < nr f := by
  refine or_iff_not_imp_right.2 fun e => Sm.ext fun X => by_contra fun k => e ?_
  --> e : ¬0 < nr f;  X : Conf N;  k : ¬↑f X = ↑0 X  ⊢ 0 < nr f
  rw [← h.nr.2]; /-> ⊢ 0 < ∫ (x : Conf N), ↑f x ^ 2 -/ exact Continuous.integral_pos_of_hasCompactSupport_nonneg_nonzero (x := X) (by fun_prop) h.sq (fun _ => sq_nonneg _) (by simpa using k)
lemma autocor (s : St up ψ) {B} (b : Kin ψ ≤ B) (p) : 1 - (∑ _a : Fin N × Fin 3, (1+B)) * ‖p‖ ≤ ∫ X, ψ X * ψ (X-p) := by
  have d := dom_pb s.1.sch.bs s.1.hi.1 ψ.c (.id ℝ _) continuous_neg
  --> d : Dom volume fun p => ↑ψ p • pb (ContinuousLinearMap.id ℝ (Conf N)) (-p) ψ
  have := lipb (f := sm _ d.cd) (C := fun _ => 1+B) (fun a X => ?_) 0 p
  --> this : |↑(sm (fun x => ∫ (p : Conf N), ↑(↑ψ p • pb (ContinuousLinearMap.id ℝ (Conf N)) (-p) ψ) x) ⋯) 0 - ↑(sm (fun x => ∫ (p : Conf N), ↑(↑ψ p • pb (ContinuousLinearMap.id ℝ (Conf N)) (-p) ψ) x) ⋯) (0 - p)| ≤ (∑ a, (1 + B)) * ‖p‖
  · simp [← sq, s.1.nr.2, s.3, neg_add_eq_sub] at this ⊢; /-> this : |1 - ∫ (p_1 : Conf N), ↑ψ p_1 * ↑ψ (p_1 - p)| ≤ (↑N * 3 + ↑N * 3 * B) * ‖p‖  ⊢ 1 ≤ (∫ (X : Conf N), ↑ψ X * ↑ψ (X - p)) + (↑N * 3 + ↑N * 3 * B) * ‖p‖ -/ linarith [(abs_le.1 this).2]
  --> a : Fin N × Fin 3;  X : Conf N
  --> ⊢ |↑((dd (eb a)) (sm (fun x => ∫ (p : Conf N), ↑(↑ψ p • pb (ContinuousLinearMap.id ℝ (Conf N)) (-p) ψ) x) ⋯)) X| ≤ 1 + B
  have e := d.eq (U := sm _ d.cd) (fun _ => rfl) [eb a] X
  --> e : ↑((ds [eb a]) (sm (fun x => ∫ (p : Conf N), ↑(↑ψ p • pb (ContinuousLinearMap.id ℝ (Conf N)) (-p) ψ) x) ⋯)) X = ∫ (p : Conf N), ↑((ds [eb a]) (↑ψ p • pb (ContinuousLinearMap.id ℝ (Conf N)) (-p) ψ)) X
  have I := (s.1.nr.add ((s.1.d (v := eb a)).nr.addr X)).mul (1/2)
  --> I : HI (fun x => 1 / 2 * (↑ψ x ^ 2 + ↑((dd (eb a)) ψ) (x + X) ^ 2)) (1 / 2 * (nr ψ + nr ((dd (eb a)) ψ)))
  rw [ds_cons, ds_nil] at e; rw [e, ← norm_eq_abs]
  --> e : ↑((dd (eb a)) …) X = …
  --> ⊢ ‖∫ (p : Conf N), ↑((ds [eb a]) (↑ψ p • pb (ContinuousLinearMap.id ℝ (Conf N)) (-p) ψ)) X‖ ≤ 1 + B
  refine (norm_integral_le_of_norm_le I.1 (.of_forall fun Y => ?_)).trans (by rw [I.2, s.3]; /-> ⊢ 1 / 2 * (1 + nr ((dd (eb a)) ψ)) ≤ 1 + B -/ linarith [nr_le_kin s.1 a])
  --> Y : Conf N
  --> ⊢ ‖↑((ds [eb a]) (↑ψ Y • pb (ContinuousLinearMap.id ℝ (Conf N)) (-Y) ψ)) X‖ ≤ 1 / 2 * (↑ψ Y ^ 2 + ↑((dd (eb a)) ψ) (Y + X) ^ 2)
  simp [add_comm X]; /-> ⊢ |↑ψ Y| * |↑((dd (eb a)) ψ) (Y + X)| ≤ 2⁻¹ * (↑ψ Y ^ 2 + ↑((dd (eb a)) ψ) (Y + X) ^ 2) -/ nlinarith [sq_nonneg (|ψ Y| - |dd (eb a) ψ (Y+X)|), sq_abs (ψ Y), sq_abs (dd (eb a) ψ (Y+X))]
def Sy (W : Sm (Conf N)) := ∀ (σ : Equiv.Perm (Fin N)) X, W (X ∘ σ) = W X
lemma AS.mul (h : AS up univ f) (k : Sy W) : AS up univ (W*f : Sm _) := fun i a l b c d X => by simp [h i a l b c d, k _ X]
lemma AS.sub (h : AS up univ f) (k : AS up univ g) : AS up univ (f-g : Sm _) := by simpa [sub_eq_add_neg] using h.add (k.smul (-1))
lemma AS.lp (h : AS up univ f) : AS up univ (Lp f) := fun i a l b c d X => by
  --> ⊢ ↑(Lp f) (X ∘ ⇑(Equiv.swap i l)) = -↑(Lp f) X
  let L : Conf N →L[ℝ] Conf N := .pi fun k => pr (Equiv.swap i l k)
  have e : pb L 0 f = -f := Sm.ext fun X => by simpa using! h i a l b c d X
  have k j v : L (Pi.single j v) = Pi.single (Equiv.swap i l j) v := by funext k; simp [L, Pi.single_apply, Equiv.swap_apply_eq_iff]
  conv_lhs => rw [Lp, Fintype.sum_prod_type, ← Equiv.sum_comp (Equiv.swap i l)]
  --> ⊢ ↑(∑ i_1, ∑ y, (J.dd (eb ((Equiv.swap i l) i_1, y))) ((J.dd (eb ((Equiv.swap i l) i_1, y))) f)) (X ∘ ⇑(Equiv.swap i l)) = -↑(Lp f) X
  simpa [k, Lp, Fintype.sum_prod_type] using! congr(Lp $e X)
lemma AS.hm (h : AS up univ f) (k : Sy W) : AS up univ (Hm W f) := (h.mul k).sub (h.lp.smul _)
lemma cv_hm (h : CS η) (k : CS f) : Hm W (cv η f) = W * cv η f - (1/2:ℝ) • ∑ a, cv η (dd (eb a) (dd (eb a) f)) := by
  simp only [Hm, Lp, cv_dd h k, cv_dd h k.d]
theorem quasi (b : BS W) (sy : Sy W) (pos : ∀ f, CS f → AS up univ f → 0 ≤ QQ W f f) (low : ∀ δ > 0, ∃ ψ, St up ψ ∧ QQ W ψ ψ ≤ δ) {ε : ℝ} (e0 : 0 < ε) (e1 : ε ≤ 1) :
    ∃ ψ, St up ψ ∧ nr (Hm W ψ) ≤ ε := by
  obtain ⟨B, hB⟩ := b.z
  --> B : ℝ;  hB : ∀ (x : Conf N), |↑W x| ≤ B
  choose L hL using fun a => (b.d (eb a)).z
  --> L : Fin N × Fin 3 → ℝ;  hL : ∀ (a : Fin N × Fin 3) (x : Conf N), |↑((dd (eb a)) W) x| ≤ L a
  have sml (C : ℝ) {e : ℝ} (h : 0 < e) : ∀ᶠ r in 𝓝[>] (0:ℝ), C * r < e :=
    ((continuous_const_mul C).tendsto' 0 0 (by simp)).eventually (gt_mem_nhds h) |>.filter_mono nhdsWithin_le_nhds
  obtain ⟨r, (r0 : 0 < r), r1, r2⟩ := (eventually_mem_nhdsWithin.and ((sml |∑ a, L a| (e := ε/100) (by positivity)).and (sml |∑ _a : Fin N × Fin 3, (1+(1+B))| one_half_pos))).exists
  --> r : ℝ;  r0 : 0 < r;  r1 : |∑ a, L a| * r < ε / 100;  r2 : |∑ _a, (1 + (1 + B))| * r < 1 / 2
  obtain ⟨η, h, h1, h0, he, hr, hs⟩ := ex_moll (N := N) r0
  --> η : Sm (Conf N);  h : CS η;  h1 : HI (fun p => ↑η p) 1;  h0 : ∀ (p : Conf N), 0 ≤ ↑η p
  --> he : ∀ (p : Conf N), ↑η (-p) = ↑η p;  hr : ∀ (p : Conf N), ↑η p ≠ 0 → ‖p‖ ≤ r
  --> hs : ∀ (σ : Equiv.Perm (Fin N)) (p : Fin N → Space), ↑η (p ∘ ⇑σ) = ↑η p
  obtain ⟨C, hC⟩ : ∃ C, ∀ u, CS u → QQ W (cv η u) (cv η u) ≤ C * nr u := by
    obtain ⟨C, a⟩ := cv_bd h
    --> C : ℝ;  a : ∀ (f : Sm (Conf N)), CS f → nr (cv η f) ≤ C * nr f
    choose D d using fun a => cv_bd (h.d (v := eb a))
    --> D : Fin N × Fin 3 → ℝ
    --> d : ∀ (a : Fin N × Fin 3) (f : Sm (Conf N)), CS f → nr (cv ((dd (eb a)) η) f) ≤ D a * nr f
    refine ⟨(∑ a, D a)/2 + B*C, fun u k => ?_⟩
    --> u : Sm (Conf N);  k : CS u  ⊢ QQ W (cv η u) (cv η u) ≤ ((∑ a, D a) / 2 + B * C) * nr u
    have := (abs_nonneg _).trans (hB 0)
    --> this : 0 ≤ B
    have d a : nr (dd (eb a) (cv η u)) ≤ D a * nr u := by rw [cv_comm h k, cv_dd k h, cv_comm k h.d]; /-> ⊢ nr (cv ((dd (eb a)) η) u) ≤ D a * nr u -/ exact d a u k
    grw [QQ_self, (ex_bd (h.cv k) hB).2, a u k, Kin_eq, sum_le_sum fun a _ => d a, ← sum_mul]; /-> ⊢ (∑ i, D i) * nr u / 2 + B * (C * nr u) ≤ ((∑ a, D a) / 2 + B * C) * nr u -/ linarith
  obtain ⟨t, t0, t1⟩ := exists_pos_mul_lt one_half_pos C
  --> t : ℝ;  t0 : 0 < t;  t1 : C * t < 1 / 2
  obtain ⟨ψ, s, q⟩ := low (min 1 (t*ε/100)) (by positivity)
  --> ψ : Sm (Conf N);  s : St up ψ;  q : QQ W ψ ψ ≤ min 1 (t * ε / 100)
  rw [le_min_iff] at q
  --> q : QQ W ψ ψ ≤ 1 ∧ QQ W ψ ψ ≤ t * ε / 100
  have as {f} (k : CS f) (A : AS up univ f) : AS up univ (cv η f) := fun i a l b c d X => by
    --> f : Sm (Conf N);  k : CS f;  A : AS up univ ↑f;  i : Fin N;  a : i ∈ univ;  l : Fin N;  b : l ∈ univ
    --> c : i ≠ l;  d : ↑i < up ↔ ↑l < up;  X : Fin N → Space
    --> ⊢ ↑(cv η f) (X ∘ ⇑(Equiv.swap i l)) = -↑(cv η f) X
    rw [cv_ap h k, cv_ap h k, ← integral_neg, ← ((hi (Continuous.integrable_of_hasCompactSupport (f := fun p => η p * f (X ∘ Equiv.swap i l - p)) (by fun_prop) (HasCompactSupport.mul_right h))).comp
      (mp_inv (fun p : Conf N => p ∘ Equiv.swap i l) ⟨fun _ _ => rfl, fun _ _ => rfl⟩ (by simp [comp_def]))).2]
    --> ⊢ ∫ (x : Conf N), ↑η (x ∘ ⇑(Equiv.swap i l)) * ↑f (X ∘ ⇑(Equiv.swap i l) - x ∘ ⇑(Equiv.swap i l)) = ∫ (a : Conf N), -(↑η a * ↑f (X - a))
    exact icg fun p => by rw [hs, ← mul_neg, ← A i a l b c d]; /-> p : Conf N  ⊢ ↑η p * ↑f (X ∘ ⇑(Equiv.swap i l) - p ∘ ⇑(Equiv.swap i l)) = ↑η p * ↑f ((X - p) ∘ ⇑(Equiv.swap i l)) -/ rfl
  have k := h.cv s.1
  --> k : CS (cv η ψ)
  have wt {a b : ℝ} p (e : ‖p‖ ≤ r → a ≤ b) : η p * a ≤ η p * b := by
    by_cases z : η p = 0; simp [z]; /-> z : ¬↑η p = 0 -/ exact mul_le_mul_of_nonneg_left (e (hr p z)) (h0 p)
  have n1 := (h1.mulr (1/2)).le (cv_hi h s.1 s.1).fst fun p => by
    --> p : Conf N  ⊢ ↑η p * (1 / 2) ≤ ∫ (y : Conf N), ↑ψ (p, y).2 * (↑η (p, y).1 * ↑ψ ((p, y).2 - (p, y).1))
    simp only [mul_left_comm _ (η p), integral_const_mul]
    --> ⊢ ↑η p * (1 / 2) ≤ ↑η p * ∫ (a : Conf N), ↑ψ a * ↑ψ (a - p)
    refine wt p fun e => le_trans ?_ (autocor s (B := 1+B) (by have := (ex_bd s.1 hB).1; rw [QQ_self] at q; rw [s.3] at this; linarith) p)
    --> e : ‖p‖ ≤ r  ⊢ 1 / 2 ≤ 1 - (∑ _a, (1 + (1 + B))) * ‖p‖
    grw [le_abs_self (∑ _a, _), e]; /-> ⊢ 1 / 2 ≤ 1 - |∑ _a, (1 + (1 + B))| * r -/ linarith
  --> n1 : 1 * (1 / 2) ≤ In (ψ * cv η ψ)
  have n2 : 1/4 ≤ nr (cv η ψ) := by linarith [in_le s.1 k 2, s.3]
  obtain ⟨u, hu⟩ : ∃ u, u = Hm W (cv η ψ) := ⟨_, rfl⟩
  have ku : CS u := hu ▸ k.hm
  have a1 := pos _ ((h.cv ku).smul.add s.1.smul) (((as ku (hu ▸ (as s.1 s.2).hm sy)).smul t).add (s.2.smul (-1)))
  --> a1 : 0 ≤ QQ W (t • cv η u + -1 • ψ) (t • cv η u + -1 • ψ)
  rw [QQ_two] at a1
  --> a1 : 0 ≤ t ^ 2 * QQ W (cv η u) (cv η u) + 2 * t * -1 * QQ W (cv η u) ψ + (-1) ^ 2 * QQ W ψ ψ
  have a2 : QQ W (cv η u) ψ ≤ nr u / 4 + ε/200 := by
    have := hC u ku; have := ku.nr0
    --> this✝ : QQ W (cv η u) (cv η u) ≤ C * nr u;  this : 0 ≤ nr u
    grw [hC u ku, q.2, show t^2*(C*nr u) = t*(C*t*nr u) by ring, t1.le] at a1
    --> a1 : 0 ≤ t * (1 / 2 * nr u) + 2 * t * -1 * QQ W (cv η u) ψ + (-1) ^ 2 * (t * ε / 100)
    nlinarith
  have a3 : nr u = QQ W (cv η u) ψ + (In (u*W * cv η ψ) - In (u * cv η (W*ψ))) := by
    rw [QQ_symm, QQ_eq s.1, nr]; nth_rw 2 [hu]; rw [cv_hm h s.1]
    --> ⊢ In (u * (W * cv η ψ - (1 / 2) • ∑ a, cv η ((dd (eb a)) ((dd (eb a)) ψ)))) = In (Hm W ψ * cv η u) + …
    simp only [Hm, Lp, mul_sub, sub_mul, mul_smul_comm, smul_mul_assoc, mul_sum, sum_mul, map_sub, map_smul, map_sum, cv_adj h s.1.d.d ku he, cv_adj h s.1.ml ku he, mul_assoc]; /-> ⊢ In (u * (W * cv η ψ)) - (1 / 2) • ∑ x, In ((dd (eb x)) ((dd (eb x)) ψ) * cv η u) = In (W * (ψ * cv η u)) - (1 / 2) • ∑ x, In ((dd (eb x)) ((dd (eb x)) ψ) * cv η u) + (In (u * (W * cv η ψ)) - In (W * (ψ * cv η u))) -/ ring
  have a4 := ((cv_hi h s.1 (ku.mr (g := W))).sub (cv_hi h (s.1.ml (g := W)) ku)).le ((h1.prod (ku.nr.mul (ε/200))).add ((h1.prod (s.1.nr.mul (ε/200))).comp shear)) fun ⟨p,X⟩ => by
    --> x✝ : Conf N × Conf N;  p X : Conf N
    --> ⊢ ↑(u * W) (p, X).2 * (↑η (p, X).1 * ↑ψ ((p, X).2 - (p, X).1)) - ↑u (p, X).2 * (↑η (p, X).1 * ↑(W * ψ) ((p, X).2 - (p, X).1)) ≤ ↑η (p, X).1 * (ε / 200 * ↑u (p, X).2 ^ 2) + ↑η ((p, X).1, (p, X).2 - (p, X).1).1 * (ε / 200 * ↑ψ ((p, X).1, (p, X).2 - (p, X).1).2 ^ 2)
    have := wt (a := (W X - W (X-p)) * (u X * ψ (X-p))) (b := ε/200 * (u X^2 + ψ (X-p)^2)) p fun e => by
      --> e : ‖p‖ ≤ r  ⊢ (↑W X - ↑W (X - p)) * (↑u X * ↑ψ (X - p)) ≤ ε / 200 * (↑u X ^ 2 + ↑ψ (X - p) ^ 2)
      have := lipb hL X p
      --> this : |↑W X - ↑W (X - p)| ≤ (∑ a, L a) * ‖p‖
      grw [le_abs_self (∑ _a, _), e, r1.le, abs_le] at this
      --> this : -(ε / 100) ≤ ↑W X - ↑W (X - p) ∧ ↑W X - ↑W (X - p) ≤ ε / 100
      nlinarith [sq_nonneg (u X - ψ (X-p)), sq_nonneg (u X + ψ (X-p))]
    --> this : ↑η p * ((↑W X - ↑W (X - p)) * (↑u X * ↑ψ (X - p))) ≤ ↑η p * (ε / 200 * (↑u X ^ 2 + ↑ψ (X - p) ^ 2))
    simp only [mul_ap]; /-> ⊢ ↑u X * ↑W X * (↑η p * ↑ψ (X - p)) - ↑u X * (↑η p * (↑W (X - p) * ↑ψ (X - p))) ≤ ↑η p * (ε / 200 * ↑u X ^ 2) + ↑η p * (ε / 200 * ↑ψ (X - p) ^ 2) -/ linarith
  --> a4 : In (u * W * cv η ψ) - In (u * cv η (W * ψ)) ≤ 1 * (ε / 200 * nr u) + 1 * (ε / 200 * nr ψ)
  rw [s.3] at a4
  --> a4 : In (u * W * cv η ψ) - In (u * cv η (W * ψ)) ≤ 1 * (ε / 200 * nr u) + 1 * (ε / 200 * 1)
  have a5 : nr u ≤ ε * (1/4) := by linarith [mul_le_mul_of_nonneg_right e1 ku.nr0]
  obtain ⟨c, c1, c2⟩ := normz k (as s.1 s.2) (by linarith)
  --> c : ℝ;  c1 : c ^ 2 * nr (cv η ψ) = 1;  c2 : St up (c • cv η ψ)
  refine ⟨_, c2, ?_⟩
  --> ⊢ nr (Hm W (c • cv η ψ)) ≤ ε
  rw [show Hm W (c • cv η ψ) = c • u by simp [hu, Hm, Lp, smul_sub, ← smul_sum, smul_comm c], nr_smul]
  --> ⊢ c ^ 2 * nr u ≤ ε
  grw [a5, n2]; /-> ⊢ c ^ 2 * (ε * nr (cv η ψ)) ≤ ε -/ linear_combination ε * c1
end
end J
end

noncomputable section
namespace J
open MeasureTheory Real Filter Topology Function Finset
open scoped RealInnerProductSpace
set_option autoImplicit false
set_option maxHeartbeats 250000
/-! The first three frequency moments of a density wave. -/
section
variable {N up : ℕ} {ψ f g u W F : Sm (Conf N)} (k : Space) (θ : ℝ)
attribute [local irreducible] dd nr
def cw : Sm Space := scos (li k + θ • 1)
def sn : Sm Space := ssin (li k + θ • 1)
lemma cw_ap (x) : cw k θ x = cos (⟪k,x⟫+θ) := by simp [cw]
lemma sn_ap (x) : sn k θ x = sin (⟪k,x⟫+θ) := by simp [sn]
@[simp] lemma dd_cw (v) : dd v (cw k θ) = (-⟪k,v⟫) • sn k θ := by simp [cw, sn]
@[simp] lemma dd_sn (v) : dd v (sn k θ) = ⟪k,v⟫ • cw k θ := by simp [cw, sn]
lemma ds_cw (l : List Space) : ∃ p θ', Pol p ∧ ∀ k, ds l (cw k θ) = (p k : ℝ) • cw k θ' := by
  induction l generalizing θ with
  --> ⊢ ∃ p θ', Pol p ∧ ∀ (k : Space), (ds []) (cw k θ) = p k • cw k θ'
  | nil => exact ⟨fun _ => 1, θ, by fun_prop, by simp⟩
  | cons v l ih =>
    --> v : Space;  ih : ∀ (θ : ℝ), ∃ p θ', Pol p ∧ ∀ (k : Space), (ds l) (cw k θ) = p k • cw k θ'
    --> ⊢ ∃ p θ', Pol p ∧ ∀ (k : Space), (ds (v :: l)) (cw k θ) = p k • cw k θ'
    obtain ⟨p, t, h, e⟩ := ih (θ-π/2)
    --> p : Space → ℝ;  t : ℝ;  h : Pol p;  e : ∀ (k : Space), (ds l) (cw k (θ - π / 2)) = p k • cw k t
    refine ⟨fun k => -⟪k,v⟫ * p k, t, by fun_prop, fun k => ?_⟩
    --> k : Space  ⊢ (ds (v :: l)) (cw k θ) = (fun k => -⟪k, v⟫ * p k) k • cw k t
    have : sn k θ = cw k (θ-π/2) := by ext; /-> ⊢ ↑(sn k θ) x✝ = ↑(cw k (θ - π / 2)) x✝ -/ simp [cw, sn, ← add_sub_assoc, cos_sub_pi_div_two]
    simp [this, e, mul_smul]
def at1 (j : Fin N) : Sm Space →ₗ[ℝ] Sm (Conf N) := ⟨⟨pb (pr j) 0, fun _ _ => rfl⟩, fun _ _ => rfl⟩
@[simp] lemma at1_ap (j : Fin N) (U X) : at1 j U X = U (X j) := congrArg U.f (sub_zero _)
lemma dd_at (j : Fin N) (U v) : dd v (at1 j U) = at1 j (dd (v j) U) := dd_pb U 0 (pr j) v
@[simp] lemma dd_at1 (i j : Fin N) (U v) : dd (Pi.single i v) (at1 j U) = if j = i then at1 i (dd v U) else 0 := by
  split_ifs with h <;> simp [dd_at, h]
def FF (N) : Sm (Conf N) := ∑ j, at1 j (cw k θ)
abbrev ek (j : Fin N) : Conf N := Pi.single j k
def xk (j : Fin N) := - at1 j (sn k θ)
abbrev Dk (f : Sm (Conf N)) := DD (ek k) (xk k θ) f
lemma dd_ek (j : Fin N) (f) : dd (Pi.single j k) f = ∑ a, k a • dd (Pi.single j (ee a) : Conf N) f := by
  rw [dd_bas, Fintype.sum_prod_type, Fintype.sum_eq_single j] <;> simp +contextual [eb]
lemma Dk_eq : Dk k θ f = ∑ j, (- at1 j (sn k θ) * dd (ek k j) f - (‖k‖^2/2) • (at1 j (cw k θ) * f)) := by
  simp only [Dk, DD, Vf, hd, smul_sum, sum_mul, ← sum_add_distrib]; congr! 1; ext; simp [xk]; /-> x✝¹ : Fin N;  a✝ : x✝¹ ∈ univ;  x✝ : Conf N  ⊢ -(↑(sn k θ) (x✝ x✝¹) * ↑((dd (ek k x✝¹)) f) x✝) + -(2⁻¹ * (‖k‖ ^ 2 * (↑(cw k θ) (x✝ x✝¹) * ↑f x✝))) = -(↑(sn k θ) (x✝ x✝¹) * ↑((dd (ek k x✝¹)) f) x✝) - ‖k‖ ^ 2 / 2 * (↑(cw k θ) (x✝ x✝¹) * ↑f x✝) -/ ring
lemma CS.dk (h : CS f) {k θ} : CS (Dk k θ f) := (CS.sum fun _ => h.d.ml).add h.ml
lemma Hm_F : Hm W (FF k θ N * f) = FF k θ N * Hm W f - Dk k θ f := by
  have : Lp (FF k θ N * f) = FF k θ N * Lp f + (2:ℝ) • Dk k θ f := by
    simp only [Lp, Dk_eq, Fintype.sum_prod_type, Fin.sum_univ_three, mul_sum, smul_sum, ← sum_add_distrib]
    --> ⊢ ∑ x, ((dd (eb (x, 0))) ((dd (eb (x, 0))) (FF k θ N * f)) + (dd (eb (x, 1))) ((dd (eb (x, 1))) (FF k θ N * f)) + (dd (eb (x, 2))) ((dd (eb (x, 2))) (FF k θ N * f))) = ∑ x, (FF k θ N * ((dd (eb (x, 0))) ((dd (eb (x, 0))) f) + (dd (eb (x, 1))) ((dd (eb (x, 1))) f) + (dd (eb (x, 2))) ((dd (eb (x, 2))) f)) + 2 • (-(at1 x) (sn k θ) * (dd (ek k x)) f - (‖k‖ ^ 2 / 2) • ((at1 x) (cw k θ) * f)))
    congr! 1; rw [ek, dd_ek k, n3]; ext; simp [FF, Fin.sum_univ_three, eb]; /-> x✝¹ : Fin N;  a✝ : x✝¹ ∈ univ;  x✝ : Conf N  ⊢ (long) -/ ring
  ext; simp [Hm, this]; /-> x✝ : Conf N  ⊢ ↑W x✝ * (↑(FF k θ N) x✝ * ↑f x✝) - (2⁻¹ * (↑(FF k θ N) x✝ * ↑(Lp f) x✝) + ↑(Dk k θ f) x✝) = ↑(FF k θ N) x✝ * (↑W x✝ * ↑f x✝ - 2⁻¹ * ↑(Lp f) x✝) - ↑(Dk k θ f) x✝ -/ ring
lemma Dk_lie (h : CS f) (u g) : In (u * (Dk k θ f * g + f * Dk k θ g)) = - In (Vf (ek k) (xk k θ) u * (f*g)) := by
  have := Op_adj (v := ek k) (ξ := xk k θ) (f := 0) (h.mr (g := u*g))
  --> this : In (Op (ek k) 0 (xk k θ) f * (u * g)) = In (f * Oq (ek k) 0 (xk k θ) (u * g))
  rw [← sub_eq_zero, ← map_sub] at this
  --> this : In (Op (ek k) 0 (xk k θ) f * (u * g) - f * Oq (ek k) 0 (xk k θ) (u * g)) = 0
  rw [eq_neg_iff_add_eq_zero, ← map_add, ← this]; congr 1; simp only [Op, Oq, Dk, DD, Vf_mul]; /-> ⊢ u * ((Vf (ek k) (xk k θ) f + hd (ek k) (xk k θ) * f) * g + f * (Vf (ek k) (xk k θ) g + hd (ek k) (xk k θ) * g)) + Vf (ek k) (xk k θ) u * (f * g) = (0 * f + (Vf (ek k) (xk k θ) f + hd (ek k) (xk k θ) * f)) * (u * g) - f * (0 * (u * g) - (Vf (ek k) (xk k θ) u * g + u * Vf (ek k) (xk k θ) g + hd (ek k) (xk k θ) * (u * g))) -/ ring
lemma dd_Dk (j : Fin N) (v) : dd (Pi.single j v) (Dk k θ f) = Dk k θ (dd (Pi.single j v) f) + ⟪k,v⟫ • ((‖k‖^2/2) • (at1 j (sn k θ) * f) - at1 j (cw k θ) * dd (ek k j) f) := by
  simp [Dk_eq, sum_add_distrib, dd_comm f (Pi.single j v)]; /-> ⊢ -∑ x, (at1 x) (sn k θ) * (dd (ek k x)) ((dd (Pi.single j v)) f) + -(⟪k, v⟫ • ((at1 j) (cw k θ) * (dd (ek k j)) f)) - (-((‖k‖ ^ 2 / 2) • ⟪k, v⟫ • ((at1 j) (sn k θ) * f)) + ∑ x, (‖k‖ ^ 2 / 2) • ((at1 x) (cw k θ) * (dd (Pi.single j v)) f)) = -∑ x, (at1 x) (sn k θ) * (dd (ek k x)) ((dd (Pi.single j v)) f) - ∑ x, (‖k‖ ^ 2 / 2) • ((at1 x) (cw k θ) * (dd (Pi.single j v)) f) + … -/ module
def dQ (W f g : Sm (Conf N)) := - (∑ j, In (at1 j (cw k θ) * (dd (ek k j) f * dd (ek k j) g + (‖k‖^4/4) • (f*g)))) - In (Vf (ek k) (xk k θ) W * (f*g))
lemma dQ_eq (h : CS f) : QQ W (Dk k θ f) g + QQ W f (Dk k θ g) = dQ k θ W f g := by
  have a := Dk_lie k θ h W g
  --> a : In (W * (Dk k θ f * g + f * Dk k θ g)) = -In (Vf (ek k) (xk k θ) W * (f * g))
  have b j : ∑ a, (In (dd (eb (j,a)) (Dk k θ f) * dd (eb (j,a)) g) + In (dd (eb (j,a)) f * dd (eb (j,a)) (Dk k θ g))) =
      In ((-2:ℝ) • (at1 j (cw k θ) * (dd (ek k j) f * dd (ek k j) g + (‖k‖^4/4) • (f*g))) + ∑ a, 1 * (Dk k θ (dj f a j) * dj g a j + dj f a j * Dk k θ (dj g a j))) := by
    simp only [← map_add, ← map_sum]
    --> ⊢ In (∑ x, ((dd (eb (j, x))) (Dk k θ f) * (dd (eb (j, x))) g + (dd (eb (j, x))) f * (dd (eb (j, x))) (Dk k θ g))) = …
    apply In_div1 (ek k j) ((‖k‖^2/2) • at1 j (sn k θ) * (f*g)) h.mr.ml
    --> ⊢ ∑ x, … = … + … + (dd (ek k j)) ((‖k‖ ^ 2 / 2) • (at1 j) (sn k θ) * (f * g))
    ext; simp [dd_Dk, dd_ek k j f, dd_ek k j g, Fin.sum_univ_three, eb, dj]; /-> x✝ : Conf N  ⊢ (long) -/ ring
  have v1 : Vf (ek k) (xk k θ) (1 : Sm (Conf N)) = 0 := by simp [Vf]
  simp only [map_add, map_sum, map_smul, Dk_lie k θ h.d, v1, zero_mul, map_zero, neg_zero, sum_const_zero, add_zero, smul_eq_mul] at b
  --> b : ∀ (j : Fin N), … = -2 * In …
  replace b := sum_congr (s₁ := univ) rfl fun j _ => b j
  --> b : ∑ j, … = ∑ j, …
  simp only [sum_add_distrib, ← mul_sum] at b
  --> b : ∑ x, ∑ x_1, In ((dd (eb (x, x_1))) (Dk k θ f) * (dd (eb (x, x_1))) g) + ∑ x, ∑ x_1, In ((dd (eb (x, x_1))) f * (dd (eb (x, x_1))) (Dk k θ g)) = -2 * ∑ i, In ((at1 i) (cw k θ) * ((dd (ek k i)) f * (dd (ek k i)) g + (‖k‖ ^ 4 / 4) • (f * g)))
  rw [mul_add, map_add] at a
  --> a : In (W * (Dk k θ f * g)) + In (W * (f * Dk k θ g)) = -In (Vf (ek k) (xk k θ) W * (f * g))
  simp only [QQ, dQ, Fintype.sum_prod_type]; /-> ⊢ (∑ x, ∑ y, In ((dd (eb (x, y))) (Dk k θ f) * (dd (eb (x, y))) g)) / 2 + In (W * (Dk k θ f * g)) + ((∑ x, ∑ y, In ((dd (eb (x, y))) f * (dd (eb (x, y))) (Dk k θ g))) / 2 + In (W * (f * Dk k θ g))) = -∑ j, In ((at1 j) (cw k θ) * ((dd (ek k j)) f * (dd (ek k j)) g + (‖k‖ ^ 4 / 4) • (f * g))) - In (Vf (ek k) (xk k θ) W * (f * g)) -/ linarith
def m3d (W ψ : Sm (Conf N)) : Sm (Conf N) := ∑ j, (let c := at1 j (cw k θ); let s := at1 j (sn k θ); let p := dd (ek k j) ψ
    (‖k‖^2/2) • (s*s*(p*p + (‖k‖^4/4) • (ψ*ψ))) + ‖k‖^2 • (c*p*(c*p - (‖k‖^2/2) • (s*ψ)))) + (1/2:ℝ) • (Vf (ek k) (xk k θ) (Vf (ek k) (xk k θ) W) * (ψ*ψ))
lemma dQ_m3 (h : CS ψ) : dQ k θ W (Dk k θ ψ) ψ = In (m3d k θ W ψ) := by
  have a {f : Sm (Conf N)} (h : CS f) u : In (u * (Dk k θ f * f)) = - (1/2) * In (Vf (ek k) (xk k θ) u * (f*f)) := by
    have := Dk_lie k θ h u f; rw [mul_comm f, mul_add, map_add] at this; /-> this : In (u * (Dk k θ f * f)) + In (u * (Dk k θ f * f)) = -In (Vf (ek k) (xk k θ) u * (f * f)) -/ linarith
  rw [dQ, m3d, map_add, map_sum, a h, ← sum_neg_distrib, neg_mul, sub_neg_eq_add, map_smul]
  congr 1; refine sum_congr rfl fun j _ => ?_
  --> j : Fin N;  x✝ : j ∈ univ
  --> ⊢ -In ((at1 j) (cw k θ) * ((dd (ek k j)) (Dk k θ ψ) * (dd (ek k j)) ψ + (‖k‖ ^ 4 / 4) • (Dk k θ ψ * ψ))) = In (have c := (at1 j) (cw k θ); have s := (at1 j) (sn k θ); have p := (dd (ek k j)) ψ; (‖k‖ ^ 2 / 2) • (s * s * (p * p + (‖k‖ ^ 4 / 4) • (ψ * ψ))) + ‖k‖ ^ 2 • (c * p * (c * p - (‖k‖ ^ 2 / 2) • (s * ψ))))
  have v : Vf (ek k) (xk k θ) (at1 j (cw k θ)) = ‖k‖^2 • (at1 j (sn k θ) * at1 j (sn k θ)) := by simp [Vf, xk]
  simp only [dd_Dk, mul_add, add_mul, map_add, mul_smul_comm, smul_mul_assoc, map_smul, a h, a h.d, v, real_inner_self_eq_norm_sq, mul_sub, sub_mul, map_sub, smul_eq_mul]
  ring_nf
def m3w (W ψ : Sm (Conf N)) : ℝ := 3/2 * ‖k‖^2 * ∑ j, nr (dd (ek k j) ψ) + N * ‖k‖^6/8 + (∑ i, ∑ j, Ex ψ fun X => cw k 0 (X i - X j) * dd (ek k i) (dd (ek k j) W) X)/2
@[simp] lemma cw_pi : cw k (π/2) = -sn k 0 := by ext; /-> ⊢ ↑(cw k (π / 2)) x✝ = ↑(-sn k 0) x✝ -/ simp [cw, sn, cos_add_pi_div_two]
@[simp] lemma sn_pi : sn k (π/2) = cw k 0 := by ext; /-> ⊢ ↑(sn k (π / 2)) x✝ = ↑(cw k 0) x✝ -/ simp [cw, sn, sin_add_pi_div_two]
lemma cw_sq (x) : cw k 0 x ^ 2 + sn k 0 x ^ 2 = 1 := by simp [cw, sn]
lemma cw_sub (x y) : cw k 0 (x-y) = cw k 0 x * cw k 0 y + sn k 0 x * sn k 0 y := by simp [cw, sn, inner_sub_right, cos_sub]
lemma sn_sub (x y) : sn k 0 (x-y) = sn k 0 x * cw k 0 y - cw k 0 x * sn k 0 y := by simp [cw, sn, inner_sub_right, sin_sub]
lemma m3_sum (s : St up ψ) : In (m3d k 0 W ψ) + In (m3d k (π/2) W ψ) = m3w k W ψ := by
  rw [← map_add, In_eq]
  --> ⊢ (II fun x => ↑(m3d k 0 W ψ + m3d k (π / 2) W ψ) x) = m3w k W ψ
  refine ((HI.sum univ fun i _ => (((s.1.d (v := ek k i)).nr.mul (3/2*‖k‖^2)).add (s.1.nr.mul (‖k‖^6/8))).add
    ((HI.sum univ fun j _ => s.1.ex fun X => cw k 0 (X i - X j) * dd (ek k i) (dd (ek k j) W) X).mul (1/2))).cg (fun X => ?_) ?_).ii
  swap; simp [m3w, sum_add_distrib, ← mul_sum, s.3]; /-> ⊢ (3 / 2 * ‖k‖ ^ 2 * ∑ i, nr ((dd (ek k i)) ψ) + ↑N * (‖k‖ ^ 6 / 8) + 2⁻¹ * ∑ i, ∑ i_1, Ex ψ fun X => ↑(cw k 0) (X i - X i_1) * ↑((dd (ek k i)) ((dd (ek k i_1)) W)) X) = 3 / 2 * ‖k‖ ^ 2 * ∑ i, nr ((dd (ek k i)) ψ) + ↑N * ‖k‖ ^ 6 / 8 + (∑ i, ∑ i_1, Ex ψ fun X => ↑(cw k 0) (X i - X i_1) * ↑((dd (ek k i)) ((dd (ek k i_1)) W)) X) / 2 -/ ring
  --> X : Conf N
  --> ⊢ ∑ i, (3 / 2 * ‖k‖ ^ 2 * ↑((dd (ek k i)) ψ) X ^ 2 + ‖k‖ ^ 6 / 8 * ↑ψ X ^ 2 + 1 / 2 * ∑ i_1, ↑(cw k 0) (X i - X i_1) * ↑((dd (ek k i)) ((dd (ek k i_1)) W)) X * ↑ψ X ^ 2) = ↑(m3d k 0 W ψ + m3d k (π / 2) W ψ) X
  simp only [m3d, Vf.eq_1 _ _ (Vf _ _ _), sum_mul, smul_sum, ← sum_add_distrib, sum_ap]
  refine sum_congr rfl fun i _ => ?_
  --> i : Fin N;  x✝ : i ∈ univ  ⊢ (long)
  rw [← sum_mul]
  simp [Vf, xk, cw_sub, sum_add_distrib, add_mul, mul_assoc, ← mul_sum]
  linear_combination (-3/2*‖k‖^2 * dd (ek k i) ψ X^2 - ‖k‖^6/8*ψ X^2) * cw_sq k (X i)
lemma m2_sum (h : CS ψ) : nr (Dk k 0 ψ) + nr (Dk k (π/2) ψ) = M2 ψ (cw k 0) := by
  refine (h.dk.nr.add h.dk.nr).uq (.sum univ fun a _ => .sum univ fun b _ => ((h.ca b).ml (g := ca ψ a)).wi _) fun X => ?_
  --> X : Conf N
  --> ⊢ ↑(Dk k 0 ψ) X ^ 2 + ↑(Dk k (π / 2) ψ) X ^ 2 = ∑ i, ∑ i_1, ↑((-1) ^ (la i_1).length • (ds (la i_1)) ((ds (la i)) (cw k 0))) (X i.1 - X i_1.1) * ↑(ca ψ i * ca ψ i_1) X
  have e θ : Dk k θ ψ X = ∑ a, ds (la a) (cw k θ) (X a.1) * ca ψ a X := by
    rw [Dk_eq, sum_ap, Fintype.sum_prod_type]; congr! 1
    --> x✝ : Fin N;  a✝ : x✝ ∈ univ
    --> ⊢ ↑(-(at1 x✝) (sn k θ) * (dd (ek k x✝)) ψ - (‖k‖ ^ 2 / 2) • ((at1 x✝) (cw k θ) * ψ)) X = ∑ y, ↑((ds (la (x✝, y))) (cw k θ)) (X (x✝, y).1) * ↑(ca ψ (x✝, y)) X
    rw [ek, dd_ek, n3]; simp [Fintype.sum_prod_type, la, ca, Fin.sum_univ_three]; ring
  simp only [e, sq, sum_mul_sum, ← sum_add_distrib]
  --> ⊢ ∑ x, ∑ x_1, (↑((ds (la x)) (cw k 0)) (X x.1) * ↑(ca ψ x) X * (↑((ds (la x_1)) (cw k 0)) (X x_1.1) * ↑(ca ψ x_1) X) + ↑((ds (la x)) (cw k (π / 2))) (X x.1) * ↑(ca ψ x) X * (↑((ds (la x_1)) (cw k (π / 2))) (X x_1.1) * ↑(ca ψ x_1) X)) = …
  refine sum_congr rfl fun a _ => sum_congr rfl fun b _ => ?_
  --> a : Fin N × Fin 3 × Bool;  x✝¹ : a ∈ univ;  b : Fin N × Fin 3 × Bool;  x✝ : b ∈ univ
  --> ⊢ ↑((ds (la a)) (cw k 0)) (X a.1) * ↑(ca ψ a) X * (↑((ds (la b)) (cw k 0)) (X b.1) * ↑(ca ψ b) X) + ↑((ds (la a)) (cw k (π / 2))) (X a.1) * ↑(ca ψ a) X * (↑((ds (la b)) (cw k (π / 2))) (X b.1) * ↑(ca ψ b) X) = ↑((-1) ^ (la b).length • (ds (la b)) ((ds (la a)) (cw k 0))) (X a.1 - X b.1) * ↑(ca ψ a * ca ψ b) X
  rcases a with ⟨_, _, _ | _⟩ <;> rcases b with ⟨_, _, _ | _⟩ <;> simp [la, cw_sub, sn_sub] <;> ring
lemma m1_sum (s : St up ψ) : In (Dk k 0 ψ * (FF k 0 N * ψ)) + In (Dk k (π/2) ψ * (FF k (π/2) N * ψ)) = -(N * ‖k‖^2/2) := by
  have a θ : In (Dk k θ ψ * (FF k θ N * ψ)) = - (1/2) * In (Vf (ek k) (xk k θ) (FF k θ N) * (ψ*ψ)) := by
    have := Dk_lie k θ s.1 (FF k θ N) ψ; rw [mul_comm ψ, mul_add, map_add, mul_left_comm] at this; /-> this : In (Dk k θ ψ * (FF k θ N * ψ)) + In (Dk k θ ψ * (FF k θ N * ψ)) = -In (Vf (ek k) (xk k θ) (FF k θ N) * (ψ * ψ)) -/ linarith
  rw [a, a, ← mul_add, ← map_add, ← add_mul, Vf, Vf, ← sum_add_distrib, sum_congr (g := fun _ => ‖k‖^2 • 1) rfl]
  --> ⊢ -(1 / 2) * In ((∑ x, ‖k‖ ^ 2 • 1) * (ψ * ψ)) = -(↑N * ‖k‖ ^ 2 / 2)
  · rw [sum_mul, map_sum]; simp [← nr.eq_1, s.3]; /-> ⊢ 2⁻¹ * (↑N * ‖k‖ ^ 2) = ↑N * ‖k‖ ^ 2 / 2 -/ ring
  --> ⊢ ∀ x ∈ univ, xk k 0 x * (dd (ek k x)) (FF k 0 N) + xk k (π / 2) x * (dd (ek k x)) (FF k (π / 2) N) = ‖k‖ ^ 2 • 1
  intro i _; ext X; simp [xk, FF]; /-> i : Fin N;  a✝ : i ∈ univ;  X : Conf N  ⊢ ‖k‖ ^ 2 * (↑(sn k 0) (X i) * ↑(sn k 0) (X i)) + ‖k‖ ^ 2 * (↑(cw k 0) (X i) * ↑(cw k 0) (X i)) = ‖k‖ ^ 2 -/ linear_combination ‖k‖^2 * cw_sq k (X i)
def er (ψ : Sm (Conf N)) : Fin 3 → Sm (Conf N) := ![FF k θ N * (FF k θ N * ψ), FF k θ N * Dk k θ ψ, Dk k θ (Dk k θ ψ)]
lemma kkt0 (h : St up ψ) (sy : Sy W) (pos : ∀ f, CS f → AS up univ f → 0 ≤ QQ W f f) {δ} (b : ∀ i, |In (Hm W ψ * er k 0 ψ i) + In (Hm W ψ * er k (π/2) ψ i)| ≤ δ) (s t : ℝ) :
    2*s*t * M2 ψ (cw k 0) ≤ s^2 * (N*‖k‖^2/2) + t^2 * m3w k W ψ + 2*δ*(s^2+t^2) := by
  have a θ : 0 ≤ s^2 * (In (Hm W ψ * er k θ ψ 0) - In (Dk k θ ψ * (FF k θ N * ψ))) + 2*s*t*(In (Hm W ψ * er k θ ψ 1) - nr (Dk k θ ψ)) + t^2 * (In (m3d k θ W ψ) - In (Hm W ψ * er k θ ψ 2)) := by
    have f : Sy (FF k θ N) := fun σ X => by simpa [FF] using Equiv.sum_comp σ fun j => cw k θ (X j)
    have d : AS up univ (Dk k θ ψ) := by simpa [Hm_F] using ((h.2.hm sy).mul f).sub ((h.2.mul f).hm sy)
    have := pos _ (h.1.ml.smul.add h.1.dk.smul) (((h.2.mul f).smul s).add (d.smul t))
    --> this : 0 ≤ QQ W (s • (FF k θ N * ψ) + t • Dk k θ ψ) (s • (FF k θ N * ψ) + t • Dk k θ ψ)
    rw [QQ_two, QQ_eq h.1.ml, QQ_eq h.1.ml, Hm_F] at this
    --> this : 0 ≤ s ^ 2 * In ((FF k θ N * Hm W ψ - Dk k θ ψ) * (FF k θ N * ψ)) + 2 * s * t * In ((FF k θ N * Hm W ψ - Dk k θ ψ) * Dk k θ ψ) + t ^ 2 * QQ W (Dk k θ ψ) (Dk k θ ψ)
    rw [← dQ_m3 k θ h.1, ← dQ_eq k θ h.1.dk, QQ_symm, QQ_eq h.1]
    --> ⊢ 0 ≤ … + t ^ 2 * (In (Hm W ψ * Dk k θ (Dk k θ ψ)) + QQ W (Dk k θ ψ) (Dk k θ ψ) - In (Hm W ψ * er k θ ψ 2))
    simpa [er, sub_mul, nr, mul_assoc, mul_left_comm (Hm W ψ)] using this
  rw [← m3_sum k h, ← m2_sum k h.1]
  --> ⊢ 2 * s * t * (nr (Dk k 0 ψ) + nr (Dk k (π / 2) ψ)) ≤ s ^ 2 * (↑N * ‖k‖ ^ 2 / 2) + t ^ 2 * (In (m3d k 0 W ψ) + In (m3d k (π / 2) W ψ)) + 2 * δ * (s ^ 2 + t ^ 2)
  have b0 := abs_le.1 (b 0); have b1 := abs_le.1 (b 1); have b2 := abs_le.1 (b 2)
  --> b0 : -δ ≤ In (Hm W ψ * er k 0 ψ 0) + In (Hm W ψ * er k (π / 2) ψ 0) ∧ In (Hm W ψ * er k 0 ψ 0) + In (Hm W ψ * er k (π / 2) ψ 0) ≤ δ
  --> b1 : -δ ≤ In (Hm W ψ * er k 0 ψ 1) + In (Hm W ψ * er k (π / 2) ψ 1) ∧ In (Hm W ψ * er k 0 ψ 1) + In (Hm W ψ * er k (π / 2) ψ 1) ≤ δ
  --> b2 : -δ ≤ In (Hm W ψ * er k 0 ψ 2) + In (Hm W ψ * er k (π / 2) ψ 2) ∧ In (Hm W ψ * er k 0 ψ 2) + In (Hm W ψ * er k (π / 2) ψ 2) ≤ δ
  linear_combination a 0 + a (π/2) - s^2 * m1_sum k h + s^2 * b0.2 + t^2 * b2.1 + (s+t)^2/2 * b1.2 + (s-t)^2/2 * b1.1
section
variable {T : Type} {u v : T → Space → Sm (Conf N)}
structure LB (u : T → Space → Sm (Conf N)) : Prop where
  c : ∀ m k, CS (u m k)
  b : ∃ g, Pol g ∧ ∀ m k, nr (u m k) ≤ g k
lemma LB.cg (h : LB u) (e : ∀ m k, u m k = v m k) : LB v := funext₂ e ▸ h
lemma LB.add (h : LB u) (k : LB v) : LB fun m k => u m k + v m k := by
  obtain ⟨c, f, p, a⟩ := h; obtain ⟨d, g, q, b⟩ := k
  --> c : ∀ (m : T) (k : Space), CS (u m k);  f : Space → ℝ;  p : Pol f
  --> a : ∀ (m : T) (k : Space), nr (u m k) ≤ f k;  d : ∀ (m : T) (k : Space), CS (v m k);  g : Space → ℝ
  --> q : Pol g;  b : ∀ (m : T) (k : Space), nr (v m k) ≤ g k
  refine ⟨fun m k => (c m k).add (d m k), fun k => 2*(f k + g k), by fun_prop, fun m k => ?_⟩
  --> m : T;  k : Space  ⊢ nr (u m k + v m k) ≤ (fun k => 2 * (f k + g k)) k
  dsimp only; grw [← a m k, ← b m k]
  --> ⊢ nr (u m k + v m k) ≤ 2 * (nr (u m k) + nr (v m k))
  exact ((c m k).add (d m k)).nr.le (((c m k).nr.add (d m k).nr).mul 2) fun _ => add_sq_le
lemma LB.sum {ι} (s : Finset ι) {u : ι → T → Space → Sm (Conf N)} (h : ∀ i, LB (u i)) : LB fun m k => ∑ i ∈ s, u i m k :=
  (Finset.sum_induction (s := s) u LB (fun _ _ => LB.add) ⟨fun _ _ => HasCompactSupport.zero, fun _ => 0, by fun_prop, by simp [nr]⟩ fun i _ => h i).cg (by simp)
lemma LB.mul (h : LB u) (F : Space → Sm (Conf N)) {g} (q : Pol g) (b : ∀ k X, |F k X| ≤ g k) : LB fun m k => F k * u m k := by
  obtain ⟨c, f, p, a⟩ := h
  --> c : ∀ (m : T) (k : Space), CS (u m k);  f : Space → ℝ;  p : Pol f
  --> a : ∀ (m : T) (k : Space), nr (u m k) ≤ f k
  refine ⟨fun m k => (c m k).ml, fun k => g k^2 * f k, by fun_prop, fun m k => ?_⟩
  --> m : T;  k : Space  ⊢ nr (F k * u m k) ≤ (fun k => g k ^ 2 * f k) k
  dsimp only; grw [← a m k]
  --> ⊢ nr (F k * u m k) ≤ g k ^ 2 * nr (u m k)
  exact (c m k).ml.nr.le ((c m k).nr.mul _) fun _ => by grw [mul_ap, mul_pow, ← sq_abs, b]
lemma LB.smul (h : LB u) (g : Space → ℝ) (q : Pol g := by fun_prop) : LB fun m k => g k • u m k := (h.mul (fun k => g k • 1) q.norm (by simp)).cg (by simp)
lemma LB.cw (h : LB u) (j) : LB fun m k => at1 j (cw k θ) * u m k := h.mul _ (.const 1) (by simp [cw_ap, abs_cos_le_one])
lemma LB.sn (h : LB u) (j) : LB fun m k => at1 j (sn k θ) * u m k := h.mul _ (.const 1) (by simp [sn_ap, abs_sin_le_one])
lemma LB.sub (h : LB u) (k : LB v) : LB fun m k => u m k - v m k := (h.add (k.smul fun _ => -1)).cg (by simp [sub_eq_add_neg])
lemma LB.ff (h : LB u) : LB fun m k => FF k θ N * u m k := (LB.sum univ (h.cw θ)).cg (by simp [FF, sum_mul])
lemma LB.ek (h : ∀ a, LB fun m k => dd (eb a) (u m k)) (j) : LB fun m k => dd (ek k j) (u m k) :=
  (LB.sum univ fun a => (h (j,a)).smul _ (.co a)).cg fun _ _ => (dd_ek ..).symm
lemma LB.dk (h : LB u) (d : ∀ j, LB fun m k => dd (J.ek k j) (u m k)) : LB fun m k => Dk k θ (u m k) :=
  (LB.sum univ fun j => (((d j).sn θ j).smul fun _ => -1).sub ((h.cw θ j).smul fun k => ‖k‖^2/2)).cg (by simp [Dk_eq])
end
lemma er_bd (b : BS W) (up i) : LB fun (m : {ψ // St up ψ ∧ nr (Hm W ψ) ≤ 1}) k => er k θ m.1 i := by
  obtain ⟨B, hB⟩ := b.z
  --> B : ℝ;  hB : ∀ (x : Conf N), |↑W x| ≤ B
  let T := {ψ // St up ψ ∧ nr (Hm W ψ) ≤ 1}
  have c (m : T) := m.2.1.1
  --> c : ∀ (m : T), CS ↑m
  have h0 : LB fun (m : T) _ => m.1 := ⟨fun m _ => c m, _, .const 1, fun m _ => m.2.1.3.le⟩
  --> h0 : LB fun m x => ↑m
  have hm : LB fun (m : T) _ => Hm W m.1 := ⟨fun m _ => (c m).hm, _, .const 1, fun m _ => m.2.2⟩
  --> hm : LB fun m x => Hm W ↑m
  have hl : LB fun (m : T) _ => Lp m.1 := (((h0.mul (fun _ => W) (.const B) fun _ => hB).sub hm).smul fun _ => 2).cg (by simp [Hm])
  --> hl : LB fun m x => Lp ↑m
  have h1 := LB.ek (u := fun (m : T) _ => m.1) fun a => ⟨fun m _ => (c m).d, _, .const (2+2*B), fun m _ => by
    --> a : Fin N × Fin 3;  m : T;  x✝ : Space  ⊢ nr ((dd (eb a)) ↑m) ≤ 2 + 2 * B
    have e := (ex_bd (c m) hB).1; have f := in_le ((c m).hm (W := W)) (c m) 1
    --> e : -B * nr ↑m ≤ Ex ↑m ↑W;  f : 2 * 1 * In (Hm W ↑m * ↑m) ≤ nr (Hm W ↑m) + 1 ^ 2 * nr ↑m
    rw [← QQ_eq (c m), QQ_self] at f; rw [m.2.1.3] at e f; /-> e : -B * 1 ≤ Ex ↑m ↑W;  f : 2 * 1 * (Kin ↑m + Ex ↑m ↑W) ≤ nr (Hm W ↑m) + 1 ^ 2 * 1 -/ linarith [nr_le_kin (c m) a, m.2.2]⟩
  --> h1 : ∀ (j : Fin N), LB fun m k => (dd (ek k j)) ↑m
  have h2 a b : LB fun (m : T) _ => dd (eb b) (dd (eb a) m.1) := ⟨fun m _ => (c m).d.d, hl.2.imp fun g h => ⟨h.1, fun m k => by
    --> a b : Fin N × Fin 3;  g : Space → ℝ;  h : Pol g ∧ ∀ (m : T) (k : Space), nr (Lp ↑m) ≤ g k;  m : T
    --> k : Space  ⊢ nr ((dd (eb b)) ((dd (eb a)) ↑m)) ≤ g k
    have e : nr (Lp m.1) = ∑ p : _ × _, nr (dd (eb p.2) (dd (eb p.1) m.1)) := by
      rw [Fintype.sum_prod_type]; simp only [nr, Lp, sum_mul_sum, map_sum]; congr! 2 with a _ b
      --> a✝¹ : a ∈ univ;  a✝ : b ∈ univ
      --> ⊢ In ((dd (eb a)) ((dd (eb a)) ↑m) * (dd (eb b)) ((dd (eb b)) ↑m)) = In ((dd (eb b)) ((dd (eb a)) ↑m) * (dd (eb b)) ((dd (eb a)) ↑m))
      rw [ibp (c m).d, ibp (c m).d, dd_comm _ (eb a), dd_comm _ (eb a)]
    --> e : nr (Lp ↑m) = ∑ p, nr ((dd (eb p.2)) ((dd (eb p.1)) ↑m))
    refine le_trans ?_ (h.2 m k); rw [e, ← add_sum_erase _ _ (mem_univ (a,b))]
    --> ⊢ nr ((dd (eb b)) ((dd (eb a)) ↑m)) ≤ nr ((dd (eb (a, b).2)) ((dd (eb (a, b).1)) ↑m)) + ∑ x ∈ univ.erase (a, b), nr ((dd (eb x.2)) ((dd (eb x.1)) ↑m))
    refine le_add_of_nonneg_right (sum_nonneg ?_); intro p _; /-> p : (Fin N × Fin 3) × Fin N × Fin 3;  a✝ : p ∈ univ.erase (a, b)  ⊢ 0 ≤ nr ((dd (eb p.2)) ((dd (eb p.1)) ↑m)) -/ exact (c m).d.d.nr0⟩⟩
  --> h2 : ∀ (a b : Fin N × Fin 3), LB fun m x => (dd (eb b)) ((dd (eb a)) ↑m)
  have h3 (j l : Fin N) : LB fun (m : T) k => dd (ek k l) (dd (ek k j) m.1) := LB.ek (j := l) (u := fun (m : T) k => dd (ek k j) m.1) fun a => (LB.ek (u := fun (m : T) _ => dd (eb a) m.1) (h2 a) j).cg fun m k => dd_comm m.1 (ek k j) (eb a)
  fin_cases i
  --> ⊢ LB fun m k => er k θ (↑m) ((fun i => i) ⟨0, ⋯⟩)
  · exact (h0.ff θ).ff θ
  --> ⊢ LB fun m k => er k θ (↑m) ((fun i => i) ⟨1, ⋯⟩)
  · exact (h0.dk θ h1).ff θ
  --> ⊢ LB fun m k => er k θ (↑m) ((fun i => i) ⟨2, ⋯⟩)
  refine (h0.dk θ h1).dk θ fun j => ?_
  --> j : Fin N  ⊢ LB fun m k => (dd (ek k j)) (Dk k θ ↑m)
  simp only [dd_Dk]
  --> ⊢ LB fun m k => Dk k θ ((dd (Pi.single j k)) ↑m) + ⟪k, k⟫ • ((‖k‖ ^ 2 / 2) • ((at1 j) (sn k θ) * ↑m) - (at1 j) (cw k θ) * (dd (ek k j)) ↑m)
  exact ((h1 j).dk θ (h3 j)).add ((((h0.sn θ j).smul _).sub ((h1 j).cw θ j)).smul _)
def En (V ψ : Sm (Conf N)) := Kin ψ + Ex ψ V
theorem kkt1 {V : Sm (Conf N)} (b : BS V) (sy : Sy V) (s : St up ψ) : ∃ g, Pol g ∧ ∀ δ > 0, δ ≤ 1 → ∃ ψ, St up ψ ∧ (∀ φ, St up φ → En V ψ ≤ En V φ + δ) ∧
    ∀ k s t, 2*s*t * M2 ψ (cw k 0) ≤ s^2 * (N*‖k‖^2/2) + t^2 * m3w k V ψ + δ * g k * (s^2+t^2) := by
  have : Nonempty {ψ : Sm (Conf N) // St up ψ} := ⟨⟨_, s⟩⟩
  obtain ⟨B, hB⟩ := b.z
  --> B : ℝ;  hB : ∀ (x : Conf N), |↑V x| ≤ B
  let E := ⨅ m : {ψ // St up ψ}, En V m.1
  have e {φ} (s : St up φ) : E ≤ En V φ := ciInf_le (f := fun m : {ψ // St up ψ} => En V m.1) ⟨-B, by
    --> φ : Sm (Conf N);  s : St up φ  ⊢ -B ∈ lowerBounds (Set.range fun m => En V ↑m)
    rintro _ ⟨⟨φ, s⟩, rfl⟩; have := (ex_bd s.1 hB).1; rw [s.3] at this; simp only [En]; linarith [s.1.kin]⟩ ⟨_, s⟩
  let W := V - E • 1
  have bw : BS W := bs_gen ((Gen.of b).sub (Gen.one.smul _))
  have sw : Sy W := fun σ X => by simp [W, sy σ X]
  have q {φ} (s : St up φ) : QQ W φ φ = En V φ - E := by rw [En, ← QQ_self]; /-> ⊢ QQ W φ φ = QQ V φ φ - E -/ simp [QQ, W, sub_mul, ← nr.eq_1, s.3, add_sub_assoc]
  have pos f (c : CS f) (a : AS up univ f) : 0 ≤ QQ W f f := by
    rcases nr_pos c with rfl | p; /-> c : CS 0;  a : AS up univ ↑0  ⊢ 0 ≤ QQ W 0 0 -/ simp [QQ]
    --> p : 0 < nr f
    obtain ⟨t, h, s⟩ := normz c a p
    --> t : ℝ;  h : t ^ 2 * nr f = 1;  s : St up (t • f)
    have := q s; rw [QQ_smul] at this
    --> this : t ^ 2 * QQ W f f = En V (t • f) - E
    exact nonneg_of_mul_nonneg_right (a := t^2) (by linarith [e s]) (by nlinarith)
  choose g pg hg using fun i => ((er_bd 0 bw up i).add (er_bd (π/2) bw up i)).2
  --> g : Fin 3 → Space → ℝ;  pg : ∀ (i : Fin 3), Pol (g i)
  --> hg : ∀ (i : Fin 3) (m : { ψ // St up ψ ∧ nr (Hm W ψ) ≤ 1 }) (k : Space), nr (er k 0 (↑m) i + er k (π / 2) (↑m) i) ≤ g i k
  refine ⟨fun k => 1 + ∑ i, ‖g i k‖, by simp only [Fin.sum_univ_three]; fun_prop, fun δ d0 d1 => ?_⟩
  --> δ : ℝ;  d0 : δ > 0;  d1 : δ ≤ 1
  --> ⊢ ∃ ψ, St up ψ ∧ … ∧ ∀ (k : Space) (s t : ℝ), 2 * s * t * M2 ψ (cw k 0) ≤ … + δ * (fun k => 1 + ∑ i, ‖g i k‖) k * (s ^ 2 + t ^ 2)
  have d2 : δ^2 ≤ 1 := by nlinarith
  obtain ⟨ψ, s, r⟩ := quasi bw sw pos (fun δ d => by
    --> d0 : δ✝ > 0;  d1 : δ✝ ≤ 1;  d2 : δ✝ ^ 2 ≤ 1;  d : δ > 0  ⊢ ∃ ψ, St up ψ ∧ QQ W ψ ψ ≤ δ
    obtain ⟨m, h⟩ := exists_lt_of_ciInf_lt (lt_add_of_pos_right E d)
    --> m : { ψ // St up ψ };  h : En V ↑m < E + δ
    exact ⟨m.1, m.2, by linarith [q m.2]⟩) (by positivity) d2
  --> s✝ : St up ψ✝;  r : nr (Hm W ψ) ≤ δ ^ 2
  have I {u} (c : CS u) : |In (Hm W ψ * u)| ≤ δ * (1 + nr u) / 2 := by
    have := in_le (s.1.hm (W := W)) c δ; have := in_le (s.1.hm (W := W)) c (-δ)
    --> this✝ : 2 * δ * In (Hm W ψ * u) ≤ nr (Hm W ψ) + δ ^ 2 * nr u
    --> this : 2 * -δ * In (Hm W ψ * u) ≤ nr (Hm W ψ) + (-δ) ^ 2 * nr u
    rw [abs_le]; /-> ⊢ -(δ * (1 + nr u) / 2) ≤ In (Hm W ψ * u) ∧ In (Hm W ψ * u) ≤ δ * (1 + nr u) / 2 -/ constructor <;> apply le_of_mul_le_mul_left _ d0 <;> linarith
  refine ⟨ψ, s, fun φ t => ?_, fun k a b => ?_⟩
  --> φ : Sm (Conf N);  t : St up φ  ⊢ En V ψ ≤ En V φ + δ
  · have := (abs_le.1 (I s.1)).2; rw [← QQ_eq s.1, q s, s.3] at this; /-> this : En V ψ - E ≤ δ * (1 + 1) / 2 -/ linarith [e t]
  --> k : Space;  a b : ℝ
  --> ⊢ 2 * a * b * M2 ψ (cw k 0) ≤ a ^ 2 * (↑N * ‖k‖ ^ 2 / 2) + b ^ 2 * m3w k V ψ + δ * (fun k => 1 + ∑ i, ‖g i k‖) k * (a ^ 2 + b ^ 2)
  refine (kkt0 k s sw pos (δ := δ * (1 + ∑ i, ‖g i k‖) / 2) (fun i => ?_) a b).trans_eq (by simp [m3w, W, -mul_eq_mul_right_iff]; /-> ⊢ 2 * (δ * (1 + ∑ x, |g x k|) / 2) * (a ^ 2 + b ^ 2) = δ * (1 + ∑ x, |g x k|) * (a ^ 2 + b ^ 2) -/ ring)
  --> i : Fin 3  ⊢ |In (Hm W ψ * er k 0 ψ i) + In (Hm W ψ * er k (π / 2) ψ i)| ≤ δ * (1 + ∑ i, ‖g i k‖) / 2
  have c θ := (er_bd θ bw up i).1 ⟨ψ, s, r.trans d2⟩ k
  --> c : ∀ (θ : ℝ), CS (er k θ (↑⟨ψ, ⋯⟩) i)
  grw [← map_add, ← mul_add, I ((c _).add (c _)), hg i ⟨ψ, s, r.trans d2⟩ k, ← single_le_sum (f := fun i => ‖g i k‖) (by simp) (mem_univ i), ← le_norm_self]
end
end J
end

noncomputable section
namespace J
open MeasureTheory Real Filter Topology Function Finset
open scoped RealInnerProductSpace
set_option autoImplicit false
/-! Gaussian integrals in three dimensions. -/
section
open Numerics (G3)
variable {s : ℝ}
lemma G3_pos (h : 0 < s) : 0 < G3 s := by unfold G3; positivity
lemma G3_eq (h : 0 < s) : G3 s = √(π/s)^3 := by rw [pow_succ, sq_sqrt (by positivity), G3]
def mom (h : ℝ) : ℕ → ℝ | 0 => 1 | 1 => 0 | n+2 => (n+1) * h * mom h n
lemma mom1 (p : 0 < s) (n : ℕ) : HI (fun t : ℝ => t^n * exp (-s*t^2)) (√(π/s) * mom (1/(2*s)) n) := by
  have I (n : ℕ) : Integrable fun t : ℝ => t^n * exp (-s*t^2) := by simpa [gs] using ((rap_gs p).mul fun t : ℝ => t^n).int
  have R (n : ℕ) : ∫ t : ℝ, t^(n+1) * exp (-s*t^2) = n * (1/(2*s)) * ∫ t : ℝ, t^(n-1) * exp (-s*t^2) := by
    have a := ((hi (I (n-1))).mul n).sub ((hi (I (n+1))).mul (2*s))
    --> a : HI (fun x => ↑n * (x ^ (n - 1) * rexp (-s * x ^ 2)) - 2 * s * (x ^ (n + 1) * rexp (-s * x ^ 2))) ((↑n * ∫ (x : ℝ), x ^ (n - 1) * rexp (-s * x ^ 2)) - 2 * s * ∫ (x : ℝ), x ^ (n + 1) * rexp (-s * x ^ 2))
    have := a.2.symm.trans <| integral_eq_zero_of_hasDerivAt_of_integrable (fun t => ((hasDerivAt_pow n t).mul ((hasDerivAt_pow 2 t).const_mul (-s)).exp).congr_deriv (by simp; ring)) a.1 (I n)
    --> this : (↑n * ∫ (x : ℝ), x ^ (n - 1) * rexp (-s * x ^ 2)) - 2 * s * ∫ (x : ℝ), x ^ (n + 1) * rexp (-s * x ^ 2) = 0
    rw [mul_right_comm, sub_eq_zero.1 this]; /-> ⊢ … = (2 * s * ∫ (x : ℝ), x ^ (n + 1) * rexp (-s * x ^ 2)) * (1 / (2 * s)) -/ field_simp
  refine ⟨I n, ?_⟩
  --> ⊢ ∫ (x : ℝ), x ^ n * rexp (-s * x ^ 2) = √(π / s) * mom (1 / (2 * s)) n
  induction n using Nat.twoStepInduction with
  --> ⊢ ∫ (x : ℝ), x ^ 0 * rexp (-s * x ^ 2) = √(π / s) * mom (1 / (2 * s)) 0
  | zero => simpa [mom] using integral_gaussian s
  --> ⊢ ∫ (x : ℝ), x ^ 1 * rexp (-s * x ^ 2) = √(π / s) * mom (1 / (2 * s)) 1
  | one => simpa [mom] using R 0
  --> h : ∫ (x : ℝ), x ^ n * rexp (-s * x ^ 2) = √(π / s) * mom (1 / (2 * s)) n
  --> a✝ : ∫ (x : ℝ), x ^ (n + 1) * rexp (-s * x ^ 2) = √(π / s) * mom (1 / (2 * s)) (n + 1)
  --> ⊢ ∫ (x : ℝ), x ^ (n + 2) * rexp (-s * x ^ 2) = √(π / s) * mom (1 / (2 * s)) (n + 2)
  | more n h _ => rw [R, Nat.add_sub_cancel, h, mom]; push_cast; /-> ⊢ (↑n + 1) * (1 / (2 * s)) * (√(π / s) * mom (1 / (2 * s)) n) = √(π / s) * ((↑n + 1) * (1 / (2 * s)) * mom (1 / (2 * s)) n) -/ ring
lemma HI.pi3 {f : Fin 3 → ℝ → ℝ} {a : Fin 3 → ℝ} (h : ∀ k, HI (f k) (a k)) : HI (fun x : Space => ∏ k, f k (x k)) (∏ k, a k) :=
  HI.comp (f := fun x : Fin 3 → ℝ => ∏ k, f k (x k)) ⟨Integrable.fintype_prod fun k => (h k).1, by simp only [integral_fintype_prod_volume_eq_prod, (h _).2]⟩ (PiLp.volume_preserving_ofLp _)
lemma mom3 (p : 0 < s) (n : Fin 3 → ℕ) : HI (fun z : Space => (∏ k, z k ^ n k) * gs s z) (G3 s * ∏ k, mom (1/(2*s)) (n k)) :=
  (HI.pi3 fun k => mom1 p (n k)).cg (fun z => by simp only [Fin.prod_univ_three, gs, n3, mul_add, exp_add]; ring) (by simp only [Fin.prod_univ_three, G3_eq p]; /-> ⊢ √(π / s) * mom (1 / (2 * s)) (n 0) * (√(π / s) * mom (1 / (2 * s)) (n 1)) * (√(π / s) * mom (1 / (2 * s)) (n 2)) = √(π / s) ^ 3 * (mom (1 / (2 * s)) (n 0) * mom (1 / (2 * s)) (n 1) * mom (1 / (2 * s)) (n 2)) -/ ring)
lemma hi_gs (p : 0 < s) : HI (fun z : Space => gs s z) (G3 s) := by simpa [mom] using mom3 p 0
def qq (a : ℝ) (v : Space) (c : ℝ) (z : Space) := a * ‖z‖^2 + ⟪v,z⟫ + c
lemma wick (p : 0 < s) (a v c a' v' c') : HI (fun z => qq a v c z * qq a' v' c' z * gs s z)
    (G3 s * (let h := 1/(2*s); (3*h*a+c)*(3*h*a'+c') + 6*h^2*a*a' + h*⟪v,v'⟫)) := by
  let n : Fin 7 → Fin 3 → ℕ := ![![2,0,0],![0,2,0],![0,0,2],![1,0,0],![0,1,0],![0,0,1],![0,0,0]]
  let w (a : ℝ) (v : Space) (c : ℝ) := ![a,a,a,v 0,v 1,v 2,c]
  refine (HI.sum univ fun i _ => .sum univ fun j _ => (mom3 p fun k => n i k + n j k).mul (w a v c i * w a' v' c' j)).cg (fun z => ?_) ?_ <;>
  · simp only [Fin.sum_univ_seven, Fin.prod_univ_three, n, w, Matrix.cons_val, qq, n3, i3, mom]; push_cast; ring
lemma wick1 (p : 0 < s) (a v c) : HI (fun z => qq a v c z * gs s z) (G3 s * (3*(1/(2*s))*a+c)) := by simpa [qq] using wick p a v c 0 0 1
def g3 (A B C : ℝ) (x y : Space) : ℝ := exp (-(A*‖x‖^2 + B*‖y‖^2 + C*‖x-y‖^2))
macro "coords" : tactic => `(tactic| simp only [qq, n3, i3, PiLp.add_apply, PiLp.sub_apply, PiLp.smul_apply, PiLp.neg_apply, PiLp.zero_apply, smul_eq_mul])
lemma star {a b c : ℝ} (p : 0 < a+b+c) (x y : Space) {F P : Space → ℝ} {r} (h : HI (fun z => P z * gs (a+b+c) z) r)
    (e : ∀ z, F (z + ((a/(a+b+c)) • x + (b/(a+b+c)) • y)) = P z) (A B C) :
    HI (fun z => F z * (g3 a b 0 (x-z) (y-z) * gs c z * g3 A B C x y)) (r * g3 (a*c/(a+b+c)+A) (b*c/(a+b+c)+B) (a*b/(a+b+c)+C) x y) := by
  refine ((h.subr ((a/(a+b+c)) • x + (b/(a+b+c)) • y)).mulr _).cg (fun z => ?_) rfl
  --> z : Space
  --> ⊢ P (z - ((a / (a + b + c)) • x + (b / (a + b + c)) • y)) * gs (a + b + c) (z - ((a / (a + b + c)) • x + (b / (a + b + c)) • y)) * … = F z * (g3 a b 0 (x - z) (y - z) * gs c z * g3 A B C x y)
  rw [← e, sub_add_cancel, mul_assoc]; simp only [g3, gs, ← exp_add]; congr 2
  --> ⊢ -(a + b + c) * ‖z - …‖ ^ 2 + -((a * c / (a + b + c) + A) * ‖x‖ ^ 2 + (b * c / (a + b + c) + B) * ‖y‖ ^ 2 + (a * b / (a + b + c) + C) * ‖x - y‖ ^ 2) = -(a * ‖x - z‖ ^ 2 + b * ‖y - z‖ ^ 2 + 0 * ‖x - z - (y - z)‖ ^ 2) + -c * ‖z‖ ^ 2 + -(A * ‖x‖ ^ 2 + B * ‖y‖ ^ 2 + C * ‖x - y‖ ^ 2)
  coords; field_simp; ring
lemma star0 {a b c : ℝ} (p : 0 < a+b+c) (x y : Space) (A B C) :
    HI (fun z => g3 a b 0 (x-z) (y-z) * gs c z * g3 A B C x y) (G3 (a+b+c) * g3 (a*c/(a+b+c)+A) (b*c/(a+b+c)+B) (a*b/(a+b+c)+C) x y) := by
  simpa using star p x y (F := fun _ => 1) (P := fun _ => 1) (by simpa using hi_gs p) (by simp) A B C

def gh (a : ℝ) (k : Space) : ℝ := G3 a / (2*π)^3 * gs (1/(4*a)) k
variable {a : ℝ} {N up : ℕ} {ψ V : Sm (Conf N)}
lemma rap_gh (p : 0 < a) : Rap (gh a) := (rap_gs (by positivity)).cmul _
lemma ft_gs (p : 0 < a) (x) : sg a x = ∫ k, gh a k * cw k 0 x := by
  have q : 0 < 1/(4*a) := by positivity
  have h := GaussianFourier.integral_cexp_neg_mul_sq_norm_add (b := (1/(4*a):ℝ)) q Complex.I x
  --> h : ∫ (v : Space), Complex.exp (-↑(1 / (4 * a)) * ↑‖v‖ ^ 2 + Complex.I * ↑⟪x, v⟫) = (↑π / ↑(1 / (4 * a))) ^ (↑(Module.finrank ℝ Space) / 2) * Complex.exp (Complex.I ^ 2 * ↑‖x‖ ^ 2 / (4 * ↑(1 / (4 * a))))
  have i := integral_re (GaussianFourier.integrable_cexp_neg_mul_sq_norm_add (b := (1/(4*a):ℝ)) q Complex.I x)
  --> i : ∫ (x_1 : Space), RCLike.re (Complex.exp (-↑(1 / (4 * a)) * ↑‖x_1‖ ^ 2 + Complex.I * ↑⟪x, x_1⟫)) = RCLike.re (∫ (x_1 : Space), Complex.exp (-↑(1 / (4 * a)) * ↑‖x_1‖ ^ 2 + Complex.I * ↑⟪x, x_1⟫))
  rw [h, ← GaussianFourier.integral_cexp_neg_mul_sq_norm (b := (1/(4*a):ℝ)) q] at i
  --> i : … = RCLike.re ((∫ (v : Space), Complex.exp (-↑(1 / (4 * a)) * ↑‖v‖ ^ 2)) * Complex.exp (Complex.I ^ 2 * ↑‖x‖ ^ 2 / (4 * ↑(1 / (4 * a)))))
  have e1 : ∫ v : Space, Complex.exp (-(1/(4*a):ℝ) * ‖v‖^2) = G3 (1/(4*a)) := by rw [← (hi_gs q).2, ← integral_complex_ofReal]; /-> ⊢ ∫ (v : Space), Complex.exp (-↑(1 / (4 * a)) * ↑‖v‖ ^ 2) = ∫ (x : Space), ↑(gs (1 / (4 * a)) x) -/ simp [gs]
  have e2 : Complex.exp (Complex.I^2 * ‖x‖^2 / (4*(1/(4*a):ℝ))) = gs a x := by simp [gs]; congr 1; /-> ⊢ -↑‖x‖ ^ 2 / (4 * ((↑a)⁻¹ * 4⁻¹)) = -(↑a * ↑‖x‖ ^ 2) -/ field_simp
  have e3 : G3 a * G3 (1/(4*a)) = (2*π)^3 := by
    rw [G3_eq p, G3_eq q, ← mul_pow, ← sqrt_mul (by positivity)]; congr 1
    --> ⊢ √(π / a * (π / (1 / (4 * a)))) = 2 * π
    rw [sqrt_eq_iff_mul_self_eq_of_pos (by positivity)]; field_simp; /-> ⊢ 2 ^ 2 = 4 -/ ring
  rw [e1, e2] at i
  --> i : … = RCLike.re (↑(G3 (1 / (4 * a))) * ↑(gs a x))
  have : ∫ k, gs (1/(4*a)) k * cw k 0 x = G3 (1/(4*a)) * gs a x := by
    generalize 1/(4*a) = b at i; generalize gs a x = c at i
    --> b c : ℝ
    --> i : ∫ (x_1 : Space), RCLike.re (Complex.exp (-↑b * ↑‖x_1‖ ^ 2 + Complex.I * ↑⟪x, x_1⟫)) = RCLike.re (↑(G3 b) * ↑c)
    --> ⊢ ∫ (k : Space), gs b k * ↑(cw k 0) x = G3 b * c
    simpa [Complex.exp_re, ← Complex.ofReal_pow, gs, cw_ap, real_inner_comm x] using i
  simp only [gh, mul_assoc, integral_const_mul, this, ← e3, sg_ap]
  --> ⊢ gs a x = G3 a / (G3 a * G3 (1 / (4 * a))) * (G3 (1 / (4 * a)) * gs a x)
  have := G3_pos p; have := G3_pos q; /-> this✝ : 0 < G3 a;  this : 0 < G3 (1 / (4 * a)) -/ field_simp
lemma ds_cw' (p : 0 < a) (l) : (Continuous fun q : SS => gh a q.1 * ds l (cw q.1 0) q.2) ∧ ∃ b, Integrable b ∧ ∀ k x, |gh a k * ds l (cw k 0) x| ≤ b k := by
  obtain ⟨f, t, h, e⟩ := ds_cw 0 l; have := h.1; have := (rap_gh p).1
  --> f : Space → ℝ;  t : ℝ;  h : Pol f;  e : ∀ (k : Space), (ds l) (cw k 0) = f k • cw k t
  --> this✝ : Continuous f;  this : Continuous (gh a)
  simp only [e, smul_ap, cw_ap]
  --> ⊢ (Continuous fun q => gh a q.1 * (f q.1 * cos (⟪q.1, q.2⟫ + t))) ∧ ∃ b, Integrable b volume ∧ ∀ (k x : Space), |gh a k * (f k * cos (⟪k, x⟫ + t))| ≤ b k
  exact ⟨by fun_prop, _, ((rap_gh p).mul f).abs.int, fun k x => by simp only [abs_mul]; grw [abs_cos_le_one]; /-> k x : Space  ⊢ |gh a k| * (|f k| * 1) ≤ |f k| * |gh a k| -/ linarith⟩
lemma ft_ds (p : 0 < a) (l x) : HI (fun k => gh a k * ds l (cw k 0) x) (ds l (sg a) x) := by
  have c l x : Continuous fun k => gh a k * ds l (cw k 0) x := by have := (ds_cw' p l).1.comp' (Continuous.prodMk_left x); /-> this : Continuous fun x_1 => gh a (x_1, x).1 * ↑((ds l) (cw (x_1, x).1 0)) (x_1, x).2 -/ exact this
  have d : Dom volume fun k => gh a k • cw k 0 := fun l => by simp only [map_smul, smul_ap]; /-> ⊢ (∀ (x : Space), Continuous fun p => gh a p * ↑((ds l) (cw p 0)) x) ∧ ∃ b, Integrable b volume ∧ ∀ (p x : Space), |gh a p * ↑((ds l) (cw p 0)) x| ≤ b p -/ exact ⟨c l, (ds_cw' p l).2⟩
  obtain ⟨b, i, h⟩ := (ds_cw' p l).2
  --> b : Space → ℝ;  i : Integrable b volume;  h : ∀ (k x : Space), |gh a k * ↑((ds l) (cw k 0)) x| ≤ b k
  exact ⟨i.mono' (c l x).aestronglyMeasurable (.of_forall fun k => h k x), by simp [d.eq (ft_gs p)]⟩
lemma ft_w (p : 0 < a) (l) {w : Sm (Conf N)} (s : CS w) (i j) :
    HI (fun k => gh a k * II fun X : Conf N => ds l (cw k 0) (X i - X j) * w X) (II fun X : Conf N => ds l (sg a) (X i - X j) * w X) := by
  obtain ⟨c, b, I, h⟩ := ds_cw' p l
  --> c : Continuous fun q => gh a q.1 * ↑((ds l) (cw q.1 0)) q.2;  b : Space → ℝ;  I : Integrable b volume
  --> h : ∀ (k x : Space), |gh a k * ↑((ds l) (cw k 0)) x| ≤ b k
  simp only [← II_mul, ← mul_assoc]
  --> ⊢ HI (fun k => II fun x => gh a k * ↑((ds l) (cw k 0)) (x i - x j) * ↑w x) …
  exact fub (K := fun k (X : Conf N) => gh a k * ds l (cw k 0) (X i - X j)) (c.comp (f := fun q : Om N => (q.1, q.2 i - q.2 j)) (by fun_prop)) w.c s (fun _ => 0) I.comp_neg (fun k X => by simpa using h k _) fun X => (ft_ds p l _).2
lemma ds_app (l m) (U : Sm Space) : ds m (ds l U) = ds (l++m) U := by induction l generalizing U <;> simp [*]
lemma ft_m2 (p : 0 < a) (s : CS ψ) : HI (fun k => gh a k * M2 ψ (cw k 0)) (M2 ψ (sg a)) := by
  simp only [M2, ds_app, smul_ap, mul_assoc, II_mul, mul_sum, mul_left_comm (gh _ _)]
  --> ⊢ HI (fun k => ∑ x, ∑ x_1, (-1) ^ (la x_1).length * (gh a k * II fun x_2 => ↑((ds (la x ++ la x_1)) (cw k 0)) (x_2 x.1 - x_2 x_1.1) * ↑(ca ψ x * ca ψ x_1) x_2)) (∑ x, ∑ x_1, (-1) ^ (la x_1).length * II fun x_2 => ↑((ds (la x ++ la x_1)) (sg a)) (x_2 x.1 - x_2 x_1.1) * ↑(ca ψ x * ca ψ x_1) x_2)
  exact .sum _ fun x _ => .sum _ fun y _ => ((ft_w p (la x ++ la y) (w := ca ψ x * ca ψ y) (s.ca y).ml x.1 y.1).mul ((-1)^(la y).length)).cg (fun _ => by ring) (by ring)
def PV (ψ V : Sm (Conf N)) (a : ℝ) : ℝ := - (1/2) * ∑ p, ∑ q, ∑ i, ∑ j, Ex ψ fun X => dd (ee p) (dd (ee q) (sg a)) (X i - X j) * dj (dj V q j) p i X
def M3 (ψ V : Sm (Conf N)) (a : ℝ) := 60*a^2*Kin ψ + 105*a^3*N + PV ψ V a
lemma ft_m1 (p : 0 < a) : HI (fun k => gh a k * (N*‖k‖^2/2)) (3*a*N) :=
  ((HI.sum univ fun r _ => ft_ds p [ee r, ee r] 0).mul (-N/2)).cg (fun k => by simp [Fin.sum_univ_three, n3, cw_ap]; ring) (by simp; /-> ⊢ -(-↑N / 2 * (3 * (2 * a))) = 3 * a * ↑N -/ ring)
lemma ft_m3 (P : 0 < a) (s : CS ψ) : HI (fun k => gh a k * m3w k V ψ) (M3 ψ V a) := by
  have h4 p q : HI (fun k => gh a k * ‖k‖^2 * k p * k q) (if p = q then 20*a^2 else 0) :=
    (HI.sum univ fun r _ => ft_ds P [ee r, ee r, ee p, ee q] 0).cg (fun k => by simp [Fin.sum_univ_three, n3, cw_ap]; /-> p q : Fin 3;  k : Space  ⊢ gh a k * (k.ofLp 0 * (k.ofLp 0 * (k.ofLp p * k.ofLp q))) + gh a k * (k.ofLp 1 * (k.ofLp 1 * (k.ofLp p * k.ofLp q))) + gh a k * (k.ofLp 2 * (k.ofLp 2 * (k.ofLp p * k.ofLp q))) = gh a k * (k.ofLp 0 ^ 2 + k.ofLp 1 ^ 2 + k.ofLp 2 ^ 2) * k.ofLp p * k.ofLp q -/ ring)
      (by simp; /-> p q : Fin 3  ⊢ ∑ x, (↑((dd (ee q)) (if p = x then (2 * a) • (2 * a) • (li (ee x) * sg a) else 0)) 0 + ↑(if q = x then (if p = x then (2 * a) • (2 * a) • sg a else 0) + -((2 * a) • (2 * a) • (2 * a) • (li (ee x) * (li (ee p) * sg a))) else 0) 0 + ↑(if q = p then (2 * a) • (2 * a) • sg a else 0) 0) = if p = q then 20 * a ^ 2 else 0 -/ fin_cases p <;> fin_cases q <;> simp [Fin.sum_univ_three] <;> ring)
  have h6 : HI (fun k => gh a k * ‖k‖^6) (840*a^3) :=
    ((HI.sum univ fun r _ => .sum univ fun p _ => .sum univ fun q _ => ft_ds P [ee r, ee r, ee p, ee p, ee q, ee q] 0).mul (-1)).cg
      (fun k => by rw [pow_mul _ 2 3]; simp [Fin.sum_univ_three, n3, cw_ap]; ring) (by simp; simp [Fin.sum_univ_three]; ring)
  simp only [m3w, M3, mul_add]
  --> ⊢ HI (fun k => gh a k * (3 / 2 * ‖k‖ ^ 2 * ∑ j, nr ((dd (ek k j)) ψ)) + gh a k * (↑N * ‖k‖ ^ 6 / 8) + gh a k * ((∑ i, ∑ j, Ex ψ fun X => ↑(cw k 0) (X i - X j) * ↑((dd (ek k i)) ((dd (ek k j)) V)) X) / 2)) (60 * a ^ 2 * Kin ψ + 105 * a ^ 3 * ↑N + PV ψ V a)
  refine .add (.add ?_ ((h6.mul (N/8)).cg (fun _ => by ring) (by ring))) ?_
  --> ⊢ HI (fun k => gh a k * (3 / 2 * ‖k‖ ^ 2 * ∑ j, nr ((dd (ek k j)) ψ))) (60 * a ^ 2 * Kin ψ)
  · refine ((HI.sum univ fun j _ => .sum univ fun p _ => .sum univ fun q _ => (h4 p q).mulr (In (dj ψ p j * dj ψ q j))).mul (3/2)).cg (fun k => ?_) ?_
    --> k : Space
    --> ⊢ 3 / 2 * ∑ i, ∑ i_1, ∑ i_2, gh a k * ‖k‖ ^ 2 * k.ofLp i_1 * k.ofLp i_2 * In (dj ψ i_1 i * dj ψ i_2 i) = …
    · simp only [Fin.sum_univ_three, mul_sum]; congr! 1; simp [nr, ek, dd_ek k, Fin.sum_univ_three, mul_add, add_mul]; /-> x✝ : Fin N;  a✝ : x✝ ∈ univ  ⊢ (long) -/ ring
    --> ⊢ 3 / 2 * ∑ i, ∑ i_1, ∑ i_2, (if i_1 = i_2 then 20 * a ^ 2 else 0) * In (dj ψ i_1 i * dj ψ i_2 i) = 60 * a ^ 2 * Kin ψ
    · simp [Kin_eq, Fintype.sum_prod_type, nr, ← mul_sum]; /-> ⊢ 3 / 2 * (20 * a ^ 2 * ∑ i, ∑ i_1, In (dj ψ i_1 i * dj ψ i_1 i)) = 60 * a ^ 2 * ((∑ x, ∑ y, In ((dd (eb (x, y))) ψ * (dd (eb (x, y))) ψ)) / 2) -/ ring
  --> ⊢ HI (fun k => …) (PV ψ V a)
  refine ((HI.sum univ fun p _ => .sum univ fun q _ => .sum univ fun i _ => .sum univ fun j _ => ft_w P [ee q, ee p] (w := dj (dj V q j) p i * (ψ*ψ)) s.ml.ml i j).mul (-(1/2))).cg (fun k => ?_) ?_
  --> k : Space
  --> ⊢ (-(1 / 2) * ∑ i, ∑ i_1, ∑ i_2, ∑ i_3, gh a k * II fun X => ↑((ds [ee i_1, ee i]) (cw k 0)) (X i_2 - X i_3) * ↑(dj (dj V i_1 i_3) i i_2 * (ψ * ψ)) X) = …
  · simp only [ds_cons, ds_nil, dd_cw, dd_sn, map_smul, map_add, smul_ap, add_ap, mul_ap, ek, dd_ek k, Fin.sum_univ_three, Ex, sq, inner_ee, mul_add, add_mul, mul_assoc, mul_left_comm (cw k 0 _) (k _), II_add, II_mul, sum_add_distrib, ← mul_sum]
    ring
  --> ⊢ (-(1 / 2) * ∑ i, ∑ i_1, ∑ i_2, ∑ i_3, II fun X => ↑((ds [ee i_1, ee i]) (sg a)) (X i_2 - X i_3) * ↑(dj (dj V i_1 i_3) i i_2 * (ψ * ψ)) X) = PV ψ V a
  · simp only [PV, Ex, ds_cons, ds_nil, mul_ap, sq, mul_assoc]
lemma m2_nn (s : CS ψ) (k) : 0 ≤ M2 ψ (cw k 0) := m2_sum k s ▸ add_nonneg s.dk.nr0 s.dk.nr0
lemma m2g_nn (p : 0 < a) (s : CS ψ) : 0 ≤ M2 ψ (sg a) := (ft_m2 p s).nn fun k => mul_nonneg (by have := G3_pos p; unfold gh gs; positivity) (m2_nn s k)
def GS (n : ℕ) (L : ℕ → ℕ → ℝ) (F : ℝ → ℝ) : ℝ := ∑ i ∈ range n, L i 0 * F (L i 1)
theorem kkt2 {n1 n2 n3 L1 L2 L3} (p1 : ∀ i < n1, 0 < L1 i 1) (p2 : ∀ i < n2, 0 < L2 i 1) (p3 : ∀ i < n3, 0 < L3 i 1)
    (e : ∀ k, 0 ≤ GS n1 L1 (gh · k) ∧ 0 ≤ GS n3 L3 (gh · k) ∧ GS n2 L2 (gh · k)^2 ≤ GS n1 L1 (gh · k) * GS n3 L3 (gh · k))
    (b : BS V) (sy : Sy V) (s : St up ψ) {δ : ℝ} (d : 0 < δ) : ∃ ψ, St up ψ ∧ (∀ φ, St up φ → En V ψ ≤ En V φ + δ) ∧
    2 * GS n2 L2 (fun a => M2 ψ (sg a)) ≤ GS n1 L1 (fun a => 3*a*N) + GS n3 L3 (M3 ψ V) + δ := by
  obtain ⟨g, pg, h⟩ := kkt1 b sy s
  --> g : Space → ℝ;  pg : Pol g
  --> h : ∀ δ > 0, δ ≤ 1 → ∃ ψ, St up ψ ∧ (∀ (φ : Sm (Conf N)), St up φ → En V ψ ≤ En V φ + δ) ∧ ∀ (k : Space) (s t : ℝ), 2 * s * t * M2 ψ (cw k 0) ≤ s ^ 2 * (↑N * ‖k‖ ^ 2 / 2) + t ^ 2 * m3w k V ψ + δ * g k * (s ^ 2 + t ^ 2)
  have S {n} {L : ℕ → ℕ → ℝ} (p : ∀ i < n, 0 < L i 1) {f : Space → ℝ} {F : ℝ → ℝ} (h : ∀ {a}, 0 < a → HI (fun k => gh a k * f k) (F a)) : HI (fun k => GS n L (gh · k) * f k) (GS n L F) :=
    (HI.sum _ fun i e => (h (p i (mem_range.1 e))).mul (L i 0)).cg (by simp [GS, sum_mul, mul_assoc]) rfl
  have G {a} (p : 0 < a) := hi (((rap_gh p).mul g).cg fun _ => mul_comm _ _).int
  --> G : ∀ {a : ℝ}, 0 < a → HI (fun x => gh a x * g x) (∫ (x : Space), gh a x * g x)
  obtain ⟨C, c⟩ : ∃ C, HI _ C := ⟨_, (S p1 G).add (S p3 G)⟩
  --> C : ℝ
  --> c : HI (fun x => (GS n1 L1 fun x_1 => gh x_1 x) * g x + (GS n3 L3 fun x_1 => gh x_1 x) * g x) C
  obtain ⟨t, t0, t1⟩ := exists_pos_mul_lt d (|C|+1+δ)
  --> t : ℝ;  t0 : 0 < t;  t1 : (|C| + 1 + δ) * t < δ
  have := abs_nonneg C
  --> this : 0 ≤ |C|
  obtain ⟨ψ, s, m, k⟩ := h t t0 (by nlinarith)
  --> s✝ : St up ψ✝;  m : ∀ (φ : Sm (Conf N)), St up φ → En V ψ ≤ En V φ + t
  --> k : ∀ (k : Space) (s t_1 : ℝ), 2 * s * t_1 * M2 ψ (cw k 0) ≤ s ^ 2 * (↑N * ‖k‖ ^ 2 / 2) + t_1 ^ 2 * m3w k V ψ + t * g k * (s ^ 2 + t_1 ^ 2)
  refine ⟨ψ, s, fun φ u => by nlinarith [m φ u], (((S p2 fun p => ft_m2 p s.1).mul 2).le (((S p1 (ft_m1 (N := N))).add (S p3 fun p => ft_m3 (V := V) p s.1)).add (c.mul t)) fun x => ?_).trans (by nlinarith [le_abs_self C])⟩
  --> x : Space
  --> ⊢ 2 * ((GS n2 L2 fun x_1 => gh x_1 x) * M2 ψ (cw x 0)) ≤ (GS n1 L1 fun x_1 => gh x_1 x) * (↑N * ‖x‖ ^ 2 / 2) + (GS n3 L3 fun x_1 => gh x_1 x) * m3w x V ψ + t * ((GS n1 L1 fun x_1 => gh x_1 x) * g x + (GS n3 L3 fun x_1 => gh x_1 x) * g x)
  obtain ⟨a, b, c⟩ := e x
  --> a : 0 ≤ GS n1 L1 fun x_1 => gh x_1 x;  b : 0 ≤ GS n3 L3 fun x_1 => gh x_1 x
  --> c : (GS n2 L2 fun x_1 => gh x_1 x) ^ 2 ≤ (GS n1 L1 fun x_1 => gh x_1 x) * GS n3 L3 fun x_1 => gh x_1 x
  have := k x √(GS n1 L1 (gh · x)) √(GS n3 L3 (gh · x))
  --> this : 2 * √(GS n1 L1 fun x_1 => gh x_1 x) * √(GS n3 L3 fun x_1 => gh x_1 x) * M2 ψ (cw x 0) ≤ √(GS n1 L1 fun x_1 => gh x_1 x) ^ 2 * (↑N * ‖x‖ ^ 2 / 2) + √(GS n3 L3 fun x_1 => gh x_1 x) ^ 2 * m3w x V ψ + t * g x * (√(GS n1 L1 fun x_1 => gh x_1 x) ^ 2 + √(GS n3 L3 fun x_1 => gh x_1 x) ^ 2)
  rw [sq_sqrt a, sq_sqrt b] at this
  --> this : … ≤ (GS n1 L1 fun x_1 => gh x_1 x) * (↑N * ‖x‖ ^ 2 / 2) + (GS n3 L3 fun x_1 => gh x_1 x) * m3w x V ψ + t * g x * ((GS n1 L1 fun x_1 => gh x_1 x) + GS n3 L3 fun x_1 => gh x_1 x)
  have c := le_sqrt_of_sq_le c; rw [sqrt_mul a] at c
  --> c : (GS n2 L2 fun x_1 => gh x_1 x) ≤ √(GS n1 L1 fun x_1 => gh x_1 x) * √(GS n3 L3 fun x_1 => gh x_1 x)
  nlinarith [m2_nn s.1 x]
end
end J
end

noncomputable section
namespace J
open MeasureTheory Real Filter Topology Function Finset
open scoped RealInnerProductSpace
set_option autoImplicit false
/-! The Coulomb energy. -/
section
open Numerics (G3 rho)
variable {N up n : ℕ} {ψ : Sm (Conf N)} {u v : Space → ℝ} {i j : Fin N}
lemma rho_pos : 0 < rho := by unfold rho; positivity
def box (a b : ℝ) : Set Space := {x | ∀ k, x k ∈ Set.Icc a b}
lemma box_eq (a b) : box a b = WithLp.ofLp ⁻¹' Set.Icc (fun _ => a) (fun _ => b) := by ext; simp [box, Pi.le_def, forall_and]
lemma box_c (a b) : IsCompact (box a b) := box_eq a b ▸ (PiLp.homeomorph 2 fun _ : Fin 3 => ℝ).isCompact_preimage.2 isCompact_Icc
lemma box_v {a b} (h : a ≤ b) : volume.real (box a b) = (b-a)^3 := by
  rw [box_eq, (PiLp.volume_preserving_ofLp _).measureReal_preimage nullMeasurableSet_Icc, measureReal_def, volume_Icc_pi_toReal fun _ => h]; simp
def cube (n : ℕ) := box 0 (6.448*n)
lemma cube_m (n) : MeasurableSet (cube n) := (box_c _ _).measurableSet
instance (n) : IsFiniteMeasure (volume.restrict (cube n)) := isFiniteMeasure_restrict.2 (box_c _ _).measure_ne_top
lemma cube_v (n) : rho * volume.real (cube n) = n^3 := by rw [cube, box_v (by positivity), rho]; /-> ⊢ 1 / 6.448 ^ 3 * (6.448 * ↑n - 0) ^ 3 = ↑n ^ 3 -/ ring
lemma box_sc (F : Space → ℝ) {c : ℝ} (h : 0 < c) (b) : ∫ x in box 0 (c*b), F x = c^3 * ∫ x in box 0 b, F (c•x) := by
  rw [Measure.setIntegral_comp_smul_of_pos _ _ _ h]; simp [h.ne']; congr 2; ext x
  --> x : Space  ⊢ x ∈ box 0 (c * b) ↔ x ∈ c • box 0 b
  simp [Set.mem_smul_set_iff_inv_smul_mem₀ h.ne', box, h, inv_mul_le_iff₀]
lemma cube_i (F : Space → ℝ) : ∫ t in Set.Icc (0 : Fin 3 → ℝ) (fun _ => n), F (∑ k, t k • edge k) = rho * ∫ x in cube n, F x := by
  rw [cube, box_sc _ (by norm_num), ← mul_assoc, show rho * 6.448^3 = 1 by norm_num [rho], one_mul, box_eq,
    ← (PiLp.volume_preserving_ofLp _).setIntegral_preimage_emb (PiLp.homeomorph 2 fun _ : Fin 3 => ℝ).measurableEmbedding]
  --> ⊢ ∫ (x : WithLp 2 (Fin 3 → ℝ)) in WithLp.ofLp ⁻¹' Set.Icc 0 fun x => ↑n, F (∑ k, x.ofLp k • edge k) ∂volume = ∫ (x : Space) in WithLp.ofLp ⁻¹' Set.Icc (fun x => 0) fun x => ↑n, F (6.448 • x)
  refine icg fun x => congrArg F ?_
  --> x : WithLp 2 (Fin 3 → ℝ)  ⊢ ∑ k, x.ofLp k • edge k = 6.448 • x
  ext k; /-> k : Fin 3  ⊢ (∑ k, x.ofLp k • edge k).ofLp k = (6.448 • x).ofLp k -/ fin_cases k <;> simp [edge, Fin.sum_univ_three, mul_comm]
def bg (n : ℕ) (u : Space → ℝ) (x : Space) := rho * ∫ y in cube n, u (x-y)
def bb (n : ℕ) (u : Space → ℝ) := rho * ∫ x in cube n, bg n u x
structure Gd (u : Space → ℝ) : Prop where
  m : Measurable u
  b : ∃ (v : Space → ℝ) (C : ℝ), Integrable v ∧ ∀ x, |u x| ≤ |v x| + C
lemma Gd.add (h : Gd u) (k : Gd v) : Gd fun x => u x + v x := by
  obtain ⟨m, f, C, i, h⟩ := h; obtain ⟨n, g, D, j, k⟩ := k
  --> m : Measurable u;  f : Space → ℝ;  C : ℝ;  i : Integrable f volume
  --> h : ∀ (x : Space), |u x| ≤ |f x| + C;  n : Measurable v;  g : Space → ℝ;  D : ℝ
  --> j : Integrable g volume;  k : ∀ (x : Space), |v x| ≤ |g x| + D
  exact ⟨m.add n, fun x => |f x|+|g x|, C+D, i.abs.add j.abs, fun x => by grw [abs_add_le (u x), h, k, ← le_abs_self (_+_)]; /-> x : Space  ⊢ |f x| + C + (|g x| + D) ≤ |f x| + |g x| + (C + D) -/ linarith⟩
lemma Gd.bm (h : Gd u) (c : Continuous v) (k : Bdd v) : Gd fun x => v x * u x := by
  obtain ⟨m, f, C, i, h⟩ := h; obtain ⟨D, k⟩ := k
  --> m : Measurable u;  f : Space → ℝ;  C : ℝ;  i : Integrable f volume
  --> h : ∀ (x : Space), |u x| ≤ |f x| + C;  D : ℝ;  k : ∀ (x : Space), |v x| ≤ D
  exact ⟨c.measurable.mul m, _, |D| * C, i.const_mul D, fun x => by grw [abs_mul, abs_mul, (k x).trans (le_abs_self D), h, mul_add]⟩
lemma Gd.mul (h : Gd u) (c : ℝ) : Gd fun x => c * u x := h.bm continuous_const ⟨_, fun _ => le_rfl⟩
lemma Gd.sub (h : Gd u) (k : Gd v) : Gd fun x => u x - v x := by simpa [sub_eq_add_neg] using h.add (k.mul (-1))
lemma gd_b (c : Continuous u) (k : Bdd u) : Gd u := ⟨c.measurable, fun _ => 0, k.imp (by simp)⟩
lemma Rap.gd (h : Rap u) : Gd u := gd_b h.1 h.bd
lemma Gd.sum {ι} (s : Finset ι) {f : ι → Space → ℝ} (h : ∀ i ∈ s, Gd (f i)) : Gd fun x => ∑ i ∈ s, f i x := by
  rw [← Finset.sum_fn]; exact Finset.sum_induction _ Gd (fun _ _ => Gd.add) Rap.zero.gd h
lemma radial {f : ℝ → ℝ} {a} (h : ∫ r in Set.Ioi 0, r^2 * f r = a) (p : a ≠ 0) : HI (fun x : Space => f ‖x‖) (4*π*a) := by
  have : ∫ x : Space, f ‖x‖ = 4*π*a := by
    rw [integral_fun_norm_addHaar]; simp [h, measureReal_def, EuclideanSpace.volume_ball_fin_three]; rw [ENNReal.toReal_ofReal (by positivity)]; /-> ⊢ 3 * (π * 4 / 3 * a) = 4 * π * a -/ ring
  exact ⟨.of_integral_ne_zero (by simp [this, p]), this⟩
def c1 (x : Space) : ℝ := 1/‖x‖
def c2 (x : Space) : ℝ := 1/‖x‖^2
lemma gd2 : Gd c2 := by
  refine ⟨by unfold c2; fun_prop, _, 1, (radial (f := fun r => 1/r^2 - 1/(1+r^2)) (Eq.trans (setIntegral_congr_fun measurableSet_Ioi fun r (h : 0 < r) => ?_) (integral_Ioi_inv_one_add_sq (i := 0))) (by simp)).1, fun x => ?_⟩
  --> r : ℝ;  h : 0 < r  ⊢ r ^ 2 * (1 / r ^ 2 - 1 / (1 + r ^ 2)) = (1 + r ^ 2)⁻¹
  · field_simp; /-> ⊢ 1 + r ^ 2 - r ^ 2 = 1 -/ ring
  --> x : Space  ⊢ |c2 x| ≤ |1 / ‖x‖ ^ 2 - 1 / (1 + ‖x‖ ^ 2)| + 1
  grw [c2, abs_of_nonneg (by positivity), ← le_abs_self]; /-> ⊢ 1 / ‖x‖ ^ 2 ≤ 1 / ‖x‖ ^ 2 - 1 / (1 + ‖x‖ ^ 2) + 1 -/ linarith [div_le_self zero_le_one (show 1 ≤ 1+‖x‖^2 by simp)]
lemma gd1 : Gd c1 := by
  obtain ⟨v, C, i, h⟩ := gd2.2
  --> v : Space → ℝ;  C : ℝ;  i : Integrable v volume;  h : ∀ (x : Space), |c2 x| ≤ |v x| + C
  refine ⟨by unfold c1; fun_prop, v, C+1, i, fun x => ?_⟩
  --> x : Space  ⊢ |c1 x| ≤ |v x| + (C + 1)
  grw [← add_assoc, ← h]; simp [c1, c2, ← inv_pow]; /-> ⊢ ‖x‖⁻¹ ≤ ‖x‖⁻¹ ^ 2 + 1 -/ nlinarith [sq_nonneg (‖x‖⁻¹-1)]
lemma Gd.bg (h : Gd u) (n) : (∀ x, IntegrableOn (fun y => u (x-y)) (cube n)) ∧ Measurable (bg n u) ∧ Bdd (bg n u) := by
  obtain ⟨m, f, C, i, h⟩ := h
  --> m : Measurable u;  f : Space → ℝ;  C : ℝ;  i : Integrable f volume
  --> h : ∀ (x : Space), |u x| ≤ |f x| + C
  have a := (hi i.abs).subl
  --> a : ∀ (x : Space), HI (fun z => |f (x - z)|) (∫ (x : Space), |f x|)
  have b x := ((a x).1.restrict (s := cube n)).add (integrable_const C)
  --> b : ∀ (x : Space), Integrable ((fun z => |f (x - z)|) + fun x => C) (volume.restrict (cube n))
  refine ⟨fun x => (b x).mono' (Measurable.aestronglyMeasurable (by fun_prop)) (.of_forall fun _ => h _),
    (m.comp measurable_sub).stronglyMeasurable.integral_prod_right'.measurable.const_mul _, |rho| * ((∫ x, |f x|) + ∫ _ in cube n, C), fun x => ?_⟩
  --> x : Space  ⊢ |J.bg n u x| ≤ |rho| * ((∫ (x : Space), |f x|) + ∫ (x : Space) in cube n, C)
  rw [J.bg, abs_mul]; gcongr
  --> ⊢ |∫ (y : Space) in cube n, u (x - y)| ≤ (∫ (x : Space), |f x|) + ∫ (x : Space) in cube n, C
  refine (norm_integral_le_of_norm_le (f := fun y => u (x-y)) (b x) (.of_forall fun _ => h _)).trans ?_
  --> ⊢ ∫ (x_1 : Space) in cube n, ((fun z => |f (x - z)|) + fun x => C) x_1 ≤ …
  grw [integral_add' (a x).1.restrict (integrable_const C), setIntegral_le_integral (a x).1 (.of_forall (by simp)), (a x).2]
lemma Gd.bb (h : Gd u) (n) : IntegrableOn (J.bg n u) (cube n) := (h.bg n).2.2.elim fun C k => Integrable.of_bound (h.bg n).2.1.aestronglyMeasurable C (.of_forall k)
lemma Gd.den (h : Gd u) (n) (s : CS ψ) : HI (fun X => (∑ j, J.bg n u (X j)) * ψ X^2) (Den (fun _ => ψ) (J.bg n u)) := by
  obtain ⟨-, m, C, k⟩ := h.bg n; simp only [sum_mul]
  --> m : Measurable (J.bg n u);  C : ℝ;  k : ∀ (x : Space), |J.bg n u x| ≤ C
  --> ⊢ HI (fun X => ∑ i, J.bg n u (X i) * ↑ψ X ^ 2) (Den (fun x => ψ) (J.bg n u))
  exact .sum _ fun j _ => hI (s.nr.1.bdd_mul (Measurable.aestronglyMeasurable (by fun_prop)) (.of_forall fun _ => k _))
lemma shear2 (e : j ≠ i) : MeasurePreserving fun X : Conf N => update X j (X i - X j) :=
  mp_inv _ ⟨by simp [← update_add, add_sub_add_comm], by simp [← update_smul, smul_sub]⟩ (by simp [e.symm])
lemma ae_ne (e : j ≠ i) : ∀ᵐ X : Conf N, X i - X j ≠ 0 := by
  simpa using (shear2 e).quasiMeasurePreserving.ae (Measure.ae_eval_ne (fun _ : Fin N => (volume : Measure Space)) j 0)
lemma Gd.int (h : Gd u) (e : j ≠ i) {K : Type} [RCLike K] {w : Conf N → K} (c : Continuous w) (s : HasCompactSupport w) : Integrable fun X => u (X i - X j) • w X := by
  obtain ⟨m, f, C, I, h⟩ := h
  --> m : Measurable u;  f : Space → ℝ;  C : ℝ;  I : Integrable f volume
  --> h : ∀ (x : Space), |u x| ≤ |f x| + C
  have a := (shear2 e).integrable_comp_of_integrable (Integrable.fintype_prod (μ := fun _ => volume) (f := fun l => if l = j then f else hw) fun l => by split_ifs; /-> l : Fin N;  h✝ : l = j  ⊢ Integrable f volume -/ exacts [I, hiw.1])
  --> a : Integrable ((fun x => ∏ i, (if i = j then f else hw) (x i)) ∘ fun X => update X j (X i - X j)) volume
  have p (X : Conf N) : 0 < ∏ l ∈ univ.erase j, hw (X l) := prod_pos fun _ _ => hw_pos _
  have b := a.locallyIntegrable.integrable_smul_right_of_hasCompactSupport (g := fun X => (∏ l ∈ univ.erase j, hw (X l))⁻¹ * ‖w X‖)
    (.mul (.inv₀ (by fun_prop) fun X => (p X).ne') c.norm) s.norm.mul_left
  --> b : Integrable (fun x => ((fun x => ∏ i, (if i = j then f else hw) (x i)) ∘ fun X => update X j (X i - X j)) x • ((∏ l ∈ univ.erase j, hw (x l))⁻¹ * ‖w x‖)) volume
  refine (b.abs.add ((c.integrable_of_hasCompactSupport s).norm.const_mul C)).mono' (Measurable.aestronglyMeasurable (by fun_prop)) (.of_forall fun X => ?_)
  --> X : Conf N
  --> ⊢ ‖u (X i - X j) • w X‖ ≤ ((fun a => |((fun x => ∏ i, (if i = j then f else hw) (x i)) ∘ fun X => update X j (X i - X j)) a • ((∏ l ∈ univ.erase j, hw (a l))⁻¹ * ‖w a‖)|) + fun x => C * ‖w x‖) X
  simp only [Pi.add_apply, comp_apply]
  --> ⊢ ‖u (X i - X j) • w X‖ ≤ |(∏ i_1, (if i_1 = j then f else hw) (update X j (X i - X j) i_1)) • ((∏ l ∈ univ.erase j, hw (X l))⁻¹ * ‖w X‖)| + C * ‖w X‖
  rw [← mul_prod_erase _ _ (mem_univ j), prod_congr (g := fun l => hw (X l)) rfl (by simp +contextual), smul_eq_mul, mul_assoc, mul_inv_cancel_left₀ (p X).ne']
  --> ⊢ ‖u (X i - X j) • w X‖ ≤ |(if j = j then f else hw) (update X j (X i - X j) j) * ‖w X‖| + C * ‖w X‖
  grw [norm_smul, norm_eq_abs, h]; /-> ⊢ (|f (X i - X j)| + C) * ‖w X‖ ≤ |(if j = j then f else hw) (update X j (X i - X j) j) * ‖w X‖| + C * ‖w X‖ -/ simp [add_mul]
lemma Gd.ex (h : Gd u) (s : CS ψ) (e : j ≠ i) : HI (fun X => u (X i - X j) * ψ X^2) (Ex ψ fun X => u (X i - X j)) := hI (h.int e (by fun_prop) s.sq)
lemma Gd.le (h : Gd u) (k : Gd v) (s : CS ψ) (l : ∀ x ≠ 0, u x ≤ v x) : Pair ψ u ≤ Pair ψ v := S2_le fun i j e => by
  --> ⊢ (Ex ψ fun X => u (X i - X j)) ≤ Ex ψ fun X => v (X i - X j)
  rw [← (h.ex s e).2, ← (k.ex s e).2]; /-> ⊢ ∫ (x : Conf N), u (x i - x j) * ↑ψ x ^ 2 ≤ ∫ (x : Conf N), v (x i - x j) * ↑ψ x ^ 2 -/ exact integral_mono_ae (h.ex s e).1 (k.ex s e).1 ((ae_ne e).mono fun X z => by dsimp only; /-> X : Conf N;  z : X i - X j ≠ 0  ⊢ u (X i - X j) * ↑ψ X ^ 2 ≤ v (X i - X j) * ↑ψ X ^ 2 -/ grw [l _ z])
lemma Gd.nn (h : Gd u) (s : CS ψ) (l : ∀ x ≠ 0, 0 ≤ u x) : 0 ≤ Pair ψ u := le_trans (by simp [Pair, S2]) (Rap.zero.gd.le h s l)
def Cl (n : ℕ) (ψ : Sm (Conf N)) (u : Space → ℝ) := Pair ψ u / 2 - Den (fun _ => ψ) (bg n u) + bb n u / 2
def EC (n : ℕ) (ψ : Sm (Conf N)) := Kin ψ + Cl n ψ c1
lemma energy_eq (s : St up ψ) : energy (coulomb n) ψ = EC n ψ := by
  unfold energy EC; congr 1
  --> ⊢ kinetic ↑ψ = Kin ψ
  · simp only [kinetic, ← dd_ap]
    --> ⊢ 1 / 2 * ∫ (x : Fin N → Space), ∑ i, ∑ k, ↑((dd (Pi.single i (EuclideanSpace.single k 1))) ψ) x ^ 2 = Kin ψ
    erw [(HI.sum univ fun i _ => .sum univ fun k _ => (s.1.d (v := eb (i,k))).nr).2, Kin_eq, Fintype.sum_prod_type]; /-> ⊢ 1 / 2 * ∑ i, ∑ i_1, nr ((dd (eb (i, i_1))) ψ) = (∑ x, ∑ y, nr ((dd (eb (x, y))) ψ)) / 2 -/ ring
  --> ⊢ ∫ (x : Fin N → Space), coulomb n x * ↑ψ x ^ 2 = Cl n ψ c1
  have b : background n = bg n c1 := funext fun x => cube_i fun y => c1 (x-y)
  refine (((((HI.S2 fun i j e => gd1.ex s.1 e).mul (1/2)).sub (gd1.den n s.1)).add (s.1.nr.mul (bb n c1/2))).cg (fun X => ?_) (by rw [Cl, Pair, s.3]; ring)).2
  --> X : Conf N
  --> ⊢ (1 / 2 * S2 fun i j => c1 (X i - X j) * ↑ψ X ^ 2) - (∑ j, bg n c1 (X j)) * ↑ψ X ^ 2 + bb n c1 / 2 * ↑ψ X ^ 2 = coulomb n X * ↑ψ X ^ 2
  have : S2 (fun i j => c1 (X i - X j)) = 2 * ∑ i, ∑ j ∈ Iio i, 1/‖X i - X j‖ := by
    rw [two_mul]; nth_rw 1 [sum_comm' (t' := univ) (s' := Ioi) (by simp)]; rw [S2, ← sum_add_distrib]
    --> ⊢ ∑ j, ∑ i ∈ univ.erase j, c1 (X i - X j) = ∑ x, (∑ x_1 > x, 1 / ‖X x_1 - X x‖ + ∑ j < x, 1 / ‖X x - X j‖)
    refine sum_congr rfl fun i _ => ?_
    --> i : Fin N;  x✝ : i ∈ univ
    --> ⊢ ∑ i_1 ∈ univ.erase i, c1 (X i_1 - X i) = ∑ x > i, 1 / ‖X x - X i‖ + ∑ j < i, 1 / ‖X i - X j‖
    simp only [norm_sub_rev (X i)]; rw [← sum_union (disjoint_Ioi_Iio i)]; congr 1; /-> ⊢ univ.erase i = Ioi i ∪ Iio i -/ grind
  simp only [S2, ← sum_mul] at this ⊢
  --> this : ∑ x, ∑ x_1 ∈ univ.erase x, c1 (X x_1 - X x) = 2 * ∑ i, ∑ j < i, 1 / ‖X i - X j‖
  --> ⊢ 1 / 2 * ((∑ i, ∑ i_1 ∈ univ.erase i, c1 (X i_1 - X i)) * ↑ψ X ^ 2) - (∑ j, bg n c1 (X j)) * ↑ψ X ^ 2 + bb n c1 / 2 * ↑ψ X ^ 2 = coulomb n X * ↑ψ X ^ 2
  rw [this, coulomb, b, cube_i, bb]; /-> ⊢ 1 / 2 * ((2 * ∑ i, ∑ j < i, 1 / ‖X i - X j‖) * ↑ψ X ^ 2) - (∑ j, bg n c1 (X j)) * ↑ψ X ^ 2 + (rho * ∫ (x : Space) in cube n, bg n c1 x) / 2 * ↑ψ X ^ 2 = (∑ i, ∑ j < i, 1 / ‖X i - X j‖ - ∑ i, bg n c1 (X i) + (rho * ∫ (x : Space) in cube n, bg n c1 x) / 2) * ↑ψ X ^ 2 -/ ring
lemma Cl_sub (h : Gd u) (k : Gd v) : Cl n ψ (fun x => u x - v x) = Cl n ψ u - Cl n ψ v := by
  have e x : bg n (fun x => u x - v x) x = bg n u x - bg n v x := by simp only [bg, integral_sub ((h.bg n).1 x) ((k.bg n).1 x), mul_sub]
  simp only [Cl, Pair_sub, Den, bb, e, Ex_sub, sum_sub_distrib, integral_sub (h.bb n) (k.bb n)]; /-> ⊢ (Pair ψ u - Pair ψ v) / 2 - ((∑ x, Ex ψ fun X => bg n u (X x)) - ∑ x, Ex ψ fun X => bg n v (X x)) + rho * ((∫ (a : Space) in cube n, bg n u a) - ∫ (a : Space) in cube n, bg n v a) / 2 = (Pair ψ u / 2 - ∑ x, Ex ψ fun X => bg n u (X x)) + (rho * ∫ (a : Space) in cube n, bg n u a) / 2 - ((Pair ψ v / 2 - ∑ x, Ex ψ fun X => bg n v (X x)) + (rho * ∫ (a : Space) in cube n, bg n v a) / 2) -/ ring
def Qf (n : ℕ) (c : ℝ) (X : Conf N) (u : Space → ℝ) := ∑ i, ∑ j, u (X i - X j) - 2*c*∑ j, bg n u (X j) + c^2 * bb n u
lemma Qf_mix {P : Type} [MeasureSpace P] [SigmaFinite (volume : Measure P)] (n c) (X : Conf N) (f : P → Space → ℝ) (m : Measurable (uncurry f)) {b} (I : Integrable b) (h : ∀ p x, |f p x| ≤ b p) :
    HI (fun p => Qf n c X (f p)) (Qf n c X fun x => ∫ p, f p x) := by
  have B (f : Space → ℝ) b (h : ∀ x, |f x| ≤ b) : |rho * ∫ x in cube n, f x| ≤ |rho| * (b * (volume.restrict (cube n)).real .univ) := by
    rw [abs_mul]; gcongr; /-> ⊢ |∫ (x : Space) in cube n, f x| ≤ b * (volume.restrict (cube n)).real Set.univ -/ exact norm_integral_le_of_norm_le_const (f := f) (.of_forall h)
  have A (f : P → Space → ℝ) (m : Measurable (uncurry f)) {b} (I : Integrable b) (h : ∀ p x, |f p x| ≤ b p) : HI (fun p => rho * ∫ x in cube n, f p x) (rho * ∫ x in cube n, ∫ p, f p x) := by
    have := (I.comp_fst (volume.restrict (cube n))).mono' m.aestronglyMeasurable (.of_forall fun q => h _ _)
    --> this : Integrable (uncurry f) (volume.prod (volume.restrict (cube n)))
    exact .mul ⟨this.integral_prod_left, integral_integral_swap this⟩ _
  have a x : HI (fun p => bg n (f p) x) (bg n (fun x => ∫ p, f p x) x) := A (fun p y => f p (x-y)) (by fun_prop) I fun _ _ => h _ _
  refine .add (.sub (.sum _ fun i _ => .sum _ fun j _ => hi (I.mono' (Measurable.aestronglyMeasurable (by fun_prop)) (.of_forall fun _ => h _ _))) (.mul (.sum _ fun j _ => a _) _)) (.mul ?_ _)
  --> ⊢ HI (fun p => bb n (f p)) (bb n fun x => ∫ (p : P), f p x)
  simp only [bb, ← (a _).2]
  --> ⊢ HI (fun p => rho * ∫ (x : Space) in cube n, bg n (f p) x) (rho * ∫ (x : Space) in cube n, ∫ (x_1 : P), bg n (f x_1) x)
  exact A (fun p => bg n (f p)) ((Measurable.stronglyMeasurable (f := fun q : (P × Space) × Space => f q.1.1 (q.1.2-q.2)) (by fun_prop)).integral_prod_right'.measurable.const_mul _) ((I.mul_const _).const_mul _) fun p x => B _ _ fun _ => h _ _
lemma Qf_mul (c t) (X : Conf N) : Qf n c X (fun x => t * u x) = t * Qf n c X u := by simp only [Qf, bb, bg, integral_const_mul, ← mul_sum]; /-> ⊢ t * ∑ i, ∑ i_1, u (X i - X i_1) - 2 * c * (rho * (t * ∑ i, ∫ (a : Space) in cube n, u (X i - a))) + c ^ 2 * (rho * (rho * (t * ∫ (a : Space) (a_1 : Space) in cube n, u (a - a_1)))) = t * (∑ i, ∑ j, u (X i - X j) - 2 * c * (rho * ∑ i, ∫ (y : Space) in cube n, u (X i - y)) + c ^ 2 * (rho * (rho * ∫ (a : Space) (y : Space) in cube n, u (a - y)))) -/ ring
lemma Qf_cw (c k) (X : Conf N) : 0 ≤ Qf n c X (cw k 0) := by
  have I (f : Sm Space) : IntegrableOn f (cube n) := f.c.continuousOn.integrableOn_compact (box_c _ _)
  simp only [Qf, bb, bg, cw_sub, integral_add ((I _).const_mul _) ((I _).const_mul _), integral_add ((I _).mul_const _) ((I _).mul_const _), integral_const_mul, integral_mul_const, sum_add_distrib, ← mul_sum, ← sum_mul]
  have e (f : Sm Space) := sq_nonneg (∑ i, f (X i) - c*rho*∫ x in cube n, f x)
  --> e : ∀ (f : Sm Space), 0 ≤ (∑ i, ↑f (X i) - c * rho * ∫ (x : Space) in cube n, ↑f x) ^ 2  ⊢ (long)
  linarith [e (cw k 0), e (sn k 0)]
lemma Qf_gs {a} (p : 0 < a) (n c) (X : Conf N) : HI (fun k => gh a k * Qf n c X (cw k 0)) (Qf n c X (gs a)) := by
  obtain ⟨m, b, I, h⟩ := ds_cw' p []
  --> m : Continuous fun q => gh a q.1 * ↑((ds []) (cw q.1 0)) q.2;  b : Space → ℝ;  I : Integrable b volume
  --> h : ∀ (k x : Space), |gh a k * ↑((ds []) (cw k 0)) x| ≤ b k
  simpa only [Qf_mul, ← ft_gs p, sg_ap] using Qf_mix n c X (fun k x => gh a k * cw k 0 x) m.measurable I h
lemma gh_pos {a} (p : 0 < a) (k) : 0 < gh a k := by have := G3_pos p; unfold gh gs; /-> this : 0 < G3 a  ⊢ 0 < G3 a / (2 * π) ^ 3 * rexp (-(1 / (4 * a)) * ‖k‖ ^ 2) -/ positivity
lemma Qf_nn {a} (p : 0 < a) (n c) (X : Conf N) : 0 ≤ Qf n c X (gs a) := (Qf_gs p n c X).nn fun k => mul_nonneg (gh_pos p k).le (Qf_cw ..)
lemma Gd.qf (h : Gd u) (s : St up ψ) (n c) : HI (fun X => Qf n c X u * ψ X^2) (N*u 0 + Pair ψ u - 2*c*Den (fun _ => ψ) (J.bg n u) + c^2 * J.bb n u) :=
  ((((s.1.nr.mul (N*u 0)).add (HI.S2 fun i j e => h.ex s.1 e)).sub ((h.den n s.1).mul (2*c))).add (s.1.nr.mul (c^2*J.bb n u))).cg
    (fun X => by rw [Qf, S2_full]; simp only [S2, ← sum_mul, sub_self, Fin.sum_const, nsmul_eq_mul]; ring) (by simp [s.3, Pair])
def vl (x : Space) : ℝ := 2/√π * ∫ t in Set.Ioc 0 0.01, gs (t^2) x
lemma vl0 : vl 0 = 2/√π * 0.01 := by norm_num [vl]
lemma gd_vl : Gd vl := .mul (gd_b (continuous_of_dominated (fun _ => by unfold gs; fun_prop) (fun x => .of_forall fun t => (abs_of_pos (gs_pos _ x)).trans_le (gs_le (sq_nonneg t) x)) (integrable_const 1) (.of_forall fun _ => gs_c _))
  ⟨_, fun x => norm_integral_le_of_norm_le_const (f := fun t : ℝ => gs (t^2) x) (.of_forall fun t => (abs_of_pos (gs_pos _ x)).trans_le (gs_le (sq_nonneg t) x))⟩) _
lemma G3_sq {t : ℝ} (p : 0 < t) : G3 (t^2) = π*√π/t^3 := by rw [G3, sqrt_div pi_pos.le, sqrt_sq p.le]; ring
lemma Qf_vl {s : ℝ} (p : 0 < s) (q : s < 0.005) (n) (X : Conf N) : 2/√π * (s/8) * Qf n 1 X (gs (s^2)) ≤ Qf n 1 X vl := by
  obtain ⟨I, e⟩ := @Qf_mix N ℝ ⟨volume.restrict (Set.Ioc 0 0.01)⟩ (inferInstanceAs (SigmaFinite (volume.restrict _))) n 1 X (fun t x => gs (t^2) x) (by unfold gs; fun_prop) _ (integrable_const (μ := volume.restrict _) 1) fun t x => (abs_of_pos (gs_pos _ x)).trans_le (gs_le (sq_nonneg t) x)
  --> I : Integrable (fun p => Qf n 1 X fun x => gs (p ^ 2) x) volume
  --> e : (∫ (x : ℝ), Qf n 1 X fun x_1 => gs (x ^ 2) x_1) = Qf n 1 X fun x => ∫ (p : ℝ), gs (p ^ 2) x
  unfold vl; rw [Qf_mul, mul_assoc]; gcongr; refine le_of_le_of_eq ?_ e
  --> ⊢ s / 8 * Qf n 1 X (gs (s ^ 2)) ≤ ∫ (x : ℝ), Qf n 1 X fun x_1 => gs (x ^ 2) x_1
  have S : Set.Ioc s (2*s) ⊆ Set.Ioc 0 0.01 := Set.Ioc_subset_Ioc p.le (by linarith)
  refine le_trans (le_of_eq_of_le ?_ (setIntegral_ge_of_const_le_real (c := 1/8 * Qf n 1 X (gs (s^2))) measurableSet_Ioc (by simp) (fun t h => ?_) (IntegrableOn.mono_set I S)))
    (setIntegral_mono_set I (ae_restrict_of_forall_mem measurableSet_Ioc fun t h => Qf_nn (pow_pos h.1 2) ..) S.eventuallyLE)
  --> ⊢ s / 8 * Qf n 1 X (gs (s ^ 2)) = 1 / 8 * Qf n 1 X (gs (s ^ 2)) * volume.real (Set.Ioc s (2 * s))
  · rw [volume_real_Ioc_of_le (by linarith)]; /-> ⊢ s / 8 * Qf n 1 X (gs (s ^ 2)) = 1 / 8 * Qf n 1 X (gs (s ^ 2)) * (2 * s - s) -/ ring
  --> t : ℝ;  h : t ∈ Set.Ioc s (2 * s)  ⊢ 1 / 8 * Qf n 1 X (gs (s ^ 2)) ≤ Qf n 1 X fun x => gs (t ^ 2) x
  have t0 := p.trans h.1
  --> t0 : 0 < t
  refine ((Qf_gs (pow_pos p 2) n 1 X).mul _).le (Qf_gs (pow_pos t0 2) n 1 X) fun k => ?_
  --> k : Space  ⊢ 1 / 8 * (gh (s ^ 2) k * Qf n 1 X ↑(cw k 0)) ≤ gh (t ^ 2) k * Qf n 1 X ↑(cw k 0)
  rw [← mul_assoc]; refine mul_le_mul_of_nonneg_right ?_ (Qf_cw ..)
  --> ⊢ 1 / 8 * gh (s ^ 2) k ≤ gh (t ^ 2) k
  simp only [gh, G3_sq p, G3_sq t0, gs]
  --> ⊢ 1 / 8 * (π * √π / s ^ 3 / (2 * π) ^ 3 * rexp (-(1 / (4 * s ^ 2)) * ‖k‖ ^ 2)) ≤ π * √π / t ^ 3 / (2 * π) ^ 3 * rexp (-(1 / (4 * t ^ 2)) * ‖k‖ ^ 2)
  calc _ = π*√π/(2*s)^3/(2*π)^3*exp (-(1/(4*s^2))*‖k‖^2) := by ring
    _ ≤ _ := by gcongr; /-> ⊢ t ≤ 2 * s -/ exacts [h.2, h.1.le]
def ws (x : Space) := c1 x - vl x
lemma gd_ws : Gd ws := gd1.sub gd_vl
lemma ws_eq {x : Space} (h : x ≠ 0) : (Integrable fun t : ℝ => gs (t^2) x) ∧ c1 x = 2/√π * ∫ t in Set.Ioi 0, gs (t^2) x := by
  have p := norm_pos_iff.2 h
  --> p : 0 < ‖x‖
  simp only [show ∀ t : ℝ, gs (t^2) x = exp (-‖x‖^2*t^2) by simp [gs, mul_comm]]
  --> ⊢ Integrable (fun t => rexp (-‖x‖ ^ 2 * t ^ 2)) volume ∧ c1 x = 2 / √π * ∫ (t : ℝ) in Set.Ioi 0, rexp (-‖x‖ ^ 2 * t ^ 2)
  refine ⟨integrable_exp_neg_mul_sq (by positivity), ?_⟩
  --> ⊢ c1 x = 2 / √π * ∫ (t : ℝ) in Set.Ioi 0, rexp (-‖x‖ ^ 2 * t ^ 2)
  rw [integral_gaussian_Ioi, sqrt_div pi_pos.le, sqrt_sq p.le, c1]; /-> ⊢ 1 / ‖x‖ = 2 / √π * (√π / ‖x‖ / 2) -/ field_simp
lemma ws_sp {x : Space} (h : x ≠ 0) {a b : ℝ} (l : a ≤ b) : ∫ t in Set.Ioi a, gs (t^2) x = (∫ t in Set.Ioc a b, gs (t^2) x) + ∫ t in Set.Ioi b, gs (t^2) x := by
  rw [← setIntegral_union (by simp) measurableSet_Ioi (ws_eq h).1.integrableOn (ws_eq h).1.integrableOn, Set.Ioc_union_Ioi_eq_Ioi l]
lemma ws_i {x : Space} (h : x ≠ 0) : ws x = 2/√π * ∫ t in Set.Ioi 0.01, gs (t^2) x := by rw [ws, vl, (ws_eq h).2, ws_sp h (b := 0.01) (by norm_num)]; /-> ⊢ 2 / √π * ((∫ (t : ℝ) in Set.Ioc 0 1e-2, gs (t ^ 2) x) + …) - 2 / √π * ∫ (t : ℝ) in Set.Ioc 0 1e-2, gs (t ^ 2) x = 2 / √π * ∫ (t : ℝ) in Set.Ioi 1e-2, gs (t ^ 2) x -/ ring
lemma ws_nn (x : Space) (h : x ≠ 0) : 0 ≤ ws x := by rw [ws_i h]; unfold gs; /-> ⊢ 0 ≤ 2 / √π * ∫ (t : ℝ) in Set.Ioi 1e-2, rexp (-t ^ 2 * ‖x‖ ^ 2) -/ positivity
lemma ws_hi : HI ws (10000*π) := by
  have a : ∫ t in Set.Ioi 0.01, ∫ x : Space, gs (t^2) x = π*√π*5000 := by
    rw [setIntegral_congr_fun measurableSet_Ioi (g := fun t => π*√π*t^(-3:ℝ)), integral_const_mul, integral_Ioi_rpow_of_lt] <;> try norm_num
    --> ⊢ Set.EqOn (fun t => ∫ (x : Space), gs (t ^ 2) x) (fun t => π * √π * (t ^ 3)⁻¹) (Set.Ioi (1 / 100))
    intro t (h : _ < t); have p : 0 < t := by linarith
    --> t : ℝ;  h : 1 / 100 < t  ⊢ (fun t => ∫ (x : Space), gs (t ^ 2) x) t = (fun t => π * √π * (t ^ 3)⁻¹) t
    simp [(hi_gs (pow_pos p 2)).2, G3_sq p, div_eq_mul_inv, zpow_ofNat]
  have I : Integrable (uncurry fun (t : ℝ) (x : Space) => gs (t^2) x) ((volume.restrict (Set.Ioi 0.01)).prod volume) :=
    (integrable_prod_iff (by unfold gs; fun_prop)).2 ⟨ae_restrict_of_forall_mem measurableSet_Ioi fun t (h : _ < t) => (hi_gs (s := t^2) (by nlinarith)).1, .of_integral_ne_zero (by simp [abs_of_pos (gs_pos _ _), a]; /-> ⊢ ¬√π = 0 -/ positivity)⟩
  have e : ws =ᵐ[volume] _ := (Measure.ae_ne volume 0).mono fun _ => ws_i
  --> e : ws =ᵐ[volume] fun x => 2 / √π * ∫ (t : ℝ) in Set.Ioi 1e-2, gs (t ^ 2) x
  exact ⟨(I.integral_prod_right.const_mul _).congr e.symm, by rw [integral_congr_ae e, integral_const_mul, ← integral_integral_swap I, a]; field_simp; /-> ⊢ 2 * 5000 = 10000 -/ ring⟩
lemma bg_le {a} (h : HI u a) (p : ∀ x ≠ 0, 0 ≤ u x) (n x) : bg n u x ≤ rho * a :=
  mul_le_mul_of_nonneg_left ((setIntegral_le_integral (h.subl x).1 ((Measure.ae_ne volume x).mono fun y e => p _ (sub_ne_zero.2 e.symm))).trans_eq (h.subl x).2) rho_pos.le
lemma ae_int (L) : ∀ᵐ x ∂volume.restrict (box 0 L), ∀ k, 0 < x k ∧ x k < L := by
  have e k (c : ℝ) : ∀ᵐ x : Space, x k ≠ c := (PiLp.volume_preserving_ofLp _).quasiMeasurePreserving.ae (Measure.ae_eval_ne (fun _ : Fin 3 => volume) k c)
  refine ae_all_iff.2 fun k => ?_
  --> k : Fin 3  ⊢ ∀ᵐ (a : Space) ∂volume.restrict (box 0 L), 0 < a.ofLp k ∧ a.ofLp k < L
  filter_upwards [ae_restrict_mem (box_c 0 L).measurableSet, ae_restrict_of_ae (e k 0), ae_restrict_of_ae (e k L)] with x a b c
  --> x : Space;  a : x ∈ box 0 L;  b : x.ofLp k ≠ 0;  c : x.ofLp k ≠ L  ⊢ 0 < x.ofLp k ∧ x.ofLp k < L
  exact ⟨(a k).1.lt_of_ne' b, (a k).2.lt_of_ne c⟩
lemma ev_big {a : ℝ} (p : 0 < a) (b : ℝ) : ∀ᶠ n : ℕ in atTop, b ≤ n * a := (tendsto_natCast_atTop_atTop.atTop_mul_const p).eventually_ge_atTop b
lemma bb_lim {a} (h : HI u a) (g : Gd u) : Tendsto (fun n : ℕ => bb n u / n^3) atTop (𝓝 (rho*a)) := by
  have e n x : bg n u x = rho * ∫ y, ((x-·) ⁻¹' cube n).indicator u y := by
    rw [bg, ← integral_indicator (cube_m n), ← integral_sub_left_eq_self _ _ x]; /-> ⊢ rho * ∫ (x_1 : Space), (cube n).indicator (fun y => u (x - y)) (x - x_1) ∂volume = … -/ classical simp [Set.indicator_apply]
  have T := tendsto_integral_of_dominated_convergence (μ := volume.restrict (box 0 6.448)) (F := fun n x => bg n u ((n:ℝ)•x)) (f := fun _ => rho*a) (fun _ => ‖rho‖ * ∫ x, ‖u x‖)
    (fun n => ((g.bg n).2.1.comp (by fun_prop)).aestronglyMeasurable) (integrableOn_const (box_c _ _).measure_ne_top) (fun n => .of_forall fun x => by
      --> n : ℕ;  x : Space  ⊢ ‖bg n u (↑n • x)‖ ≤ ‖rho‖ * ∫ (x : Space), ‖u x‖
      rw [e, norm_mul]; gcongr; exact norm_integral_le_of_norm_le h.1.norm (.of_forall fun _ => norm_indicator_le_norm_self _ _)) ((ae_int _).mono fun x k => by
      --> x : Space;  k : ∀ (k : Fin 3), 0 < x.ofLp k ∧ x.ofLp k < 6.448
      --> ⊢ Tendsto (fun n => bg n u (↑n • x)) atTop (𝓝 (rho * a))
      simp only [e, ← h.2]
      --> ⊢ Tendsto (fun n => rho * ∫ (y : Space), ((fun x_1 => ↑n • x - x_1) ⁻¹' cube n).indicator u y) atTop (𝓝 (rho * ∫ (x : Space), u x))
      refine (tendsto_integral_of_dominated_convergence _ (fun n => h.1.1.indicator ((cube_m n).preimage (by fun_prop))) h.1.norm (fun _ => .of_forall fun _ => norm_indicator_le_norm_self _ _) (.of_forall fun y => tendsto_nhds_of_eventually_eq ?_)).const_mul _
      --> y : Space  ⊢ ∀ᶠ (x' : ℕ) in atTop, ((fun x_1 => ↑x' • x - x_1) ⁻¹' cube x').indicator u y = u y
      filter_upwards [eventually_all.2 fun l => (ev_big (k l).1 (y l)).and (ev_big (sub_pos.2 (k l).2) (-y l))] with n b
      --> n : ℕ;  b : ∀ (i : Fin 3), y.ofLp i ≤ ↑n * x.ofLp i ∧ -y.ofLp i ≤ ↑n * (6.448 - x.ofLp i)
      --> ⊢ ((fun x_1 => ↑n • x - x_1) ⁻¹' cube n).indicator u y = u y
      exact Set.indicator_of_mem (by intro l; simp; constructor <;> linarith [b l]) _)
  --> T : Tendsto (fun n => ∫ (a : Space) in box 0 6.448, bg n u (↑n • a)) atTop (𝓝 (∫ (a_1 : Space) in box 0 6.448, rho * a))
  replace T := T.const_mul rho
  --> T : Tendsto (fun x => rho * ∫ (a : Space) in box 0 6.448, bg x u (↑x • a)) atTop (𝓝 (rho * ∫ (a_1 : Space) in box 0 6.448, rho * a))
  rw [setIntegral_const, box_v (by norm_num), smul_eq_mul, ← mul_assoc, show rho*(6.448-0)^3 = 1 by norm_num [rho], one_mul] at T
  --> T : Tendsto (fun x => rho * ∫ (a : Space) in box 0 6.448, bg x u (↑x • a)) atTop (𝓝 (rho * a))
  refine T.congr' ((eventually_gt_atTop 0).mono fun n p => ?_)
  --> n : ℕ;  p : 0 < n
  --> ⊢ rho * ∫ (a : Space) in box 0 6.448, bg n u (↑n • a) = (fun n => bb n u / ↑n ^ 3) n
  dsimp only; rw [bb, cube, mul_comm _ (n:ℝ), box_sc _ (by positivity)]; /-> ⊢ … = rho * (↑n ^ 3 * ∫ (x : Space) in box 0 6.448, bg n u (↑n • x)) / ↑n ^ 3 -/ field_simp
lemma bb_ev {a} (h : HI u a) (g : Gd u) {ε : ℝ} (p : 0 < ε) : ∀ᶠ n : ℕ in atTop, (rho*a-ε)*n^3 ≤ bb n u ∧ bb n u ≤ (rho*a+ε)*n^3 := by
  filter_upwards [bb_lim h g (Icc_mem_nhds (sub_lt_self _ p) (lt_add_of_pos_right _ p)), eventually_gt_atTop 0] with n a b
  --> h : HI u a✝;  n : ℕ;  a : n ∈ (fun n => bb n u / ↑n ^ 3) ⁻¹' Set.Icc (rho * a✝ - ε) (rho * a✝ + ε)
  --> b : 0 < n  ⊢ (rho * a✝ - ε) * ↑n ^ 3 ≤ bb n u ∧ bb n u ≤ (rho * a✝ + ε) * ↑n ^ 3
  exact ⟨(le_div_iff₀ (by positivity)).1 a.1, (div_le_iff₀ (by positivity)).1 a.2⟩
end
end J
end

noncomputable section
namespace J
open MeasureTheory Real Filter Topology Function Finset
open scoped RealInnerProductSpace
set_option autoImplicit false
/-! Consequences of a bounded energy per electron, and the kinetic energy. -/
section
open Numerics (G3 rho)
variable {N up n : ℕ} {ψ : Sm (Conf N)}
def Fl (n) (ψ : Sm (Conf N)) (a c : ℝ) := N + Pair ψ (gs a) - 2*c*Den (fun _ => ψ) (bg n (gs a)) + c^2 * bb n (gs a)
lemma Fl_hi (s : St up ψ) {a} (p : 0 < a) (n c) : HI (fun X => Qf n c X (gs a) * ψ X^2) (Fl n ψ a c) := by simpa [Fl] using (rap_gs p).gd.qf s n c
lemma Fl_nn (s : St up ψ) {a} (p : 0 < a) (n c) : 0 ≤ Fl n ψ a c := (Fl_hi s p n c).nn fun _ => mul_nonneg (Qf_nn p ..) (sq_nonneg _)
lemma base0 {ε : ℝ} (e : 0 < ε) : ∀ᶠ n : ℕ in atTop, ∀ ψ : Sm (Conf (n^3)), St (n^3/2) ψ → ∀ s > 0, s < 0.005 →
    Kin ψ + Pair ψ ws/2 + s/(8*√π) * Fl n ψ (s^2) 1 ≤ EC n ψ + (0.01/√π + 5000*rho*π + ε)*n^3 := by
  filter_upwards [bb_ev ws_hi gd_ws e] with n b ψ st s p q
  --> n : ℕ;  b : (rho * (10000 * π) - ε) * ↑n ^ 3 ≤ bb n ws ∧ bb n ws ≤ (rho * (10000 * π) + ε) * ↑n ^ 3
  --> ψ : Sm (Conf (n ^ 3));  st : St (n ^ 3 / 2) ψ;  s : ℝ;  p : s > 0;  q : s < 5e-3
  have h1 := ((Fl_hi st (pow_pos p 2) n 1).mul (2/√π*(s/8))).le (gd_vl.qf st n 1) fun X => by grw [← Qf_vl p q, ← mul_assoc]
  --> h1 : 2 / √π * (s / 8) * Fl n ψ (s ^ 2) 1 ≤ ↑(n ^ 3) * vl 0 + Pair ψ vl - 2 * 1 * Den (fun x => ψ) (bg n vl) + 1 ^ 2 * bb n vl
  have h2 := (gd_ws.den n st.1).le (st.1.nr.mul _) fun X => mul_le_mul_of_nonneg_right (sum_le_sum fun j _ => bg_le ws_hi ws_nn n (X j)) (sq_nonneg _)
  --> h2 : Den (fun x => ψ) (bg n ws) ≤ (∑ i, rho * (10000 * π)) * nr ψ
  have h3 : Cl n ψ ws = _ := Cl_sub gd1 gd_vl
  --> h3 : Cl n ψ ws = Cl n ψ c1 - Cl n ψ vl
  simp only [vl0, st.3, Fin.sum_const, nsmul_eq_mul, Nat.cast_pow, EC, Cl] at *
  --> h3 : Pair ψ ws / 2 - Den (fun x => ψ) (bg n ws) + bb n ws / 2 = Pair ψ c1 / 2 - Den (fun x => ψ) (bg n c1) + bb n c1 / 2 - (Pair ψ vl / 2 - Den (fun x => ψ) (bg n vl) + bb n vl / 2)
  --> h1 : 2 / √π * (s / 8) * Fl n ψ (s ^ 2) 1 ≤ ↑n ^ 3 * (2 / √π * 1e-2) + Pair ψ vl - 2 * 1 * Den (fun x => ψ) (bg n vl) + 1 ^ 2 * bb n vl
  --> h2 : Den (fun x => ψ) (bg n ws) ≤ ↑n ^ 3 * (rho * (10000 * π)) * 1
  --> ⊢ … ≤ Kin ψ + (Pair ψ c1 / 2 - Den (fun x => ψ) (bg n c1) + bb n c1 / 2) + …
  linear_combination h1/2 + h2 + h3 + b.1/2 + (by positivity : 0 ≤ ε*n^3/2)
lemma c60 : 0.01/√π + 5000*rho*π + 1 ≤ 80 := by
  have : 1 ≤ √π := one_le_sqrt.2 (by linarith [pi_gt_three])
  grw [← this, rho]; /-> ⊢ 1e-2 / 1 + 5000 * (1 / 6.448 ^ 3) * π + 1 ≤ 80 -/ linarith [pi_lt_four]
lemma base {ε : ℝ} (e : 0 < ε) : ∀ᶠ n : ℕ in atTop, ∀ ψ : Sm (Conf (n^3)), St (n^3/2) ψ → Kin ψ + Pair ψ ws/2 ≤ EC n ψ + (0.01/√π + 5000*rho*π + ε)*n^3 :=
  (base0 e).mono fun n h ψ s => le_trans (le_add_of_nonneg_right (mul_nonneg (by positivity) (Fl_nn s (by positivity) ..))) (h ψ s 0.001 (by norm_num) (by norm_num))
def Asy (F : ∀ n : ℕ, Sm (Conf (n^3)) → ℝ) := ∀ ε > 0, ∀ᶠ n in atTop, ∀ ψ, St (n^3/2) ψ → EC n ψ ≤ 0 → 0 ≤ F n ψ + ε*n^3
variable {F G : ∀ n : ℕ, Sm (Conf (n^3)) → ℝ}
lemma Asy.add (h : Asy F) (k : Asy G) : Asy fun n ψ => F n ψ + G n ψ := fun ε e => by
  --> ⊢ ∀ᶠ (n : ℕ) in atTop, ∀ (ψ : Sm (Conf (n ^ 3))), St (n ^ 3 / 2) ψ → EC n ψ ≤ 0 → 0 ≤ (fun n ψ => F n ψ + G n ψ) n ψ + ε * ↑n ^ 3
  filter_upwards [h _ (half_pos e), k _ (half_pos e)] with n a b ψ s l; /-> n : ℕ;  a : ∀ (ψ : Sm (Conf (n ^ 3))), St (n ^ 3 / 2) ψ → EC n ψ ≤ 0 → 0 ≤ F n ψ + ε / 2 * ↑n ^ 3;  b : ∀ (ψ : Sm (Conf (n ^ 3))), St (n ^ 3 / 2) ψ → EC n ψ ≤ 0 → 0 ≤ G n ψ + ε / 2 * ↑n ^ 3;  ψ : Sm (Conf (n ^ 3));  s : St (n ^ 3 / 2) ψ;  l : EC n ψ ≤ 0  ⊢ 0 ≤ F n ψ + G n ψ + ε * ↑n ^ 3 -/ linarith [a ψ s l, b ψ s l]
lemma Asy.mono (h : Asy F) (k : ∀ n ψ, St (n^3/2) ψ → F n ψ ≤ G n ψ) : Asy G := fun ε e => (h ε e).mono fun n h ψ s l => by linarith [h ψ s l, k n ψ s]
lemma Asy.sum (s : Finset ℕ) {F : ℕ → _} (h : ∀ i, Asy (F i)) : Asy fun n ψ => ∑ i ∈ s, F i n ψ :=
  (Finset.sum_induction (s := s) F Asy (fun _ _ => Asy.add) (fun ε e => .of_forall fun _ _ _ _ => by simp; positivity) fun i _ => h i).mono (by simp)
lemma conc {d : ℝ} (d0 : 0 < d) (d1 : d < 1) : ∃ a > 0, ∀ᶠ n : ℕ in atTop, ∀ ψ : Sm (Conf (n^3)), St (n^3/2) ψ → EC n ψ ≤ 0 → (1-2*d)*(rho*G3 a*n^3) ≤ Den (fun _ => ψ) (bg n (gs a)) := by
  have r := rho_pos
  --> r : 0 < rho
  obtain ⟨s, p, q⟩ : ∃ s > 0, d = 1000*s := ⟨d/1000, by linarith, by ring⟩
  have a := pow_pos p 2; have g := G3_pos a
  --> a : 0 < s ^ 2;  g : 0 < G3 (s ^ 2)
  refine ⟨_, a, ?_⟩
  --> ⊢ ∀ᶠ (n : ℕ) in atTop, ∀ (ψ : Sm (Conf (n ^ 3))), St (n ^ 3 / 2) ψ → EC n ψ ≤ 0 → (1 - 2 * d) * (rho * G3 (s ^ 2) * ↑n ^ 3) ≤ Den (fun x => ψ) (bg n (gs (s ^ 2)))
  filter_upwards [base0 one_pos, bb_ev (hi_gs a) (rap_gs a).gd (ε := d*(rho*G3 (s^2))) (by positivity)] with n b c ψ st l
  --> n : ℕ
  --> b : ∀ (ψ : Sm (Conf (n ^ 3))), St (n ^ 3 / 2) ψ → ∀ s > 0, s < 5e-3 → Kin ψ + Pair ψ ws / 2 + s / (8 * √π) * Fl n ψ (s ^ 2) 1 ≤ EC n ψ + (1e-2 / √π + 5000 * rho * π + 1) * ↑n ^ 3
  --> c : ((rho * G3 (s ^ 2) - d * (rho * G3 (s ^ 2))) * ↑n ^ 3 ≤ bb n fun z => gs (s ^ 2) z) ∧ (bb n fun z => gs (s ^ 2) z) ≤ (rho * G3 (s ^ 2) + d * (rho * G3 (s ^ 2))) * ↑n ^ 3
  --> ψ : Sm (Conf (n ^ 3));  st : St (n ^ 3 / 2) ψ;  l : EC n ψ ≤ 0
  have b := b ψ st s p (by linarith); grw [c60] at b
  --> b : Kin ψ + Pair ψ ws / 2 + s / (8 * √π) * Fl n ψ (s ^ 2) 1 ≤ EC n ψ + 80 * ↑n ^ 3
  have : 80 ≤ s/(8*√π)*(d^2*(rho*G3 (s^2))) := by rw [G3_sq p, q, rho]; field_simp; /-> ⊢ 80 * 8 * 6.448 ^ 3 ≤ 1000 ^ 2 * π -/ linarith [pi_gt_three]
  have f : Fl n ψ (s^2) 1 ≤ d^2*(rho*G3 (s^2))*n^3 := le_of_mul_le_mul_left (a := s/(8*√π)) (by grw [this] at b; linarith [st.1.kin, gd_ws.nn st.1 ws_nn]) (by positivity)
  have h := Fl_nn st a n (1-d); unfold Fl at f h
  --> f : ↑(n ^ 3) + Pair ψ (gs (s ^ 2)) - 2 * 1 * Den (fun x => ψ) (bg n (gs (s ^ 2))) + 1 ^ 2 * bb n (gs (s ^ 2)) ≤ d ^ 2 * (rho * G3 (s ^ 2)) * ↑n ^ 3
  --> h : 0 ≤ ↑(n ^ 3) + Pair ψ (gs (s ^ 2)) - 2 * (1 - d) * Den (fun x => ψ) (bg n (gs (s ^ 2))) + (1 - d) ^ 2 * bb n (gs (s ^ 2))
  apply le_of_mul_le_mul_left _ d0
  --> ⊢ d * ((1 - 2 * d) * (rho * G3 (s ^ 2) * ↑n ^ 3)) ≤ d * Den (fun x => ψ) (bg n (gs (s ^ 2)))
  linarith [mul_le_mul_of_nonneg_left c.1 (show 0 ≤ 2*d-d^2 by nlinarith only [d0, d1]), (by positivity : 0 ≤ d^3*(rho*G3 (s^2))*n^3)]
lemma HI.tail {f : Space → ℝ} {a d : ℝ} (h : HI f a) (p : d < a) : ∀ᶠ R : ℝ in atTop, d < ∫ x in Metric.ball 0 R, f x :=
  ((aecover_ball tendsto_id).integral_tendsto_of_countably_generated h.1).eventually_const_lt (h.2 ▸ p)
lemma cutoff {d : ℝ} (d0 : 0 < d) (d1 : d < 1) : ∀ᶠ n : ℕ in atTop, ∃ (θ : Space → ℝ) (V : ℝ), HI θ V ∧ (∀ z, θ z = 0 ∨ θ z = 1) ∧ V ≤ (1/rho+d)*n^3 ∧
    ∀ ψ : Sm (Conf (n^3)), St (n^3/2) ψ → EC n ψ ≤ 0 → |HW*n^3 - ∫ z, θ z * Lc (fun _ => ψ) z| ≤ (3*HW+1)*d*n^3 := by
  obtain ⟨a, p, h⟩ := conc d0 d1; have g := G3_pos p; have r := rho_pos; have w := HW0
  --> a : ℝ;  p : a > 0
  --> h : ∀ᶠ (n : ℕ) in atTop, ∀ (ψ : Sm (Conf (n ^ 3))), St (n ^ 3 / 2) ψ → EC n ψ ≤ 0 → (1 - 2 * d) * (rho * G3 a * ↑n ^ 3) ≤ Den (fun x => ψ) (bg n (gs a))
  --> g : 0 < G3 a;  r : 0 < rho;  w : 0 ≤ HW
  obtain ⟨R, R0, R1, R2⟩ := ((eventually_gt_atTop 0).and ((hiw.tail (sub_lt_self _ d0)).and ((hi_gs p).tail (sub_lt_self _ (mul_pos d0 g))))).exists
  --> R : ℝ;  R0 : 0 < R;  R1 : HW - d < ∫ (x : Space) in Metric.ball 0 R, hw x
  --> R2 : G3 a - d * G3 a < ∫ (x : Space) in Metric.ball 0 R, gs a x
  filter_upwards [h, eventually_gt_atTop 0, (((tendsto_const_div_atTop_nhds_zero_nat (4*R)).const_add 6.448).pow 3).eventually_le_const (u := 1/rho+d) (by simpa [rho])] with n h n0 v
  --> n : ℕ
  --> h : ∀ (ψ : Sm (Conf (n ^ 3))), St (n ^ 3 / 2) ψ → EC n ψ ≤ 0 → (1 - 2 * d) * (rho * G3 a * ↑n ^ 3) ≤ Den (fun x => ψ) (bg n (gs a))
  --> n0 : 0 < n;  v : (6.448 + 4 * R / ↑n) ^ 3 ≤ 1 / rho + d
  let θ := (box (-(2*R)) (6.448*n+2*R)).indicator fun _ => (1:ℝ)
  have m := (box_c (-(2*R)) (6.448*n+2*R)).measurableSet
  --> m : MeasurableSet (box (-(2 * R)) (6.448 * ↑n + 2 * R))
  have I : HI θ _ := ⟨(integrableOn_const (box_c _ _).measure_ne_top).integrable_indicator m, integral_indicator_one m⟩
  --> I : HI θ (volume.real (box (-(2 * R)) (6.448 * ↑n + 2 * R)))
  have z01 z : θ z = 0 ∨ θ z = 1 := Set.indicator_eq_zero_or_self ..
  have t1 z : ‖θ z‖ ≤ 1 := by rcases z01 z with e | e <;> simp [e]
  refine ⟨θ, _, I, z01, by grw [← v, box_v (by linarith [n.cast_nonneg (α := ℝ)])]; field_simp; linarith, fun ψ s l => ?_⟩
  --> ψ : Sm (Conf (n ^ 3));  s : St (n ^ 3 / 2) ψ;  l : EC n ψ ≤ 0
  have J : HI (fun X => (∑ j, ∫ z, θ z * hw (X j-z)) * ψ X^2) (∫ z, θ z * Lc (fun _ => ψ) z) := by
    have A j := hi ((fub0 (K := fun z (X : Conf _) => hw (X j-z)) (w := fun X => ψ X^2) (by fun_prop) (by fun_prop) s.1.sq (· j) hiw.1 fun z X => (abs_of_pos (hw_pos (X j-z))).le).bdd_mul (f := fun q => θ q.1) I.1.1.comp_fst (.of_forall fun q => t1 q.1))
    --> A : ∀ (j : Fin (n ^ 3)), HI (fun x => θ x.1 * (hw (x.2 j - x.1) * ↑ψ x.2 ^ 2)) (∫ (x : Space × Conf (n ^ 3)), θ x.1 * (hw (x.2 j - x.1) * ↑ψ x.2 ^ 2))
    exact (HI.sum univ fun j _ => (A j).snd).cg (fun X => by simp only [← mul_assoc, integral_mul_const, sum_mul])
      ((HI.sum univ fun j _ => (A j).fst).2.symm.trans (icg fun z => by simp only [integral_const_mul, Lc, Den, mul_sum, fun j => (s.1.ex fun X => hw (X j-z)).2]))
  --> J : HI (fun X => (∑ j, ∫ (z : Space), θ z * hw (X j - z)) * ↑ψ X ^ 2) (∫ (z : Space), θ z * Lc (fun x => ψ) z)
  have K x : Integrable fun z => θ z * hw (x-z) := (hiw.subl x).1.bdd_mul I.1.1 (.of_forall t1)
  have K0 z (y : Space) : 0 ≤ θ z * hw y ∧ θ z * hw y ≤ hw y := by rcases z01 z with e | e <;> simp [e, (hw_pos y).le]
  have up := J.le (s.1.nr.mul _) fun X => mul_le_mul_of_nonneg_right (sum_le_sum fun j _ => (hi (K (X j))).le (hiw.subl (X j)) fun _ => (K0 ..).2) (sq_nonneg _)
  --> up : ∫ (z : Space), θ z * Lc (fun x => ψ) z ≤ (∑ i, HW) * nr ψ
  have P x : HW/(rho*G3 a) * bg n (gs a) x - (HW+1)*d ≤ ∫ z, θ z * hw (x-z) := by
    by_cases! e : ∃ y ∈ cube n, ‖x-y‖ < R
    --> e : ∃ y ∈ cube n, ‖x - y‖ < R
    · obtain ⟨y, y1, y2⟩ := e
      --> y : Space;  y1 : y ∈ cube n;  y2 : ‖x - y‖ < R
      have L := (hi (K x)).subl x
      --> L : HI (fun z => θ (x - z) * hw (x - (x - z))) (∫ (x_1 : Space), θ x_1 * hw (x - x_1))
      grw [bg_le (hi_gs p) fun _ _ => (gs_pos ..).le, ← L.2, ← setIntegral_le_integral (s := Metric.ball 0 R) L.1 (.of_forall fun _ => (K0 ..).1), setIntegral_congr_fun (g := hw) measurableSet_ball, ← R1.le]
      --> ⊢ HW / (rho * G3 a) * (rho * G3 a) - (HW + 1) * d ≤ HW - d
      · field_simp; /-> ⊢ HW - (HW + 1) * d ≤ HW - d -/ nlinarith only [w, d0]
      --> ⊢ Set.EqOn (fun x_1 => θ (x - x_1) * hw (x - (x - x_1))) hw (Metric.ball 0 R)
      intro z e; have : θ (x-z) = 1 := Set.indicator_of_mem (by
        --> z : Space;  e : z ∈ Metric.ball 0 R  ⊢ x - z ∈ box (-(2 * R)) (6.448 * ↑n + 2 * R)
        intro k; have a : |x k-y k| < R := (PiLp.norm_apply_le _ k).trans_lt y2; rw [abs_lt] at a; have b := abs_lt.1 ((PiLp.norm_apply_le _ k).trans_lt (mem_ball_zero_iff.1 e))
        --> k : Fin 3;  a : -R < x.ofLp k - y.ofLp k ∧ x.ofLp k - y.ofLp k < R;  b : -R < z.ofLp k ∧ z.ofLp k < R
        --> ⊢ (x - z).ofLp k ∈ Set.Icc (-(2 * R)) (6.448 * ↑n + 2 * R)
        rw [WithLp.ofLp_sub, Pi.sub_apply]; constructor <;> linarith [(y1 k).1, (y1 k).2, a.1, a.2, b.1, b.2]) _
      --> z : Space;  e : z ∈ Metric.ball 0 R  ⊢ (fun x_1 => θ (x - x_1) * hw (x - (x - x_1))) z = hw z
      simp [this]
    --> e : ∀ y ∈ cube n, R ≤ ‖x - y‖
    have L : HI ((Metric.ball (0:Space) R).indicator (gs a)) _ := ⟨(hi_gs p).1.indicator measurableSet_ball, integral_indicator measurableSet_ball⟩
    --> L : HI ((Metric.ball 0 R).indicator (gs a)) (∫ (x : Space) in Metric.ball 0 R, gs a x)
    have := bg_le ((hi_gs p).sub L) (fun x _ => sub_nonneg.2 (Set.indicator_le_self' (fun _ _ => (gs_pos ..).le) x)) n x
    --> this : bg n (fun x => gs a x - (Metric.ball 0 R).indicator (gs a) x) x ≤ rho * (G3 a - ∫ (x : Space) in Metric.ball 0 R, gs a x)
    rw [bg, setIntegral_congr_fun (g := fun y => gs a (x-y)) (cube_m n) fun y m => by simp [e y m]] at this
    --> this : rho * ∫ (x_1 : Space) in cube n, gs a (x - x_1) ∂volume ≤ …
    grw [bg, this, ← R2.le, ← (hi (K x)).nn fun _ => (K0 ..).1]; field_simp; /-> ⊢ HW * (1 - (1 - d)) - d * (HW + 1) ≤ 0 -/ linarith
  have lo := (((rap_gs p).gd.den n s.1).mul (HW/(rho*G3 a))).sub (s.1.nr.mul (n^3*((HW+1)*d))) |>.le J fun X => by
    --> X : Conf (n ^ 3)
    --> ⊢ HW / (rho * G3 a) * ((∑ j, bg n (gs a) (X j)) * ↑ψ X ^ 2) - ↑n ^ 3 * ((HW + 1) * d) * ↑ψ X ^ 2 ≤ (∑ j, ∫ (z : Space), θ z * hw (X j - z)) * ↑ψ X ^ 2
    grw [← sum_le_sum fun j _ => P (X j)]; simp [← mul_sum]; /-> ⊢ … ≤ (HW / (rho * G3 a) * ∑ j, bg n (gs a) (X j) - ↑n ^ 3 * ((HW + 1) * d)) * ↑ψ X ^ 2 + ↑n ^ 3 * ((HW + 1) * d) * ↑ψ X ^ 2 -/ linarith
  --> lo : HW / (rho * G3 a) * Den (fun x => ψ) (bg n (gs a)) - ↑n ^ 3 * ((HW + 1) * d) * nr ψ ≤ ∫ (z : Space), θ z * Lc (fun x => ψ) z
  grw [← h ψ s l, s.3, show HW/(rho*G3 a)*((1-2*d)*(rho*G3 a*n^3)) = HW*(1-2*d)*n^3 by field_simp] at lo
  --> lo : HW * (1 - 2 * d) * ↑n ^ 3 - ↑n ^ 3 * ((HW + 1) * d) * 1 ≤ ∫ (z : Space), θ z * Lc (fun x => ψ) z
  simp [s.3] at up; /-> up : ∫ (z : Space), θ z * Lc (fun x => ψ) z ≤ ↑n ^ 3 * HW -/ rw [abs_of_nonneg] <;> linarith
lemma T2a {α β U1 U2 U3 b c} (hα : Sch α) (hβ : Sch β) (h1 : Cv b b U1) (h2 : Cv c b U2) (h3 : Cv c c U3) {t : ℝ} (ht : t = 0 ∨ t = 1) :
    Asy fun n ψ => t * XT ψ α β b c + (2 * (Dg ψ U1 U2 U3 + 2 * ((n^3:ℕ) * ∫ q : SS, β q.1 * b q)) + 2 * (∫ w, β w * β w) * ((n^3:ℕ)/rho)) := fun ε e => by
  --> ⊢ ∀ᶠ (n : ℕ) in atTop, ∀ (ψ : Sm (Conf (n ^ 3))), St (n ^ 3 / 2) ψ → EC n ψ ≤ 0 → 0 ≤ (fun n ψ => t * XT ψ α β b c + (2 * (Dg ψ U1 U2 U3 + 2 * (↑(n ^ 3) * ∫ (q : SS), ↑β q.1 * ↑b q)) + (2 * ∫ (w : Space), ↑β w * ↑β w) * (↑(n ^ 3) / rho))) n ψ + ε * ↑n ^ 3
  obtain ⟨p, p0, p1⟩ := exists_pos_mul_lt (half_pos e) (160*HW)
  --> p : ℝ;  p0 : 0 < p;  p1 : 160 * HW * p < ε / 2
  obtain ⟨C, h⟩ := T2 hα hβ h1 h2 h3 ht p0
  --> C : ℝ
  --> h : ∀ {N up : ℕ} {ψ : Sm (Conf N)}, St up ψ → ∀ {θ : Space → ℝ} {V : ℝ}, HI θ V → (∀ (z : Space), θ z = 0 ∨ θ z = 1) → 0 ≤ t * XT ψ α β b c + 2 * (Dg ψ U1 U2 U3 + 2 * (↑N * ∫ (q : SS), ↑β q.1 * ↑b q)) + (2 * ∫ (w : Space), ↑β w * ↑β w) * V + C * (HW * ↑N - ∫ (z : Space), θ z * Lc (fun x => ψ) z) + p * (2 * HW * Kin ψ)
  have B : 0 ≤ ∫ w, β w * β w := integral_nonneg fun _ => mul_self_nonneg _
  generalize ∫ w, β w * β w = I at *
  --> I : ℝ
  --> h : ∀ {N up : ℕ} {ψ : Sm (Conf N)}, St up ψ → ∀ {θ : Space → ℝ} {V : ℝ}, HI θ V → (∀ (z : Space), θ z = 0 ∨ θ z = 1) → 0 ≤ … + 2 * I * V + … + p * (2 * HW * Kin ψ)
  --> B : 0 ≤ I
  --> ⊢ ∀ᶠ (n : ℕ) in atTop, ∀ (ψ : Sm (Conf (n ^ 3))), St (n ^ 3 / 2) ψ → EC n ψ ≤ 0 → 0 ≤ (fun n ψ => t * XT ψ α β b c + (… + 2 * I * (↑(n ^ 3) / rho))) n ψ + ε * ↑n ^ 3
  have w := HW0
  --> w : 0 ≤ HW
  obtain ⟨d, d0, d1⟩ := exists_pos_mul_lt (half_pos e) (2*I+|C| * (3*HW+1)+ε)
  --> d : ℝ;  d0 : 0 < d;  d1 : (2 * I + |C| * (3 * HW + 1) + ε) * d < ε / 2
  have : 0 ≤ (2*I+|C| * (3*HW+1))*d := by positivity
  filter_upwards [cutoff d0 (by nlinarith), base one_pos] with n ⟨θ, V, a, z, v, k⟩ b ψ s l
  --> h1 : Cv b✝ b✝ U1;  h2 : Cv c b✝ U2
  --> h : ∀ {N up : ℕ} {ψ : Sm (Conf N)}, St up ψ → ∀ {θ : Space → ℝ} {V : ℝ}, HI θ V → (∀ (z : Space), θ z = 0 ∨ θ z = 1) → 0 ≤ t * XT ψ α β b✝ c + 2 * (Dg ψ U1 U2 U3 + 2 * (↑N * ∫ (q : SS), ↑β q.1 * ↑b✝ q)) + 2 * I * V + … + p * (2 * HW * Kin ψ)
  --> n : ℕ;  θ : Space → ℝ;  V : ℝ;  a : HI θ V;  z : ∀ (z : Space), θ z = 0 ∨ θ z = 1
  --> v : V ≤ (1 / rho + d) * ↑n ^ 3
  --> k : ∀ (ψ : Sm (Conf (n ^ 3))), St (n ^ 3 / 2) ψ → EC n ψ ≤ 0 → |HW * ↑n ^ 3 - ∫ (z : Space), θ z * Lc (fun x => ψ) z| ≤ (3 * HW + 1) * d * ↑n ^ 3
  --> b : ∀ (ψ : Sm (Conf (n ^ 3))), St (n ^ 3 / 2) ψ → Kin ψ + Pair ψ ws / 2 ≤ EC n ψ + (1e-2 / √π + 5000 * rho * π + 1) * ↑n ^ 3
  --> ψ : Sm (Conf (n ^ 3));  s : St (n ^ 3 / 2) ψ;  l : EC n ψ ≤ 0
  --> ⊢ 0 ≤ t * XT ψ α β b✝ c + (2 * (Dg ψ U1 U2 U3 + 2 * (↑(n ^ 3) * ∫ (q : SS), ↑β q.1 * ↑b✝ q)) + 2 * I * (↑(n ^ 3) / rho)) + ε * ↑n ^ 3
  have h := h s a z; have b := b ψ s; grw [c60] at b
  --> h1 : Cv b✝¹ b✝¹ U1;  h2 : Cv c b✝¹ U2
  --> h✝ : ∀ {N up : ℕ} {ψ : Sm (Conf N)}, St up ψ → ∀ {θ : Space → ℝ} {V : ℝ}, HI θ V → (∀ (z : Space), θ z = 0 ∨ θ z = 1) → 0 ≤ t * XT ψ α β b✝¹ c + 2 * (Dg ψ U1 U2 U3 + 2 * (↑N * ∫ (q : SS), ↑β q.1 * ↑b✝¹ q)) + 2 * I * V + C * (HW * ↑N - ∫ (z : Space), θ z * Lc (fun x => ψ) z) + p * (2 * HW * Kin ψ)
  --> h : 0 ≤ t * XT ψ α β b✝¹ c + 2 * (Dg ψ U1 U2 U3 + 2 * (↑(n ^ 3) * ∫ (q : SS), ↑β q.1 * ↑b✝¹ q)) + 2 * I * V + C * (HW * ↑(n ^ 3) - …) + p * (2 * HW * Kin ψ)
  --> b : Kin ψ + Pair ψ ws / 2 ≤ EC n ψ + 80 * ↑n ^ 3
  --> ⊢ 0 ≤ t * XT ψ α β b✝¹ c + (2 * (Dg ψ U1 U2 U3 + 2 * (↑(n ^ 3) * ∫ (q : SS), ↑β q.1 * ↑b✝¹ q)) + 2 * I * (↑(n ^ 3) / rho)) + ε * ↑n ^ 3
  have T : Kin ψ ≤ 80*n^3 := by linarith [gd_ws.nn s.1 ws_nn]
  push_cast at h ⊢
  --> h : 0 ≤ t * XT ψ α β b✝¹ c + 2 * (Dg ψ U1 U2 U3 + 2 * (↑n ^ 3 * ∫ (q : SS), ↑β q.1 * ↑b✝¹ q)) + 2 * I * V + C * (HW * ↑n ^ 3 - …) + p * (2 * HW * Kin ψ)
  --> ⊢ 0 ≤ t * XT ψ α β b✝¹ c + (2 * (Dg ψ U1 U2 U3 + 2 * (↑n ^ 3 * ∫ (q : SS), ↑β q.1 * ↑b✝¹ q)) + 2 * I * (↑n ^ 3 / rho)) + ε * ↑n ^ 3
  grw [le_abs_self (C*_), abs_mul, k ψ s l, v, T] at h
  --> h : 0 ≤ … + 2 * I * ((1 / rho + d) * ↑n ^ 3) + |C| * ((3 * HW + 1) * d * ↑n ^ 3) + p * (2 * HW * (80 * ↑n ^ 3))
  linear_combination h + (n:ℝ)^3 * p1.le + (n:ℝ)^3 * d1.le + (by positivity : 0 ≤ ε*d*n^3)

section
open scoped FourierTransform
variable {φ : Sm Space}
def nk (φ : Sm Space) (k : Space) := In (cw k 0 * φ)^2 + In (sn k 0 * φ)^2
lemma nk_hi (s : CS φ) : HI (nk φ) ((2*π)^3 * In (φ*φ)) := by
  let f : SchwartzMap Space ℂ := (HasCompactSupport.comp_left s Complex.ofReal_zero).toSchwartzMap (Complex.ofRealCLM.contDiff.comp φ.cd)
  have fx x : f x = φ x := rfl
  have e k : nk φ k = ‖𝓕 f ((2*π)⁻¹•k)‖^2 := by
    have : 𝓕 f ((2*π)⁻¹•k) = In (cw k 0*φ) - In (sn k 0*φ) * Complex.I := by
      rw [SchwartzMap.fourier_coe, Real.fourier_eq', ← s.ml.hi.2, ← s.ml.hi.2, ← integral_complex_ofReal, ← integral_complex_ofReal, ← integral_mul_const, ← integral_sub]
      rotate_left; exact s.ml.hi.1.ofReal; /-> ⊢ Integrable (fun a => ↑(↑(sn k 0 * φ) a) * Complex.I) volume -/ exact s.ml.hi.1.ofReal.mul_const _
      --> ⊢ ∫ (v : Space), Complex.exp (↑(-2 * π * ⟪v, (2 * π)⁻¹ • k⟫) * Complex.I) • f v = ∫ (a : Space), ↑(↑(cw k 0 * φ) a) - ↑(↑(sn k 0 * φ) a) * Complex.I
      congr 1; ext x
      --> x : Space
      --> ⊢ Complex.exp (↑(-2 * π * ⟪x, (2 * π)⁻¹ • k⟫) * Complex.I) • f x = ↑(↑(cw k 0 * φ) x) - ↑(↑(sn k 0 * φ) x) * Complex.I
      rw [show -2*π*⟪x,(2*π)⁻¹•k⟫ = -⟪k,x⟫ by rw [inner_smul_right, real_inner_comm]; field_simp, Complex.exp_mul_I]; simp [fx, cw_ap, sn_ap]; /-> ⊢ (Complex.cos ↑⟪k, x⟫ + -(Complex.sin ↑⟪k, x⟫ * Complex.I)) * ↑(↑φ x) = Complex.cos ↑⟪k, x⟫ * ↑(↑φ x) - Complex.sin ↑⟪k, x⟫ * ↑(↑φ x) * Complex.I -/ ring
    rw [this, Complex.sq_norm]; /-> ⊢ nk φ k = Complex.normSq (↑(In (cw k 0 * φ)) - ↑(In (sn k 0 * φ)) * Complex.I) -/ simp [Complex.normSq, nk, sq]
  rw [funext e]
  --> ⊢ HI (fun x => ‖(𝓕 f) ((2 * π)⁻¹ • x)‖ ^ 2) ((2 * π) ^ 3 * In (φ * φ))
  refine ⟨((𝓕 f).memLp 2 volume).norm.integrable_sq.comp_smul (by positivity), ?_⟩
  --> ⊢ ∫ (x : Space), ‖(𝓕 f) ((2 * π)⁻¹ • x)‖ ^ 2 = (2 * π) ^ 3 * In (φ * φ)
  rw [Measure.integral_comp_inv_smul_of_nonneg volume (fun k => ‖𝓕 f k‖^2) (by positivity), f.integral_norm_sq_fourier, ← s.ml.hi.2]; /-> ⊢ (2 * π) ^ Module.finrank ℝ Space • ∫ (x : Space), ‖f x‖ ^ 2 = (2 * π) ^ 3 * ∫ (x : Space), ↑(φ * φ) x -/ simp [fx, sq]
lemma nk_dd (s : CS φ) (a k) : nk (dd (ee a) φ) k = k a^2 * nk φ k := by
  have e g : In (g * dd (ee a) φ) = -In (dd (ee a) g * φ) := by have := (s.ml (g := g)).ibp (ee a); simp at this; /-> this : In ((dd (ee a)) g * φ) + In (g * (dd (ee a)) φ) = 0 -/ linarith
  simp [nk, e]; /-> ⊢ (k.ofLp a * In (sn k 0 * φ)) ^ 2 + (k.ofLp a * In (cw k 0 * φ)) ^ 2 = k.ofLp a ^ 2 * (In (cw k 0 * φ) ^ 2 + In (sn k 0 * φ) ^ 2) -/ ring
end
lemma kin_ge (s : St up ψ) {w h : Space → ℝ} (cw' : Continuous w) (ch : Continuous h) (e : ∀ x, HI (fun k => w k * cw k 0 x) (h x)) {t m : ℝ} (l : ∀ k, (2*π)^3 * w k + m ≤ t/2*‖k‖^2) :
    UnoT ψ h + m*N ≤ t * Kin ψ := by
  have A i := ((((HI.sum univ fun a _ => (s.1.d (v := eb (i,a))).nr).mul (t/2)).sub (s.1.nr.mul m)).sub (s.1.wx s.1 i fun p => h (p.2 i-p.1)).snd).slice i fun X => by
    --> i : Fin N;  X : Fin N → Space
    --> ⊢ 0 ≤ ∫ (x : Space), t / 2 * ∑ i_1, ↑((dd (eb (i, i_1))) ψ) (update X i x) ^ 2 - m * ↑ψ (update X i x) ^ 2 - ∫ (x_1 : Space), h ((x_1, update X i x).2 i - (x_1, update X i x).1) * (↑ψ (x_1, update X i x).2 * ↑ψ (update (x_1, update X i x).2 i (x_1, update X i x).1))
    let φ := pb (.single ℝ (fun _ => Space) i) (-update X i 0) ψ
    have u x : Pi.single i x + update X i 0 = update X i x := by funext j; /-> j : Fin N  ⊢ (Pi.single i x + update X i 0) j = update X i x j -/ by_cases e : j = i <;> simp [e]
    have e0 x : ψ (update X i x) = φ x := by simp [φ, u]
    have e1 a x : dd (eb (i,a)) ψ (update X i x) = dd (ee a) φ x := by simp [φ, u]
    have c : CS φ := by simpa only [e0] using! s.1.sl i X
    simp only [update_self, update_idem, e0, e1]; clear_value φ
    --> ⊢ 0 ≤ ∫ (x : Space), t / 2 * ∑ x_1, ↑((dd (ee x_1)) φ) x ^ 2 - m * ↑φ x ^ 2 - ∫ (x_1 : Space), h (x - x_1) * (↑φ x * ↑φ x_1)
    have I : Integrable w := by simpa [cw_ap] using (e 0).1
    have B := fub (K := fun k (q : SS) => w k * cw k 0 (q.1-q.2)) (by simp only [cw_ap]; fun_prop) (by fun_prop) (cs_prod c c) (fun _ => 0) I.abs.comp_neg
      (fun k q => by grw [abs_mul, cw_ap, abs_cos_le_one]; simp) fun q => (e _).2
    --> B : HI (fun z => II fun p => w z * ↑(cw z 0) (p.1 - p.2) * (↑φ p.1 * ↑φ p.2)) (II fun p => h (p.1 - p.2) * (↑φ p.1 * ↑φ p.2))
    have C : Integrable fun q : SS => h (q.1-q.2) * (φ q.1 * φ q.2) := Continuous.integrable_of_hasCompactSupport (by fun_prop) (cs_prod c c).mul_left
    have D {φ : Sm Space} (c : CS φ) : HI (fun x => φ x^2) (In (φ*φ)) := c.ml.hi.cg (by simp [sq]) rfl
    refine le_of_le_of_eq ?_ ((((HI.sum univ fun a _ => D (c.d (v := ee a))).mul (t/2)).sub ((D c).mul m)).sub (hI C).fst).2.symm
    --> ⊢ 0 ≤ t / 2 * ∑ i, In ((dd (ee i)) φ * (dd (ee i)) φ) - m * In (φ * φ) - II fun q => h (q.1 - q.2) * (↑φ q.1 * ↑φ q.2)
    have := (B.mul ((2*π)^3)).le (((HI.sum univ fun a _ => nk_hi (c.d (v := ee a))).mul (t/2)).sub ((nk_hi c).mul m)) fun k => by
      --> k : Space
      --> ⊢ ((2 * π) ^ 3 * II fun p => w k * ↑(cw k 0) (p.1 - p.2) * (↑φ p.1 * ↑φ p.2)) ≤ t / 2 * ∑ i, nk ((dd (ee i)) φ) k - m * nk φ k
      have P g := (c.ml (g := g)).hi.prod (c.ml (g := g)).hi
      --> P : ∀ (g : Sm Space), HI (fun p => ↑(g * φ) p.1 * ↑(g * φ) p.2) (In (g * φ) * In (g * φ))
      rw [((((P (cw k 0)).add (P (sn k 0))).mul (w k)).cg (fun q => by simp only [cw_sub, mul_ap]; ring) rfl).ii]
      --> ⊢ (2 * π) ^ 3 * (w k * (In (cw k 0 * φ) * In (cw k 0 * φ) + In (sn k 0 * φ) * In (sn k 0 * φ))) ≤ …
      simp only [nk_dd c, Fin.sum_univ_three]; have l := l k; rw [n3] at l; rw [nk]
      --> l : (2 * π) ^ 3 * w k + m ≤ t / 2 * (k.ofLp 0 ^ 2 + k.ofLp 1 ^ 2 + k.ofLp 2 ^ 2)
      --> ⊢ … ≤ t / 2 * (k.ofLp 0 ^ 2 * (In (cw k 0 * φ) ^ 2 + In (sn k 0 * φ) ^ 2) + k.ofLp 1 ^ 2 * (In (cw k 0 * φ) ^ 2 + In (sn k 0 * φ) ^ 2) + k.ofLp 2 ^ 2 * (In (cw k 0 * φ) ^ 2 + In (sn k 0 * φ) ^ 2)) - m * (In (cw k 0 * φ) ^ 2 + In (sn k 0 * φ) ^ 2)
      linear_combination (In (cw k 0 * φ)^2 + In (sn k 0 * φ)^2) * l
    --> this : ((2 * π) ^ 3 * II fun p => h (p.1 - p.2) * (↑φ p.1 * ↑φ p.2)) ≤ t / 2 * ∑ i, (2 * π) ^ 3 * In ((dd (ee i)) φ * (dd (ee i)) φ) - m * ((2 * π) ^ 3 * In (φ * φ))
    rw [← mul_sum] at this
    --> this : … ≤ t / 2 * ((2 * π) ^ 3 * ∑ i, In ((dd (ee i)) φ * (dd (ee i)) φ)) - m * ((2 * π) ^ 3 * In (φ * φ))
    exact nonneg_of_mul_nonneg_right (a := (2*π)^3) (by linarith) (by positivity)
  --> A : ∀ (i : Fin N), 0 ≤ t / 2 * ∑ i_1, nr ((dd (eb (i, i_1))) ψ) - m * nr ψ - Wx i ψ ψ fun p => h (p.2 i - p.1)
  have := sum_nonneg (s := univ) fun i _ => A i
  --> this : 0 ≤ ∑ i, (t / 2 * ∑ i_1, nr ((dd (eb (i, i_1))) ψ) - m * nr ψ - Wx i ψ ψ fun p => h (p.2 i - p.1))
  simp [← mul_sum, s.3] at this
  --> this : (∑ x, Wx x ψ ψ fun p => h (p.2 x - p.1)) ≤ t / 2 * ∑ i, ∑ i_1, nr ((dd (eb (i, i_1))) ψ) - ↑N * m
  rw [Kin_eq, Fintype.sum_prod_type, UnoT, Uno]; /-> ⊢ (∑ i, Wx i ψ ψ fun p => h (p.2 i - p.1)) + m * ↑N ≤ t * ((∑ x, ∑ y, nr ((dd (eb (x, y))) ψ)) / 2) -/ linarith
end
end J
end

noncomputable section
namespace J
open MeasureTheory Real Filter Topology Function Finset
open scoped RealInnerProductSpace
set_option autoImplicit false
/-! The interference function. -/
section
lemma ftc0 {f g : ℝ → ℝ} {a b} (d : ∀ x, HasDerivAt f (g x) x) (c : Continuous g := by fun_prop) : ∫ x in a..b, g x = f b - f a :=
  intervalIntegral.integral_eq_sub_of_hasDerivAt (fun x _ => d x) (c.intervalIntegrable _ _)
lemma iswap (f : ℝ → ℝ → ℝ) (c : Continuous (uncurry f)) (a b u v) : ∫ x in a..b, ∫ y in u..v, f x y = ∫ y in u..v, ∫ x in a..b, f x y := by
  simp only [intervalIntegral.intervalIntegral_eq_integral_uIoc, integral_smul]; rw [smul_comm, integral_integral_swap]
  --> ⊢ Integrable (uncurry f) ((volume.restrict (Set.uIoc a b)).prod (volume.restrict (Set.uIoc u v)))
  rw [Measure.prod_restrict]; /-> ⊢ Integrable (uncurry f) ((volume.prod volume).restrict (Set.uIoc a b ×ˢ Set.uIoc u v)) -/ exact (c.continuousOn.integrableOn_compact (isCompact_uIcc.prod isCompact_uIcc)).mono_set (Set.prod_mono Set.uIoc_subset_uIcc Set.uIoc_subset_uIcc)
lemma tilt (R a : ℝ) : ∫ p in 0..π, ∫ t in 0..2*π, sin p * cos (R*(sin a*sin p*cos t+cos a*cos p)) = ∫ p in 0..π, 2*π*(sin p * cos (R*cos p)) := by
  let u (a p t : ℝ) := R*(sin a*sin p*cos t+cos a*cos p)
  let A a p t := -(cos p*cos t*cos (u a p t)) + sin p*cos t*sin (u a p t)*(R*(sin a*cos p*cos t-cos a*sin p))
  let B a p t := cos p*cos t*cos (u a p t) + cos p*sin t*sin (u a p t)*(R*(sin a*sin p*sin t))
  have h1 p t : sin p * cos (u a p t) = sin p * cos (R*cos p) + ∫ b in 0..a, A b p t + B b p t := by
    rw [ftc0 fun b => (((((hasDerivAt_sin b).mul_const (sin p)).mul_const (cos t)).fun_add ((hasDerivAt_cos b).mul_const (cos p))).const_mul R |>.cos.const_mul (sin p)).congr_deriv ?_]; /-> ⊢ sin p * cos (u a p t) = sin p * cos (R * cos p) + (sin p * cos (R * (sin a * sin p * cos t + cos a * cos p)) - sin p * cos (R * (sin 0 * sin p * cos t + cos 0 * cos p))) -/ simp [u]
    --> b : ℝ
    --> ⊢ sin p * (-sin (R * (sin b * sin p * cos t + cos b * cos p)) * (R * (cos b * sin p * cos t + -sin b * cos p))) = A b p t + B b p t
    unfold A B u; /-> ⊢ … = -(cos p * cos t * cos (R * (sin b * sin p * cos t + cos b * cos p))) + sin p * cos t * sin (R * (sin b * sin p * cos t + cos b * cos p)) * (R * (sin b * cos p * cos t - cos b * sin p)) + (cos p * cos t * cos (R * (sin b * sin p * cos t + cos b * cos p)) + cos p * sin t * sin (R * (sin b * sin p * cos t + cos b * cos p)) * (R * (sin b * sin p * sin t))) -/ linear_combination -cos p*sin (R*(sin b*sin p*cos t+cos b*cos p))*R*sin b*sin p * sin_sq_add_cos_sq t
  have h2 a t : ∫ p in 0..π, A a p t = 0 := by
    rw [ftc0 fun p => (((hasDerivAt_sin p).mul_const (-cos t)).fun_mul (((((hasDerivAt_sin p).const_mul (sin a)).mul_const (cos t)).fun_add ((hasDerivAt_cos p).const_mul (cos a))).const_mul R).cos).congr_deriv (by unfold A u; ring)]; /-> ⊢ sin π * -cos t * cos (R * (sin a * sin π * cos t + cos a * cos π)) - sin 0 * -cos t * cos (R * (sin a * sin 0 * cos t + cos a * cos 0)) = 0 -/ simp
  have h3 a p : ∫ t in 0..2*π, A a p t + B a p t = ∫ t in 0..2*π, A a p t := by
    rw [intervalIntegral.integral_add (Continuous.intervalIntegrable (by fun_prop) ..) (Continuous.intervalIntegrable (by fun_prop) ..), add_eq_left,
      ftc0 fun t => (((hasDerivAt_sin t).const_mul (cos p)).fun_mul ((((hasDerivAt_cos t).const_mul (sin a*sin p)).add_const (cos a*cos p)).const_mul R).cos).congr_deriv (by unfold B u; ring)]; /-> ⊢ cos p * sin (2 * π) * cos (R * (sin a * sin p * cos (2 * π) + cos a * cos p)) - cos p * sin 0 * cos (R * (sin a * sin p * cos 0 + cos a * cos p)) = 0 -/ simp
  have h4 p : ∫ t in 0..2*π, sin p * cos (u a p t) = 2*π*(sin p * cos (R*cos p)) + ∫ b in 0..a, ∫ t in 0..2*π, A b p t := by
    simp only [h1]; rw [intervalIntegral.integral_add (by simp) (Continuous.intervalIntegrable (by fun_prop) ..), iswap _ (by fun_prop)]; simp only [h3]; simp; /-> ⊢ sin p * (2 * π * cos (R * cos p)) = 2 * π * (sin p * cos (R * cos p)) -/ ring
  unfold u at h4; simp only [h4]
  --> h4 : ∀ (p : ℝ), ∫ (t : ℝ) in 0..2 * π, sin p * cos (R * (sin a * sin p * cos t + cos a * cos p)) = …
  --> ⊢ ∫ (p : ℝ) in 0..π, 2 * π * (sin p * cos (R * cos p)) + ∫ (b : ℝ) in 0..a, ∫ (t : ℝ) in 0..2 * π, A b p t = …
  rw [intervalIntegral.integral_add (Continuous.intervalIntegrable (by fun_prop) ..) (Continuous.intervalIntegrable (by fun_prop) ..), iswap _ (by fun_prop)]
  --> ⊢ (∫ (x : ℝ) in 0..π, 2 * π * (sin x * cos (R * cos x))) + ∫ (y : ℝ) in 0..a, ∫ (x : ℝ) in 0..π, ∫ (t : ℝ) in 0..2 * π, A y x t = …
  simp [fun b => iswap (A b) (by fun_prop) 0 π 0 (2*π), h2]
lemma polar (x y : ℝ) : ∃ a, x = √(x^2+y^2) * cos a ∧ y = √(x^2+y^2) * sin a :=
  ⟨Complex.arg ⟨x,y⟩, by rw [← Complex.norm_eq_sqrt_sq_add_sq ⟨x,y⟩]; /-> ⊢ x = ‖{ re := x, im := y }‖ * cos { re := x, im := y }.arg ∧ y = ‖{ re := x, im := y }‖ * sin { re := x, im := y }.arg -/ simp⟩
lemma intf_eq (r : Space) : ‖r‖ * interference r = 1.25 * (sin (0.8*‖r‖) * gs 0.02 r) := by
  obtain ⟨b, b1, b2⟩ := polar (r 0) (r 1)
  --> b : ℝ;  b1 : r.ofLp 0 = √(r.ofLp 0 ^ 2 + r.ofLp 1 ^ 2) * cos b
  --> b2 : r.ofLp 1 = √(r.ofLp 0 ^ 2 + r.ofLp 1 ^ 2) * sin b
  obtain ⟨a, a1, a2⟩ := polar (r 2) √(r 0^2+r 1^2)
  --> a : ℝ;  a1 : r.ofLp 2 = √(r.ofLp 2 ^ 2 + √(r.ofLp 0 ^ 2 + r.ofLp 1 ^ 2) ^ 2) * cos a
  --> a2 : √(r.ofLp 0 ^ 2 + r.ofLp 1 ^ 2) = √(r.ofLp 2 ^ 2 + √(r.ofLp 0 ^ 2 + r.ofLp 1 ^ 2) ^ 2) * sin a
  rw [sq_sqrt (by positivity), add_comm (r 2^2), ← n3, sqrt_sq (norm_nonneg _)] at a1 a2
  --> a1 : r.ofLp 2 = ‖r‖ * cos a;  a2 : √(r.ofLp 0 ^ 2 + r.ofLp 1 ^ 2) = ‖r‖ * sin a
  rw [a2] at b1 b2
  --> b2 : r.ofLp 1 = ‖r‖ * sin a * sin b;  b1 : r.ofLp 0 = ‖r‖ * sin a * cos b
  have h1 s z : ∫ t in 0..2*π, cos (0.8*(s*(cos t*r 0+sin t*r 1)+z*r 2)) = ∫ t in 0..2*π, cos (0.8*‖r‖*(sin a*s*cos t+cos a*z)) := by
    have P : Periodic (fun t => cos (0.8*‖r‖*(sin a*s*cos t+cos a*z))) (2*π) := by simp
    have := P.intervalIntegral_add_eq (0-b) 0
    --> this : ∫ (x : ℝ) in 0 - b..0 - b + 2 * π, cos (0.8 * ‖r‖ * (sin a * s * cos x + cos a * z)) = ∫ (x : ℝ) in 0..0 + 2 * π, cos (0.8 * ‖r‖ * (sin a * s * cos x + cos a * z))
    rw [sub_add_eq_add_sub, zero_add, ← intervalIntegral.integral_comp_sub_right] at this
    --> this : ∫ (x : ℝ) in 0..2 * π, cos (0.8 * ‖r‖ * (sin a * s * cos (x - b) + cos a * z)) = ∫ (x : ℝ) in 0..2 * π, …
    rw [← this]; congr! 3; rw [cos_sub, a1, b1, b2]; /-> ⊢ 0.8 * (s * (cos x✝ * (‖r‖ * sin a * cos b) + sin x✝ * (‖r‖ * sin a * sin b)) + z * (‖r‖ * cos a)) = 0.8 * ‖r‖ * (sin a * s * (cos x✝ * cos b + sin x✝ * sin b) + cos a * z) -/ ring
  have h2 := intervalIntegral.integral_comp_mul_deriv (a := π) (b := 0) (fun p _ => hasDerivAt_cos p) (by fun_prop) (g := fun z => ∫ t in 0..2*π, cos (0.8*‖r‖*(sin a*√(1-z^2)*cos t+cos a*z))) (by fun_prop)
  --> h2 : ∫ (x : ℝ) in π..0, ((fun z => ∫ (t : ℝ) in 0..2 * π, cos (0.8 * ‖r‖ * (sin a * √(1 - z ^ 2) * cos t + cos a * z))) ∘ cos) x * -sin x = ∫ (x : ℝ) in cos π..cos 0, ∫ (t : ℝ) in 0..2 * π, cos (0.8 * ‖r‖ * (sin a * √(1 - x ^ 2) * cos t + cos a * x))
  rw [cos_pi, cos_zero, intervalIntegral.integral_symm, ← intervalIntegral.integral_neg] at h2
  --> h2 : ∫ (x : ℝ) in 0..π, -(… * -sin x) = ∫ (x : ℝ) in -1..1, …
  simp only [interference, h1]
  --> ⊢ ‖r‖ * ((∫ (z : ℝ) in -1..1, ∫ (t : ℝ) in 0..2 * π, cos (0.8 * ‖r‖ * (sin a * √(1 - z ^ 2) * cos t + cos a * z))) / (4 * π) * rexp (-(0.2 * ‖r‖) ^ 2 / 2)) = …
  rw [← h2, (intervalIntegral.integral_congr fun p h => ?_).trans (tilt (0.8*‖r‖) a)]
  swap; rw [Set.uIcc_of_le pi_pos.le] at h; simp only [comp, ← sin_eq_sqrt_one_sub_cos_sq h.1 h.2, intervalIntegral.integral_const_mul]; /-> p : ℝ;  h : p ∈ Set.Icc 0 π  ⊢ -((∫ (t : ℝ) in 0..2 * π, cos (0.8 * ‖r‖ * (sin a * sin p * cos t + cos a * cos p))) * -sin p) = sin p * ∫ (t : ℝ) in 0..2 * π, cos (0.8 * ‖r‖ * (sin a * sin p * cos t + cos a * cos p)) -/ ring
  --> ⊢ ‖r‖ * ((∫ (p : ℝ) in 0..π, 2 * π * (sin p * cos (0.8 * ‖r‖ * cos p))) / (4 * π) * rexp (-(0.2 * ‖r‖) ^ 2 / 2)) = …
  rw [← mul_assoc, ← mul_div_assoc, ← intervalIntegral.integral_const_mul, ftc0 fun p => (((hasDerivAt_cos p).const_mul (0.8*‖r‖)).sin.const_mul (-2.5*π)).congr_deriv (by ring)]
  --> ⊢ (-2.5 * π * sin (0.8 * ‖r‖ * cos π) - -2.5 * π * sin (0.8 * ‖r‖ * cos 0)) / (4 * π) * rexp (-(0.2 * ‖r‖) ^ 2 / 2) = …
  rw [show -(0.2*‖r‖)^2/2 = -0.02*‖r‖^2 by ring]; simp [gs]; field_simp; /-> ⊢ 2.5 * sin (0.8 * ‖r‖) * (1 + 1) = sin (0.8 * ‖r‖) * 4 * 1.25 -/ ring
lemma BS.mul {E : Type} [NormedAddCommGroup E] [NormedSpace ℝ E] {f g : Sm E} (h : BS f) (k : BS g) : BS (f*g) := bs_gen (.mul (.of h) (.of k))
lemma BS.add {E : Type} [NormedAddCommGroup E] [NormedSpace ℝ E] {f g : Sm E} (h : BS f) (k : BS g) : BS (f+g) := bs_gen (.add (.of h) (.of k))
lemma BS.smul {E : Type} [NormedAddCommGroup E] [NormedSpace ℝ E] {f : Sm E} (h : BS f) (c : ℝ) : BS (c•f) := bs_gen (.smul (.of h) c)
lemma BS.sum {E ι : Type} [NormedAddCommGroup E] [NormedSpace ℝ E] {f : ι → Sm E} {s} (h : ∀ i, BS (f i)) : BS (∑ i ∈ s, f i) :=
  Finset.sum_induction _ BS (fun _ _ => BS.add) Sch.zero.bs fun i _ => h i
lemma Dom.bs {P : Type} [TopologicalSpace P] [SecondCountableTopology P] [MeasurableSpace P] [OpensMeasurableSpace P] {μ : Measure P} {Φ : P → Sm Space} (h : Dom μ Φ) : BS (sm _ h.cd) := fun l => by
  --> ⊢ Bdd ↑((ds l) (sm (fun x => ∫ (p : P), ↑(Φ p) x ∂μ) ⋯))
  obtain ⟨b, i, k⟩ := (h l).2
  --> b : P → ℝ;  i : Integrable b μ;  k : ∀ (p : P) (x : Space), |↑((ds l) (Φ p)) x| ≤ b p
  exact ⟨∫ p, b p ∂μ, fun x => by rw [h.eq (U := sm _ h.cd) fun _ => rfl, ← norm_eq_abs]; /-> x : Space  ⊢ ‖∫ (p : P), ↑((ds l) (Φ p)) x ∂μ‖ ≤ ∫ (p : P), b p ∂μ -/ exact norm_integral_le_of_norm_le i (.of_forall fun p => k p x)⟩
def GB (a : ℝ) (F : Sm Space) := ∃ b, BS b ∧ F = b * sg a
lemma GB.half {a F} (h : GB (2*a) F) (p : 0 < a) : GB a F ∧ ∀ v, GB a (dd v F) := by
  obtain ⟨b, h, rfl⟩ := h; have k := (sch_sg p).bs
  --> b : Sm Space;  h : BS b;  k : BS (sg a)
  --> ⊢ GB a (b * sg (2 * a)) ∧ ∀ (v : Space), GB a ((dd v) (b * sg (2 * a)))
  rw [show sg (2*a) = sg a * sg a by ext; simp [gs, ← exp_add]; ring]; generalize e : sg a = g at k
  --> g : Sm Space;  e : sg a = g;  k : BS g
  --> ⊢ GB a (b * (g * g)) ∧ ∀ (v : Space), GB a ((dd v) (b * (g * g)))
  exact ⟨⟨_, h.mul k, by rw [e]; ring⟩, fun v => ⟨_, (BS.mul (h.d v) k).add ((h.add h).mul (k.d v)), by simp [e]; /-> v : Space  ⊢ (dd v) b * (g * g) + b * ((dd v) g * g + g * (dd v) g) = ((dd v) b * g + (b + b) * (dd v) g) * g -/ ring⟩⟩
lemma GB.le {a F} (h : GB a F) : ∃ C, ∀ x, |F x| ≤ C * gs a x := by
  obtain ⟨b, h, rfl⟩ := h
  --> b : Sm Space;  h : BS b  ⊢ ∃ C, ∀ (x : Space), |↑(b * sg a) x| ≤ C * gs a x
  exact h.z.imp fun C h x => by have := gs_pos a x; /-> C : ℝ;  h : ∀ (x : Space), |↑b x| ≤ C;  x : Space;  this : 0 < gs a x -/ grw [mul_ap, abs_mul, h, sg_ap, abs_of_pos this]
lemma intf_sm : ∃ F : Sm Space, GB (2*(2*0.005)) F ∧ F.f = interference := by
  let μ : Measure (ℝ × ℝ) := (volume.restrict (Set.Ioc (-1) 1)).prod (volume.restrict (Set.Ioc 0 (2*π)))
  let k (p : ℝ × ℝ) : Space := (0.8:ℝ) • (√(1-p.1^2) • (cos p.2 • ee 0 + sin p.2 • ee 1) + p.1 • ee 2)
  have I {f : _ → ℝ} (c : Continuous f) : Integrable f μ := by
    unfold μ; rw [Measure.prod_restrict]; /-> ⊢ Integrable f ((volume.prod volume).restrict (Set.Ioc (-1) 1 ×ˢ Set.Ioc 0 (2 * π))) -/ exact (c.continuousOn.integrableOn_compact (isCompact_Icc.prod isCompact_Icc)).mono_set (Set.prod_mono Set.Ioc_subset_Icc_self Set.Ioc_subset_Icc_self)
  have d : Dom μ fun p => cw (k p) 0 := fun l => by
    --> l : List Space
    --> ⊢ (∀ (x : Space), Continuous fun p => ↑((ds l) ((fun p => cw (k p) 0) p)) x) ∧ ∃ b, Integrable b μ ∧ ∀ (p : ℝ × ℝ) (x : Space), |↑((ds l) ((fun p => cw (k p) 0) p)) x| ≤ b p
    obtain ⟨f, t, h, e⟩ := ds_cw 0 l; have := h.1
    --> f : Space → ℝ;  t : ℝ;  h : Pol f;  e : ∀ (k : Space), (ds l) (cw k 0) = f k • cw k t
    --> this : Continuous f
    simp only [e, smul_ap, cw_ap]
    --> ⊢ (∀ (x : Space), Continuous fun p => f (k p) * cos (⟪k p, x⟫ + t)) ∧ ∃ b, Integrable b μ ∧ ∀ (p : ℝ × ℝ) (x : Space), |f (k p) * cos (⟪k p, x⟫ + t)| ≤ b p
    exact ⟨fun _ => by fun_prop, fun p => |f (k p)|, I (by fun_prop), fun p x => by grw [abs_mul, abs_cos_le_one, mul_one]⟩
  refine ⟨_, ⟨_, d.bs.smul (4*π)⁻¹, rfl⟩, funext fun x => ?_⟩
  --> x : Space
  --> ⊢ ↑((4 * π)⁻¹ • sm (fun x => ∫ (p : ℝ × ℝ), ↑(cw (k p) 0) x ∂μ) ⋯ * sg (2 * (2 * 5e-3))) x = interference x
  rw [mul_ap, smul_ap, sm_ap, interference, inv_mul_eq_div, sg_ap, gs]; congr 2; swap; /-> ⊢ -(2 * (2 * 5e-3)) * ‖x‖ ^ 2 = -(0.2 * ‖x‖) ^ 2 / 2 -/ ring
  --> ⊢ ∫ (p : ℝ × ℝ), ↑(cw (k p) 0) x ∂μ = ∫ (z : ℝ) in -1..1, ∫ (θ : ℝ) in 0..2 * π, cos (0.8 * (√(1 - z ^ 2) * (cos θ * x.ofLp 0 + sin θ * x.ofLp 1) + z * x.ofLp 2))
  rw [integral_prod (fun p => cw (k p) 0 x) (I ((d []).1 x))]
  --> ⊢ ∫ (x_1 : ℝ) in Set.Ioc (-1) 1, ∫ (y : ℝ) in Set.Ioc 0 (2 * π), ↑(cw (k (x_1, y)) 0) x ∂volume = …
  simp [intervalIntegral.integral_of_le, pi_pos.le, cw_ap, k, inner_add_left, inner_smul_left, mul_add]
end
end J
end

noncomputable section
namespace J
open MeasureTheory Real Filter Topology Function Finset
open scoped RealInnerProductSpace
set_option autoImplicit false
/-! Regularising the potential, and the third-moment inequality for jellium. -/
section
open Numerics (G3 rho)
variable {N up n : ℕ} {ψ : Sm (Conf N)} {ε a : ℝ} (e : 0 < ε) {U B F : Sm Space}
def va : Sm Space := sm (fun x => (√(nsq x+ε^2))⁻¹) (.inv (.sqrt (by fun_prop) fun _ => by rw [nsq_ap]; positivity) fun _ => by rw [nsq_ap]; /-> ⊢ √(‖x✝‖ ^ 2 + ε ^ 2) ≠ 0 -/ positivity)
lemma va_pos (x) : 0 < va e x := by simp only [va, sm_ap, nsq_ap]; /-> ⊢ 0 < (√(‖x‖ ^ 2 + ε ^ 2))⁻¹ -/ positivity
lemma va_sq (x) : (‖x‖*va e x)^2 + (ε*va e x)^2 = 1 := by simp only [va, sm_ap, nsq_ap]; field_simp; rw [sq_sqrt]; /-> ⊢ 0 ≤ ‖x‖ ^ 2 + ε ^ 2 -/ positivity
@[simp] lemma dd_va (v) : dd v (va e) = -(li v * va e * va e * va e) := Sm.ext fun x =>
  dd_of ((((nsq.hd x v 0).add_const (ε^2)).sqrt (by rw [nsq_ap]; positivity)).fun_inv (by rw [nsq_ap]; positivity)) (by simp [va]; /-> ⊢ -(2 * ⟪v, x⟫ / (2 * √(‖x‖ ^ 2 + ε ^ 2))) / √(‖x‖ ^ 2 + ε ^ 2) ^ 2 = -(⟪v, x⟫ * (√(‖x‖ ^ 2 + ε ^ 2))⁻¹ * (√(‖x‖ ^ 2 + ε ^ 2))⁻¹ * (√(‖x‖ ^ 2 + ε ^ 2))⁻¹) -/ ring)
lemma va_bd (x) : let c := ‖x‖*va e x; let d := ε*va e x; 0 ≤ c ∧ 0 ≤ d ∧ c ≤ 1 ∧ d ≤ 1 ∧ 1-c ≤ d := by
  intro c d; have := va_pos e x; have h : c^2+d^2 = 1 := va_sq e x
  --> c d : ℝ;  this : 0 < ↑(va e) x  ⊢ 0 ≤ c ∧ 0 ≤ d ∧ c ≤ 1 ∧ d ≤ 1 ∧ 1 - c ≤ d
  have a : 0 ≤ c := by positivity
  have b : 0 ≤ d := by positivity
  clear_value c d; refine ⟨a, b, ?_, ?_, ?_⟩ <;> nlinarith [mul_nonneg a b]
lemma va_bs : BS (va e) := by
  let S f := f = va e ∨ ∃ v, f = li v * va e
  have a : Gen S (va e) := .of (.inl rfl); have b v : Gen S (li v * va e) := .of (.inr ⟨v, rfl⟩)
  refine a.bs ?_ fun w => ?_ <;> rintro _ (rfl | ⟨v, rfl⟩)
  --> ⊢ Bdd ↑(va e)
  · exact ⟨1/ε, fun x => by rw [abs_of_pos (va_pos e x), le_div_iff₀' e]; /-> x : Space  ⊢ ε * ↑(va e) x ≤ 1 -/ exact (va_bd e x).2.2.2.1⟩
  --> v : Space  ⊢ Bdd ↑(li v * va e)
  · exact ⟨‖v‖, fun x => by have := va_pos e x; /-> x : Space;  this : 0 < ↑(va e) x  ⊢ |↑(li v * va e) x| ≤ ‖v‖ -/ grw [mul_ap, abs_mul, abs_of_pos this, li_ap, abs_real_inner_le_norm, mul_assoc, (va_bd e x).2.2.1, mul_one]⟩
  --> w : Space  ⊢ Gen S ((dd w) (va e))
  · simpa using (((b w).mul a).mul a).smul (-1)
  --> w v : Space  ⊢ Gen S ((dd w) (li v * va e))
  convert (a.smul ⟪v,w⟫).sub (((b v).mul (b w)).mul a) using 1; simp; /-> ⊢ ⟪v, w⟫ • va e + -(li v * (li w * va e * va e * va e)) = ⟪v, w⟫ • va e - li v * va e * (li w * va e) * va e -/ ring
lemma va_lap (x) : -lap (va e) x = 3*ε^2*va e x^5 := by
  have := va_sq e x; rw [mul_pow, n3] at this
  --> this : (x.ofLp 0 ^ 2 + x.ofLp 1 ^ 2 + x.ofLp 2 ^ 2) * ↑(va e) x ^ 2 + (ε * ↑(va e) x) ^ 2 = 1
  simp [lap_eq, Fin.sum_univ_three]; linear_combination -3*va e x^3*this
lemma va_hi : HI (fun x => 3*ε^2*va e x^5) (4*π) := by
  refine (radial (f := fun r => 3*ε^2*va e (0+r•ee 0)^5) ?_ one_ne_zero).cg (by simp [va, norm_smul]) (by simp)
  --> ⊢ ∫ (r : ℝ) in Set.Ioi 0, r ^ 2 * (3 * ε ^ 2 * ↑(va e) (0 + r • ee 0) ^ 5) = 1
  have q (r : ℝ) : (r*va e (0+r•ee 0))^2 + (ε*va e (0+r•ee 0))^2 = 1 := by simpa [mul_pow, norm_smul] using va_sq e (r•ee 0)
  rw [integral_Ioi_of_hasDerivAt_of_nonneg' (l := 1^3) (fun r _ => (((hasDerivAt_id' r).fun_mul ((va e).hd 0 (ee 0) r)).fun_pow 3).congr_deriv ?_) (fun r _ => by have := va_pos e (0+r•ee 0); positivity) (.pow ?_ 3)]
  --> ⊢ 1 ^ 3 - (0 * ↑(va e) (0 + 0 • ee 0)) ^ 3 = 1
  · simp
  swap
  --> r : ℝ;  x✝ : r ∈ Set.Ici 0
  --> ⊢ ↑3 * (r * ↑(va e) (0 + r • ee 0)) ^ (3 - 1) * (1 * ↑(va e) (0 + r • ee 0) + r * ↑((dd (ee 0)) (va e)) (0 + r • ee 0)) = …
  · have := q r; simp at this ⊢; /-> this : (r * ↑(va e) (r • ee 0)) ^ 2 + (ε * ↑(va e) (r • ee 0)) ^ 2 = 1  ⊢ 3 * (r * ↑(va e) (r • ee 0)) ^ 2 * (↑(va e) (r • ee 0) + -(r * (r * ↑(va e) (r • ee 0) * ↑(va e) (r • ee 0) * ↑(va e) (r • ee 0)))) = r ^ 2 * (3 * ε ^ 2 * ↑(va e) (r • ee 0) ^ 5) -/ linear_combination -3*r^2*va e (r•ee 0)^3*this
  --> ⊢ Tendsto (fun i => i * ↑(va e) (0 + i • ee 0)) atTop (𝓝 1)
  have := (((((tendsto_const_nhds (x := ε)).div_atTop tendsto_id).pow 2).const_add 1).sqrt.inv₀ (by simp))
  --> this : Tendsto (fun x => (√(1 + (ε / id x) ^ 2))⁻¹) atTop (𝓝 (√(1 + 0 ^ 2))⁻¹)
  simp only [ne_eq, OfNat.ofNat_ne_zero, not_false_eq_true, zero_pow, add_zero, sqrt_one, inv_one, id] at this
  --> this : Tendsto (fun x => (√(1 + (ε / x) ^ 2))⁻¹) atTop (𝓝 1)
  refine this.congr' ((eventually_gt_atTop 0).mono fun r p => ?_)
  --> r : ℝ;  p : 0 < r  ⊢ (√(1 + (ε / r) ^ 2))⁻¹ = (fun i => i * ↑(va e) (0 + i • ee 0)) r
  simp [va, norm_smul, div_pow, one_add_div, p.ne', p.le]; /-> ⊢ r / √(r ^ 2 + ε ^ 2) = r * (√(r ^ 2 + ε ^ 2))⁻¹ -/ rfl
lemma va_c1 (x) (h : x ≠ 0) : |va e x - c1 x| ≤ ε * c2 x := by
  have p := norm_pos_iff.2 h; obtain ⟨a, b, c, d, f⟩ := va_bd e x
  --> p : 0 < ‖x‖;  a : 0 ≤ ‖x‖ * ↑(va e) x;  b : 0 ≤ ε * ↑(va e) x;  c : ‖x‖ * ↑(va e) x ≤ 1
  --> d : ε * ↑(va e) x ≤ 1;  f : 1 - ‖x‖ * ↑(va e) x ≤ ε * ↑(va e) x
  rw [abs_le, c1, c2]; /-> ⊢ -(ε * (1 / ‖x‖ ^ 2)) ≤ ↑(va e) x - 1 / ‖x‖ ∧ ↑(va e) x - 1 / ‖x‖ ≤ ε * (1 / ‖x‖ ^ 2) -/ constructor <;> field_simp <;> nlinarith
def hs (p q : Fin 3) (U : Sm Space) := dd (ee p) (dd (ee q) U)
def PK (a : ℝ) (U : Sm Space) : Sm Space := ∑ p, ∑ q, (hs p q (sg a) + (-hs p q (sg a) 0) • 1) * hs p q U
lemma PK_va (p : 0 < a) (x) (h : x ≠ 0) : |PK a (va e) x - 8*a^2*(gs a x * c1 x)| ≤ 66*a^2*ε * c2 x := by
  have r := norm_pos_iff.2 h; obtain ⟨c0, d0, c1', d1, f⟩ := va_bd e x
  --> r : 0 < ‖x‖;  c0 : 0 ≤ ‖x‖ * ↑(va e) x;  d0 : 0 ≤ ε * ↑(va e) x;  c1' : ‖x‖ * ↑(va e) x ≤ 1
  --> d1 : ε * ↑(va e) x ≤ 1;  f : 1 - ‖x‖ * ↑(va e) x ≤ ε * ↑(va e) x
  have k : PK a (va e) x = -2*a*(1-gs a x)*(-lap (va e) x) + 4*a^2*gs a x*(3*(‖x‖^2)^2*va e x^5-‖x‖^2*va e x^3) := by
    rw [n3]; simp [PK, hs, lap_eq]; simp [Fin.sum_univ_three]; ring
  have g : |1-gs a x| ≤ a*‖x‖^2 := by rw [abs_of_nonneg (sub_nonneg.2 (gs_le p.le x)), gs]; /-> ⊢ 1 - rexp (-a * ‖x‖ ^ 2) ≤ a * ‖x‖ ^ 2 -/ linarith [add_one_le_exp (-a*‖x‖^2)]
  have : ε*va e x ≤ ε/‖x‖ := by field_simp; /-> ⊢ ↑(va e) x * ‖x‖ ≤ 1 -/ linarith
  rw [k, va_lap]
  --> ⊢ |-2 * a * (1 - gs a x) * (3 * ε ^ 2 * ↑(va e) x ^ 5) + 4 * a ^ 2 * gs a x * (3 * (‖x‖ ^ 2) ^ 2 * ↑(va e) x ^ 5 - ‖x‖ ^ 2 * ↑(va e) x ^ 3) - 8 * a ^ 2 * (gs a x * c1 x)| ≤ 66 * a ^ 2 * ε * c2 x
  generalize hc : ‖x‖*va e x = c at *; generalize hd : ε*va e x = d at *
  --> c : ℝ;  hc : ‖x‖ * ↑(va e) x = c;  c0 : 0 ≤ c;  c1' : c ≤ 1;  d : ℝ;  hd : ε * ↑(va e) x = d
  --> d0 : 0 ≤ d;  d1 : d ≤ 1;  this : d ≤ ε / ‖x‖;  f : 1 - c ≤ d
  have m : |3*c^5-c^3-2| ≤ 15*d := by
    have a := one_add_mul_sub_le_pow (a := c) (by linarith); have a3 := a 3; have a5 := a 5; push_cast at a3 a5
    --> p : 0 < a✝
    --> k : ↑(PK a✝ (va e)) x = -2 * a✝ * (1 - gs a✝ x) * -↑(lap (va e)) x + 4 * a✝ ^ 2 * gs a✝ x * …
    --> g : |1 - gs a✝ x| ≤ a✝ * ‖x‖ ^ 2;  a : ∀ (n : ℕ), 1 + ↑n * (c - 1) ≤ c ^ n
    --> a3 : 1 + 3 * (c - 1) ≤ c ^ 3;  a5 : 1 + 5 * (c - 1) ≤ c ^ 5
    rw [abs_le]; /-> ⊢ -(15 * d) ≤ 3 * c ^ 5 - c ^ 3 - 2 ∧ 3 * c ^ 5 - c ^ 3 - 2 ≤ 15 * d -/ constructor <;> linarith [pow_le_one₀ (n := 3) c0 c1', pow_le_one₀ (n := 5) c0 c1']
  calc _ = |4*a^2/‖x‖*gs a x*(3*c^5-c^3-2) - 6*a*d*d*c^3/‖x‖^3*(1-gs a x)| := by rw [← hc, ← hd, c1]; congr 1; field_simp; /-> ⊢ ↑(va e) x ^ 3 * ‖x‖ * (-(2 * (1 - gs a x) * 3 * ε ^ 2 * ↑(va e) x ^ 2) + a * gs a x * 4 * ‖x‖ ^ 2 * (3 * ↑(va e) x ^ 2 * ‖x‖ ^ 2 - 1)) - a * gs a x * 8 = a * gs a x * 4 * (↑(va e) x ^ 3 * ‖x‖ ^ 3 * (3 * ↑(va e) x ^ 2 * ‖x‖ ^ 2 - 1) - 2) - (1 - gs a x) * ε ^ 2 * ↑(va e) x ^ 5 * ‖x‖ * 6 -/ ring
    _ ≤ 4*a^2/‖x‖*1*(15*d) + 6*a*d*1*1^3/‖x‖^3*(a*‖x‖^2) := by
      have := gs_pos a x; have := gs_le p.le x
      --> this✝ : 0 < gs a x;  this : gs a x ≤ 1
      grw [abs_sub, abs_mul _ (_-_), abs_mul _ (_-_), m, g, abs_of_nonneg (by positivity), abs_of_nonneg (by positivity)]; /-> ⊢ 4 * a ^ 2 / ‖x‖ * gs a x * (15 * d) + 6 * a * d * d * c ^ 3 / ‖x‖ ^ 3 * (a * ‖x‖ ^ 2) ≤ … -/ gcongr
    _ = 66*a^2*d/‖x‖ := by field_simp; /-> ⊢ d * (4 * 15 + 6) = d * 66 -/ ring
    _ ≤ _ := by grw [this, c2]; apply le_of_eq; /-> ⊢ 66 * a ^ 2 * (ε / ‖x‖) / ‖x‖ = 66 * a ^ 2 * ε * (1 / ‖x‖ ^ 2) -/ ring
lemma BS.gd (h : BS U) : Gd U := gd_b U.c h.z
lemma BS.pk (h : BS U) (p : 0 < a) : BS (PK a U) := .sum fun _ => .sum fun _ => .mul (.add (((sch_sg p).bs.d _).d _) (.smul (bs_gen .one) _)) ((h.d _).d _)
lemma Gd.abs {u v} (h : Gd u) (k : Gd v) (s : CS ψ) (C) (l : ∀ x ≠ 0, |u x| ≤ C * v x) : |Pair ψ u| ≤ C * Pair ψ v := by
  rw [abs_le, ← neg_mul, ← Pair_mul, ← Pair_mul]
  --> ⊢ (Pair ψ fun r => -C * v r) ≤ Pair ψ u ∧ Pair ψ u ≤ Pair ψ fun r => C * v r
  exact ⟨(k.mul _).le h s fun x e => by linarith [abs_le.1 (l x e)], h.le (k.mul _) s fun x e => (abs_le.1 (l x e)).2⟩
lemma hardy (s : CS ψ) : Pair ψ c2 ≤ S2 (fun _ _ : Fin N => 24) * Kin ψ := by
  rw [mul_comm, ← S2_mul]; refine S2_le fun i j ij => ?_
  --> i j : Fin N;  ij : j ≠ i  ⊢ (Ex ψ fun X => c2 (X i - X j)) ≤ Kin ψ * 24
  have k {ε} (e : 0 < ε) : ∫ X, 1/(‖X i-X j‖^2+ε^2) * ψ X^2 ≤ Kin ψ * 24 := by
    have c k := (s.ml (g := ψ)).ml (g := pb (pr i-pr j) 0 (li (ee k)*va e*va e))
    --> c : ∀ (k : Fin 3), CS (pb (pr i - pr j) 0 (li (ee k) * va e * va e) * (ψ * ψ))
    have q x : 1/(‖x‖^2+ε^2) = va e x^2 := by field_simp; /-> ⊢ 1 = (‖x‖ ^ 2 + ε ^ 2) * ↑(va e) x ^ 2 -/ linarith [va_sq e x]
    have I := s.ex fun X => va e (X i-X j)^2
    --> I : HI (fun X => ↑(va e) (X i - X j) ^ 2 * ↑ψ X ^ 2) (Ex ψ fun X => ↑(va e) (X i - X j) ^ 2)
    simp only [q, I.2]
    --> ⊢ (Ex ψ fun X => ↑(va e) (X i - X j) ^ 2) ≤ Kin ψ * 24
    refine (I.le (.sum univ fun k _ => ((s.d (v := eb (i,k))).nr.mul 4).add (((c k).d (v := eb (i,k))).hi.mul 2)) fun X => ?_).trans ?_
    --> X : Conf N
    --> ⊢ ↑(va e) (X i - X j) ^ 2 * ↑ψ X ^ 2 ≤ ∑ i_1, (4 * ↑((dd (eb (i, i_1))) ψ) X ^ 2 + 2 * ↑((dd (eb (i, i_1))) (pb (pr i - pr j) 0 (li (ee i_1) * va e * va e) * (ψ * ψ))) X)
    · have := va_sq e (X i-X j); rw [mul_pow, n3] at this
      --> this : ((X i - X j).ofLp 0 ^ 2 + (X i - X j).ofLp 1 ^ 2 + (X i - X j).ofLp 2 ^ 2) * ↑(va e) (X i - X j) ^ 2 + (ε * ↑(va e) (X i - X j)) ^ 2 = 1
      have b k := sq_nonneg (2*dd (eb (i,k)) ψ X + (X i k-X j k)*va e (X i-X j)^2*ψ X)
      --> b : ∀ (k : Fin 3), 0 ≤ (2 * ↑((dd (eb (i, k))) ψ) X + ((X i).ofLp k - (X j).ofLp k) * ↑(va e) (X i - X j) ^ 2 * ↑ψ X) ^ 2
      simp [Fin.sum_univ_three, eb, ij] at this b ⊢
      --> this : (((X i).ofLp 0 - (X j).ofLp 0) ^ 2 + ((X i).ofLp 1 - (X j).ofLp 1) ^ 2 + ((X i).ofLp 2 - (X j).ofLp 2) ^ 2) * ↑(va e) (X i - X j) ^ 2 + (ε * ↑(va e) (X i - X j)) ^ 2 = 1
      --> b : ∀ (k : Fin 3), 0 ≤ (2 * ↑((dd (Pi.single i (ee k))) ψ) X + …) ^ 2  ⊢ (long)
      linear_combination b 0 + b 1 + b 2 + 5*va e (X i-X j)^2*ψ X^2*this + 5*sq_nonneg (ε*va e (X i-X j)^2*ψ X)
    --> ⊢ ∑ i_1, (4 * nr ((dd (eb (i, i_1))) ψ) + 2 * In ((dd (eb (i, i_1))) (pb (pr i - pr j) 0 (li (ee i_1) * va e * va e) * (ψ * ψ)))) ≤ Kin ψ * 24
    simp only [(c _).ibp, Fin.sum_univ_three]; /-> ⊢ 4 * nr ((dd (eb (i, 0))) ψ) + 2 * 0 + (4 * nr ((dd (eb (i, 1))) ψ) + 2 * 0) + (4 * nr ((dd (eb (i, 2))) ψ) + 2 * 0) ≤ Kin ψ * 24 -/ linarith [nr_le_kin s (i,0), nr_le_kin s (i,1), nr_le_kin s (i,2)]
  rw [← (gd2.ex s ij).2]
  --> ⊢ ∫ (x : Conf N), c2 (x i - x j) * ↑ψ x ^ 2 ≤ Kin ψ * 24
  refine le_of_tendsto' (tendsto_integral_of_dominated_convergence _ (fun _ => by exact Measurable.aestronglyMeasurable (by fun_prop)) (gd2.ex s ij).1 (fun n => (ae_ne ij).mono fun X z => ?_) ((ae_ne ij).mono fun X z => ?_)) fun n => k (Nat.one_div_pos_of_nat (n := n))
  --> n : ℕ;  X : Conf N;  z : X i - X j ≠ 0
  --> ⊢ ‖1 / (‖X i - X j‖ ^ 2 + (1 / (↑n + 1)) ^ 2) * ↑ψ X ^ 2‖ ≤ c2 (X i - X j) * ↑ψ X ^ 2
  · rw [norm_of_nonneg (by positivity), c2]; gcongr; simp; /-> ⊢ 0 ≤ (↑n + 1) ^ 2 -/ positivity
  --> X : Conf N;  z : X i - X j ≠ 0
  --> ⊢ Tendsto (fun n => 1 / (‖X i - X j‖ ^ 2 + (1 / (↑n + 1)) ^ 2) * ↑ψ X ^ 2) atTop (𝓝 (c2 (X i - X j) * ↑ψ X ^ 2))
  refine .mul_const (ψ X^2) (tendsto_const_nhds.div ?_ (pow_ne_zero 2 (norm_ne_zero_iff.2 z)))
  --> ⊢ Tendsto (fun n => ‖X i - X j‖ ^ 2 + (1 / (↑n + 1)) ^ 2) atTop (𝓝 (‖X i - X j‖ ^ 2))
  simpa using (tendsto_one_div_add_atTop_nhds_zero_nat.pow 2).const_add (‖X i-X j‖^2)
def Pot (N) (U B : Sm Space) : Sm (Conf N) := (1/2:ℝ) • ∑ i, ∑ j, pb (pr i-pr j) 0 U + (-1:ℝ) • ∑ j, at1 j B
lemma Ex_pot (s : St up ψ) : Ex ψ (Pot N U B) = (N*U 0 + Pair ψ U)/2 - Den (fun _ => ψ) B := by
  change Ex ψ (fun X => Pot N U B X) = _
  --> ⊢ (Ex ψ fun X => ↑(Pot N U B) X) = (↑N * ↑U 0 + Pair ψ ↑U) / 2 - Den (fun x => ψ) ↑B
  simp only [Pot, add_ap, smul_ap, sum_ap, pb_ap, at1_ap, Ex_add, Ex_mul, Ex_sum]; rw [S2_full]; simp [Pair, Den, s.3]; /-> ⊢ (2⁻¹ * (↑N * ↑U 0 + S2 fun x i => Ex ψ fun X => ↑U (X x - X i)) + -∑ i, Ex ψ fun X => ↑B (X i)) = (↑N * ↑U 0 + S2 fun x i => Ex ψ fun X => ↑U (X x - X i)) / 2 - ∑ i, Ex ψ fun X => ↑B (X i) -/ ring
lemma PV_pot : PV ψ (Pot N U B) a = Pair ψ (PK a U)/2 - a * Den (fun _ => ψ) (lap B) := by
  have k p q (X : Conf N) (g : Space → ℝ) (ev : ∀ x y, g (x-y) = g (y-x)) : ∑ i, ∑ j, g (X i-X j) * dj (dj (Pot N U B) q j) p i X =
      ∑ i, ∑ j, -1*((g (X i-X j) + -g 0*1) * hs p q U (X i-X j)) - ∑ j, g 0 * hs p q B (X j) := by
    let L : Sm (Conf N) →ₗ[ℝ] ℝ := ⟨⟨fun V => ∑ i, ∑ j, g (X i-X j) * dj (dj V q j) p i X, by simp [dj, mul_add, sum_add_distrib]⟩, by simp [dj, mul_sum, mul_left_comm]⟩
    have l V : L V = ∑ i, ∑ j, g (X i-X j) * dj (dj V q j) p i X := rfl
    have z (i j : Fin N) v (U : Sm Space) x : dd ((Pi.single i v : Conf N) j) U x = if j = i then dd v U x else 0 := by split_ifs with h <;> simp [h]
    have z' (i j : Fin N) v w (U : Sm Space) x : dd w (dd ((Pi.single i v : Conf N) j) U) x = if j = i then dd w (dd v U) x else 0 := by split_ifs with h <;> simp [h]
    rw [← l]; simp only [Pot, map_add, map_smul, map_sum, smul_eq_mul, neg_one_mul, ← sub_eq_add_neg]; simp only [mul_sum]
    --> ⊢ ∑ x, ∑ i, 1 / 2 * L (pb (pr x - pr i) 0 U) - ∑ x, L ((at1 x) B) = ∑ x, ∑ x_1, -((g (X x - X x_1) + -g 0 * 1) * ↑(hs p q U) (X x - X x_1)) - ∑ j, g 0 * ↑(hs p q B) (X j)
    congr! 2 with i
    --> i : Fin N;  a✝ : i ∈ univ
    --> ⊢ ∑ i_1, 1 / 2 * L (pb (pr i - pr i_1) 0 U) = ∑ x, -((g (X i - X x) + -g 0 * 1) * ↑(hs p q U) (X i - X x))
    · congr! 1 with j; simp [l, dj, dd_sub, z, z', mul_sub, hs, ev (X j) (X i)]; /-> j : Fin N;  a✝ : j ∈ univ  ⊢ 2⁻¹ * (g 0 * ↑((dd (ee p)) ((dd (ee q)) U)) (X i - X j)) - 2⁻¹ * (g (X i - X j) * ↑((dd (ee p)) ((dd (ee q)) U)) (X i - X j)) - (2⁻¹ * (g (X i - X j) * ↑((dd (ee p)) ((dd (ee q)) U)) (X i - X j)) - 2⁻¹ * (g 0 * ↑((dd (ee p)) ((dd (ee q)) U)) (X i - X j))) = -((g (X i - X j) + -g 0) * ↑((dd (ee p)) ((dd (ee q)) U)) (X i - X j)) -/ ring
    --> x✝ : Fin N;  a✝ : x✝ ∈ univ  ⊢ L ((at1 x✝) B) = g 0 * ↑(hs p q B) (X x✝)
    simp only [l, dj, dd_at, at1_ap]; /-> ⊢ ∑ x, ∑ x_1, g (X x - X x_1) * ↑((dd (Pi.single x (ee p) x✝)) ((dd (Pi.single x_1 (ee q) x✝)) B)) (X x✝) = g 0 * ↑(hs p q B) (X x✝) -/ simp [z, z', hs]
  simp only [PV, Pair, Den, ← Ex_sum]
  --> ⊢ (-(1 / 2) * Ex ψ fun X => ∑ i, ∑ i_1, ∑ i_2, ∑ i_3, ↑((dd (ee i)) ((dd (ee i_1)) (sg a))) (X i_2 - X i_3) * ↑(dj (dj (Pot N U B) i_1 i_3) i i_2) X) = (S2 fun i j => Ex ψ fun X => ↑(PK a U) (X i - X j)) / 2 - a * Ex ψ fun X => ∑ i, ↑(lap B) (X i)
  have e p q X := k p q X (dd (ee p) (dd (ee q) (sg a))) fun x y => by rw [← neg_sub x y]; generalize x-y = r; /-> p q : Fin 3;  X : Conf N;  x y r : Space  ⊢ ↑((dd (ee p)) ((dd (ee q)) (sg a))) r = ↑((dd (ee p)) ((dd (ee q)) (sg a))) (-r) -/ by_cases h : p = q <;> simp [gs, h]
  --> e : ∀ (p q : Fin 3) (X : Conf N), ∑ i, ∑ j, ↑((dd (ee p)) ((dd (ee q)) (sg a))) (X i - X j) * ↑(dj (dj (Pot N U B) q j) p i) X = ∑ i, ∑ j, -1 * ((↑((dd (ee p)) ((dd (ee q)) (sg a))) (X i - X j) + -↑((dd (ee p)) ((dd (ee q)) (sg a))) 0 * 1) * ↑(hs p q U) (X i - X j)) - ∑ j, ↑((dd (ee p)) ((dd (ee q)) (sg a))) 0 * ↑(hs p q B) (X j)
  have f := S2_full fun i j => Ex ψ fun X => PK a U (X i-X j)
  --> f : (∑ i, ∑ j, Ex ψ fun X => ↑(PK a U) (X i - X j)) = (∑ i, Ex ψ fun X => ↑(PK a U) (X i - X i)) + S2 fun i j => Ex ψ fun X => ↑(PK a U) (X i - X j)
  simp only [sub_self, show PK a U 0 = 0 by simp [PK], Ex_const, zero_mul, sum_const_zero, zero_add, ← Ex_sum] at f
  --> f : (Ex ψ fun X => ∑ i, ∑ i_1, ↑(PK a U) (X i - X i_1)) = S2 fun i j => Ex ψ fun X => ↑(PK a U) (X i - X j)
  rw [← f, div_eq_inv_mul (Ex ..), ← Ex_mul, ← Ex_mul, ← Ex_mul, ← Ex_sub]; congr 1; ext X
  --> X : Conf N  ⊢ -(1 / 2) * … = 2⁻¹ * ∑ i, ∑ i_1, ↑(PK a U) (X i - X i_1) - a * ∑ i, ↑(lap B) (X i)
  simp only [e, PK, lap_eq, Fin.sum_univ_three, add_ap, mul_ap, smul_ap, one_ap, sum_add_distrib, ← mul_sum, hs]
  simp only [show ∀ p q, dd (ee p) (dd (ee q) (sg a)) 0 = if p = q then -(2*a) else 0 by intro p q; by_cases h : p = q <;> simp [h, eq_comm], Fin.reduceEq, if_true, if_false]; ring
lemma bg_sm : ∃ B : Sm Space, BS B ∧ B.f = bg n (va e) ∧ ∀ x, -(rho*(4*π)) ≤ lap B x := by
  have d := dom_pb (μ := volume.restrict (cube n)) (va_bs e) (integrable_const rho) continuous_const (.id ℝ _) continuous_id
  --> d : Dom (volume.restrict (cube n)) fun p => rho • pb (ContinuousLinearMap.id ℝ Space) (id p) (va e)
  refine ⟨_, d.bs, by ext; simp [bg, integral_const_mul], fun x => ?_⟩
  --> x : Space
  --> ⊢ -(rho * (4 * π)) ≤ ↑(lap (sm (fun x => ∫ (p : Space) in cube n, ↑(rho • pb (ContinuousLinearMap.id ℝ Space) (id p) (va e)) x) ⋯)) x
  grw [← bg_le (va_hi e) (fun x _ => by have := va_pos e x; positivity) n x]
  --> ⊢ -bg n (fun x => 3 * ε ^ 2 * ↑(va e) x ^ 5) x ≤ …
  have k a := d.eq (U := sm _ d.cd) (fun _ => rfl) [ee a, ee a] x
  --> k : ∀ (a : Fin 3), ↑((ds [ee a, ee a]) (sm (fun x => ∫ (p : Space) in cube n, ↑(rho • pb (ContinuousLinearMap.id ℝ Space) (id p) (va e)) x) ⋯)) x = ∫ (p : Space) in cube n, ↑((ds [ee a, ee a]) (rho • pb (ContinuousLinearMap.id ℝ Space) (id p) (va e))) x
  simp only [ds_cons, ds_nil, map_smul, dd_pb, smul_ap, pb_ap, integral_const_mul] at k
  --> k : ∀ (a : Fin 3), ↑((dd (ee a)) ((dd (ee a)) (sm (fun x => rho * ∫ (a : Space) in cube n, ↑(va e) ((ContinuousLinearMap.id ℝ Space) x - id a)) ⋯))) x = rho * ∫ (a_1 : Space) in cube n, ↑((dd ((ContinuousLinearMap.id ℝ Space) (ee a))) ((dd ((ContinuousLinearMap.id ℝ Space) (ee a))) (va e))) ((ContinuousLinearMap.id ℝ Space) x - id a_1)
  simp only [← va_lap, bg, integral_neg, lap_eq, sum_ap]
  --> ⊢ -(rho * -∫ (a : Space) in cube n, ∑ i, ↑((dd (ee i)) ((dd (ee i)) (va e))) (x - a)) ≤ ∑ i, ↑((dd (ee i)) ((dd (ee i)) …)) x
  rw [integral_finset_sum _ fun a _ => ((BS.gd (((va_bs e).d _).d _)).bg n).1 x, mul_neg, neg_neg, mul_sum]
  --> ⊢ ∑ i, rho * ∫ (a : Space) in cube n, … ∂volume ≤ …
  exact sum_le_sum fun a _ => by simpa [integral_const_mul] using (k a).ge
lemma bg_err (n N) : ∃ C, ∀ {ε} (e : 0 < ε) {ψ : Sm (Conf N)}, St up ψ → |Den (fun _ => ψ) (bg n (va e)) - Den (fun _ => ψ) (bg n c1)| ≤ C*ε := by
  obtain ⟨i, -, C, h⟩ := gd2.bg n
  --> i : ∀ (x : Space), IntegrableOn (fun y => c2 (x - y)) (cube n) volume;  C : ℝ
  --> h : ∀ (x : Space), |bg n c2 x| ≤ C
  refine ⟨N*C, fun {ε} e ψ s => ?_⟩
  --> ε : ℝ;  e : 0 < ε;  ψ : Sm (Conf N);  s : St up ψ
  --> ⊢ |Den (fun x => ψ) (bg n ↑(va e)) - Den (fun x => ψ) (bg n c1)| ≤ ↑N * C * ε
  have b x : |bg n (va e) x - bg n c1 x| ≤ ε*C := by
    have := rho_pos
    --> this : 0 < rho
    grw [← h x, ← le_abs_self (bg ..), bg, bg, bg, ← mul_sub, ← integral_sub (((va_bs e).gd.bg n).1 x) ((gd1.bg n).1 x), abs_mul, abs_of_pos this, mul_left_comm, ← integral_const_mul ε, ← norm_eq_abs]; gcongr
    --> ⊢ ‖∫ (a : Space) in cube n, ↑(va e) (x - a) - c1 (x - a) ∂volume‖ ≤ ∫ (a : Space) in cube n, ε * c2 (x - a)
    exact norm_integral_le_of_norm_le ((i x).const_mul _) (ae_restrict_of_ae ((Measure.ae_ne volume x).mono fun y z => va_c1 e _ (sub_ne_zero.2 z.symm)))
  rw [← (((va_bs e).gd.den n s.1).sub (gd1.den n s.1)).2, ← norm_eq_abs]
  --> ⊢ ‖∫ (x : Conf N), (∑ j, bg n (↑(va e)) (x j)) * ↑ψ x ^ 2 - (∑ j, bg n c1 (x j)) * ↑ψ x ^ 2‖ ≤ ↑N * C * ε
  refine (norm_integral_le_of_norm_le (s.1.nr.mul (N*(ε*C))).1 (.of_forall fun X => ?_)).trans_eq (by rw [(s.1.nr.mul _).2, s.3]; /-> ⊢ ↑N * (ε * C) * 1 = ↑N * C * ε -/ ring)
  --> X : Conf N
  --> ⊢ ‖(∑ j, bg n (↑(va e)) (X j)) * ↑ψ X ^ 2 - (∑ j, bg n c1 (X j)) * ↑ψ X ^ 2‖ ≤ ↑N * (ε * C) * ↑ψ X ^ 2
  grw [← sub_mul, ← sum_sub_distrib, norm_mul, norm_sum_le_of_le (E := ℝ) _ fun j _ => b (X j)]; /-> ⊢ (∑ b, ε * C) * ‖↑ψ X ^ 2‖ ≤ ↑N * (ε * C) * ↑ψ X ^ 2 -/ simp
def MM (ψ : Sm (Conf N)) (a : ℝ) := 60*a^2*Kin ψ + 105*a^3*N + 4*π*rho*a*N + 4*a^2*Pair ψ fun x => gs a x * c1 x
theorem kkt3 {n1 n2 n3 L1 L2 L3} (p1 : ∀ i < n1, 0 < L1 i 1) (p2 : ∀ i < n2, 0 < L2 i 1) (p3 : ∀ i < n3, 0 < L3 i 1)
    (h : ∀ k, 0 ≤ GS n1 L1 (gh · k) ∧ 0 ≤ GS n3 L3 (gh · k) ∧ GS n2 L2 (gh · k)^2 ≤ GS n1 L1 (gh · k) * GS n3 L3 (gh · k)) (z : 0 ≤ GS n3 L3 id)
    (b : BS F) {K} (st : ∀ ψ : Sm (Conf N), St up ψ → Kin ψ ≤ EC n ψ + K) (s : St up ψ) {δ : ℝ} (d : 0 < δ) : ∃ φ : Sm (Conf N), St up φ ∧ EC n φ + Pair φ F/2 ≤ EC n ψ + Pair ψ F/2 + δ ∧
    2 * GS n2 L2 (fun a => M2 φ (sg a)) ≤ GS n1 L1 (fun a => 3*a*N) + GS n3 L3 (MM φ) + GS n3 L3 (fun a => Pair φ (PK a F))/2 + δ := by
  obtain ⟨C, hC⟩ := bg_err (up := up) n N
  --> C : ℝ
  --> hC : ∀ {ε : ℝ} (e : 0 < ε) {ψ : Sm (Conf N)}, St up ψ → |Den (fun x => ψ) (bg n ↑(va e)) - Den (fun x => ψ) (bg n c1)| ≤ C * ε
  obtain ⟨A, A0, hA⟩ : ∃ A, 0 ≤ A ∧ ∀ {ψ : Sm (Conf N)}, CS ψ → Pair ψ c2 ≤ A * Kin ψ := ⟨_, S2_nn (by simp), hardy⟩
  obtain ⟨D, hD⟩ : ∃ D, ∀ {φ : Sm (Conf N)}, St up φ → D ≤ Pair φ F := b.z.elim fun D h => ⟨S2 fun _ _ : Fin N => -D, fun s => by
    --> D : ℝ;  h : ∀ (x : Space), |↑F x| ≤ D;  s : St up φ✝  ⊢ (S2 fun x x_1 => -D) ≤ Pair φ✝ ↑F
    simpa [Pair, s.3] using (gd_b (u := fun _ => -D) continuous_const ⟨_, fun _ => le_rfl⟩).le b.gd s.1 fun x _ => (abs_le.1 (h x)).1⟩
  obtain ⟨T, hT⟩ : ∃ T, T = 2*(EC n ψ + Pair ψ F/2 + δ - D/2 + K) := ⟨_, rfl⟩
  have sml (C : ℝ) {e : ℝ} (h : 0 < e) : ∀ᶠ r in 𝓝[>] (0:ℝ), C * r < e :=
    ((continuous_const_mul C).tendsto' 0 0 (by simp)).eventually (gt_mem_nhds h) |>.filter_mono nhdsWithin_le_nhds
  have d3 : 0 < δ/3 := by linarith
  obtain ⟨ε, (e : 0 < ε), e1, e2, e3, e4⟩ := (eventually_mem_nhdsWithin.and ((sml A one_pos).and ((sml (2*C+A*Kin ψ/2) d3).and ((sml (A*T) d3).and (sml (∑ i ∈ range n3, |L3 i 0| * (33*L3 i 1^2*(A*T))) d3))))).exists
  --> ε : ℝ;  e : 0 < ε;  e1 : A * ε < 1;  e2 : (2 * C + A * Kin ψ / 2) * ε < δ / 3;  e3 : A * T * ε < δ / 3
  --> e4 : (∑ i ∈ range n3, |L3 i 0| * (33 * L3 i 1 ^ 2 * (A * T))) * ε < δ / 3
  obtain ⟨B, b1, b2, b3⟩ := bg_sm (n := n) e
  --> B : Sm Space;  b1 : BS B;  b2 : ↑B = bg n ↑(va e);  b3 : ∀ (x : Space), -(rho * (4 * π)) ≤ ↑(lap B) x
  obtain ⟨φ, t, m, k⟩ := kkt2 (V := Pot N (va e+F) B) p1 p2 p3 h (.add (.smul (.sum fun _ => .sum fun _ => ((va_bs e).add b).pb _ _) _) (.smul (.sum fun j => b1.pb (pr j) 0) _))
    (fun σ X => by simp only [Pot, add_ap, smul_ap, sum_ap, at1_ap]; congr 2; exacts [Fintype.sum_equiv σ _ _ fun _ => Fintype.sum_equiv σ _ _ (by simp), Fintype.sum_equiv σ _ _ (by simp)]) s d3
  --> φ : Sm (Conf N);  t : St up φ
  --> m : ∀ (φ_1 : Sm (Conf N)), St up φ_1 → En (Pot N (va e + F) B) φ ≤ En (Pot N (va e + F) B) φ_1 + δ / 3
  --> k : (2 * GS n2 L2 fun a => M2 φ (sg a)) ≤ (GS n1 L1 fun a => 3 * a * ↑N) + GS n3 L3 (M3 φ (Pot N (va e + F) B)) + δ / 3
  have v {φ : Sm (Conf N)} (s : CS φ) : |Pair φ (va e) - Pair φ c1| ≤ ε*(A*Kin φ) := by grw [← hA s, ← Pair_sub]; /-> ⊢ |Pair φ fun r => ↑(va e) r - c1 r| ≤ ε * Pair φ c2 -/ exact ((va_bs e).gd.sub gd1).abs gd2 s _ (va_c1 e)
  have pa (φ : Sm (Conf N)) (U V : Sm Space) : Pair φ (U+V).f = Pair φ U + Pair φ V := Pair_add U V
  have m : EC n φ + Pair φ F/2 ≤ EC n ψ + Pair ψ F/2 + 2*δ/3 + A*ε*Kin φ/2 := by
    have := m ψ s; simp only [En, Ex_pot s, Ex_pot t, b2, pa] at this; unfold EC Cl
    --> this : Kin φ + ((↑N * ↑(va e + F) 0 + (Pair φ ↑(va e) + Pair φ ↑F)) / 2 - Den (fun x => φ) (bg n ↑(va e))) ≤ Kin ψ + ((↑N * ↑(va e + F) 0 + (Pair ψ ↑(va e) + Pair ψ ↑F)) / 2 - Den (fun x => ψ) (bg n ↑(va e))) + δ / 3
    --> ⊢ Kin φ + (Pair φ c1 / 2 - Den (fun x => φ) (bg n c1) + bb n c1 / 2) + Pair φ ↑F / 2 ≤ Kin ψ + (Pair ψ c1 / 2 - Den (fun x => ψ) (bg n c1) + bb n c1 / 2) + Pair ψ ↑F / 2 + 2 * δ / 3 + A * ε * Kin φ / 2
    linarith [abs_le.1 (v s.1), abs_le.1 (v t.1), abs_le.1 (hC e s), abs_le.1 (hC e t)]
  have kT : Kin φ ≤ T := by linarith [mul_le_mul_of_nonneg_right e1.le t.1.kin, st φ t, hD t]
  refine ⟨φ, t, by grw [kT] at m; linarith, ?_⟩
  --> ⊢ (2 * GS n2 L2 fun a => M2 φ (sg a)) ≤ (GS n1 L1 fun a => 3 * a * ↑N) + GS n3 L3 (MM φ) + (GS n3 L3 fun a => Pair φ ↑(PK a F)) / 2 + δ
  have l : _ ≤ Den (fun _ => φ) (lap B) := sum_le_sum (s := univ) fun j _ => (t.1.nr.mul _).le (t.1.ex fun X => lap B (X j)) fun X => mul_le_mul_of_nonneg_right (b3 _) (sq_nonneg _)
  --> l : ∑ i, -(rho * (4 * π)) * nr φ ≤ Den (fun x => φ) ↑(lap B)
  rw [t.3, Fin.sum_const, nsmul_eq_mul, ← sub_nonneg] at l
  --> l : 0 ≤ Den (fun x => φ) ↑(lap B) - ↑N * (-(rho * (4 * π)) * 1)
  suffices GS n3 L3 (M3 φ (Pot N (va e+F) B)) + GS n3 L3 id * (Den (fun _ => φ) (lap B) + 4*π*rho*N) ≤ GS n3 L3 (MM φ) + GS n3 L3 (fun a => Pair φ (PK a F))/2 + (∑ i ∈ range n3, |L3 i 0| * (33*L3 i 1^2*(A*T)))*ε by
    --> this : GS n3 L3 (M3 φ (Pot N (va e + F) B)) + GS n3 L3 id * (Den (fun x => φ) ↑(lap B) + 4 * π * rho * ↑N) ≤ GS n3 L3 (MM φ) + (GS n3 L3 fun a => Pair φ ↑(PK a F)) / 2 + (∑ i ∈ range n3, |L3 i 0| * (33 * L3 i 1 ^ 2 * (A * T))) * ε
    linarith [mul_nonneg z l]
  --> ⊢ GS n3 L3 (M3 φ (Pot N (va e + F) B)) + GS n3 L3 id * (Den (fun x => φ) ↑(lap B) + 4 * π * rho * ↑N) ≤ GS n3 L3 (MM φ) + … + (∑ i ∈ range n3, |L3 i 0| * (33 * L3 i 1 ^ 2 * (A * T))) * ε
  simp only [GS, sum_mul, sum_div, ← sum_add_distrib]; refine sum_le_sum fun i u => ?_
  --> i : ℕ;  u : i ∈ range n3
  --> ⊢ L3 i 0 * M3 φ (Pot N (va e + F) B) (L3 i 1) + L3 i 0 * id (L3 i 1) * … ≤ L3 i 0 * MM φ (L3 i 1) + L3 i 0 * Pair φ ↑(PK (L3 i 1) F) / 2 + … * ε
  have p := p3 i (mem_range.1 u); generalize L3 i 1 = a at p
  --> a : ℝ;  p : 0 < a
  --> ⊢ L3 i 0 * M3 φ (Pot N (va e + F) B) a + L3 i 0 * id a * … ≤ L3 i 0 * MM φ a + L3 i 0 * Pair φ ↑(PK a F) / 2 + |L3 i 0| * (33 * a ^ 2 * (A * T)) * ε
  have := (((va_bs e).pk p).gd.sub ((gd1.bm (gs_c a) (rap_gs p).bd).mul _)).abs gd2 t.1 _ (PK_va e p)
  --> this : |Pair φ fun x => ↑(PK a (va e)) x - 8 * a ^ 2 * (gs a x * c1 x)| ≤ 66 * a ^ 2 * ε * Pair φ c2
  grw [hA t.1, kT, Pair_sub, Pair_mul] at this
  --> this : |Pair φ ↑(PK a (va e)) - 8 * a ^ 2 * Pair φ fun x => gs a x * c1 x| ≤ 66 * a ^ 2 * ε * (A * T)
  replace := (le_abs_self _).trans ((abs_mul _ _).trans_le (mul_le_mul_of_nonneg_left this (abs_nonneg (L3 i 0))))
  --> this : L3 i 0 * (Pair φ ↑(PK a (va e)) - …) ≤ |L3 i 0| * (66 * a ^ 2 * ε * (A * T))
  rw [M3, MM, PV_pot, show PK a (va e+F) = PK a (va e) + PK a F by simp only [PK, hs, map_add, mul_add, sum_add_distrib], pa, id]; /-> ⊢ L3 i 0 * (60 * a ^ 2 * Kin φ + 105 * a ^ 3 * ↑N + ((Pair φ ↑(PK a (va e)) + Pair φ ↑(PK a F)) / 2 - a * Den (fun x => φ) ↑(lap B))) + L3 i 0 * a * … ≤ L3 i 0 * (60 * a ^ 2 * Kin φ + 105 * a ^ 3 * ↑N + 4 * π * rho * a * ↑N + 4 * a ^ 2 * Pair φ fun x => gs a x * c1 x) + L3 i 0 * Pair φ ↑(PK a F) / 2 + … -/ linarith
lemma gs_ws {u} (h : Gd u) (b : ∃ C, ∀ x, |u x| ≤ C * gs 0.005 x) : ∃ C, ∀ {N} {ψ : Sm (Conf N)}, CS ψ → |Pair ψ u| ≤ C * Pair ψ ws := by
  obtain ⟨C, b⟩ := b; have : 0 ≤ C := by simpa using (abs_nonneg _).trans (b 0)
  --> C : ℝ;  b : ∀ (x : Space), |u x| ≤ C * gs 5e-3 x
  refine ⟨C*(50*√π), fun s => h.abs gd_ws s _ fun x z => (b x).trans ?_⟩
  --> N✝ : ℕ;  ψ✝ : Sm (Conf N✝);  s : CS ψ✝;  x : Space;  z : x ≠ 0
  --> ⊢ C * gs 5e-3 x ≤ C * (50 * √π) * ws x
  rw [mul_assoc]; gcongr
  --> ⊢ gs 5e-3 x ≤ 50 * √π * ws x
  grw [ws_i z, ws_sp z (b := 0.02) (by norm_num), ← setIntegral_ge_of_const_le_real (c := gs 0.005 x) measurableSet_Ioc (by simp) (fun t h => by unfold gs; gcongr; nlinarith [h.1, h.2]) (ws_eq z).1.integrableOn,
    ← integral_nonneg fun t => (gs_pos (t^2) x).le, volume_real_Ioc_of_le (by norm_num)]
  --> ⊢ gs 5e-3 x ≤ 50 * √π * (2 / √π * (gs 5e-3 x * (2e-2 - 1e-2) + 0))
  field_simp; /-> ⊢ gs 5e-3 x ≤ 50 * 2 * (gs 5e-3 x * (2e-2 - 1e-2) + 0) -/ linarith
lemma GB.ws (h : GB (2*(2*0.005)) F) : BS F ∧ (∃ C, ∀ {N} {ψ : Sm (Conf N)}, CS ψ → |Pair ψ F| ≤ C * Pair ψ ws) ∧ ∀ a > 0, ∃ C, ∀ {N} {ψ : Sm (Conf N)}, CS ψ → |Pair ψ (PK a F)| ≤ C * Pair ψ ws := by
  have b : BS F := by obtain ⟨b, h, rfl⟩ := h; /-> b : Sm Space;  h : BS b  ⊢ BS (b * sg (2 * (2 * 5e-3))) -/ exact h.mul (sch_sg (by norm_num)).bs
  have h := h.half (by norm_num)
  --> h : GB (2 * 5e-3) F ∧ ∀ (v : Space), GB (2 * 5e-3) ((dd v) F)
  refine ⟨b, gs_ws b.gd (h.1.half (by norm_num)).1.le, fun a p => gs_ws (b.pk p).gd (GB.le ?_)⟩
  --> a : ℝ;  p : a > 0  ⊢ GB 5e-3 (PK a F)
  choose g bg e using fun p q => ((h.2 (ee q)).half (by norm_num)).2 (ee p)
  --> g : Fin 3 → Fin 3 → Sm Space;  bg : ∀ (p q : Fin 3), BS (g p q)
  --> e : ∀ (p q : Fin 3), (dd (ee p)) ((dd (ee q)) F) = g p q * sg 5e-3
  simp only [PK, hs, e, ← mul_assoc, ← sum_mul]
  --> ⊢ GB 5e-3 ((∑ i, ∑ i_1, ((dd (ee i)) ((dd (ee i_1)) (sg a)) + -↑((dd (ee i)) ((dd (ee i_1)) (sg a))) 0 • 1) * g i i_1) * sg 5e-3)
  exact ⟨_, .sum fun _ => .sum fun _ => .mul (.add (((sch_sg p).bs.d _).d _) (.smul (bs_gen .one) _)) (bg _ _), rfl⟩
end
end J
end

noncomputable section
namespace J
open MeasureTheory Real Filter Topology Function Finset
open scoped RealInnerProductSpace
set_option autoImplicit false
/-! Slater determinants. -/
section
open ComplexConjugate
variable {N up n : ℕ} {φ f : Fin N → Space → ℂ} {i j : Fin N}
def SG (N up : ℕ) : Subgroup (Equiv.Perm (Fin N)) where
  carrier := {σ | ∀ i, (σ i).val < up ↔ i.val < up}
  one_mem' := by simp
  mul_mem' a b i := (a _).trans (b i)
  inv_mem' {σ} a i := by simpa using (a (σ⁻¹ i)).symm
instance : Fintype (SG N up) := .ofFinite _
def sgC (σ : SG N up) : ℂ := (Equiv.Perm.sign σ.1 : ℤ)
def sl (up : ℕ) (f : Fin N → Fin N → Space → ℂ) (X : Conf N) : ℂ := ∑ σ : SG N up, sgC σ * ∏ l, f l (σ.1 l) (X l)
lemma sl_sq (f) (X : Conf N) : (Complex.normSq (sl up f X) : ℂ) = ∑ τ : SG N up, ∑ σ : SG N up, sgC τ * ∏ l, conj (f l (σ.1 l) (X l)) * f l (σ.1 (τ.1 l)) (X l) := by
  rw [Complex.normSq_eq_conj_mul_self, sum_comm, sl, map_sum, sum_mul_sum]; refine sum_congr rfl fun σ _ => ?_
  --> σ : ↥(SG N up);  x✝ : σ ∈ univ
  --> ⊢ ∑ j, (starRingEnd ℂ) (sgC σ * ∏ l, f l (↑σ l) (X l)) * (sgC j * ∏ l, f l (↑j l) (X l)) = ∑ x, sgC x * ∏ l, (starRingEnd ℂ) (f l (↑σ l) (X l)) * f l (↑σ (↑x l)) (X l)
  rw [← Equiv.sum_comp (Equiv.mulLeft σ)]; refine sum_congr rfl fun τ _ => ?_
  --> τ : ↥(SG N up);  x✝ : τ ∈ univ
  --> ⊢ … * (sgC ((Equiv.mulLeft σ) τ) * ∏ l, f l (↑((Equiv.mulLeft σ) τ) l) (X l)) = sgC τ * ∏ l, (starRingEnd ℂ) (f l (↑σ l) (X l)) * f l (↑σ (↑τ l)) (X l)
  rcases Int.units_eq_one_or (Equiv.Perm.sign σ.1) with h | h <;> simp [sgC, h, prod_mul_distrib] <;> ring
structure CC (f : Fin N → Space → ℂ) : Prop where
  c : ∀ a, Continuous (f a)
  s : ∀ a, HasCompactSupport (f a)
lemma CC.pd (h : CC f) : HasCompactSupport fun X : Conf N => ∏ l, f l (X l) :=
  .of_support_subset_isCompact (isCompact_univ_pi h.2) fun X e l _ => subset_tsupport _ (prod_ne_zero_iff.1 e l (mem_univ _))
def ON (up : ℕ) (φ : Fin N → Space → ℂ) := ∀ a b : Fin N, (a.val < up ↔ b.val < up) → ∫ x, conj (φ a x) * φ b x = if b = a then 1 else 0
lemma ON.p (h : ON up φ) (σ τ : SG N up) (l) : ∫ x, conj (φ (σ.1 l) x) * φ (σ.1 (τ.1 l)) x = if τ.1 l = l then 1 else 0 := by
  rw [h _ _ (by rw [σ.2 _, σ.2 _, τ.2 _])]; /-> ⊢ (if ↑σ (↑τ l) = ↑σ l then 1 else 0) = if ↑τ l = l then 1 else 0 -/ simp
lemma sl_int (f) (u : Conf N → ℝ) (h : ∀ τ σ : SG N up, Integrable fun X => u X * ∏ l, conj (f l (σ.1 l) (X l) : ℂ) * f l (σ.1 (τ.1 l)) (X l)) :
    ((∫ X, u X * Complex.normSq (sl up f X) : ℝ) : ℂ) = ∑ τ : SG N up, ∑ σ : SG N up, sgC τ * ∫ X, u X * ∏ l, conj (f l (σ.1 l) (X l)) * f l (σ.1 (τ.1 l)) (X l) := by
  simp only [← integral_complex_ofReal, Complex.ofReal_mul, sl_sq, ← Fintype.sum_prod_type', ← integral_const_mul]
  --> ⊢ ∫ (x : Conf N), ↑(u x) * ∑ x_1, sgC x_1.1 * ∏ l, (starRingEnd ℂ) (f l (↑x_1.2 l) (x l)) * f l (↑x_1.2 (↑x_1.1 l)) (x l) = ∑ x, ∫ (a : Conf N), sgC x.1 * (↑(u a) * ∏ l, (starRingEnd ℂ) (f l (↑x.2 l) (a l)) * f l (↑x.2 (↑x.1 l)) (a l))
  rw [← integral_finset_sum _ fun (p : _ × _) _ => (h p.1 p.2).const_mul _]; /-> ⊢ … = ∫ (a : Conf N), ∑ i, sgC i.1 * (↑(u a) * ∏ l, (starRingEnd ℂ) (f l (↑i.2 l) (a l)) * f l (↑i.2 (↑i.1 l)) (a l)) ∂volume -/ simp only [mul_sum, mul_left_comm]
def rp (φ f : Fin N → Space → ℂ) (i l : Fin N) := if l = i then f else φ
lemma sl1 (h : ON up φ) (c : CC φ) (d : CC f) {u : Space → ℝ} (m : Measurable u) (b : Bdd u) (i) :
    ∫ X, u (X i) * Complex.normSq (sl up (rp φ f i) X) = ∑ σ : SG N up, ∫ x, u x * Complex.normSq (f (σ.1 i) x) := by
  have k l : CC (rp φ f i l) := by unfold rp; /-> ⊢ CC (if l = i then f else φ) -/ split_ifs <;> assumption
  have kc l := (k l).1
  --> kc : ∀ (l a : Fin N), Continuous (rp φ f i l a)
  obtain ⟨C, b⟩ := b
  --> C : ℝ;  b : ∀ (x : Space), |u x| ≤ C
  apply Complex.ofReal_injective
  --> ⊢ ↑(∫ (X : Conf N), …) = ↑(∑ σ, …)
  rw [sl_int _ _ fun τ σ => (Continuous.integrable_of_hasCompactSupport (by fun_prop) (CC.pd (f := fun l x => conj (rp φ f i l (σ.1 l) x) * rp φ f i l (σ.1 (τ.1 l)) x) ⟨by fun_prop, fun l => ((k l).2 _).mul_left⟩)).bdd_mul (c := C) (Measurable.aestronglyMeasurable (by fun_prop)) (.of_forall (by simp [b]))]
  --> ⊢ ∑ τ, ∑ σ, sgC τ * ∫ (X : Conf N), ↑(u (X i)) * ∏ l, (starRingEnd ℂ) (rp φ f i l (↑σ l) (X l)) * rp φ f i l (↑σ (↑τ l)) (X l) = …
  have e (g : Fin N → Space → ℂ) : ∫ X : Conf N, u (X i) * ∏ l, g l (X l) = (∫ x, u x * g i x) * ∏ l ∈ univ.erase i, ∫ x, g l x := by
    have := integral_fintype_prod_volume_eq_prod fun l x => (if l = i then (u x : ℂ) else 1) * g l x
    --> this : ∫ (x : Fin N → Space), ∏ i_1, (if i_1 = i then ↑(u (x i_1)) else 1) * g i_1 (x i_1) = ∏ i_1, ∫ (x : Space), (if i_1 = i then ↑(u x) else 1) * g i_1 x
    simp only [prod_mul_distrib, prod_ite_eq', mem_univ, if_true] at this
    --> this : ∫ (x : Fin N → Space), ↑(u (x i)) * ∏ x_1, g x_1 (x x_1) = …
    rw [this, ← mul_prod_erase _ _ (mem_univ i)]; congr 1; simp; /-> ⊢ ∏ x ∈ univ.erase i, ∫ (x_1 : Space), (if x = i then ↑(u x_1) else 1) * g x x_1 = … -/ exact prod_congr rfl (by simp +contextual)
  simp only [fun σ τ : SG N up => e fun l x => conj (rp φ f i l (σ.1 l) x) * rp φ f i l (σ.1 (τ.1 l)) x]
  --> ⊢ ∑ x, ∑ x_1, sgC x * ((∫ (x_2 : Space), ↑(u x_2) * ((starRingEnd ℂ) (rp φ f i i (↑x_1 i) x_2) * rp φ f i i (↑x_1 (↑x i)) x_2)) * ∏ l ∈ univ.erase i, ∫ (x_2 : Space), (starRingEnd ℂ) (rp φ f i l (↑x_1 l) x_2) * rp φ f i l (↑x_1 (↑x l)) x_2) = …
  rw [Fintype.sum_eq_single 1]
  --> ⊢ ∑ x, sgC 1 * ((∫ (x_1 : Space), ↑(u x_1) * ((starRingEnd ℂ) (rp φ f i i (↑x i) x_1) * rp φ f i i (↑x (↑1 i)) x_1)) * ∏ l ∈ univ.erase i, ∫ (x_1 : Space), (starRingEnd ℂ) (rp φ f i l (↑x l) x_1) * rp φ f i l (↑x (↑1 l)) x_1) = …
  · push_cast; congr! 1 with σ; rw [prod_eq_one (by simp +contextual [rp, h _ _ Iff.rfl])]; /-> σ : ↥(SG N up);  a✝ : σ ∈ univ  ⊢ sgC 1 * ((∫ (x : Space), ↑(u x) * ((starRingEnd ℂ) (rp φ f i i (↑σ i) x) * rp φ f i i (↑σ (id i)) x)) * 1) = ↑(∫ (x : Space), u x * Complex.normSq (f (↑σ i) x)) -/ simp [sgC, rp, ← integral_complex_ofReal, Complex.normSq_eq_conj_mul_self]
  --> ⊢ ∀ (x : ↥(SG N up)), x ≠ 1 → … = 0
  intro τ t
  --> τ : ↥(SG N up);  t : τ ≠ 1
  --> ⊢ ∑ x, sgC τ * ((∫ (x_1 : Space), ↑(u x_1) * ((starRingEnd ℂ) (rp φ f i i (↑x i) x_1) * rp φ f i i (↑x (↑τ i)) x_1)) * ∏ l ∈ univ.erase i, ∫ (x_1 : Space), (starRingEnd ℂ) (rp φ f i l (↑x l) x_1) * rp φ f i l (↑x (↑τ l)) x_1) = 0
  obtain ⟨l, l1, l2⟩ : ∃ l, l ≠ i ∧ τ.1 l ≠ l := by
    contrapose! t; refine Subtype.ext (Equiv.ext fun l => ?_); change τ.1 l = l; have := t (τ.1 l); have := t l; have := τ.1.injective.eq_iff (a := τ.1 l) (b := l); /-> t : ∀ (l : Fin N), l ≠ i → ↑τ l = l;  l : Fin N;  this✝¹ : ↑τ l ≠ i → ↑τ (↑τ l) = ↑τ l;  this✝ : l ≠ i → ↑τ l = l;  this : ↑τ (↑τ l) = ↑τ l ↔ ↑τ l = l -/ grind
  exact sum_eq_zero fun σ _ => by rw [prod_eq_zero (i := l)] <;> simp [l1, l2, rp, h.p]
def IV (g h : Space → ℂ) : ℂ := ∫ q : SS, c1 (q.1-q.2) * (g q.1 * h q.2)
lemma c1_int : ∃ A C : ℝ, ∀ {g h : Space → ℝ} {a b D}, HI (fun x => |g x|) a → HI (fun x => |h x|) b → Measurable g → Measurable h → (∀ x, |g x| ≤ D) →
    (Integrable fun q : SS => c1 (q.1-q.2) * (g q.1 * h q.2)) ∧ ∫ q : SS, c1 (q.1-q.2) * (g q.1 * h q.2) ≤ D*(A*b) + |C| * (a*b) := by
  obtain ⟨m, v, C, i, k⟩ := gd1
  --> m : Measurable c1;  v : Space → ℝ;  C : ℝ;  i : Integrable v volume
  --> k : ∀ (x : Space), |c1 x| ≤ |v x| + C
  refine ⟨∫ x, |v x|, C, fun {g h a b D} G H mg mh d => ?_⟩
  --> g h : Space → ℝ;  a b D : ℝ;  G : HI (fun x => |g x|) a;  H : HI (fun x => |h x|) b
  --> mg : Measurable g;  mh : Measurable h;  d : ∀ (x : Space), |g x| ≤ D
  --> ⊢ … ∧ … ≤ D * ((∫ (x : Space), |v x|) * b) + |C| * (a * b)
  have I := ((((hi i.abs).prod H).comp (measurePreserving_sub_prod volume volume)).mul D).add ((G.prod H).mul |C|)
  --> I : HI (fun x => D * (|v (x.1 - x.2, x.2).1| * |h (x.1 - x.2, x.2).2|) + |C| * (|g x.1| * |h x.2|)) (D * ((∫ (x : Space), |v x|) * b) + |C| * (a * b))
  have l (q : SS) : |c1 (q.1-q.2) * (g q.1 * h q.2)| ≤ D*(|v (q.1-q.2)| * |h q.2|) + |C| * (|g q.1| * |h q.2|) := by grw [abs_mul, abs_mul, k, ← d q.1, ← le_abs_self C]; /-> ⊢ (|v (q.1 - q.2)| + C) * (|g q.1| * |h q.2|) ≤ |g q.1| * (|v (q.1 - q.2)| * |h q.2|) + C * (|g q.1| * |h q.2|) -/ linarith
  have J := I.1.mono' (f := fun q : SS => c1 (q.1-q.2) * (g q.1 * h q.2)) (Measurable.aestronglyMeasurable (by fun_prop)) (.of_forall l)
  --> J : Integrable (fun q => c1 (q.1 - q.2) * (g q.1 * h q.2)) volume
  exact ⟨J, (hi J).le I fun q => (le_abs_self _).trans (l q)⟩
lemma IV_int {g h : Space → ℂ} (c : Continuous g) (d : Continuous h) (s : HasCompactSupport g) (t : HasCompactSupport h) : Integrable fun q : SS => c1 (q.1-q.2) * (g q.1 * h q.2) := by
  obtain ⟨A, C, k⟩ := c1_int; obtain ⟨D, b⟩ := s.norm.exists_bound_of_continuous c.norm; have := gd1.1
  --> A C : ℝ
  --> k : ∀ {g h : Space → ℝ} {a b D : ℝ}, HI (fun x => |g x|) a → HI (fun x => |h x|) b → Measurable g → Measurable h → (∀ (x : Space), |g x| ≤ D) → Integrable (fun q => c1 (q.1 - q.2) * (g q.1 * h q.2)) volume ∧ ∫ (q : SS), c1 (q.1 - q.2) * (g q.1 * h q.2) ≤ D * (A * b) + |C| * (a * b)
  --> D : ℝ;  b : ∀ (x : Space), ‖‖g x‖‖ ≤ D;  this : Measurable c1
  exact (k (hi (c.integrable_of_hasCompactSupport s).norm.abs) (hi (d.integrable_of_hasCompactSupport t).norm.abs) (by fun_prop) (by fun_prop) b).1.mono (Measurable.aestronglyMeasurable (by fun_prop)) (.of_forall (by simp))
lemma prod2 (c : CC f) (e : j ≠ i) : ∫ X : Conf N, c1 (X i-X j) * ∏ l, f l (X l) = IV (f i) (f j) * ∏ l ∈ (univ.erase i).erase j, ∫ x, f l x := by
  obtain ⟨η, -, h⟩ := ex_eta; have := c.1
  --> η : Space → ℝ;  h : ∫ (x : Space), η x = 1;  this : ∀ (a : Fin N), Continuous (f a)
  have h : ∫ x, (η x : ℂ) = 1 := by rw [integral_complex_ofReal, h]; /-> ⊢ ↑1 = 1 -/ rfl
  have p (g g' : Fin N → ℂ) (k : ∀ l, l ≠ j → l ≠ i → g l = g' l) : ∏ l, g l = g i * g j * ∏ l ∈ (univ.erase i).erase j, g' l := by
    rw [← prod_congr (f := g) (g := g') rfl (by simpa), mul_assoc, mul_prod_erase _ _ (by simpa), mul_prod_erase _ _ (by simp)]
  rw [slice (by simpa using gd1.int e (by fun_prop) c.pd) i h]
  --> ⊢ ∫ (X : Conf N), ↑(η (X i)) * ∫ (x : Space), ↑(c1 (update X i x i - update X i x j)) * ∏ l, f l (update X i x l) = …
  convert integral_fintype_prod_volume_eq_prod fun l y => if l = i then (η y : ℂ) else if l = j then ∫ x, c1 (x-y) * (f i x * f j y) else f l y using 1
  --> ⊢ … = ∫ (x : Fin N → Space), ∏ i_1, if i_1 = i then ↑(η (x i_1)) else if i_1 = j then ∫ (x_1 : Space), ↑(c1 (x_1 - x i_1)) * (f i x_1 * f j (x i_1)) else f i_1 (x i_1)
  · congr 1; ext X
    --> X : Conf N
    --> ⊢ … = ∏ i_1, if i_1 = i then ↑(η (X i_1)) else if i_1 = j then ∫ (x : Space), ↑(c1 (x - X i_1)) * (f i x * f j (X i_1)) else f i_1 (X i_1)
    simp (disch := simp +contextual) only [p _ fun l => f l (X l)]
    --> ⊢ ↑(η (X i)) * ∫ (x : Space), … * (f i (update X i x i) * f j (update X i x j) * ∏ l ∈ (univ.erase i).erase j, f l (X l)) = ((if True then ↑(η (X i)) else if i = j then ∫ (x : Space), ↑(c1 (x - X i)) * (f i x * f j (X i)) else f i (X i)) * if j = i then ↑(η (X j)) else if True then ∫ (x : Space), ↑(c1 (x - X j)) * (f i x * f j (X j)) else f j (X j)) * ∏ l ∈ (univ.erase i).erase j, f l (X l)
    simp [e, ← mul_assoc, integral_mul_const]
  --> ⊢ … = ∏ i_1, ∫ (x : Space), if i_1 = i then ↑(η x) else if i_1 = j then ∫ (x_1 : Space), ↑(c1 (x_1 - x)) * (f i x_1 * f j x) else f i_1 x
  rw [p _ (fun l => ∫ x, f l x) (by simp +contextual), IV, Measure.volume_eq_prod, integral_prod_symm _ (IV_int (c.1 i) (c.1 j) (c.2 i) (c.2 j))]; /-> ⊢ (∫ (y : Space) (x : Space), ↑(c1 ((x, y).1 - (x, y).2)) * (f i (x, y).1 * f j (x, y).2)) * … = ((∫ (x : Space), if i = i then ↑(η x) else if i = j then … else f i x) * ∫ (x : Space), if j = i then ↑(η x) else if j = j then ∫ (x_1 : Space), ↑(c1 (x_1 - x)) * (f i x_1 * f j x) else f j x) * ∏ l ∈ (univ.erase i).erase j, ∫ (x : Space), f l x -/ simp [e, h]
def dn (φ : Fin N → Space → ℂ) (a b) (x) := conj (φ a x) * φ b x
def DX (up : ℕ) (φ : Fin N → Space → ℂ) (a b : Fin N) : ℝ := (IV (dn φ a a) (dn φ b b)).re - if (a.val < up ↔ b.val < up) then (IV (dn φ a b) (dn φ b a)).re else 0
lemma sl2 (h : ON up φ) (c : CC φ) (e : j ≠ i) : ∫ X, c1 (X i-X j) * Complex.normSq (sl up (fun _ => φ) X) = ∑ σ : SG N up, DX up φ (σ.1 i) (σ.1 j) := by
  have := c.1
  --> this : ∀ (a : Fin N), Continuous (φ a)
  have k (σ τ : SG N up) : CC fun l x => conj (φ (σ.1 l) x) * φ (σ.1 (τ.1 l)) x := ⟨by fun_prop, fun l => (c.2 _).mul_left⟩
  rw [← Complex.ofReal_re (integral ..), sl_int _ _ fun τ σ => by simpa using gd1.int e (by fun_prop) (k σ τ).pd, sum_comm, Complex.re_sum]
  --> ⊢ ∑ i_1, (∑ x, sgC x * ∫ (X : Conf N), ↑(c1 (X i - X j)) * ∏ l, (starRingEnd ℂ) (φ (↑i_1 l) (X l)) * φ (↑i_1 (↑x l)) (X l)).re = ∑ σ, DX up φ (↑σ i) (↑σ j)
  refine sum_congr rfl fun σ _ => ?_
  --> σ : ↥(SG N up);  x✝ : σ ∈ univ
  --> ⊢ (∑ x, sgC x * ∫ (X : Conf N), ↑(c1 (X i - X j)) * ∏ l, (starRingEnd ℂ) (φ (↑σ l) (X l)) * φ (↑σ (↑x l)) (X l)).re = DX up φ (↑σ i) (↑σ j)
  have t (τ : Equiv.Perm (Fin N)) : (∀ l ∈ (univ.erase i).erase j, τ l = l) ↔ τ = 1 ∨ τ = Equiv.swap i j := by
    refine ⟨fun h => ?_, by rintro (rfl | rfl) <;> simp +contextual [Equiv.swap_apply_def]⟩
    --> h : ∀ l ∈ (univ.erase i).erase j, τ l = l  ⊢ τ = 1 ∨ τ = Equiv.swap i j
    simp at h; have a := h (τ i); have b := h (τ j); have c := τ.injective.ne e; simp only [τ.injective.eq_iff] at a b
    --> h : ∀ (l : Fin N), ¬l = j → ¬l = i → τ l = l;  c : τ j ≠ τ i;  a : ¬τ i = j → ¬τ i = i → τ i = i
    --> b : ¬τ j = j → ¬τ j = i → τ j = j
    by_cases u : τ i = i <;> [left; right] <;> refine Equiv.ext fun l => ?_ <;> simp [Equiv.swap_apply_def] <;> grind
  simp only [fun τ => prod2 (k σ τ) e, h.p, prod_boole, t, DX, σ.2 _]; unfold dn
  split_ifs with u
  --> u : ↑i < up ↔ ↑j < up  ⊢ (long)
  · rw [Fintype.sum_eq_add 1 ⟨Equiv.swap i j, fun l => by grind⟩ (by simp [Subtype.ext_iff, eq_comm, e.symm]) (by simp +contextual [Subtype.ext_iff, -OneMemClass.coe_eq_one])]
    simp [sgC, e.symm, sub_eq_add_neg]
  --> u : ¬(↑i < up ↔ ↑j < up)
  --> ⊢ (∑ x, sgC x * ((IV (fun x_1 => (starRingEnd ℂ) (φ (↑σ i) x_1) * φ (↑σ (↑x i)) x_1) fun x_1 => (starRingEnd ℂ) (φ (↑σ j) x_1) * φ (↑σ (↑x j)) x_1) * if ↑x = 1 ∨ ↑x = Equiv.swap i j then 1 else 0)).re = (IV (fun x => (starRingEnd ℂ) (φ (↑σ i) x) * φ (↑σ i) x) fun x => (starRingEnd ℂ) (φ (↑σ j) x) * φ (↑σ j) x).re - 0
  have (τ : SG N up) : τ.1 ≠ Equiv.swap i j := fun z => u (by simpa [z] using τ.2 j)
  simp [this, sgC]
lemma S2_perm (σ : Equiv.Perm (Fin N)) (f : Fin N → Fin N → ℝ) (h : ∀ i, f i i = 0) : S2 (fun i j => f (σ i) (σ j)) = ∑ i, ∑ j, f i j := by
  rw [← Equiv.sum_comp σ]; simp only [← Equiv.sum_comp σ (f _)]; rw [S2_full]; /-> ⊢ (S2 fun i j => f (σ i) (σ j)) = ∑ i, f (σ i) (σ i) + S2 fun x i => f (σ x) (σ i) -/ simp [h]
attribute [local irreducible] dd nr DX in
theorem slater (N0 : 0 < N) (h : ON up φ) (c : CC φ) (s : ∀ a, ContDiff ℝ (⊤:ℕ∞) (φ a)) {g : Fin 3 → _} (d : ∀ k, CC (g k)) (e : ∀ k a x, HasDerivAt (fun t : ℝ => φ a (x+t•ee k)) (g k a x) 0) {E}
    (l : (∑ k, ∑ a, ∫ x, Complex.normSq (g k a x))/2 + (∑ a, ∑ b, DX up φ a b)/2 - (∑ a, ∫ x, bg n c1 x * Complex.normSq (φ a x)) + bb n c1/2 < E) : ∃ ψ : Sm (Conf N), St up ψ ∧ EC n ψ ≤ E := by
  let P (L : ℂ →L[ℝ] ℝ) : Sm (Conf N) := sm (fun X => L (sl up (fun _ => φ) X)) (L.contDiff.comp (.sum fun _ _ => contDiff_const.mul (contDiff_prod fun _ _ => by fun_prop)))
  have cs L : CS (P L) := HasCompactSupport.comp_left (g := L) (f := sl up fun _ => φ) (by
    --> L : ℂ →L[ℝ] ℝ  ⊢ HasCompactSupport (sl up fun x => φ)
    unfold sl; rw [← Finset.sum_fn]; exact Finset.sum_induction _ HasCompactSupport (fun _ _ => .add) .zero fun σ _ => by
      --> σ : ↥(SG N up);  x✝ : σ ∈ univ  ⊢ HasCompactSupport fun X => sgC σ * ∏ l, (fun x => φ) l (↑σ l) (X l)
      have := (CC.pd (f := fun l => φ (σ.1 l)) ⟨fun _ => c.1 _, fun _ => c.2 _⟩).mul_left (f := fun _ => sgC σ); exact this) L.map_zero
  have as L : AS up univ (P L) := fun i _ j _ e u X => by
    --> L : ℂ →L[ℝ] ℝ;  i : Fin N;  x✝¹ : i ∈ univ;  j : Fin N;  x✝ : j ∈ univ;  e : i ≠ j
    --> u : ↑i < up ↔ ↑j < up;  X : Fin N → Space  ⊢ ↑(P L) (X ∘ ⇑(Equiv.swap i j)) = -↑(P L) X
    simp only [P, sm_ap, ← map_neg]; congr 1; rw [sl, sl, ← sum_neg_distrib]
    --> ⊢ ∑ σ, sgC σ * ∏ l, φ (↑σ l) ((X ∘ ⇑(Equiv.swap i j)) l) = ∑ x, -(sgC x * ∏ l, φ (↑x l) (X l))
    refine Fintype.sum_equiv (Equiv.mulRight ⟨Equiv.swap i j, fun l => by grind⟩) _ _ fun σ => ?_
    --> σ : ↥(SG N up)
    --> ⊢ … = -(sgC ((Equiv.mulRight ⟨Equiv.swap i j, ⋯⟩) σ) * ∏ l, φ (↑((Equiv.mulRight ⟨Equiv.swap i j, ⋯⟩) σ) l) (X l))
    rw [← Equiv.prod_comp (Equiv.swap i j)]; /-> ⊢ sgC σ * ∏ i_1, φ (↑σ ((Equiv.swap i j) i_1)) ((X ∘ ⇑(Equiv.swap i j)) ((Equiv.swap i j) i_1)) = … -/ simp [sgC, e]
  have dv0 k i X : HasDerivAt (fun t : ℝ => sl up (fun _ => φ) (X+t•(Pi.single i (ee k) : Conf N))) (sl up (rp φ (g k) i) X) 0 := by
    unfold sl
    --> ⊢ HasDerivAt (fun t => ∑ σ, sgC σ * ∏ l, (fun x => φ) l (↑σ l) ((X + t • Pi.single i (ee k)) l)) (∑ σ, sgC σ * ∏ l, rp φ (g k) i l (↑σ l) (X l)) 0
    refine .fun_sum fun σ _ => .const_mul _ ?_
    --> σ : ↥(SG N up);  x✝ : σ ∈ univ  ⊢ HasDerivAt (fun t => …) (∏ l, rp φ (g k) i l (↑σ l) (X l)) 0
    convert! (e k (σ.1 i) (X i)).mul_const (∏ l ∈ univ.erase i, φ (σ.1 l) (X l)) using 1
    --> ⊢ … = fun y => φ (↑σ i) (X i + y • ee k) * ∏ l ∈ univ.erase i, φ (↑σ l) (X l)
    funext t
    --> t : ℝ  ⊢ … = φ (↑σ i) (X i + t • ee k) * ∏ l ∈ univ.erase i, φ (↑σ l) (X l)
    all_goals rw [← mul_prod_erase _ _ (mem_univ i)]; congr 1; simp [rp]; exact prod_congr rfl (by simp +contextual [rp])
  --> dv0 : ∀ (k : Fin 3) (i : Fin N) (X : Conf N), HasDerivAt (fun t => sl up (fun x => φ) (X + t • Pi.single i (ee k))) (sl up (rp φ (g k) i) X) 0
  have dv L k i X : dj (P L) k i X = L (sl up (rp φ (g k) i) X) := by
    have := L.hasFDerivAt.comp_hasDerivAt 0 (dv0 k i X); /-> this : HasDerivAt (⇑L ∘ fun t => sl up (fun x => φ) (X + t • Pi.single i (ee k))) (L (sl up (rp φ (g k) i) X)) 0 -/ exact dd_of this rfl
  have pa L X : P L X = L (sl up (fun _ => φ) X) := rfl
  --> pa : ∀ (L : ℂ →L[ℝ] ℝ) (X : Conf N), ↑(P L) X = L (sl up (fun x => φ) X)
  clear_value P
  have two {u : Conf N → ℝ} {z : Conf N → ℂ} {a b} {P : _ → Sm (Conf N)} (e : ∀ (L : ℂ →L[ℝ] ℝ) X, P L X = L (z X)) (h : HI (fun X : Conf N => u X * P Complex.reCLM X^2) a) (k : HI (fun X => u X * P Complex.imCLM X^2) b) : a + b = ∫ X, u X * Complex.normSq (z X) :=
    ((h.add k).cg (by simp [e, Complex.normSq, sq, mul_add]) rfl).2.symm
  have r i : rp φ φ i = fun _ => φ := by unfold rp; /-> ⊢ (fun l => if l = i then φ else φ) = fun x => φ -/ simp
  --> r : ∀ (i : Fin N), rp φ φ i = fun x => φ
  have o {f} (d : CC f) := sl1 (u := fun _ => 1) h c d measurable_const ⟨_, fun _ => le_rfl⟩
  --> o : ∀ {f : Fin N → Space → ℂ}, CC f → ∀ (i : Fin N), ∫ (X : Conf N), 1 * Complex.normSq (sl up (rp φ f i) X) = ∑ σ, ∫ (x : Space), 1 * Complex.normSq (f (↑σ i) x)
  have ps (f : Fin N → ℝ) : ∑ i, ∑ σ : SG N up, f (σ.1 i) = Fintype.card (SG N up) * ∑ a, f a := by rw [sum_comm]; /-> ⊢ ∑ y, ∑ x, f (↑y x) = ↑(Fintype.card ↥(SG N up)) * ∑ a, f a -/ simp [Equiv.sum_comp]
  have h0 : nr (P Complex.reCLM) + nr (P Complex.imCLM) = Fintype.card (SG N up) := by
    have n a : ∫ x, Complex.normSq (φ a x) = 1 := Complex.ofReal_injective (by simp [← integral_complex_ofReal, Complex.normSq_eq_conj_mul_self, h a a])
    have := two (u := fun _ => 1) pa ((cs Complex.reCLM).nr.mul 1) ((cs Complex.imCLM).nr.mul 1)
    --> this : 1 * nr (P Complex.reCLM) + 1 * nr (P Complex.imCLM) = ∫ (X : Conf N), 1 * Complex.normSq (sl up (fun x => φ) X)
    rw [← r ⟨0, N0⟩, o c] at this; /-> this : … = ∑ σ, ∫ (x : Space), 1 * Complex.normSq (φ (↑σ ⟨0, N0⟩) x) -/ simpa [n] using this
  have h1 k : ∑ i, (nr (dj (P Complex.reCLM) k i) + nr (dj (P Complex.imCLM) k i)) = Fintype.card (SG N up) * ∑ a, ∫ x, 1 * Complex.normSq (g k a x) := by
    rw [← ps]; refine sum_congr rfl fun i _ => ?_
    --> i : Fin N;  x✝ : i ∈ univ
    --> ⊢ nr (dj (P Complex.reCLM) k i) + nr (dj (P Complex.imCLM) k i) = ∑ σ, ∫ (x : Space), 1 * Complex.normSq (g k (↑σ i) x)
    have L M := ((cs M).d (v := eb (i,k))).nr.mul 1
    --> L : ∀ (M : ℂ →L[ℝ] ℝ), HI (fun x => 1 * ↑((dd (eb (i, k))) (P M)) x ^ 2) (1 * nr ((dd (eb (i, k))) (P M)))
    rw [← o (d k), ← two (u := fun _ => 1) (P := fun L => dj (P L) k i) (dv · k i) (L _) (L _), one_mul, one_mul]
  have h2 : Den (fun _ => P Complex.reCLM) (bg n c1) + Den (fun _ => P Complex.imCLM) (bg n c1) = Fintype.card (SG N up) * ∑ a, ∫ x, bg n c1 x * Complex.normSq (φ a x) := by
    obtain ⟨-, m, b⟩ := gd1.bg n
    --> m : Measurable (bg n c1);  b : Bdd (bg n c1)
    rw [← ps, Den, Den, ← sum_add_distrib]; refine sum_congr rfl fun i _ => ?_; rw [← sl1 h c c m b, r]
    --> i : Fin N;  x✝ : i ∈ univ
    --> ⊢ ((Ex (P Complex.reCLM) fun X => bg n c1 (X i)) + Ex (P Complex.imCLM) fun X => bg n c1 (X i)) = ∫ (X : Conf N), bg n c1 (X i) * Complex.normSq (sl up (fun x => φ) X)
    have I L := hI ((cs L).nr.1.bdd_mul (f := fun X => bg n c1 (X i)) (Measurable.aestronglyMeasurable (by fun_prop)) (.of_forall fun _ => b.choose_spec _))
    --> I : ∀ (L : ℂ →L[ℝ] ℝ), HI (fun x => bg n c1 (x i) * ↑(P L) x ^ 2) (II fun x => bg n c1 (x i) * ↑(P L) x ^ 2)
    exact two pa (I _) (I _)
  --> h2 : Den (fun x => P Complex.reCLM) (bg n c1) + Den (fun x => P Complex.imCLM) (bg n c1) = ↑(Fintype.card ↥(SG N up)) * ∑ a, ∫ (x : Space), bg n c1 x * Complex.normSq (φ a x)
  have h3 : Pair (P Complex.reCLM) c1 + Pair (P Complex.imCLM) c1 = Fintype.card (SG N up) * ∑ a, ∑ b, DX up φ a b := by
    rw [Pair, Pair, ← S2_add, S2_cg fun i j e => (two pa (gd1.ex (cs Complex.reCLM) e) (gd1.ex (cs Complex.imCLM) e)).trans (sl2 h c e), S2_sum]
    --> ⊢ (∑ k, S2 fun i j => DX up φ (↑k i) (↑k j)) = ↑(Fintype.card ↥(SG N up)) * ∑ a, ∑ b, DX up φ a b
    simp [S2_perm _ (DX up φ) (by simp [DX])]
  by_contra! z
  --> z : ∀ (ψ : Sm (Conf N)), St up ψ → E < EC n ψ  ⊢ False
  have key {f} (c : CS f) (a : AS up univ f) : (E - bb n c1/2) * nr (N := N) f ≤ Kin f + Pair f c1/2 - Den (fun _ => f) (bg n c1) := by
    rcases nr_pos c with rfl | p; /-> c : CS 0;  a : AS up univ ↑0  ⊢ (E - bb n c1 / 2) * nr 0 ≤ Kin 0 + Pair 0 c1 / 2 - Den (fun x => 0) (bg n c1) -/ simp [Kin, nr, Pair, Den, Ex, HI.zero.ii, S2, dj]
    --> p : 0 < nr f
    obtain ⟨t, h, s⟩ := normz c a p
    --> t : ℝ;  h : t ^ 2 * nr f = 1;  s : St up (t • f)
    have e F : Ex (t•f) F = t^2 * Ex f F := by rw [Ex, Ex, ← II_mul]; /-> ⊢ (II fun X => F X * ↑(t • f) X ^ 2) = II fun x => t ^ 2 * (F x * ↑f x ^ 2) -/ exact Icg fun _ => by rw [smul_ap]; /-> x✝ : Conf N  ⊢ F x✝ * (t * ↑f x✝) ^ 2 = t ^ 2 * (F x✝ * ↑f x✝ ^ 2) -/ ring
    have := z _ s; simp only [EC, Cl, Kin, Pair, Den, e, dj, map_smul, nr_smul, S2_mul, ← mul_sum] at this ⊢
    --> this : E < (t ^ 2 * ∑ i, ∑ i_1, nr ((dd (Pi.single i_1 (ee i))) f)) / 2 + (((t ^ 2 * S2 fun i j => Ex f fun X => c1 (X i - X j)) / 2 - t ^ 2 * ∑ i, Ex f fun X => bg n c1 (X i)) + bb n c1 / 2)
    --> ⊢ (E - bb n c1 / 2) * nr f ≤ (∑ x, ∑ x_1, nr ((dd (Pi.single x_1 (ee x))) f)) / 2 + (S2 fun i j => Ex f fun X => c1 (X i - X j)) / 2 - ∑ x, Ex f fun X => bg n c1 (X x)
    exact le_of_mul_le_mul_left (a := t^2) (by linear_combination this.le + (E - bb n c1/2) * h) (by nlinarith only [h, p])
  have h1 := sum_congr (s₁ := univ) rfl fun k _ => h1 k
  --> h1 : ∑ k, … = ∑ k, …
  have k := add_le_add (key (cs Complex.reCLM) (as _)) (key (cs Complex.imCLM) (as _))
  --> k : (E - bb n c1 / 2) * nr (P Complex.reCLM) + (E - bb n c1 / 2) * nr (P Complex.imCLM) ≤ Kin (P Complex.reCLM) + Pair (P Complex.reCLM) c1 / 2 - Den (fun x => P Complex.reCLM) (bg n c1) + (Kin (P Complex.imCLM) + Pair (P Complex.imCLM) c1 / 2 - Den (fun x => P Complex.imCLM) (bg n c1))
  simp only [sum_add_distrib, ← mul_sum, one_mul, Kin, ← mul_add, h0] at h1 k
  --> h1 : ∑ x, ∑ x_1, nr (dj (P Complex.reCLM) x x_1) + ∑ x, ∑ x_1, nr (dj (P Complex.imCLM) x x_1) = ↑(Fintype.card ↥(SG N up)) * ∑ i, ∑ x, ∫ (x_1 : Space), Complex.normSq (g i x x_1)
  --> k : (E - bb n c1 / 2) * ↑(Fintype.card ↥(SG N up)) ≤ (∑ k, ∑ j, nr (dj (P Complex.reCLM) k j)) / 2 + Pair (P Complex.reCLM) c1 / 2 - … + ((∑ k, ∑ j, nr (dj (P Complex.imCLM) k j)) / 2 + Pair (P Complex.imCLM) c1 / 2 - …)
  linarith [mul_lt_mul_of_pos_left l (Nat.cast_pos.2 (Fintype.card_pos (α := SG N up)))]
end
end J
end

noncomputable section
namespace J
open MeasureTheory Real Filter Topology Function Finset
open scoped RealInnerProductSpace
set_option autoImplicit false
/-! Windowed plane waves. -/
section
open ComplexConjugate
open Numerics (rho)
variable {L δ : ℝ}
def stp : Sm ℝ := sm smoothTransition smoothTransition.contDiff
def ch (L δ x : ℝ) := sin (π/2*(stp (x/δ) + stp ((x-L)/δ)))
def ch' (L δ x : ℝ) := cos (π/2*(stp (x/δ) + stp ((x-L)/δ))) * (π/2*(dd 1 stp (x/δ)*(1/δ) + dd 1 stp ((x-L)/δ)*(1/δ)))
@[fun_prop] lemma ch_cd : ContDiff ℝ (⊤:ℕ∞) (ch L δ) := by unfold ch; /-> ⊢ ContDiff ℝ ↑⊤ fun x => sin (π / 2 * (↑stp (x / δ) + ↑stp ((x - L) / δ))) -/ fun_prop
@[fun_prop] lemma ch_c : Continuous (ch L δ) := ch_cd.continuous
@[fun_prop] lemma ch_c' : Continuous (ch' L δ) := by unfold ch'; /-> ⊢ Continuous fun x => cos (π / 2 * (↑stp (x / δ) + ↑stp ((x - L) / δ))) * (π / 2 * (↑((dd 1) stp) (x / δ) * (1 / δ) + ↑((dd 1) stp) ((x - L) / δ) * (1 / δ))) -/ fun_prop
lemma stp_d (x) : HasDerivAt stp (dd 1 stp x) x := by simpa using stp.hd 0 1 x
lemma ch_d (x) : HasDerivAt (ch L δ) (ch' L δ x) x := by
  have := ((((stp_d _).comp x ((hasDerivAt_id' x).div_const δ)).add ((stp_d _).comp x (((hasDerivAt_id' x).sub_const L).div_const δ))).const_mul (π/2)).sin
  --> this : HasDerivAt (fun x => sin (π / 2 * ((↑stp ∘ fun x => x / δ) + ↑stp ∘ fun x => (x - L) / δ) x)) (cos (π / 2 * ((↑stp ∘ fun x => x / δ) + ↑stp ∘ fun x => (x - L) / δ) x) * (π / 2 * (↑((dd 1) stp) (x / δ) * (1 / δ) + ↑((dd 1) stp) ((x - L) / δ) * (1 / δ)))) x
  exact this
def CK : ℝ := π^2 * In (dd 1 stp * dd 1 stp)
def WW (L δ : ℝ) (x : Space) := ∏ k, ch L δ (x k)
def WW' (L δ : ℝ) (j : Fin 3) (x : Space) := ∏ k, if k = j then ch' L δ (x k) else ch L δ (x k)
@[fun_prop] lemma WW_cd : ContDiff ℝ (⊤:ℕ∞) (WW L δ) := contDiff_prod fun _ _ => by fun_prop
@[fun_prop] lemma WW_c : Continuous (WW L δ) := WW_cd.continuous
lemma WW_d (j x) : dd (ee j) (sm (WW L δ)) x = WW' L δ j x := by
  refine dd_of (HasDerivAt.fun_finset_prod (u := univ) (f := fun k (t : ℝ) => ch L δ (x k+t*ee j k)) fun k _ => (ch_d _).comp 0 ((hasDerivAt_mul_const _).const_add (x k))) ?_
  --> ⊢ ∑ i, (∏ j_1 ∈ univ.erase i, ch L δ (x.ofLp j_1 + 0 * (ee j).ofLp j_1)) • (ch' L δ (x.ofLp i + 0 * (ee j).ofLp i) * (ee j).ofLp i) = WW' L δ j x
  rw [WW', ← prod_erase_mul _ _ (mem_univ j)]; simp; left; /-> ⊢ ∏ x_1 ∈ univ.erase j, ch L δ (x.ofLp x_1) = ∏ x_1 ∈ univ.erase j, if x_1 = j then ch' L δ (x.ofLp x_1) else ch L δ (x.ofLp x_1) -/ exact prod_congr rfl (by simp +contextual)
abbrev Z3 := Fin 3 → ℤ
def kk (L : ℝ) (m : Z3) : Space := WithLp.toLp 2 fun k => 2*π/L*m k
def ew (k x : Space) : ℂ := Complex.exp (⟪k,x⟫ * Complex.I)
def orb (L δ : ℝ) (k x : Space) : ℂ := (√(1/L^3) * WW L δ x : ℝ) * ew k x
def ind (a b : ℝ) : Space → ℝ := (box a b).indicator fun _ => 1
lemma ind_hi {a b} (h : a ≤ b) : HI (ind a b) ((b-a)^3) :=
  ⟨(integrableOn_const (box_c _ _).measure_ne_top).integrable_indicator (box_c _ _).measurableSet, (integral_indicator_one (box_c _ _).measurableSet).trans (box_v h)⟩
variable (d0 : 0 < δ) (d1 : δ ≤ L)
include d0
lemma stp0 {x} (h : x ≤ 0) : stp (x/δ) = 0 := smoothTransition.zero_of_nonpos (div_nonpos_of_nonpos_of_nonneg h d0.le)
lemma stp1 {x} (h : δ ≤ x) : stp (x/δ) = 1 := smoothTransition.one_of_one_le ((one_le_div d0).2 h)
lemma ch_kin : ∃ t ≤ CK/δ, HI (fun x => ch' L δ x^2) t := by
  have c : CS (dd 1 stp) := HasCompactSupport.intro (isCompact_Icc (a := 0) (b := 1)) fun x h => by
    --> x : ℝ;  h : x ∉ Set.Icc 0 1  ⊢ ↑((dd 1) stp) x = 0
    rcases not_and_or.1 h with h | h
    --> h : ¬0 ≤ x
    · exact (stp_d x).unique ((hasDerivAt_const x 0).congr_of_eventuallyEq ((eventually_le_nhds (not_le.1 h)).mono fun _ => smoothTransition.zero_of_nonpos))
    --> h : ¬x ≤ 1
    · exact (stp_d x).unique ((hasDerivAt_const x 1).congr_of_eventuallyEq ((eventually_ge_nhds (not_le.1 h)).mono fun _ => smoothTransition.one_of_one_le))
  have I : HI (fun x => (dd 1 stp * dd 1 stp) (x/δ)) (δ * In (dd 1 stp * dd 1 stp)) := ⟨c.ml.hi.1.comp_div d0.ne', by rw [Measure.integral_comp_div, c.ml.hi.2, abs_of_pos d0]; /-> ⊢ δ • In ((dd 1) stp * (dd 1) stp) = δ * In ((dd 1) stp * (dd 1) stp) -/ rfl⟩
  replace I := (I.add (I.subr L)).mul (π^2/2/δ^2)
  --> I : HI (fun x => π ^ 2 / 2 / δ ^ 2 * (↑((dd 1) stp * (dd 1) stp) (x / δ) + ↑((dd 1) stp * (dd 1) stp) ((x - L) / δ))) (π ^ 2 / 2 / δ ^ 2 * (δ * In ((dd 1) stp * (dd 1) stp) + δ * In ((dd 1) stp * (dd 1) stp)))
  have l x : ch' L δ x^2 ≤ π^2/2/δ^2 * ((dd 1 stp * dd 1 stp) (x/δ) + (dd 1 stp * dd 1 stp) ((x-L)/δ)) := by grw [ch', mul_pow, mul_pow, cos_sq_le_one, add_sq_le, mul_ap, mul_ap]; apply le_of_eq; /-> ⊢ 1 * ((π / 2) ^ 2 * (2 * ((↑((dd 1) stp) (x / δ) * (1 / δ)) ^ 2 + (↑((dd 1) stp) ((x - L) / δ) * (1 / δ)) ^ 2))) = π ^ 2 / 2 / δ ^ 2 * (↑((dd 1) stp) (x / δ) * ↑((dd 1) stp) (x / δ) + ↑((dd 1) stp) ((x - L) / δ) * ↑((dd 1) stp) ((x - L) / δ)) -/ ring
  have J := hi (I.1.mono' (f := fun x => ch' L δ x^2) (by fun_prop) (.of_forall fun x => (abs_sq _).trans_le (l x)))
  --> J : HI (fun x => ch' L δ x ^ 2) (∫ (x : ℝ), ch' L δ x ^ 2)
  exact ⟨_, (J.le I l).trans_eq (by rw [CK]; field_simp; ring), J⟩
include d1
lemma ch0 {x} (h : x ∉ Set.Icc 0 (L+δ)) : ch L δ x = 0 := by
  rcases not_and_or.1 h with h | h <;> rw [not_le] at h
  --> h : x < 0
  · rw [ch, stp0 d0, stp0 d0]; simp; /-> ⊢ x - L ≤ 0 -/ all_goals linarith
  --> h : L + δ < x
  · rw [ch, stp1 d0, stp1 d0]; norm_num; /-> ⊢ δ ≤ x - L -/ all_goals linarith
lemma WW0 {x} (h : x ∉ box 0 (L+δ)) : WW L δ x = 0 := (not_forall.1 h).elim fun k h => prod_eq_zero (mem_univ k) (ch0 d0 d1 h)
lemma WW_cs : HasCompactSupport (WW L δ) := .intro (box_c _ _) fun _ => WW0 d0 d1
lemma ch_on (m : ℤ) : ∫ x : ℝ, (ch L δ x^2 : ℝ) * Complex.exp (2*π/L*m*Complex.I*x) = L * if m = 0 then 1 else 0 := by
  have L0 : (L:ℂ) ≠ 0 := by simpa using (d0.trans_le d1).ne'
  have p : Complex.exp (2*π/L*m*Complex.I*L) = 1 := by rw [← Complex.exp_int_mul_two_pi_mul_I m]; /-> ⊢ Complex.exp (2 * ↑π / ↑L * ↑m * Complex.I * ↑L) = Complex.exp (↑m * (2 * ↑π * Complex.I)) -/ field_simp
  have s (f : ℝ → ℂ) (c : Continuous f) : ∫ x in 0..L+L, f x = ∫ x in 0..L, f x + f (x+L) := by
    rw [intervalIntegral.integral_add, intervalIntegral.integral_comp_add_right, zero_add, intervalIntegral.integral_add_adjacent_intervals] <;> exact Continuous.intervalIntegrable (by fun_prop) ..
  rw [← setIntegral_eq_integral_of_forall_compl_eq_zero (s := Set.Icc 0 (L+L)) fun x h => by rw [ch0 d0 d1 (by grind)]; /-> x : ℝ;  h : x ∉ Set.Icc 0 (L + L)  ⊢ ↑(0 ^ 2) * Complex.exp (2 * ↑π / ↑L * ↑m * Complex.I * ↑x) = 0 -/ simp,
    integral_Icc_eq_integral_Ioc, ← intervalIntegral.integral_of_le (by linarith), s _ (by fun_prop), intervalIntegral.integral_congr (g := fun x => Complex.exp (2*π/L*m*Complex.I*x))]
  --> ⊢ ∫ (x : ℝ) in 0..L, Complex.exp (2 * ↑π / ↑L * ↑m * Complex.I * ↑x) = ↑L * if m = 0 then 1 else 0
  · split_ifs with h; simp [h]; rw [integral_exp_mul_complex (by simp [h, L0]), p]; /-> h : ¬m = 0  ⊢ (1 - Complex.exp (2 * ↑π / ↑L * ↑m * Complex.I * ↑0)) / (2 * ↑π / ↑L * ↑m * Complex.I) = ↑L * 0 -/ simp
  --> ⊢ Set.EqOn (fun x => … + ↑(ch L δ (x + L) ^ 2) * Complex.exp (2 * ↑π / ↑L * ↑m * Complex.I * ↑(x + L))) (fun x => Complex.exp (2 * ↑π / ↑L * ↑m * Complex.I * ↑x)) (Set.uIcc 0 L)
  intro x h; rw [Set.uIcc_of_le (by linarith)] at h
  --> x : ℝ;  h : x ∈ Set.Icc 0 L
  --> ⊢ (fun x => ↑(ch L δ x ^ 2) * Complex.exp (2 * ↑π / ↑L * ↑m * Complex.I * ↑x) + ↑(ch L δ (x + L) ^ 2) * Complex.exp (2 * ↑π / ↑L * ↑m * Complex.I * ↑(x + L))) x = (fun x => Complex.exp (2 * ↑π / ↑L * ↑m * Complex.I * ↑x)) x
  have : ch L δ x^2 + ch L δ (x+L)^2 = 1 := by
    rw [ch, ch, stp0 d0 (sub_nonpos.2 h.2), stp1 d0 (x := x+L) (by linarith [h.1])]; /-> ⊢ sin (π / 2 * (↑stp (x / δ) + 0)) ^ 2 + sin (π / 2 * (1 + ↑stp ((x + L - L) / δ))) ^ 2 = 1 -/ simp [mul_add, sin_add]
  dsimp only; rw [Complex.ofReal_add, mul_add, Complex.exp_add, p, mul_one, ← add_mul, ← Complex.ofReal_add, this]; /-> ⊢ ↑1 * Complex.exp (2 * ↑π / ↑L * ↑m * Complex.I * ↑x) = Complex.exp (2 * ↑π / ↑L * ↑m * Complex.I * ↑x) -/ simp
lemma ch_hi : HI (fun x => ch L δ x^2) L := by
  have := ch_on d0 d1 0; simp [-Complex.ofReal_pow, integral_complex_ofReal] at this
  --> this : ∫ (x : ℝ), ch L δ x ^ 2 = L
  exact ⟨.of_integral_ne_zero (by linarith), this⟩
lemma WW_hi : HI (fun x => WW L δ x^2) (L^3) := by simpa [WW, prod_pow] using HI.pi3 fun _ => ch_hi d0 d1
lemma orb_mul (k l x) : conj (orb L δ k x) * orb L δ l x = (WW L δ x^2/L^3 : ℝ) * ew (l-k) x := by
  have := d0.trans_le d1
  --> this : 0 < L
  rw [orb, orb, map_mul, Complex.conj_ofReal, mul_mul_mul_comm, ← Complex.ofReal_mul, ← sq, mul_pow, sq_sqrt (by positivity), one_div_mul_eq_div]; congr 1
  --> ⊢ (starRingEnd ℂ) (ew k x) * ew l x = ew (l - k) x
  simp [ew, ← Complex.exp_conj, ← Complex.exp_add, inner_sub_left]; /-> ⊢ Complex.exp (-(↑⟪k, x⟫ * Complex.I) + ↑⟪l, x⟫ * Complex.I) = Complex.exp ((↑⟪l, x⟫ - ↑⟪k, x⟫) * Complex.I) -/ ring_nf
lemma orb_on (m l) : ∫ x, conj (orb L δ (kk L m) x) * orb L δ (kk L l) x = if l = m then 1 else 0 := by
  have L0 := (d0.trans_le d1).ne'
  --> L0 : L ≠ 0
  have := integral_fintype_prod_volume_eq_prod fun k (x : ℝ) => (ch L δ x^2 : ℝ) * Complex.exp (2*π/L*(l k-m k : ℤ)*Complex.I*x) / L
  --> this : ∫ (x : Fin 3 → ℝ), ∏ i, ↑(ch L δ (x i) ^ 2) * Complex.exp (2 * ↑π / ↑L * ↑(l i - m i) * Complex.I * ↑(x i)) / ↑L = ∏ i, ∫ (x : ℝ), ↑(ch L δ x ^ 2) * Complex.exp (2 * ↑π / ↑L * ↑(l i - m i) * Complex.I * ↑x) / ↑L
  simp only [integral_div, ch_on d0 d1] at this
  --> this : … = ∏ x, (↑L * if l x - m x = 0 then 1 else 0) / ↑L
  rw [← (PiLp.volume_preserving_ofLp _).integral_comp (PiLp.homeomorph 2 fun _ : Fin 3 => ℝ).measurableEmbedding] at this
  --> this : ∫ (x : WithLp 2 (Fin 3 → ℝ)), ∏ i, ↑(ch L δ (x.ofLp i) ^ 2) * Complex.exp (… * ↑(x.ofLp i)) / ↑L ∂volume = …
  convert this using 1
  --> ⊢ … = ∫ (x : WithLp 2 (Fin 3 → ℝ)), ∏ i, ↑(ch L δ (x.ofLp i) ^ 2) * Complex.exp (2 * ↑π / ↑L * ↑(l i - m i) * Complex.I * ↑(x.ofLp i)) / ↑L ∂volume
  · congr 1; ext x; simp [orb_mul d0 d1, prod_mul_distrib, ← Complex.exp_sum, WW, prod_pow, ew, i3, kk, Fin.sum_univ_three]; /-> x : Space  ⊢ (long) -/ ring_nf
  --> ⊢ (if l = m then 1 else 0) = ∏ x, (↑L * if l x - m x = 0 then 1 else 0) / ↑L
  simp [-mul_ite, L0, prod_boole, sub_eq_zero, funext_iff]
lemma orb_kin (k j) : ∃ g : Space → ℂ, Continuous g ∧ HasCompactSupport g ∧ (∀ x, HasDerivAt (fun t : ℝ => orb L δ k (x+t•ee j)) (g x) 0) ∧ ∫ x, Complex.normSq (g x) ≤ k j^2 + CK/δ/L := by
  have L0 := d0.trans_le d1
  --> L0 : 0 < L
  let W := sm (WW L δ); have c : CS W := WW_cs d0 d1
  refine ⟨fun x => √(1/L^3) * (dd (ee j) W x + W x * k j * Complex.I) * ew k x, by unfold ew; fun_prop, ?_, fun x => ?_, ?_⟩
  --> ⊢ HasCompactSupport fun x => ↑√(1 / L ^ 3) * (↑(↑((dd (ee j)) W) x) + ↑(↑W x) * ↑(k.ofLp j) * Complex.I) * ew k x
  · exact .intro (IsCompact.union c (c.d (v := ee j))) fun x h => by simp [image_eq_zero_of_notMem_tsupport (not_or.1 h).1, image_eq_zero_of_notMem_tsupport (not_or.1 h).2]
  --> x : Space
  --> ⊢ HasDerivAt (fun t => orb L δ k (x + t • ee j)) ((fun x => ↑√(1 / L ^ 3) * (↑(↑((dd (ee j)) W) x) + ↑(↑W x) * ↑(k.ofLp j) * Complex.I) * ew k x) x) 0
  · have := ((W.hd x (ee j) 0).const_mul √(1/L^3)).ofReal_comp.mul (((li k).hd x (ee j) 0).ofReal_comp.mul_const Complex.I).cexp
    --> this : HasDerivAt ((fun y => ↑(√(1 / L ^ 3) * ↑W (x + y • ee j))) * fun x_1 => Complex.exp (↑(↑(li k) (x + x_1 • ee j)) * Complex.I)) (↑(√(1 / L ^ 3) * ↑((dd (ee j)) W) (x + 0 • ee j)) * Complex.exp (↑(↑(li k) (x + 0 • ee j)) * Complex.I) + ↑(√(1 / L ^ 3) * ↑W (x + 0 • ee j)) * (Complex.exp (↑(↑(li k) (x + 0 • ee j)) * Complex.I) * (↑(↑((dd (ee j)) (li k)) (x + 0 • ee j)) * Complex.I))) 0
    exact this.congr_deriv (by simp [ew]; /-> ⊢ (↑√(L ^ 3))⁻¹ * ↑(↑((dd (ee j)) W) x) * Complex.exp (↑⟪k, x⟫ * Complex.I) + (↑√(L ^ 3))⁻¹ * ↑(↑W x) * (Complex.exp (↑⟪k, x⟫ * Complex.I) * (↑(k.ofLp j) * Complex.I)) = (↑√(L ^ 3))⁻¹ * … * Complex.exp (↑⟪k, x⟫ * Complex.I) -/ ring)
  --> ⊢ ∫ (x : Space), Complex.normSq ((fun x => ↑√(1 / L ^ 3) * (↑(↑((dd (ee j)) W) x) + ↑(↑W x) * ↑(k.ofLp j) * Complex.I) * ew k x) x) ≤ k.ofLp j ^ 2 + CK / δ / L
  obtain ⟨t, l, h⟩ := ch_kin (L := L) d0
  --> t : ℝ;  l : t ≤ CK / δ;  h : HI (fun x => ch' L δ x ^ 2) t
  have : HI (fun x => dd (ee j) W x^2) (t*L^2) := (HI.pi3 (f := fun k x => (if k = j then ch' L δ x else ch L δ x)^2) (a := fun k => if k = j then t else L) fun k => by split_ifs; exacts [h, ch_hi d0 d1]).cg
    (fun x => by rw [WW_d, WW', prod_pow]) (by fin_cases j <;> simp [Fin.prod_univ_three] <;> ring)
  rw [(((this.add ((WW_hi d0 d1).mul (k j^2))).mul (√(1/L^3)^2)).cg (fun x => ?_) rfl).2]
  --> ⊢ √(1 / L ^ 3) ^ 2 * (t * L ^ 2 + k.ofLp j ^ 2 * L ^ 3) ≤ k.ofLp j ^ 2 + CK / δ / L
  · grw [sq_sqrt (by positivity), ← l]; field_simp; /-> ⊢ t + L * k.ofLp j ^ 2 ≤ L * k.ofLp j ^ 2 + t -/ linarith
  --> x : Space  ⊢ √(1 / L ^ 3) ^ 2 * (↑((dd (ee j)) W) x ^ 2 + k.ofLp j ^ 2 * WW L δ x ^ 2) = …
  generalize √(1/L^3) = A
  --> A : ℝ  ⊢ A ^ 2 * … = Complex.normSq ((fun x => ↑A * … * ew k x) x)
  rw [map_mul, Complex.normSq_eq_norm_sq (ew ..), ew, Complex.norm_exp_ofReal_mul_I]; simp [Complex.normSq, W]; /-> ⊢ A ^ 2 * (↑((dd (ee j)) (sm (WW L δ) ⋯)) x ^ 2 + k.ofLp j ^ 2 * WW L δ x ^ 2) = A * ↑((dd (ee j)) (sm (WW L δ) ⋯)) x * (A * ↑((dd (ee j)) (sm (WW L δ) ⋯)) x) + A * (WW L δ x * k.ofLp j) * (A * (WW L δ x * k.ofLp j)) -/ ring
def BW (L δ : ℝ) (u : Space → ℝ) := ∫ q : SS, u (q.1-q.2) * (c1 (q.1-q.2) * (WW L δ q.1^2 * WW L δ q.2^2))
lemma BW_hi (k l m n) (e : n-m = k-l) : HI (fun q : SS => cw (l-k) 0 (q.1-q.2) * (c1 (q.1-q.2) * (WW L δ q.1^2 * WW L δ q.2^2)))
    (L^6 * (IV (fun x => conj (orb L δ k x) * orb L δ l x) fun x => conj (orb L δ m x) * orb L δ n x).re) := by
  have L0 := d0.trans_le d1
  --> L0 : 0 < L
  have c k : Continuous (orb L δ k) := by unfold orb ew; /-> ⊢ Continuous fun x => ↑(√(1 / L ^ 3) * WW L δ x) * Complex.exp (↑⟪k, x⟫ * Complex.I) -/ fun_prop
  have s k l : HasCompactSupport fun x => conj (orb L δ k x) * orb L δ l x := .intro (box_c 0 (L+δ)) fun x h => by simp [orb, WW0 d0 d1 h]
  have I := IV_int (by fun_prop) (by fun_prop) (s k l) (s m n)
  --> I : Integrable (fun q => ↑(c1 (q.1 - q.2)) * ((starRingEnd ℂ) (orb L δ k q.1) * orb L δ l q.1 * ((starRingEnd ℂ) (orb L δ m q.2) * orb L δ n q.2))) volume
  refine (HI.mul ⟨I.re, integral_re I⟩ (L^6)).cg (fun q => ?_) rfl
  --> q : SS
  --> ⊢ L ^ 6 * RCLike.re (↑(c1 (q.1 - q.2)) * ((starRingEnd ℂ) (orb L δ k q.1) * orb L δ l q.1 * ((starRingEnd ℂ) (orb L δ m q.2) * orb L δ n q.2))) = …
  rw [orb_mul d0 d1, orb_mul d0 d1, mul_mul_mul_comm, ← Complex.ofReal_mul, e, show ew (l-k) q.1 * ew (k-l) q.2 = ew (l-k) (q.1-q.2) by simp [ew, ← Complex.exp_add, inner_sub_left, inner_sub_right]; /-> ⊢ Complex.exp ((↑⟪l, q.1⟫ - ↑⟪k, q.1⟫) * Complex.I + (↑⟪k, q.2⟫ - ↑⟪l, q.2⟫) * Complex.I) = Complex.exp ((↑⟪l, q.1⟫ - ↑⟪k, q.1⟫ - (↑⟪l, q.2⟫ - ↑⟪k, q.2⟫)) * Complex.I) -/ ring_nf]
  --> ⊢ L ^ 6 * RCLike.re (↑(c1 (q.1 - q.2)) * (↑(WW L δ q.1 ^ 2 / L ^ 3 * (WW L δ q.2 ^ 2 / L ^ 3)) * ew (l - k) (q.1 - q.2))) = …
  simp only [RCLike.re_to_complex, Complex.re_ofReal_mul, ew, Complex.exp_ofReal_mul_I_re, cw_ap, add_zero]; /-> ⊢ L ^ 6 * (c1 (q.1 - q.2) * (WW L δ q.1 ^ 2 / L ^ 3 * (WW L δ q.2 ^ 2 / L ^ 3) * cos ⟪l - k, q.1 - q.2⟫)) = cos ⟪l - k, q.1 - q.2⟫ * … -/ field_simp
omit d1 in
lemma WW1 {x} (h : x ∈ box δ L) : WW L δ x = 1 := prod_eq_one fun k _ => by simp [ch, stp1 d0 (h k).1, stp0 d0 (sub_nonpos.2 (h k).2)]
omit d0 d1
lemma hartree : ∃ A ≥ 0, ∃ C ≥ 0, ∀ {n : ℕ} {L δ : ℝ}, L = 6.448*n → 0 < δ → δ ≤ L →
    rho^2 * BW L δ (cw 0 0) - 2*rho*(∫ x, bg n c1 x * WW L δ x^2) + bb n c1 ≤ rho^2*(A*(8*L^2*δ)+C*(8*L^2*δ)^2) := by
  obtain ⟨A, C, h⟩ := c1_int
  --> A C : ℝ
  --> h : ∀ {g h : Space → ℝ} {a b D : ℝ}, HI (fun x => |g x|) a → HI (fun x => |h x|) b → Measurable g → Measurable h → (∀ (x : Space), |g x| ≤ D) → Integrable (fun q => c1 (q.1 - q.2) * (g q.1 * h q.2)) volume ∧ ∫ (q : SS), c1 (q.1 - q.2) * (g q.1 * h q.2) ≤ D * (A * b) + |C| * (a * b)
  refine ⟨|A|, by simp, |C|, by simp, fun {n L δ} e d0 d1 => ?_⟩
  --> n : ℕ;  L δ : ℝ;  e : L = 6.448 * ↑n;  d0 : 0 < δ;  d1 : δ ≤ L
  --> ⊢ … ≤ rho ^ 2 * (|A| * (8 * L ^ 2 * δ) + |C| * (8 * L ^ 2 * δ) ^ 2)
  have L0 := d0.trans_le d1
  --> L0 : 0 < L
  have w x : WW L δ x^2 ≤ 1 := by rw [WW, ← prod_pow]; /-> ⊢ ∏ x_1, ch L δ (x.ofLp x_1) ^ 2 ≤ 1 -/ exact prod_le_one (fun _ _ => sq_nonneg _) fun _ _ => sin_sq_le_one _
  let G (f : Space → ℝ) := Integrable f ∧ Measurable f ∧ ∀ x, |f x| ≤ 1
  have a : G (WW L δ · ^2) := ⟨(WW_hi d0 d1).1, by fun_prop, fun x => (abs_sq _).trans_le (w x)⟩
  have b : G (ind 0 L) := ⟨(ind_hi L0.le).1, measurable_const.indicator (box_c _ _).measurableSet, fun x => by by_cases h : x ∈ box 0 L <;> simp [ind, h]⟩
  have l x : |WW L δ x^2 - ind 0 L x| ≤ ind 0 (L+δ) x - ind δ L x ∧ |WW L δ x^2 - ind 0 L x| ≤ 1 := by
    have i : x ∈ box δ L → x ∈ box 0 L := fun h k => ⟨d0.le.trans (h k).1, (h k).2⟩
    have j : x ∈ box 0 L → x ∈ box 0 (L+δ) := fun h k => ⟨(h k).1, by linarith [(h k).2]⟩
    by_cases p : x ∈ box δ L
    --> p : x ∈ box δ L
    · simp [ind, p, i p, j (i p), WW1 d0 p]
    --> p : x ∉ box δ L
    by_cases q : x ∈ box 0 (L+δ); swap
    --> q : x ∉ box 0 (L + δ)
    · simp [ind, p, q, mt j q, WW0 d0 d1 q]
    --> q : x ∈ box 0 (L + δ)
    have := w x; have := sq_nonneg (WW L δ x); generalize WW L δ x^2 = t at *
    --> t : ℝ;  this✝ : t ≤ 1;  this : 0 ≤ t
    --> ⊢ |t - ind 0 L x| ≤ ind 0 (L + δ) x - ind δ L x ∧ |t - ind 0 L x| ≤ 1
    by_cases r : x ∈ box 0 L <;> simp [ind, p, q, r, abs_le] <;> constructor <;> linarith
  have I {f g} (a : G f) (b : G g) := hi (h (hi a.1.abs) (hi b.1.abs) a.2.1 b.2.1 a.2.2).1
  --> I : ∀ {f g : Space → ℝ}, G f → G g → HI (fun q => c1 (q.1 - q.2) * (f q.1 * g q.2)) (∫ (x : SS), c1 (x.1 - x.2) * (f x.1 * g x.2))
  obtain ⟨V, v⟩ : ∃ V, HI (fun x => |WW L δ x^2 - ind 0 L x|) V := ⟨_, hi (a.1.sub b.1).abs⟩
  have v0 := v.nn (by simp)
  --> v0 : 0 ≤ V
  have v1 : V ≤ 8*L^2*δ := (v.le ((ind_hi (by linarith)).sub (ind_hi d1)) fun x => (l x).1).trans (by linarith [show δ^2*δ ≤ L^2*δ by gcongr])
  have k := (h v v (a.2.1.sub b.2.1) (a.2.1.sub b.2.1) fun x => (l x).2).2
  --> k : ∫ (q : SS), c1 (q.1 - q.2) * ((WW L δ q.1 ^ 2 - ind 0 L q.1) * (WW L δ q.2 ^ 2 - ind 0 L q.2)) ≤ 1 * (A * V) + |C| * (V * V)
  rw [(((((I a a).sub (I a b)).sub ((I a b).comp Measure.measurePreserving_swap)).add (I b b)).cg (fun q => by simp only [Prod.swap, c1, norm_sub_rev q.2]; ring) rfl).2] at k
  --> k : (((∫ (x : SS), c1 (x.1 - x.2) * (WW L δ x.1 ^ 2 * WW L δ x.2 ^ 2)) - ∫ (x : SS), c1 (x.1 - x.2) * (WW L δ x.1 ^ 2 * ind 0 L x.2)) - ∫ (x : SS), c1 (x.1 - x.2) * (WW L δ x.1 ^ 2 * ind 0 L x.2)) + ∫ (x : SS), c1 (x.1 - x.2) * (ind 0 L x.1 * ind 0 L x.2) ≤ 1 * (A * V) + |C| * (V * V)
  have f {f} (a : G f) : ∫ x, bg n c1 x * f x = _ := (((I a b).fst.mul rho).cg (fun x => by
    --> f : Space → ℝ;  a : G f;  x : Space
    --> ⊢ rho * ∫ (y : Space), c1 ((x, y).1 - (x, y).2) * (f (x, y).1 * ind 0 L (x, y).2) = bg n c1 x * f x
    rw [bg, mul_assoc, ← integral_mul_const, ← integral_indicator (cube_m n), cube, ← e]; congr 2; ext y; by_cases h : y ∈ box 0 L <;> simp [ind, h]) rfl).2
  --> f : ∀ {f : Space → ℝ}, G f → ∫ (x : Space), bg n c1 x * f x = rho * ∫ (x : SS), c1 (x.1 - x.2) * (f x.1 * ind 0 L x.2)
  rw [f a, show bb n c1 = rho * ∫ x, bg n c1 x * ind 0 L x by rw [bb, ← integral_indicator (cube_m n), cube, ← e]; congr 2; ext y; by_cases h : y ∈ box 0 L <;> simp [ind, h], f b]
  --> ⊢ rho ^ 2 * BW L δ ↑(cw 0 0) - 2 * rho * (rho * ∫ (x : SS), c1 (x.1 - x.2) * (WW L δ x.1 ^ 2 * ind 0 L x.2)) + rho * (rho * ∫ (x : SS), c1 (x.1 - x.2) * (ind 0 L x.1 * ind 0 L x.2)) ≤ …
  grw [← v1, ← le_abs_self A]; simp only [BW, cw_ap, inner_zero_left, add_zero, cos_zero, one_mul]; /-> ⊢ (rho ^ 2 * ∫ (q : SS), c1 (q.1 - q.2) * (WW L δ q.1 ^ 2 * WW L δ q.2 ^ 2)) - … + … ≤ rho ^ 2 * (A * V + |C| * V ^ 2) -/ linear_combination rho^2*k
theorem hf0 {n N up : ℕ} (e : rho*L^3 = N) (d0 : 0 < δ) {R} (R0 : 0 ≤ R) (d2 : δ+R ≤ L-R) (m : Fin N → Z3) (inj : ∀ a b : Fin N, (a.val < up ↔ b.val < up) → m b = m a → b = a)
    {u : Space → ℝ} {U} (hu : HI u U) (u0 : ∀ x, R ≤ ‖x‖ → u x = 0) (ul : ∀ x, max 0 (u x) ≤ (∑ a : Fin N, ∑ b : Fin N, (if (a.val < up ↔ b.val < up) then 1 else 0) * cw (kk L (m b) - kk L (m a)) 0 x) * c1 x) {E}
    (l : (∑ a, ‖kk L (m a)‖^2 + 3*N*(CK/δ/L)) + (rho^2 * BW L δ (cw 0 0) - 2*rho*(∫ x, bg n c1 x * WW L δ x^2) + bb n c1) - U*(L-R-(δ+R))^3/L^6 < 2*E) : ∃ ψ : Sm (Conf N), St up ψ ∧ EC n ψ ≤ E := by
  have d1 : δ ≤ L := by linarith
  have L0 := d0.trans_le d1; have := rho_pos
  --> L0 : 0 < L;  this : 0 < rho
  choose g g1 g2 g3 g4 using fun j a => orb_kin d0 d1 (kk L (m a)) j
  --> g : Fin 3 → Fin N → Space → ℂ;  g1 : ∀ (j : Fin 3) (a : Fin N), Continuous (g j a)
  --> g2 : ∀ (j : Fin 3) (a : Fin N), HasCompactSupport (g j a)
  --> g3 : ∀ (j : Fin 3) (a : Fin N) (x : Space), HasDerivAt (fun t => orb L δ (kk L (m a)) (x + t • ee j)) (g j a x) 0
  --> g4 : ∀ (j : Fin 3) (a : Fin N), ∫ (x : Space), Complex.normSq (g j a x) ≤ (kk L (m a)).ofLp j ^ 2 + CK / δ / L
  have cd k : ContDiff ℝ (⊤:ℕ∞) (orb L δ k) := (Complex.ofRealCLM.contDiff.comp (contDiff_const.mul WW_cd)).mul ((Complex.ofRealCLM.contDiff.comp (li k).cd).mul contDiff_const).cexp
  refine slater (φ := fun a => orb L δ (kk L (m a))) (Nat.cast_pos (α := ℝ).1 (by rw [← e]; positivity)) (fun a b h => by rw [orb_on d0 d1]; /-> a b : Fin N;  h : ↑a < up ↔ ↑b < up  ⊢ (if m b = m a then 1 else 0) = if b = a then 1 else 0 -/ exact if_congr ⟨inj a b h, congrArg m⟩ rfl rfl)
    ⟨fun _ => (cd _).continuous, fun _ => .intro (box_c 0 (L+δ)) fun x h => by simp [orb, WW0 d0 d1 h]⟩ (fun _ => cd _) (fun k => ⟨g1 k, g2 k⟩) g3 ?_
  --> ⊢ ((∑ k, ∑ a, ∫ (x : Space), Complex.normSq (g k a x)) / 2 + (∑ a, ∑ b, DX up (fun a => orb L δ (kk L (m a))) a b) / 2 - ∑ a, ∫ (x : Space), bg n c1 x * Complex.normSq (orb L δ (kk L (m a)) x)) + bb n c1 / 2 < E
  have h1 : ∑ k, ∑ a, ∫ x, Complex.normSq (g k a x) ≤ ∑ a, ‖kk L (m a)‖^2 + 3*N*(CK/δ/L) :=
    (sum_le_sum fun k _ => sum_le_sum fun a _ => g4 k a).trans_eq (by simp [n3, Fin.sum_univ_three, sum_add_distrib, mul_assoc])
  have h2 k : ∫ x, bg n c1 x * Complex.normSq (orb L δ k x) = (∫ x, bg n c1 x * WW L δ x^2)/L^3 := by
    rw [← integral_div]; refine icg fun x => Complex.ofReal_injective ?_; /-> x : Space  ⊢ ↑(bg n c1 x * Complex.normSq (orb L δ k x)) = ↑(bg n c1 x * WW L δ x ^ 2 / L ^ 3) -/ simp [Complex.normSq_eq_conj_mul_self, orb_mul d0 d1, ew, mul_div_assoc]
  have h3 a b : DX up (fun a => orb L δ (kk L (m a))) a b = (BW L δ (cw 0 0) - (if (a.val < up ↔ b.val < up) then 1 else 0) * BW L δ (cw (kk L (m b) - kk L (m a)) 0))/L^6 := by
    rw [BW, BW, (BW_hi d0 d1 _ _ _ _ rfl).2, ← sub_self (kk L (m a)), (BW_hi d0 d1 _ _ (kk L (m b)) (kk L (m b)) (by simp)).2]; unfold DX dn
    rw [eq_div_iff (by positivity)]; split_ifs <;> ring
  have h4 : U*(L-R-(δ+R))^3 ≤ ∑ a : Fin N, ∑ b : Fin N, (if (a.val < up ↔ b.val < up) then 1 else 0) * BW L δ (cw (kk L (m b) - kk L (m a)) 0) := by
    refine ((hu.prod (ind_hi d2)).comp (measurePreserving_sub_prod volume volume)).le (.sum _ fun a _ => .sum _ fun b _ => (hi (BW_hi d0 d1 (kk L (m a)) (kk L (m b)) _ _ rfl).1).mul _) fun ⟨x,y⟩ => ?_
    --> x✝ : Space × Space;  x y : Space
    --> ⊢ u ((x, y).1 - (x, y).2, (x, y).2).1 * ind (δ + R) (L - R) ((x, y).1 - (x, y).2, (x, y).2).2 ≤ ∑ i, ∑ i_1, (if ↑i < up ↔ ↑i_1 < up then 1 else 0) * (↑(cw (kk L (m i_1) - kk L (m i)) 0) ((x, y).1 - (x, y).2) * (c1 ((x, y).1 - (x, y).2) * (WW L δ (x, y).1 ^ 2 * WW L δ (x, y).2 ^ 2)))
    have l := max_le_iff.1 (ul (x-y))
    --> l : 0 ≤ (∑ a, ∑ b, (if ↑a < up ↔ ↑b < up then 1 else 0) * ↑(cw (kk L (m b) - kk L (m a)) 0) (x - y)) * c1 (x - y) ∧ u (x - y) ≤ (∑ a, ∑ b, (if ↑a < up ↔ ↑b < up then 1 else 0) * ↑(cw (kk L (m b) - kk L (m a)) 0) (x - y)) * c1 (x - y)
    simp only [← mul_assoc, ← sum_mul]
    --> ⊢ u (x - y) * ind (δ + R) (L - R) y ≤ (∑ i, ∑ i_1, … * ↑(cw (kk L (m i_1) - kk L (m i)) 0) (x - y)) * c1 (x - y) * WW L δ x ^ 2 * WW L δ y ^ 2
    have p := mul_nonneg (mul_nonneg l.1 (sq_nonneg (WW L δ x))) (sq_nonneg (WW L δ y))
    --> p : 0 ≤ (∑ a, ∑ b, (if ↑a < up ↔ ↑b < up then 1 else 0) * ↑(cw (kk L (m b) - kk L (m a)) 0) (x - y)) * c1 (x - y) * WW L δ x ^ 2 * WW L δ y ^ 2
    by_cases! a : R ≤ ‖x-y‖; /-> a : R ≤ ‖x - y‖ -/ rwa [u0 _ a, zero_mul]
    --> a : ‖x - y‖ < R
    by_cases b : y ∈ box (δ+R) (L-R); swap; /-> b : y ∉ box (δ + R) (L - R) -/ rwa [ind, Set.indicator_of_notMem b, mul_zero]
    --> b : y ∈ box (δ + R) (L - R)
    have c k : |x k-y k| < R := (PiLp.norm_apply_le _ k).trans_lt a
    rw [WW1 d0, WW1 d0, ind, Set.indicator_of_mem b]; /-> ⊢ u (x - y) * 1 ≤ … * 1 ^ 2 * 1 ^ 2 -/ simpa using l.2
    --> ⊢ y ∈ box δ L
    all_goals intro k; constructor <;> linarith only [abs_lt.1 (c k), (b k).1, (b k).2]
  simp only [h2, h3, ← sum_div, sum_sub_distrib, Fin.sum_const, nsmul_eq_mul]
  --> ⊢ … + (↑N * (↑N * BW L δ ↑(cw 0 0)) - ∑ x, ∑ x_1, (if ↑x < up ↔ ↑x_1 < up then 1 else 0) * BW L δ ↑(cw (kk L (m x_1) - kk L (m x)) 0)) / L ^ 6 / 2 - (↑N * ∫ (x : Space), bg n c1 x * WW L δ x ^ 2) / L ^ 3 + bb n c1 / 2 < E
  grw [h4, ← h1] at l; rw [← e]; refine lt_of_eq_of_lt ?_ ((div_lt_iff₀' two_pos).2 l); field_simp; ring
end
end J
end

noncomputable section
namespace J
open MeasureTheory Real Filter Topology Function Finset
open scoped RealInnerProductSpace
set_option autoImplicit false
/-! The Fermi ball. -/
section
def lat (h : ℝ) (m : Fin 3 → ℤ) : Space := WithLp.toLp 2 fun k => h*m k
def Bs (h κ : ℝ) : Finset (Fin 3 → ℤ) := {m ∈ Fintype.piFinset fun _ => Icc (-⌊κ/h⌋) ⌊κ/h⌋ | ‖lat h m‖ < κ}
lemma mem_Bs {h κ m} (p : 0 < h) : m ∈ Bs h κ ↔ ‖lat h m‖ < κ := by
  rw [Bs, mem_filter, and_iff_right_iff_imp, Fintype.mem_piFinset]; intro l k
  --> l : ‖lat h m‖ < κ;  k : Fin 3  ⊢ m k ∈ Icc (-⌊κ / h⌋) ⌊κ / h⌋
  rw [mem_Icc, ← abs_le, Int.le_floor, le_div_iff₀' p]; /-> ⊢ h * ↑|m k| ≤ κ -/ simpa [lat, abs_of_pos p] using (PiLp.norm_apply_le _ k).trans l.le
lemma riemann {h : ℕ → ℝ} (p : ∀ᶠ n in atTop, 0 < h n) (t : Tendsto h atTop (𝓝 0)) (κ) (F : Space → ℝ) (c : Continuous F := by fun_prop) :
    Tendsto (fun n => h n^3 * ∑ m ∈ Bs (h n) κ, F (lat (h n) m)) atTop (𝓝 (∫ x in Metric.ball 0 κ, F x)) := by
  let fl n (x : Space) k := ⌊x k/h n⌋
  let G := (Metric.ball 0 κ).indicator F
  have I n (p : 0 < h n) : HI (fun x => G (lat (h n) (fl n x))) (h n^3 * ∑ m ∈ Bs (h n) κ, F (lat (h n) m)) := by
    have (m : ℤ) : HI (fun x : ℝ => if ⌊x/h n⌋ = m then 1 else 0) (h n) :=
      HI.cg (f := (Set.Ico (m*h n) ((m+1)*h n)).indicator 1) ⟨(integrableOn_const (by simp)).integrable_indicator measurableSet_Ico, integral_indicator_one measurableSet_Ico⟩
        (by simp [Set.indicator_apply, Int.floor_eq_iff, le_div_iff₀ p, div_lt_iff₀ p]) (by simp [add_mul, p.le])
    refine (HI.sum (Bs (h n) κ) fun m _ => (HI.pi3 fun k => this (m k)).mulr (F (lat (h n) m))).cg (fun x => ?_) (by simp [mul_sum])
    --> x : Space
    --> ⊢ ∑ i ∈ Bs (h n) κ, (∏ k, if ⌊x.ofLp k / h n⌋ = i k then 1 else 0) * F (lat (h n) i) = G (lat (h n) (fl n x))
    simp [prod_boole, ← funext_iff, mem_Bs p, G, fl, Set.indicator]
  have D n (p : 0 < h n) x : ‖lat (h n) (fl n x) - x‖ ≤ 2*h n := by
    have k k : (h n*fl n x k-x k)^2 ≤ h n^2 := sq_le_sq' (by linarith [Int.sub_floor_div_mul_lt (x k) p]) (by linarith [Int.sub_floor_div_mul_nonneg (x k) p])
    apply le_of_sq_le_sq _ (by positivity); simp [n3, lat]; /-> ⊢ (h n * ↑(fl n x 0) - x.ofLp 0) ^ 2 + (h n * ↑(fl n x 1) - x.ofLp 1) ^ 2 + (h n * ↑(fl n x 2) - x.ofLp 2) ^ 2 ≤ (2 * h n) ^ 2 -/ linarith [k 0, k 1, k 2, sq_nonneg (h n)]
  obtain ⟨C, b⟩ := (isCompact_closedBall 0 κ).exists_bound_of_continuousOn c.continuousOn
  --> C : ℝ;  b : ∀ x ∈ Metric.closedBall 0 κ, ‖F x‖ ≤ C
  rw [← integral_indicator measurableSet_ball]
  --> ⊢ Tendsto … atTop (𝓝 (∫ (x : Space), (Metric.ball 0 κ).indicator F x))
  refine (tendsto_integral_filter_of_dominated_convergence ((Metric.ball 0 (κ+2)).indicator fun _ => |C|) (p.mono fun n p => (I n p).1.1) ?_ ((integrableOn_const measure_ball_ne_top).integrable_indicator measurableSet_ball) ?_).congr' (p.mono fun n p => (I n p).2)
  --> ⊢ ∀ᶠ (n : ℕ) in atTop, ∀ᵐ (a : Space), ‖G (lat (h n) (fl n a))‖ ≤ (Metric.ball 0 (κ + 2)).indicator (fun x => |C|) a
  · filter_upwards [p, t.eventually_le_const one_pos] with n p l
    --> n : ℕ;  p : 0 < h n;  l : h n ≤ 1
    refine .of_forall fun x => ?_
    --> x : Space  ⊢ ‖G (lat (h n) (fl n x))‖ ≤ (Metric.ball 0 (κ + 2)).indicator (fun x => |C|) x
    by_cases e : ‖lat (h n) (fl n x)‖ < κ
    --> e : ‖lat (h n) (fl n x)‖ < κ
    · have : ‖x‖ < κ+2 := by linarith [D n p x, norm_le_insert (lat (h n) (fl n x)) x]
      simpa [G, e, this] using (b _ (by simpa using e.le)).trans (le_abs_self C)
    --> e : ¬‖lat (h n) (fl n x)‖ < κ
    simp [G, e, Set.indicator_nonneg]
  --> ⊢ ∀ᵐ (a : Space), Tendsto (fun n => G (lat (h n) (fl n a))) atTop (𝓝 ((Metric.ball 0 κ).indicator F a))
  filter_upwards [compl_mem_ae_iff.2 (Measure.addHaar_sphere volume (0:Space) κ)] with x e
  --> x : Space;  e : x ∈ (Metric.sphere 0 κ)ᶜ
  --> ⊢ Tendsto (fun n => G (lat (h n) (fl n x))) atTop (𝓝 ((Metric.ball 0 κ).indicator F x))
  have T : Tendsto (fun n => lat (h n) (fl n x)) atTop (𝓝 x) := tendsto_sub_nhds_zero_iff.1 (squeeze_zero_norm' (p.mono fun n p => D n p x) (by simpa using t.const_mul 2))
  exact (c.continuousOn.continuousAt_indicator fun k => e (Metric.frontier_ball_subset_sphere k)).tendsto.comp T
def gF (κ r : ℝ) := ∫ t in -κ..κ, π*(κ^2-t^2)*cos (r*t)
lemma gF_eq (κ r) : r^3 * gF κ r = 4*π*(sin (r*κ) - r*κ*cos (r*κ)) := by
  have d (t : ℝ) := (hasDerivAt_id' t).const_mul r
  --> d : ∀ (t : ℝ), HasDerivAt (fun y => r * y) (r * 1) t
  rw [gF, ← intervalIntegral.integral_const_mul, ftc0 fun t => ((((((d t).fun_pow 2).const_sub (r^2*κ^2+2)).fun_mul (d t).sin).fun_sub (((d t).fun_mul (d t).cos).const_mul 2)).const_mul π).congr_deriv (by simp; ring)]; simp; /-> ⊢ π * ((r ^ 2 * κ ^ 2 + 2 - (r * κ) ^ 2) * sin (r * κ) - 2 * (r * κ * cos (r * κ))) - π * (-((r ^ 2 * κ ^ 2 + 2 - (r * κ) ^ 2) * sin (r * κ)) + 2 * (r * κ * cos (r * κ))) = … -/ ring
lemma ball_ax {κ : ℝ} (p : 0 < κ) (f : ℝ → ℝ) (c : Continuous f) (j) : ∫ k : Space in Metric.ball 0 κ, f (k j) = ∫ t in -κ..κ, π*(κ^2-t^2)*f t := by
  have I : HI ((Metric.ball (0:Space) κ).indicator fun k => f (k j)) _ := ⟨((ContinuousOn.integrableOn_compact (isCompact_closedBall _ _) (by fun_prop)).mono_set Metric.ball_subset_closedBall).integrable_indicator measurableSet_ball, integral_indicator measurableSet_ball⟩
  --> I : HI ((Metric.ball 0 κ).indicator fun k => f (k.ofLp j)) (∫ (x : Space) in Metric.ball 0 κ, f (x.ofLp j))
  have J := ((((I.comp (PiLp.volume_preserving_toLp _)).comp (volume_preserving_piFinSuccAbove (fun _ => ℝ) j).symm).comp ((MeasurePreserving.id volume).prod (PiLp.volume_preserving_ofLp _)))).fst
  --> J : HI (fun x => ∫ (y : WithLp 2 (Fin 2 → ℝ)), (Metric.ball 0 κ).indicator (fun k => f (k.ofLp j)) (WithLp.toLp 2 ((MeasurableEquiv.piFinSuccAbove (fun x => ℝ) j).symm (Prod.map id WithLp.ofLp (x, y))))) (∫ (x : Space) in Metric.ball 0 κ, f (x.ofLp j))
  rw [← J.2, intervalIntegral.integral_of_le (by linarith), ← integral_indicator measurableSet_Ioc]
  --> ⊢ ∫ (x : ℝ) (y : WithLp 2 (Fin 2 → ℝ)), (Metric.ball 0 κ).indicator (fun k => f (k.ofLp j)) (WithLp.toLp 2 ((MeasurableEquiv.piFinSuccAbove (fun x => ℝ) j).symm (Prod.map id WithLp.ofLp (x, y)))) = ∫ (x : ℝ), (Set.Ioc (-κ) κ).indicator (fun x => π * (κ ^ 2 - x ^ 2) * f x) x ∂volume
  refine icg fun t => (icg (g := (Metric.ball 0 √(κ^2-t^2)).indicator fun _ => f t) fun y => ?_).trans ?_
  --> t : ℝ;  y : WithLp 2 (Fin 2 → ℝ)
  --> ⊢ (Metric.ball 0 κ).indicator (fun k => f (k.ofLp j)) (WithLp.toLp 2 (… (Prod.map id WithLp.ofLp (t, y)))) = (Metric.ball 0 √(κ ^ 2 - t ^ 2)).indicator (fun x => f t) y
  · have : ‖(WithLp.toLp 2 (j.insertNth t y.ofLp) : Space)‖ < κ ↔ ‖y‖ < √(κ^2-t^2) := by
      rw [lt_sqrt (by simp), ← sq_lt_sq₀ (by simp) p.le]; simp only [EuclideanSpace.norm_sq_eq, Fin.sum_univ_succAbove _ j]; /-> ⊢ ‖j.insertNth t y.ofLp j‖ ^ 2 + ∑ i, ‖j.insertNth t y.ofLp (j.succAbove i)‖ ^ 2 < κ ^ 2 ↔ ∑ x, ‖y.ofLp x‖ ^ 2 < κ ^ 2 - t ^ 2 -/ simp [lt_sub_iff_add_lt']
    simp [Set.indicator, Fin.insertNthEquiv, this]
  --> t : ℝ
  --> ⊢ ∫ (x : WithLp 2 (Fin 2 → ℝ)), (Metric.ball 0 √(κ ^ 2 - t ^ 2)).indicator (fun x => f t) x = (Set.Ioc (-κ) κ).indicator … t
  rw [integral_indicator_const _ measurableSet_ball]; simp [measureReal_def, pi_pos.le, Set.indicator]
  --> ⊢ √(κ ^ 2 - t ^ 2) ^ 2 * π * f t = if -κ < t ∧ t ≤ κ then π * (κ ^ 2 - t ^ 2) * f t else 0
  split_ifs with h
  --> h : -κ < t ∧ t ≤ κ  ⊢ √(κ ^ 2 - t ^ 2) ^ 2 * π * f t = π * (κ ^ 2 - t ^ 2) * f t
  · rw [sq_sqrt (by nlinarith)]; /-> ⊢ (κ ^ 2 - t ^ 2) * π * f t = π * (κ ^ 2 - t ^ 2) * f t -/ ring
  --> h : ¬(-κ < t ∧ t ≤ κ)  ⊢ √(κ ^ 2 - t ^ 2) ^ 2 * π * f t = 0
  rw [sqrt_eq_zero_of_nonpos (by rcases not_and_or.1 h with h | h <;> nlinarith)]; /-> ⊢ 0 ^ 2 * π * f t = 0 -/ simp
lemma ball_cos {κ : ℝ} (p : 0 < κ) (x) : ∫ k : Space in Metric.ball 0 κ, cos ⟪k,x⟫ = gF κ ‖x‖ := by
  obtain ⟨R, h⟩ : ∃ R : Space ≃ₗᵢ[ℝ] Space, R x = ‖x‖•ee 0 := ⟨_, Submodule.reflection_sub (by simp [norm_smul])⟩
  rw [gF, ← ball_ax p _ (by fun_prop) 0, eq_comm, ← R.measurePreserving.setIntegral_preimage_emb R.toHomeomorph.measurableEmbedding]
  --> ⊢ ∫ (x_1 : Space) in ⇑R ⁻¹' Metric.ball 0 κ, cos (‖x‖ * (R x_1).ofLp 0) ∂volume = …
  simp only [← R.inner_map_map _ x, h]; /-> ⊢ … = ∫ (k : Space) in Metric.ball 0 κ, cos ⟪R k, ‖x‖ • ee 0⟫ -/ simp [inner_smul_right]
lemma ball_one {κ : ℝ} (p : 0 < κ) : ∫ k : Space in Metric.ball 0 κ, (1:ℝ) = κ^3*(π*4/3) := by simp [measureReal_def, p.le]; left; /-> ⊢ 0 ≤ π * 4 / 3 -/ positivity
lemma ball_rad {κ : ℝ} (p : 0 < κ) (f : ℝ → ℝ) : ∫ k : Space in Metric.ball 0 κ, f ‖k‖ = 4*π*∫ r in 0..κ, r^2*f r := by
  have := integral_fun_norm_addHaar (E := Space) volume ((Set.Iio κ).indicator f)
  --> this : ∫ (x : Space), (Set.Iio κ).indicator f ‖x‖ = Module.finrank ℝ Space • volume.real (Metric.ball 0 1) • ∫ (y : ℝ) in Set.Ioi 0, y ^ (Module.finrank ℝ Space - 1) • (Set.Iio κ).indicator f y
  have b := ball_one one_pos; simp at b
  --> b : volume.real (Metric.ball 0 1) = π * 4 / 3
  rw [intervalIntegral.integral_of_le p.le, integral_Ioc_eq_integral_Ioo, ← Set.Ioi_inter_Iio, ← setIntegral_indicator measurableSet_Iio, ← integral_indicator measurableSet_ball]
  --> ⊢ ∫ (x : Space), (Metric.ball 0 κ).indicator (fun k => f ‖k‖) x = 4 * π * ∫ (x : ℝ) in Set.Ioi 0, (Set.Iio κ).indicator (fun t => t ^ 2 * f t) x ∂volume
  simp [Set.indicator, b] at this ⊢; /-> this : (∫ (x : Space), if ‖x‖ < κ then f ‖x‖ else 0) = 3 * (π * 4 / 3 * ∫ (y : ℝ) in Set.Ioi 0, if y < κ then y ^ 2 * f y else 0)  ⊢ (∫ (x : Space), if ‖x‖ < κ then f ‖x‖ else 0) = 4 * π * ∫ (x : ℝ) in Set.Ioi 0, if x < κ then x ^ 2 * f x else 0 ∂volume -/ linarith
lemma ball_sq {κ : ℝ} (p : 0 < κ) : ∫ k : Space in Metric.ball 0 κ, ‖k‖^2 = 4*π*(κ^5/5) := by rw [ball_rad p (·^2)]; /-> ⊢ 4 * π * ∫ (r : ℝ) in 0..κ, r ^ 2 * r ^ 2 = 4 * π * (κ ^ 5 / 5) -/ norm_num [← pow_add]
lemma ball_ex {κ : ℝ} (p : 0 < κ) : ∫ x : Space in Metric.ball 0 (400*π/κ), gF κ ‖x‖^2 * c1 x = 16*π*κ^4*(π^2-1/160000) := by
  have c : Continuous (gF κ) := by unfold gF; /-> ⊢ Continuous fun r => ∫ (t : ℝ) in -κ..κ, π * (κ ^ 2 - t ^ 2) * cos (r * t) -/ fun_prop
  have e r (h : 0 < r) : -(4*π^2*κ^4*sinc (r*κ)^2 + r^2*gF κ r^2/4) = -4*π^2*(((r*κ*sin (r*κ))^2 + (sin (r*κ)-r*κ*cos (r*κ))^2)/r^4) := by
    rw [sinc_of_ne_zero (by positivity), eq_inv_mul_iff_mul_eq₀ (by positivity) |>.2 (gF_eq κ r)]; /-> ⊢ -(4 * π ^ 2 * κ ^ 4 * (sin (r * κ) / (r * κ)) ^ 2 + r ^ 2 * ((r ^ 3)⁻¹ * (4 * π * (sin (r * κ) - r * κ * cos (r * κ)))) ^ 2 / 4) = … -/ field_simp
  unfold c1; rw [ball_rad (by positivity) fun r => gF κ r^2*(1/r)]
  --> ⊢ 4 * π * ∫ (r : ℝ) in 0..400 * π / κ, r ^ 2 * (gF κ r ^ 2 * (1 / r)) = 16 * π * κ ^ 4 * (π ^ 2 - 1 / 160000)
  have z (r g : ℝ) : r^2*(g*(1/r)) = r*g := by clear * -; by_cases h : r = 0; simp [h]; /-> h : ¬r = 0 -/ field_simp
  simp only [z]
  --> ⊢ 4 * π * ∫ (r : ℝ) in 0..400 * π / κ, r * gF κ r ^ 2 = 16 * π * κ ^ 4 * (π ^ 2 - 1 / 160000)
  rw [intervalIntegral.integral_eq_sub_of_hasDerivAt_of_le (f := fun r => -(4*π^2*κ^4*sinc (r*κ)^2 + r^2*gF κ r^2/4)) (by positivity) (by fun_prop) (fun r h => ?_) (Continuous.intervalIntegrable (by fun_prop) ..)]
  --> ⊢ 4 * π * (-(4 * π ^ 2 * κ ^ 4 * sinc (400 * π / κ * κ) ^ 2 + (400 * π / κ) ^ 2 * gF κ (400 * π / κ) ^ 2 / 4) - -(4 * π ^ 2 * κ ^ 4 * sinc (0 * κ) ^ 2 + 0 ^ 2 * gF κ 0 ^ 2 / 4)) = …
  · have a := sin_nat_mul_pi 400; have b := (cos_nat_mul_pi 400).trans (Even.neg_one_pow (by decide)); push_cast at a b
    --> a : sin (400 * π) = 0;  b : cos (400 * π) = 1
    rw [e _ (by positivity), div_mul_cancel₀ _ p.ne', a, b]; simp; field_simp; /-> ⊢ 4 ^ 2 * (-1 + π ^ 2 * 400 ^ 2) * 160000 = 400 ^ 2 * 16 * (π ^ 2 * 160000 - 1) -/ ring
  --> r : ℝ;  h : r ∈ Set.Ioo 0 (400 * π / κ)
  --> ⊢ HasDerivAt (fun r => -(4 * π ^ 2 * κ ^ 4 * sinc (r * κ) ^ 2 + r ^ 2 * gF κ r ^ 2 / 4)) (r * gF κ r ^ 2) r
  have d := hasDerivAt_mul_const (x := r) κ; have h := h.1
  --> d : HasDerivAt (fun x => x * κ) κ r;  h : 0 < r
  refine .congr_of_eventuallyEq ?_ ((eventually_gt_nhds h).mono e)
  --> ⊢ HasDerivAt (fun x => -4 * π ^ 2 * (((x * κ * sin (x * κ)) ^ 2 + (sin (x * κ) - x * κ * cos (x * κ)) ^ 2) / x ^ 4)) (r * gF κ r ^ 2) r
  refine (((((d.fun_mul d.sin).fun_pow 2).fun_add ((d.sin.fun_sub (d.fun_mul d.cos)).fun_pow 2)).fun_div (hasDerivAt_pow 4 r) (by positivity)).const_mul _).congr_deriv ?_
  --> ⊢ -4 * π ^ 2 * (((↑2 * (r * κ * sin (r * κ)) ^ (2 - 1) * (κ * sin (r * κ) + r * κ * (cos (r * κ) * κ)) + ↑2 * (sin (r * κ) - r * κ * cos (r * κ)) ^ (2 - 1) * (cos (r * κ) * κ - (κ * cos (r * κ) + r * κ * (-sin (r * κ) * κ)))) * r ^ 4 - ((r * κ * sin (r * κ)) ^ 2 + (sin (r * κ) - r * κ * cos (r * κ)) ^ 2) * (↑4 * r ^ (4 - 1))) / (r ^ 4) ^ 2) = r * gF κ r ^ 2
  rw [eq_inv_mul_iff_mul_eq₀ (by positivity) |>.2 (gF_eq κ r)]; simp; field_simp; /-> ⊢ -(2 * r * κ * (r * κ * sin (r * κ) * (sin (r * κ) + r * κ * cos (r * κ)) + (sin (r * κ) - r * κ * cos (r * κ)) * (cos (r * κ) - (cos (r * κ) + -(r * κ * sin (r * κ))))) - 4 * (r ^ 2 * κ ^ 2 * sin (r * κ) ^ 2 + …)) = 4 * (sin (r * κ) - r * κ * cos (r * κ)) ^ 2 -/ ring
lemma fill {α : Type} [DecidableEq α] {A B : Finset α} (h : A ⊆ B) {N : ℕ} (a : 2*#A ≤ N) (b : N ≤ 2*#B) : ∃ (m : Fin N → α) (S T : Finset α), (A ⊆ S ∧ S ⊆ B) ∧ (A ⊆ T ∧ T ⊆ B) ∧
    (∀ a b : Fin N, (a.val < N/2 ↔ b.val < N/2) → m b = m a → b = a) ∧ (∀ f : α → ℝ, ∑ a, f (m a) = ∑ a ∈ S, f a + ∑ a ∈ T, f a) ∧
    ∀ f : α → α → ℝ, ∑ a : Fin N, ∑ b : Fin N, (if (a.val < N/2 ↔ b.val < N/2) then 1 else 0) * f (m a) (m b) = ∑ a ∈ S, ∑ b ∈ S, f a b + ∑ a ∈ T, ∑ b ∈ T, f a b := by
  generalize e : N/2 = u
  --> u : ℕ;  e : N / 2 = u
  --> ⊢ ∃ m S T, (A ⊆ S ∧ S ⊆ B) ∧ (A ⊆ T ∧ T ⊆ B) ∧ (∀ (a b : Fin N), (↑a < u ↔ ↑b < u) → m b = m a → b = a) ∧ … ∧ ∀ (f : α → α → ℝ), ∑ a, ∑ b, (if ↑a < u ↔ ↑b < u then 1 else 0) * f (m a) (m b) = …
  obtain ⟨v, rfl⟩ : ∃ v, N = u+v := ⟨N-u, by omega⟩
  --> ⊢ ∃ m S T, (A ⊆ S ∧ S ⊆ B) ∧ (A ⊆ T ∧ T ⊆ B) ∧ (∀ (a b : Fin (u + v)), …) ∧ …
  have k u (a : #A ≤ u) (b : u ≤ #B) : ∃ f : Fin u ↪ α, A ⊆ univ.map f ∧ univ.map f ⊆ B := by
    obtain ⟨S, a, b, rfl⟩ := exists_subsuperset_card_eq h a b
    --> e : (u + v) / 2 = u;  S : Finset α;  a✝ : A ⊆ S;  b✝ : S ⊆ B;  a : #A ≤ #S;  b : #S ≤ #B
    exact ⟨S.equivFin.symm.toEmbedding.trans (.subtype _), by simp [← Finset.map_map, attach_map_val]; /-> ⊢ A ⊆ S ∧ S ⊆ B -/ constructor <;> assumption⟩
  obtain ⟨f, p⟩ := k u (by omega) (by omega); obtain ⟨g, q⟩ := k v (by omega) (by omega)
  --> f : Fin u ↪ α;  p : A ⊆ Finset.map f univ ∧ Finset.map f univ ⊆ B;  g : Fin v ↪ α
  --> q : A ⊆ Finset.map g univ ∧ Finset.map g univ ⊆ B
  refine ⟨Fin.append f g, _, _, p, q, fun a b => ?_, by simp [Fin.sum_univ_add], by simp [Fin.sum_univ_add, fun x : Fin u => x.2.not_ge]⟩
  --> a b : Fin (u + v)  ⊢ (↑a < u ↔ ↑b < u) → Fin.append (⇑f) (⇑g) b = Fin.append (⇑f) (⇑g) a → b = a
  cases a using Fin.addCases <;> cases b using Fin.addCases <;> simp
lemma exch {α : Type} [DecidableEq α] {A S B : Finset α} (h : A ⊆ S ∧ S ⊆ B) (f : α → ℝ) : max 0 ((∑ a ∈ A, cos (f a))^2 - 2*#A*(#B-#A)) ≤ ∑ a ∈ S, ∑ b ∈ S, cos (f b - f a) := by
  simp only [cos_sub, sum_add_distrib, ← sum_mul, ← mul_sum]
  --> ⊢ … ≤ (∑ a ∈ S, cos (f a)) * ∑ a ∈ S, cos (f a) + (∑ i ∈ S, sin (f i)) * ∑ i ∈ S, sin (f i)
  grw [← mul_self_nonneg (∑ a ∈ S, sin _), add_zero]; refine max_le (mul_self_nonneg _) ?_
  --> ⊢ (∑ a ∈ A, cos (f a)) ^ 2 - 2 * ↑(#A) * (↑(#B) - ↑(#A)) ≤ (∑ a ∈ S, cos (f a)) * ∑ a ∈ S, cos (f a)
  have b A : |∑ a ∈ A, cos (f a)| ≤ #A := (abs_sum_le_sum_abs ..).trans ((sum_le_sum fun _ _ => abs_cos_le_one _).trans_eq (by simp))
  have := mul_le_mul (b A) (b (S\A)) (by simp) (by simp)
  --> this : |∑ a ∈ A, cos (f a)| * |∑ a ∈ S \ A, cos (f a)| ≤ ↑(#A) * ↑(#(S \ A))
  rw [← abs_mul, abs_le, cast_card_sdiff h.1] at this
  --> this : -(↑(#A) * (↑(#S) - ↑(#A))) ≤ (∑ a ∈ A, cos (f a)) * ∑ a ∈ S \ A, cos (f a) ∧ (∑ a ∈ A, cos (f a)) * ∑ a ∈ S \ A, cos (f a) ≤ ↑(#A) * (↑(#S) - ↑(#A))
  grw [← card_le_card h.2, ← sum_sdiff h.1]; /-> ⊢ (∑ a ∈ A, cos (f a)) ^ 2 - 2 * ↑(#A) * (↑(#S) - ↑(#A)) ≤ (∑ x ∈ S \ A, cos (f x) + ∑ x ∈ A, cos (f x)) * (∑ x ∈ S \ A, cos (f x) + ∑ x ∈ A, cos (f x)) -/ linarith [sq_nonneg (∑ a ∈ S\A, cos (f a))]
end
end J
end

noncomputable section
namespace J
open MeasureTheory Real Filter Topology Function Finset
open scoped RealInnerProductSpace
set_option autoImplicit false
/-! The Hartree–Fock upper bound on the energy. -/
section
open Numerics (rho)
lemma hf_num : ∃ κ κ' : ℝ, 0 < κ ∧ κ < κ' ∧ κ^3*(π*4/3) < (2*π/6.448)^3/2 ∧ (2*π/6.448)^3/2 < κ'^3*(π*4/3) ∧
    2*(4*π*(κ'^5/5))/(2*π/6.448)^3 - (16*π*κ^4*(π^2-1/160000) - 2*(κ^3*(π*4/3))*(κ'^3*(π*4/3)-κ^3*(π*4/3))*(2*π*(400*π/κ)^2))*6.448^3/((2*π)^6/2) < -0.0909635 := by
  have a := pi_gt_d20; have b := pi_lt_d20
  --> a : 3.14159265358979323846 < π;  b : π < 3.14159265358979323847
  refine ⟨0.4797871783933213, 0.4797871783933214, by norm_num, by norm_num, by field_simp; nlinarith, by field_simp; nlinarith, ?_⟩
  --> ⊢ 2 * (4 * π * (0.4797871783933214 ^ 5 / 5)) / (2 * π / 6.448) ^ 3 - (16 * π * 0.4797871783933213 ^ 4 * (π ^ 2 - 1 / 160000) - 2 * (0.4797871783933213 ^ 3 * (π * 4 / 3)) * (0.4797871783933214 ^ 3 * (π * 4 / 3) - 0.4797871783933213 ^ 3 * (π * 4 / 3)) * (2 * π * (400 * π / 0.4797871783933213) ^ 2)) * 6.448 ^ 3 / ((2 * π) ^ 6 / 2) < -909635e-7
  have k (n : ℕ) : (3.14159265358979323847:ℝ)⁻¹^n ≤ π⁻¹^n ∧ π⁻¹^n ≤ (3.14159265358979323846:ℝ)⁻¹^n := by constructor <;> gcongr
  have e (κ κ' a : ℝ) : 2*(4*π*(κ'^5/5))/(2*π/a)^3 - (16*π*κ^4*(π^2-1/160000) - 2*(κ^3*(π*4/3))*(κ'^3*(π*4/3)-κ^3*(π*4/3))*(2*π*(400*π/κ)^2))*a^3/((2*π)^6/2) =
      a^3*(κ'^5/5*π⁻¹^2 - κ^4/2*(π⁻¹^3-π⁻¹^5/160000) + κ^3*(κ'^3-κ^3)*320000/9*κ⁻¹^2*π⁻¹^1) := by rw [div_eq_mul_inv _ κ]; generalize κ⁻¹ = t; field_simp; /-> t : ℝ  ⊢ a ^ 3 * (2 ^ 3 * 4 * π ^ 3 * κ' ^ 5 * 160000 * 3 ^ 2 - 5 * κ ^ 3 * (16 * κ * (π ^ 2 * 160000 - 1) * 3 ^ 2 - 2 ^ 2 * 4 ^ 2 * π ^ 4 * 160000 * (κ' ^ 3 - κ ^ 3) * 400 ^ 2 * t ^ 2)) * 9 = 2 ^ 4 * a ^ 3 * 3 ^ 2 * ((2 * π ^ 3 * κ' ^ 5 * 160000 - 5 * κ ^ 4 * (π ^ 2 * 160000 - 1)) * 9 + 2 * π ^ 4 * 5 * κ ^ 3 * 160000 * (κ' ^ 3 - κ ^ 3) * t ^ 2 * 320000) -/ ring
  rw [e]; /-> ⊢ 6.448 ^ 3 * (0.4797871783933214 ^ 5 / 5 * π⁻¹ ^ 2 - 0.4797871783933213 ^ 4 / 2 * (π⁻¹ ^ 3 - π⁻¹ ^ 5 / 160000) + 0.4797871783933213 ^ 3 * (0.4797871783933214 ^ 3 - 0.4797871783933213 ^ 3) * 320000 / 9 * 0.4797871783933213⁻¹ ^ 2 * π⁻¹ ^ 1) < -909635e-7 -/ linarith [k 1, k 2, k 3, k 5]
lemma ball_c1 {R} (p : 0 < R) : ∫ x in Metric.ball 0 R, c1 x = 2*π*R^2 := by
  unfold c1; rw [ball_rad p (1/·)]; simp [sq]; /-> ⊢ 4 * π * (R * R / 2) = 2 * π * (R * R) -/ ring
theorem hf : ∀ᶠ n : ℕ in atTop, ∃ ψ : Sm (Conf (n^3)), St (n^3/2) ψ ∧ EC n ψ ≤ -0.0454815*n^3 := by
  obtain ⟨κ, κ', k0, k1, k2, k3, k4⟩ := hf_num
  --> κ κ' : ℝ;  k0 : 0 < κ;  k1 : κ < κ';  k2 : κ ^ 3 * (π * 4 / 3) < (2 * π / 6.448) ^ 3 / 2
  --> k3 : (2 * π / 6.448) ^ 3 / 2 < κ' ^ 3 * (π * 4 / 3)
  --> k4 : 2 * (4 * π * (κ' ^ 5 / 5)) / (2 * π / 6.448) ^ 3 - (16 * π * κ ^ 4 * (π ^ 2 - 1 / 160000) - 2 * (κ ^ 3 * (π * 4 / 3)) * (κ' ^ 3 * (π * 4 / 3) - κ ^ 3 * (π * 4 / 3)) * (2 * π * (400 * π / κ) ^ 2)) * 6.448 ^ 3 / ((2 * π) ^ 6 / 2) < -909635e-7
  have ex := ball_ex k0; have R0 : 0 < 400*π/κ := by positivity
  --> ex : ∫ (x : Space) in Metric.ball 0 (400 * π / κ), gF κ ‖x‖ ^ 2 * c1 x = 16 * π * κ ^ 4 * (π ^ 2 - 1 / 160000)
  generalize 400*π/κ = R at *
  --> R : ℝ;  k4 : … - (… - … * (2 * π * R ^ 2)) * 6.448 ^ 3 / ((2 * π) ^ 6 / 2) < -909635e-7
  --> ex : ∫ (x : Space) in Metric.ball 0 R, gF κ ‖x‖ ^ 2 * c1 x = 16 * π * κ ^ 4 * (π ^ 2 - 1 / 160000)
  --> R0 : 0 < R
  obtain ⟨A, -, C, -, ha⟩ := hartree
  --> A C : ℝ
  --> ha : ∀ {n : ℕ} {L δ : ℝ}, L = 6.448 * ↑n → 0 < δ → δ ≤ L → (rho ^ 2 * BW L δ ↑(cw 0 0) - 2 * rho * ∫ (x : Space), bg n c1 x * WW L δ x ^ 2) + bb n c1 ≤ rho ^ 2 * (A * (8 * L ^ 2 * δ) + C * (8 * L ^ 2 * δ) ^ 2)
  obtain ⟨K, K0, K1⟩ := exists_pos_mul_lt (a := (1e-7:ℝ)) (by norm_num) CK
  --> K : ℝ;  K0 : 0 < K;  K1 : CK * K < 1e-7
  obtain ⟨h, hh⟩ : ∃ h : ℕ → ℝ, ∀ n, h n = 2*π/(6.448*n) := ⟨_, fun _ => rfl⟩
  have hp : ∀ᶠ n in atTop, 0 < h n := (eventually_gt_atTop 0).mono fun n p => by rw [hh]; /-> n : ℕ;  p : 0 < n  ⊢ 0 < 2 * π / (6.448 * ↑n) -/ positivity
  have z (c : ℝ) := tendsto_const_div_atTop_nhds_zero_nat c
  --> z : ∀ (c : ℝ), Tendsto (fun n => c / ↑n) atTop (𝓝 0)
  have ht : Tendsto h atTop (𝓝 0) := (z (2*π/6.448)).congr (by simp [hh, div_div])
  have ta := riemann hp ht κ fun _ => 1; have tb := riemann hp ht κ' fun _ => 1; have tk := riemann hp ht κ' fun k => ‖k‖^2
  --> ta : Tendsto (fun n => h n ^ 3 * ∑ m ∈ Bs (h n) κ, 1) atTop (𝓝 (∫ (x : Space) in Metric.ball 0 κ, 1))
  --> tb : Tendsto (fun n => h n ^ 3 * ∑ m ∈ Bs (h n) κ', 1) atTop (𝓝 (∫ (x : Space) in Metric.ball 0 κ', 1))
  --> tk : Tendsto (fun n => h n ^ 3 * ∑ m ∈ Bs (h n) κ', ‖lat (h n) m‖ ^ 2) atTop (𝓝 (∫ (x : Space) in Metric.ball 0 κ', ‖x‖ ^ 2))
  simp only [ball_one k0, ball_one (k0.trans k1), ball_sq (k0.trans k1), sum_const, nsmul_one] at ta tb tk
  --> ta : Tendsto (fun n => h n ^ 3 * ↑(#(Bs (h n) κ))) atTop (𝓝 (κ ^ 3 * (π * 4 / 3)))
  --> tb : Tendsto (fun n => h n ^ 3 * ↑(#(Bs (h n) κ'))) atTop (𝓝 (κ' ^ 3 * (π * 4 / 3)))
  --> tk : Tendsto (fun n => h n ^ 3 * ∑ m ∈ Bs (h n) κ', ‖lat (h n) m‖ ^ 2) atTop (𝓝 (4 * π * (κ' ^ 5 / 5)))
  let g n (x : Space) := h n^3 * ∑ m ∈ Bs (h n) κ, cos ⟪lat (h n) m, x⟫
  have I : IntegrableOn c1 (Metric.ball 0 R) := Integrable.of_integral_ne_zero (by rw [ball_c1 R0]; /-> ⊢ 2 * π * R ^ 2 ≠ 0 -/ positivity)
  have gb : ∀ᶠ n in atTop, ∀ x, ‖g n x^2‖ ≤ ((2*π/6.448)^3/2)^2 := by
    filter_upwards [hp, ta.eventually_le_const k2] with n p l x
    --> n : ℕ;  p : 0 < h n;  l : h n ^ 3 * ↑(#(Bs (h n) κ)) ≤ (2 * π / 6.448) ^ 3 / 2;  x : Space
    rw [norm_pow]; refine pow_le_pow_left₀ (by simp) (le_trans ?_ l) 2
    --> ⊢ ‖g n x‖ ≤ h n ^ 3 * ↑(#(Bs (h n) κ))
    grw [norm_mul, norm_sum_le_of_le (E := ℝ) _ fun m _ => abs_cos_le_one _]; /-> ⊢ ‖h n ^ 3‖ * ∑ b ∈ Bs (h n) κ, 1 ≤ h n ^ 3 * ↑(#(Bs (h n) κ)) -/ simp [abs_of_pos p]
  have gm n : AEStronglyMeasurable (fun x => g n x^2) (volume.restrict (Metric.ball 0 R)) := Continuous.aestronglyMeasurable (by unfold g; /-> n : ℕ  ⊢ Continuous fun x => (h n ^ 3 * ∑ m ∈ Bs (h n) κ, cos ⟪lat (h n) m, x⟫) ^ 2 -/ fun_prop)
  have tg := tendsto_integral_filter_of_dominated_convergence (F := fun n x => g n x^2 * c1 x) (f := fun x => gF κ ‖x‖^2 * c1 x) _ (.of_forall fun n => (gm n).mul I.1)
    (gb.mono fun n h => .of_forall fun x => norm_mul_le_of_le (h x) le_rfl) (I.norm.const_mul _) (.of_forall fun x => by rw [← ball_cos k0]; /-> x : Space  ⊢ Tendsto (fun n => g n x ^ 2 * c1 x) atTop (𝓝 ((∫ (k : Space) in Metric.ball 0 κ, cos ⟪k, x⟫) ^ 2 * c1 x)) -/ exact ((riemann hp ht κ fun k => cos ⟪k,x⟫).pow 2).mul_const _)
  --> tg : Tendsto (fun n => ∫ (a : Space) in Metric.ball 0 R, g n a ^ 2 * c1 a) atTop (𝓝 (∫ (a : Space) in Metric.ball 0 R, gF κ ‖a‖ ^ 2 * c1 a))
  rw [ex] at tg
  --> tg : Tendsto … atTop (𝓝 (16 * π * κ ^ 4 * (π ^ 2 - 1 / 160000)))
  have T := (((tk.const_mul 2).div_const ((2*π/6.448)^3)).sub (((tg.sub (((ta.const_mul 2).mul (tb.sub ta)).mul_const (2*π*R^2))).mul ((((z (2*R)).const_sub 6.448).sub ((z K⁻¹).mul (z 1))).pow 3)).div_const ((2*π)^6/2)))
  simp only [mul_zero, sub_zero] at T
  have T' := ((((z (A*(8*6.448^2/K))).mul (z 1)).add (z (C*(8*6.448^2/K)^2))).const_mul (rho^2)).eventually_le_const (u := 1e-7) (by norm_num)
  --> T' : ∀ᶠ (a : ℕ) in atTop, rho ^ 2 * (A * (8 * 6.448 ^ 2 / K) / ↑a * (1 / ↑a) + C * (8 * 6.448 ^ 2 / K) ^ 2 / ↑a) ≤ 1e-7
  filter_upwards [T.eventually_lt_const k4, T', gb, hp, ta.eventually_le_const k2, tb.eventually_const_le k3, eventually_gt_atTop 0, (z K⁻¹).eventually_le_const one_pos, ev_big (a := 6.448) (by norm_num) (2*R+1)] with n t1 t2 gb p a b n0 d1 d2
  --> n : ℕ
  --> t1 : 2 * (h n ^ 3 * ∑ m ∈ Bs (h n) κ', ‖lat (h n) m‖ ^ 2) / (2 * π / 6.448) ^ 3 - ((∫ (a : Space) in Metric.ball 0 R, g n a ^ 2 * c1 a) - 2 * (h n ^ 3 * ↑(#(Bs (h n) κ))) * (h n ^ 3 * ↑(#(Bs (h n) κ')) - h n ^ 3 * ↑(#(Bs (h n) κ))) * (2 * π * R ^ 2)) * (6.448 - 2 * R / ↑n - K⁻¹ / ↑n * (1 / ↑n)) ^ 3 / ((2 * π) ^ 6 / 2) < -909635e-7
  --> t2 : rho ^ 2 * (A * (8 * 6.448 ^ 2 / K) / ↑n * (1 / ↑n) + C * (8 * 6.448 ^ 2 / K) ^ 2 / ↑n) ≤ 1e-7
  --> gb : ∀ (x : Space), ‖g n x ^ 2‖ ≤ ((2 * π / 6.448) ^ 3 / 2) ^ 2;  p : 0 < h n
  --> a : h n ^ 3 * ↑(#(Bs (h n) κ)) ≤ (2 * π / 6.448) ^ 3 / 2
  --> b : (2 * π / 6.448) ^ 3 / 2 ≤ h n ^ 3 * ↑(#(Bs (h n) κ'));  n0 : 0 < n;  d1 : K⁻¹ / ↑n ≤ 1
  --> d2 : 2 * R + 1 ≤ ↑n * 6.448
  clear T T' tg tk ta tb ex k4
  have v : (2*π/6.448)^3 = h n^3*n^3 := by rw [hh]; /-> ⊢ (2 * π / 6.448) ^ 3 = (2 * π / (6.448 * ↑n)) ^ 3 * ↑n ^ 3 -/ field_simp
  have S := fun m (e : m ∈ Bs (h n) κ) => (mem_Bs p).2 (((mem_Bs p).1 e).trans k1)
  --> S : ∀ m ∈ Bs (h n) κ, m ∈ Bs (h n) κ'
  rw [v, mul_div_assoc, mul_le_mul_iff_right₀ (by positivity)] at a b
  --> a : ↑(#(Bs (h n) κ)) ≤ ↑n ^ 3 / 2;  b : ↑n ^ 3 / 2 ≤ ↑(#(Bs (h n) κ'))
  obtain ⟨m, S, T, s, t, inj, e1, e2⟩ := fill (N := n^3) S (by rify; linarith only [a]) (by rify; /-> ⊢ ↑n ^ 3 ≤ 2 * ↑(#(Bs (h n) κ')) -/ linarith only [b])
  --> m : Fin (n ^ 3) → Fin 3 → ℤ;  S T : Finset (Fin 3 → ℤ);  s : Bs (h n) κ ⊆ S ∧ S ⊆ Bs (h n) κ'
  --> t : Bs (h n) κ ⊆ T ∧ T ⊆ Bs (h n) κ'
  --> inj : ∀ (a b : Fin (n ^ 3)), (↑a < n ^ 3 / 2 ↔ ↑b < n ^ 3 / 2) → m b = m a → b = a
  --> e1 : ∀ (f : (Fin 3 → ℤ) → ℝ), ∑ a, f (m a) = ∑ a ∈ S, f a + ∑ a ∈ T, f a
  --> e2 : ∀ (f : (Fin 3 → ℤ) → (Fin 3 → ℤ) → ℝ), ∑ a, ∑ b, (if ↑a < n ^ 3 / 2 ↔ ↑b < n ^ 3 / 2 then 1 else 0) * f (m a) (m b) = ∑ a ∈ S, ∑ b ∈ S, f a b + ∑ a ∈ T, ∑ b ∈ T, f a b
  have J := I.bdd_mul (gm n) (.of_forall gb)
  --> J : Integrable (fun x => g n x ^ 2 * c1 x) (volume.restrict (Metric.ball 0 R))
  have e : kk (6.448*n) = lat (h n) := by rw [hh]; /-> ⊢ kk (6.448 * ↑n) = lat (2 * π / (6.448 * ↑n)) -/ rfl
  let w : ℝ := 2*(h n^3*#(Bs (h n) κ))*(h n^3*#(Bs (h n) κ')-h n^3*#(Bs (h n) κ))
  refine hf0 (L := 6.448*n) (δ := K⁻¹/n) (by rw [rho]; push_cast; ring) (by positivity) R0.le (by linarith only [d1, d2]) m inj
    (u := (Metric.ball 0 R).indicator fun x => (g n x^2*c1 x - w*c1 x)/(h n^6/2)) ⟨IntegrableOn.integrable_indicator (by exact (J.sub (I.const_mul w)).div_const (h n^6/2)) measurableSet_ball, integral_indicator measurableSet_ball⟩ (fun x l => by simp [l]) (fun x => ?_) ?_
  --> x : Space
  --> ⊢ max 0 ((Metric.ball 0 R).indicator (fun x => (g n x ^ 2 * c1 x - w * c1 x) / (h n ^ 6 / 2)) x) ≤ (∑ a, ∑ b, (if ↑a < n ^ 3 / 2 ↔ ↑b < n ^ 3 / 2 then 1 else 0) * ↑(cw (kk (6.448 * ↑n) (m b) - kk (6.448 * ↑n) (m a)) 0) x) * c1 x
  · have a := max_le_iff.1 (exch s fun m => ⟪lat (h n) m,x⟫); have b := max_le_iff.1 (exch t fun m => ⟪lat (h n) m,x⟫)
    --> a : 0 ≤ ∑ a ∈ S, ∑ b ∈ S, cos (⟪lat (h n) b, x⟫ - ⟪lat (h n) a, x⟫) ∧ (∑ a ∈ Bs (h n) κ, cos ⟪lat (h n) a, x⟫) ^ 2 - 2 * ↑(#(Bs (h n) κ)) * (↑(#(Bs (h n) κ')) - ↑(#(Bs (h n) κ))) ≤ ∑ a ∈ S, ∑ b ∈ S, cos (⟪lat (h n) b, x⟫ - ⟪lat (h n) a, x⟫)
    --> b : 0 ≤ ∑ a ∈ T, ∑ b ∈ T, cos (⟪lat (h n) b, x⟫ - ⟪lat (h n) a, x⟫) ∧ (∑ a ∈ Bs (h n) κ, cos ⟪lat (h n) a, x⟫) ^ 2 - 2 * ↑(#(Bs (h n) κ)) * (↑(#(Bs (h n) κ')) - ↑(#(Bs (h n) κ))) ≤ ∑ a ∈ T, ∑ b ∈ T, cos (⟪lat (h n) b, x⟫ - ⟪lat (h n) a, x⟫)
    have c : 0 ≤ c1 x := by unfold c1; /-> ⊢ 0 ≤ 1 / ‖x‖ -/ positivity
    rw [e, e2 fun a b => cw (lat (h n) b - lat (h n) a) 0 x]; simp only [cw_ap, add_zero, inner_sub_left]
    --> ⊢ … ≤ (∑ x_1 ∈ S, ∑ x_2 ∈ S, cos (⟪lat (h n) x_2, x⟫ - ⟪lat (h n) x_1, x⟫) + ∑ x_1 ∈ T, ∑ x_2 ∈ T, cos (⟪lat (h n) x_2, x⟫ - ⟪lat (h n) x_1, x⟫)) * c1 x
    have d := mul_nonneg (add_nonneg a.1 b.1) c
    --> d : 0 ≤ (∑ a ∈ S, ∑ b ∈ S, cos (⟪lat (h n) b, x⟫ - ⟪lat (h n) a, x⟫) + ∑ a ∈ T, ∑ b ∈ T, cos (⟪lat (h n) b, x⟫ - ⟪lat (h n) a, x⟫)) * c1 x
    refine max_le d (Set.indicator_apply_le' (fun _ => ?_) fun _ => d)
    --> x✝ : x ∈ Metric.ball 0 R
    --> ⊢ (g n x ^ 2 * c1 x - w * c1 x) / (h n ^ 6 / 2) ≤ (∑ x_1 ∈ S, ∑ x_2 ∈ S, cos (⟪lat (h n) x_2, x⟫ - ⟪lat (h n) x_1, x⟫) + ∑ x_1 ∈ T, ∑ x_2 ∈ T, cos (⟪lat (h n) x_2, x⟫ - ⟪lat (h n) x_1, x⟫)) * c1 x
    grw [← a.2, ← b.2]; unfold g w; apply le_of_eq; field_simp; /-> ⊢ c1 x * 2 * ((∑ m ∈ Bs (h n) κ, cos ⟪lat (h n) m, x⟫) ^ 2 - 2 * ↑(#(Bs (h n) κ)) * (↑(#(Bs (h n) κ')) - ↑(#(Bs (h n) κ)))) = c1 x * ((∑ m ∈ Bs (h n) κ, cos ⟪lat (h n) m, x⟫) ^ 2 - 2 * ↑(#(Bs (h n) κ)) * (↑(#(Bs (h n) κ')) - ↑(#(Bs (h n) κ)))) * (1 + 1) -/ ring
  --> ⊢ ∑ a, ‖kk (6.448 * ↑n) (m a)‖ ^ 2 + 3 * ↑(n ^ 3) * (CK / (K⁻¹ / ↑n) / (6.448 * ↑n)) + ((rho ^ 2 * BW (6.448 * ↑n) (K⁻¹ / ↑n) ↑(cw 0 0) - 2 * rho * ∫ (x : Space), bg n c1 x * WW (6.448 * ↑n) (K⁻¹ / ↑n) x ^ 2) + bb n c1) - (∫ (x : Space) in Metric.ball 0 R, (g n x ^ 2 * c1 x - w * c1 x) / (h n ^ 6 / 2)) * (6.448 * ↑n - R - (K⁻¹ / ↑n + R)) ^ 3 / (6.448 * ↑n) ^ 6 < 2 * (-454815e-7 * ↑n ^ 3)
  have q {S} (l : S ⊆ Bs (h n) κ') := sum_le_sum_of_subset_of_nonneg l fun m _ _ => sq_nonneg ‖lat (h n) m‖
  --> q : ∀ {S : Finset (Fin 3 → ℤ)}, S ⊆ Bs (h n) κ' → ∑ i ∈ S, ‖lat (h n) i‖ ^ 2 ≤ ∑ i ∈ Bs (h n) κ', ‖lat (h n) i‖ ^ 2
  grw [ha rfl (by positivity) (by linarith only [d1, d2, R0]), e, e1 fun m => ‖lat (h n) m‖^2, q s.2, q t.2, integral_div, integral_sub J (I.const_mul w), integral_const_mul, ball_c1 R0]
  --> ⊢ ∑ i ∈ Bs (h n) κ', ‖lat (h n) i‖ ^ 2 + ∑ i ∈ Bs (h n) κ', ‖lat (h n) i‖ ^ 2 + … + rho ^ 2 * (A * (8 * (6.448 * ↑n) ^ 2 * (K⁻¹ / ↑n)) + C * (8 * (6.448 * ↑n) ^ 2 * (K⁻¹ / ↑n)) ^ 2) - ((∫ (a : Space) in Metric.ball 0 R, g n a ^ 2 * c1 a) - w * (2 * π * R ^ 2)) / (h n ^ 6 / 2) * … / (6.448 * ↑n) ^ 6 < 2 * (-454815e-7 * ↑n ^ 3)
  have n3 : (0:ℝ) < n^3 := by positivity
  refine lt_of_eq_of_lt ?_ ((mul_lt_mul_of_pos_left (add_lt_add (add_lt_add_of_lt_of_le t1 t2) (mul_lt_mul_of_pos_left K1 (a := 3/6.448) (by norm_num))) n3).trans (by linarith only [n3]))
  unfold w; generalize ∫ x in Metric.ball 0 R, g n x^2*c1 x = G; generalize ∑ m ∈ Bs (h n) κ', ‖lat (h n) m‖^2 = Q; generalize Bs (h n) = B
  --> G Q : ℝ;  B : ℝ → Finset (Fin 3 → ℤ)  ⊢ (long)
  rw [hh]; have : (6.448:ℝ) ≠ 0 := by norm_num
  clear * - n0 K0 this; generalize (6.448:ℝ) = a at this; push_cast; field_simp; /-> a : ℝ;  this : a ≠ 0  ⊢ (long) -/ ring
end
end J
end

noncomputable section
namespace J
open MeasureTheory Real Filter Topology Function Finset
open scoped RealInnerProductSpace
set_option autoImplicit false
/-! The kernels of Gaussian operators. -/
section
open Numerics hiding erf row col
variable {N up : ℕ} {ψ : Sm (Conf N)} {A B C D E F : ℝ}
def p1 : SS →L[ℝ] Space := .fst _ _ _
def p2 : SS →L[ℝ] Space := .snd _ _ _
@[simp] lemma p1_ap (q) : p1 q = q.1 := rfl
@[simp] lemma p2_ap (q) : p2 q = q.2 := rfl
def s2 (A B C : ℝ) : Sm SS := sexp ((-1:ℝ) • (A • pb p1 0 nsq + B • pb p2 0 nsq + C • pb (p1-p2) 0 nsq))
@[simp] lemma s2_ap (q) : s2 A B C q = g3 A B C q.1 q.2 := by simp [s2, g3, -smul_add]
@[simp] lemma dd_s2 (v) : dd v (s2 A B C) = (-2:ℝ) • ((A • pb p1 0 (li v.1) + B • pb p2 0 (li v.2) + C • pb (p1-p2) 0 (li (v.1-v.2))) * s2 A B C) := by
  rw [s2, dd_exp]; generalize sexp (E := SS) _ = e; ext; simp; /-> e : Sm SS  ⊢ (-(A * (2 * ⟪v.1, x✝.1⟫)) + -(B * (2 * ⟪v.2, x✝.2⟫)) + -(C * (2 * ⟪v.1 - v.2, x✝.1 - x✝.2⟫))) * ↑e x✝ = -(2 * ((A * ⟪v.1, x✝.1⟫ + B * ⟪v.2, x✝.2⟫ + C * ⟪v.1 - v.2, x✝.1 - x✝.2⟫) * ↑e x✝)) -/ ring
def mq (a b c : ℝ) (q : SS) := a*‖q.1‖^2 + b*‖q.2‖^2 + c*⟪q.1,q.2⟫
def Co (a b c : ℝ) := ∃ ε > 0, ∀ x y : ℝ, ε*(x^2+y^2) ≤ a*x^2+b*y^2+c*x*y
lemma co_iff : Co A B C ↔ 0 < A ∧ C^2 < 4*A*B := by
  constructor
  --> ⊢ Co A B C → 0 < A ∧ C ^ 2 < 4 * A * B
  · rintro ⟨e, p, h⟩
    --> e : ℝ;  p : e > 0;  h : ∀ (x y : ℝ), e * (x ^ 2 + y ^ 2) ≤ A * x ^ 2 + B * y ^ 2 + C * x * y
    have a : 0 < A := by linarith [h 1 0]
    have : 0 < e * (C^2+(2*A)^2) := by positivity
    exact ⟨a, lt_of_mul_lt_mul_left (by linarith [h (-C) (2*A)]) a.le⟩
  --> ⊢ 0 < A ∧ C ^ 2 < 4 * A * B → Co A B C
  rintro ⟨a, h⟩
  --> a : 0 < A;  h : C ^ 2 < 4 * A * B
  have b : 0 < B := by nlinarith [sq_nonneg C]
  refine ⟨(4*A*B-C^2)/(4*(A+B)), div_pos (by linarith) (by linarith), fun x y => ?_⟩
  --> x y : ℝ  ⊢ (4 * A * B - C ^ 2) / (4 * (A + B)) * (x ^ 2 + y ^ 2) ≤ A * x ^ 2 + B * y ^ 2 + C * x * y
  rw [div_mul_eq_mul_div, div_le_iff₀ (by linarith)]; /-> ⊢ (4 * A * B - C ^ 2) * (x ^ 2 + y ^ 2) ≤ (A * x ^ 2 + B * y ^ 2 + C * x * y) * (4 * (A + B)) -/ nlinarith [sq_nonneg (2*A*x+C*y), sq_nonneg (2*B*y+C*x)]
lemma Co.add (h : Co A B C) (k : Co D E F) : Co (A+D) (B+E) (C+F) := by
  obtain ⟨e, p, h⟩ := h; obtain ⟨f, q, k⟩ := k; /-> e : ℝ;  p : e > 0;  h : ∀ (x y : ℝ), e * (x ^ 2 + y ^ 2) ≤ A * x ^ 2 + B * y ^ 2 + C * x * y;  f : ℝ;  q : f > 0;  k : ∀ (x y : ℝ), f * (x ^ 2 + y ^ 2) ≤ D * x ^ 2 + E * y ^ 2 + F * x * y -/ exact ⟨e+f, by linarith, fun x y => by linarith [h x y, k x y]⟩
lemma Co.mono (h : Co A B C) (a : A ≤ D) (b : B ≤ E) : Co D E C := h.imp fun e h => ⟨h.1, fun x y => by grw [h.2, a, b]⟩
lemma Co.le (h : Co A B C) : ∃ ε > 0, ∀ q : SS, ε*(‖q.1‖^2+‖q.2‖^2) ≤ mq A B C q := h.imp fun e h => ⟨h.1, fun q => by
  --> ⊢ e * (‖q.1‖ ^ 2 + ‖q.2‖ ^ 2) ≤ mq A B C q
  unfold mq; coords; /-> ⊢ e * (q.1.ofLp 0 ^ 2 + q.1.ofLp 1 ^ 2 + q.1.ofLp 2 ^ 2 + (q.2.ofLp 0 ^ 2 + q.2.ofLp 1 ^ 2 + q.2.ofLp 2 ^ 2)) ≤ A * (q.1.ofLp 0 ^ 2 + q.1.ofLp 1 ^ 2 + q.1.ofLp 2 ^ 2) + B * (q.2.ofLp 0 ^ 2 + q.2.ofLp 1 ^ 2 + q.2.ofLp 2 ^ 2) + C * (q.1.ofLp 0 * q.2.ofLp 0 + q.1.ofLp 1 * q.2.ofLp 1 + q.1.ofLp 2 * q.2.ofLp 2) -/ linarith [h.2 (q.1 0) (q.2 0), h.2 (q.1 1) (q.2 1), h.2 (q.1 2) (q.2 2)]⟩
lemma Co.rap (h : Co A B C) : Rap fun q => exp (-mq A B C q) := by
  obtain ⟨e, p, h⟩ := h.le
  --> e : ℝ;  p : e > 0;  h : ∀ (q : SS), e * (‖q.1‖ ^ 2 + ‖q.2‖ ^ 2) ≤ mq A B C q
  exact ((rap_gs p).prod (rap_gs p)).mono (by unfold mq; fun_prop) fun q => by simp only [gs, ← exp_add, abs_exp, exp_le_exp]; /-> q : Space × Space  ⊢ -mq A B C q ≤ -e * ‖q.1‖ ^ 2 + -e * ‖q.2‖ ^ 2 -/ linarith [h q]
def Ok2 (A B C : ℝ) := Co (A+C) (B+C) (-2*C)
lemma g3_mq (x y) : g3 A B C x y = exp (-mq (A+C) (B+C) (-2*C) (x,y)) := by rw [g3, mq, norm_sub_sq_real]; /-> ⊢ rexp (-(A * ‖x‖ ^ 2 + B * ‖y‖ ^ 2 + C * (‖x‖ ^ 2 - 2 * ⟪x, y⟫ + ‖y‖ ^ 2))) = rexp (-((A + C) * ‖(x, y).1‖ ^ 2 + (B + C) * ‖(x, y).2‖ ^ 2 + -2 * C * ⟪(x, y).1, (x, y).2⟫)) -/ ring_nf
lemma Ok2.sch (h : Ok2 A B C) : Sch (s2 A B C) :=
  sch_exp (((((pl_nsq _).smul _).add ((pl_nsq _).smul _)).add ((pl_nsq _).smul _)).smul _) ((Co.rap h).cg fun q => by rw [← s2, s2_ap, g3_mq])
lemma Ok2.hi (h : Ok2 A B C) : HI (fun q : SS => g3 A B C q.1 q.2) (I2 A B C) := by
  have I := (J.hi h.sch.z.int).cg s2_ap rfl
  --> I : HI (fun x => g3 A B C x.1 x.2) (∫ (x : SS), ↑(s2 A B C) x)
  obtain ⟨a, b⟩ := co_iff.1 h
  --> a : 0 < A + C;  b : (-2 * C) ^ 2 < 4 * (A + C) * (B + C)
  refine I.cg (fun _ => rfl) (I.snd.uq ((hi_gs (by field_simp; linarith)).mul _) fun y => ?_)
  --> y : Space  ⊢ ∫ (x : Space), g3 A B C (x, y).1 (x, y).2 = G3 (A + C) * gs (B + A * C / (A + C)) y
  exact ((star0 (a := 0) (b := C) (c := A) (by linarith) 0 y 0 B 0).cg (fun z => by simp only [g3, gs, ← exp_add, norm_sub_rev y]; ring_nf) (by simp only [g3, gs]; ring_nf)).2
lemma kk_hi (p : 0 < C+F+(A+D)) (x y) : HI (fun v => g3 A B C v x * g3 D E F v y) (G3 (C+F+(A+D)) * g3 (C*(A+D)/(C+F+(A+D))+B) (F*(A+D)/(C+F+(A+D))+E) (C*F/(C+F+(A+D))) x y) :=
  (star0 p x y B E 0).cg (fun z => by simp only [g3, gs, ← exp_add, norm_sub_rev z]; ring_nf) (by simp)
abbrev O3 := Option (Fin 3)
def sel (o : O3) (f : ℝ) (w : Space) : ℝ := o.elim f (w ·)
def TF (T : ℕ → ℝ) (o : O3) (q : SS) : ℝ :=
  (mq (T 3) (T 4) (T 5) q * sel o (T 7) (T 8 • q.1 + T 9 • q.2) + sel o (T 6) (T 10 • q.1 + T 11 • q.2)) * exp (-mq (T 0) (T 1) (T 2) q)
lemma TF_pk (v1 v2 u1 u2 f g w1 w2 l1 l2 o x y) : TF (pk A B C v1 v2 u1 u2 f g w1 w2 l1 l2) o (x,y) =
    (⟪v1•x+v2•y, u1•x+u2•y⟫ * sel o g (w1•x+w2•y) + sel o f (l1•x+l2•y)) * g3 A B C x y := by
  rw [g3_mq, show ⟪v1•x+v2•y, u1•x+u2•y⟫ = mq (v1*u1) (v2*u2) (v1*u2+v2*u1) (x,y) by unfold mq; coords; ring]; /-> ⊢ … = (mq (v1 * u1) (v2 * u2) (v1 * u2 + v2 * u1) (x, y) * sel o g (w1 • x + w2 • y) + sel o f (l1 • x + l2 • y)) * rexp (-mq (A + C) (B + C) (-2 * C) (x, y)) -/ rfl
lemma tz_hi {a b c ex ey es v0 v1 v2 u0 u1 u2 f g w0 w1 w2 l0 l1 l2 : ℝ} (p : 0 < a+b+c) (o) (x y : Space) {K e : Space → ℝ}
    (h : ∀ z, e z = g3 a b 0 (x-z) (y-z) * gs c z * g3 ex ey es x y)
    (k : ∀ z, K z = (⟪v0•z+v1•x+v2•y, u0•z+u1•x+u2•y⟫ * sel o g (w0•z+w1•x+w2•y) + sel o f (l0•z+l1•x+l2•y)) * e z) :
    HI K (TF (tz a b c ex ey es v0 v1 v2 u0 u1 u2 f g w0 w1 w2 l0 l1 l2) o (x,y)) := by
  rw [funext k]; unfold tz; simp only [h, TF_pk]
  refine star p x y ?_ (fun _ => rfl) _ _ _
  generalize a/(a+b+c) = s; generalize b/(a+b+c) = t
  --> s t : ℝ  ⊢ (long)
  let M (a b c : ℝ) := a•(s•x+t•y)+b•x+c•y
  let n : Space := o.elim 0 ee
  refine ((wick p (v0*u0) (u0•M v0 v1 v2 + v0•M u0 u1 u2) ⟪M v0 v1 v2, M u0 u1 u2⟫ 0 (w0•n) (sel o g (M w0 w1 w2))).add (wick1 p 0 (l0•n) (sel o f (M l0 l1 l2)))).cg (fun z => ?_) ?_ <;>
  generalize 1/(2*(a+b+c)) = h <;> cases o <;> simp only [M, n, sel, Option.elim, qq, real_inner_smul_left, real_inner_smul_right, inner_ee, ee_inner] <;> coords <;> ring
def cm (b c : Sm SS) (o : O3) := o.elim b (d2 · c)
def K1 (b c g : Sm SS) (x x' y : Space) : ℝ := -(pp b c (x,x') * g (x',y) + ∑ k, d2 k c (x,x') * d1 k g (x',y))
def K2 (c g : Sm SS) (x x' y : Space) : ℝ := ∑ k, d2 k c (x,y) * d2 k g (x',y)
def dt (b c : ℕ → ℝ) := ∑ r ∈ range Numerics.rank, b r * c r
lemma bil (f : ℝ → ℝ → ℝ → ℝ → ℝ) (b c d e : ℕ → ℝ) (h : ∀ b c d e, f b c d e = b*d*f 1 0 1 0 + b*e*f 1 0 0 1 + c*d*f 0 1 1 0 + c*e*f 0 1 0 1) :
    ∑ r ∈ range Numerics.rank, f (b r) (c r) (d r) (e r) = dt b d*f 1 0 1 0 + dt b e*f 1 0 0 1 + dt c d*f 0 1 1 0 + dt c e*f 0 1 0 1 := by
  simp only [dt, sum_mul, ← sum_add_distrib, ← h]
macro "gexp" : tactic => `(tactic| (intro z; simp only [g3, gs, ← exp_add]; congr 1; coords; ring))
macro "gsimp" : tactic => `(tactic| (simp only [K1, K2, Ok, cm, sel, Option.elim, pp, d1, d2, Fin.sum_univ_three, map_smul, map_add, dd_mul, dd_s2, dd_pb, dd_li, dd_one, map_zero,
  add_ap, mul_ap, smul_ap, pb_ap, s2_ap, li_ap, one_ap, zero_ap, p1_ap, p2_ap, ContinuousLinearMap.sub_apply, sub_zero, zero_sub, inner_neg_left, inner_neg_right, inner_zero_left, inner_zero_right, ee_inner,
  zero_mul, mul_zero, one_mul, mul_one, zero_add, add_zero]; coords; try simp only [ee_ap, Fin.isValue, Fin.reduceEq, Fin.reduceFinMk, if_true, if_false]))
lemma t1_hi (p : 0 < D+(E+A)+B) (b c d e : ℕ → ℝ) (o x y) :
    HI (fun z => ∑ r ∈ range Numerics.rank, K1 (b r • s2 D E F) (c r • s2 D E F) (cm (d r • s2 A B C) (e r • s2 A B C) o) (x-z) (y-z) (0-z))
    (TF (t1 D E F A B C (dt b d) (dt b e) (dt c d) (dt c e)) o (x,y)) := by
  refine tz_hi p o x y (e := fun z => g3 D E F (x-z) (y-z) * g3 A B C (y-z) (-z)) (by gexp) fun z => ?_
  --> z : Space  ⊢ (long)
  rw [bil fun b c d e => K1 (b • s2 D E F) (c • s2 D E F) (cm (d • s2 A B C) (e • s2 A B C) o) (x-z) (y-z) (0-z)]
  · rcases o with _ | k; (gsimp; ring); /-> k : Fin 3  ⊢ (long) -/ fin_cases k <;> gsimp <;> ring
  intro b c d e; generalize s2 D E F = G; generalize s2 A B C = H; /-> b c d e : ℝ;  G H : Sm SS  ⊢ K1 (b • G) (c • G) (cm (d • H) (e • H) o) (x - z) (y - z) (0 - z) = b * d * K1 (1 • G) (0 • G) (cm (1 • H) (0 • H) o) (x - z) (y - z) (0 - z) + b * e * K1 (1 • G) (0 • G) (cm (0 • H) (1 • H) o) (x - z) (y - z) (0 - z) + c * d * K1 (0 • G) (1 • G) (cm (1 • H) (0 • H) o) (x - z) (y - z) (0 - z) + c * e * K1 (0 • G) (1 • G) (cm (0 • H) (1 • H) o) (x - z) (y - z) (0 - z) -/ cases o <;> simp [K1, cm, pp, Fin.sum_univ_three] <;> ring
def sgn (o : O3) : ℝ := o.elim 1 fun _ => -1
def Z2 (G H : Sm SS) (c d e : ℕ → ℝ) (o : O3) (x x' y : Space) := ∑ r ∈ range Numerics.rank, K2 (c r • G) (cm (d r • H) (e r • H) o) x x' y
lemma Z2_eq (G H c d e o x x' y) : Z2 G H c d e o x x' y = dt c d * K2 G (cm H 0 o) x x' y + dt c e * K2 G (cm 0 H o) x x' y := by
  simp only [Z2, dt, sum_mul, ← sum_add_distrib]; congr! 1; /-> x✝ : ℕ;  a✝ : x✝ ∈ range rank  ⊢ K2 (c x✝ • G) (cm (d x✝ • H) (e x✝ • H) o) x x' y = c x✝ * d x✝ * K2 G (cm H 0 o) x x' y + c x✝ * e x✝ * K2 G (cm 0 H o) x x' y -/ cases o <;> simp [K2, cm, Fin.sum_univ_three] <;> ring
lemma t2_hi (p : 0 < D+A+(E+B)) (w) (b c d e : ℕ → ℝ) (o x y) :
    HI (fun z => -w * (Z2 (s2 D E F) (s2 A B C) c d e o (x-z) (y-z) (0-z) + sgn o * Z2 (s2 A B C) (s2 D E F) e b c o (y-z) (x-z) (0-z)))
    (TF (t2 D E F A B C (w*(dt c d + dt e b)) (w*dt c e) (w*dt e c)) o (x,y)) := by
  refine tz_hi p o x y (e := fun z => g3 D E F (x-z) (-z) * g3 A B C (y-z) (-z)) (by gexp) fun z => ?_
  --> z : Space
  --> ⊢ … = (⟪-E • z + -F • x + 0 • y, -B • z + 0 • x + -C • y⟫ * sel o (-4 * (w * (dt c d + dt e b))) ((8 * (w * dt e c * E - w * dt c e * B)) • z + (8 * (w * dt e c) * F) • x + (-8 * (w * dt c e) * C) • y) + sel o 0 ((4 * (w * dt c e) * (B + C) * E - 4 * (w * dt e c) * (E + F) * B) • z + (4 * (w * dt c e) * (B + C) * F) • x + (-(4 * (w * dt e c) * (E + F)) * C) • y)) * (g3 D E F (x - z) (-z) * g3 A B C (y - z) (-z))
  rw [Z2_eq, Z2_eq, sgn]; rcases o with _ | k; (gsimp; ring); fin_cases k <;> gsimp <;> ring
def OF (T : ℕ → ℝ) (r : Space) := (T 0 + T 1 * ‖r‖^2 + T 2 * (‖r‖^2)^2) * gs (T 3) r
set_option maxHeartbeats 1000000 in
lemma oe_hi (p : 0 < D+B+(E+A)) (b c d e : ℕ → ℝ) (x y) :
    HI (fun z => ∑ r ∈ range Numerics.rank, Ok (b r • s2 D E F) (c r • s2 D E F) (d r • s2 A B C) (e r • s2 A B C) (x-z) (y-z))
    (OF (oe D E F A B C (dt b d) (dt b e) (dt c d) (dt c e)) (x-y)) := by
  let v (x y : Space) := E•y+F•(y-x); let w (x y : Space) := D•x+F•(x-y)
  let V (x y : Space) := B•x+C•(x-y); let W (x y : Space) := A•y+C•(y-x)
  let P (v W : Space) (k : ℝ) := 2*⟪v,v⟫+4*⟪v,W⟫-3*k
  have e1 x y : ∑ r ∈ range Numerics.rank, Ok (b r • s2 D E F) (c r • s2 D E F) (d r • s2 A B C) (e r • s2 A B C) x y =
      (dt c e * (P (v x y) (W x y) (E+F) * P (V x y) (w x y) (B+C)) + (dt b d + dt c d * P (v x y) (W x y) (E+F) + dt b e * P (V x y) (w x y) (B+C)
      + dt c e * (12*F*C + 8*F*⟪V x y, v x y + W x y⟫ + 8*C*⟪v x y, w x y + V x y⟫))) * (g3 D E F x y * g3 A B C y x) := by
    rw [bil fun b c d e => Ok (b • s2 D E F) (c • s2 D E F) (d • s2 A B C) (e • s2 A B C) x y]
    --> ⊢ dt b d * Ok (1 • s2 D E F) (0 • s2 D E F) (1 • s2 A B C) (0 • s2 A B C) x y + dt b e * Ok (1 • s2 D E F) (0 • s2 D E F) (0 • s2 A B C) (1 • s2 A B C) x y + dt c d * Ok (0 • s2 D E F) (1 • s2 D E F) (1 • s2 A B C) (0 • s2 A B C) x y + dt c e * Ok (0 • s2 D E F) (1 • s2 D E F) (0 • s2 A B C) (1 • s2 A B C) x y = …
    · unfold P v w V W; gsimp; ring
    --> ⊢ ∀ (b c d e : ℝ), Ok (b • s2 D E F) (c • s2 D E F) (d • s2 A B C) (e • s2 A B C) x y = b * d * Ok (1 • s2 D E F) (0 • s2 D E F) (1 • s2 A B C) (0 • s2 A B C) x y + b * e * Ok (1 • s2 D E F) (0 • s2 D E F) (0 • s2 A B C) (1 • s2 A B C) x y + c * d * Ok (0 • s2 D E F) (1 • s2 D E F) (1 • s2 A B C) (0 • s2 A B C) x y + c * e * Ok (0 • s2 D E F) (1 • s2 D E F) (0 • s2 A B C) (1 • s2 A B C) x y
    intro b c d e; generalize s2 D E F = G; generalize s2 A B C = H; simp [Ok, pp, Fin.sum_univ_three]; /-> b c d e : ℝ;  G H : Sm SS  ⊢ (long) -/ ring
  obtain ⟨r, rfl⟩ : ∃ r, x = r + y := ⟨x-y, by simp⟩
  --> ⊢ HI (fun z => ∑ r_1 ∈ range rank, Ok (b r_1 • s2 D E F) (c r_1 • s2 D E F) (d r_1 • s2 A B C) (e r_1 • s2 A B C) (r + y - z) (y - z)) (OF … (r + y - y))
  obtain ⟨m, hm⟩ : ∃ m, (D+B)/(D+B+(E+A)) = m := ⟨_, rfl⟩
  have e2 z : g3 D E F ((1-m)•r-z) (-m•r-z) * g3 A B C (-m•r-z) ((1-m)•r-z) = gs (D+B+(E+A)) z * gs ((D+B)*(E+A)/(D+B+(E+A))+F+C) r := by
    simp only [g3, gs, ← exp_add, ← hm]; congr 1; coords; field_simp; ring
  let a := -E*m-F; let a' := -A*m-C; let g := B*(1-m)+C; let g' := D*(1-m)+F
  have e3 z : P (v ((1-m)•r-z) (-m•r-z)) (W ((1-m)•r-z) (-m•r-z)) (E+F) = qq (2*E*E+4*E*A) ((-4*(E*a+E*a'+A*a))•r) ((2*a*a+4*a*a')*‖r‖^2-3*(E+F)) z := by
    unfold P v W a a'; coords; ring
  have e4 z : P (V ((1-m)•r-z) (-m•r-z)) (w ((1-m)•r-z) (-m•r-z)) (B+C) = qq (2*B*B+4*B*D) ((-4*(B*g+B*g'+D*g))•r) ((2*g*g+4*g*g')*‖r‖^2-3*(B+C)) z := by
    unfold P V w g g'; coords; ring
  have e5 z : (let x := (1-m)•r-z; let y := -m•r-z; 12*F*C + 8*F*⟪V x y, v x y + W x y⟫ + 8*C*⟪v x y, w x y + V x y⟫) =
      qq (8*(F*B*(E+A)+C*E*(D+B))) ((-8*(F*(B*(a+a')+(E+A)*g)+C*(E*(g+g')+(D+B)*a)))•r) (12*F*C+8*(F*g*(a+a')+C*a*(g+g'))*‖r‖^2) z := by
    unfold V w v W g g' a a'; coords; ring
  have sh {f : Space → ℝ} {t} (h : HI (fun z => f (z+(m•r+y))) t) : HI f t := by simpa using h.subr (m•r+y)
  apply sh; dsimp only at e5
  --> e5 : ∀ (z : Space), 12 * F * C + 8 * F * ⟪V ((1 - m) • r - z) (-m • r - z), v ((1 - m) • r - z) (-m • r - z) + W ((1 - m) • r - z) (-m • r - z)⟫ + 8 * C * ⟪v ((1 - m) • r - z) (-m • r - z), w ((1 - m) • r - z) (-m • r - z) + V ((1 - m) • r - z) (-m • r - z)⟫ = …
  --> ⊢ HI (fun z => ∑ r_1 ∈ range rank, Ok (b r_1 • s2 D E F) (c r_1 • s2 D E F) (d r_1 • s2 A B C) (e r_1 • s2 A B C) (r + y - (z + (m • r + y))) (y - (z + (m • r + y)))) …
  simp only [show ∀ z, r+y-(z+(m•r+y)) = (1-m)•r-z from fun _ => by module, show ∀ z, y-(z+(m•r+y)) = -m•r-z from fun _ => by module, e1, e2, e3, e4, e5, add_sub_cancel_right]
  have fin a1 v1 c1 a2 v2 c2 a3 v3 c3 t := ((((wick p a1 v1 c1 a2 v2 c2).mul (dt c e)).add (((((hi_gs p).mul (dt b d)).add ((wick1 p a1 v1 c1).mul (dt c d))).add ((wick1 p a2 v2 c2).mul (dt b e))).add ((wick1 p a3 v3 c3).mul (dt c e)))).mulr t).cg
    (g := fun z => (dt c e * (qq a1 v1 c1 z * qq a2 v2 c2 z) + (dt b d + dt c d * qq a1 v1 c1 z + dt b e * qq a2 v2 c2 z + dt c e * qq a3 v3 c3 z)) * (gs (D+B+(E+A)) z * t)) (fun _ => by ring) rfl
  refine (fin ..).cg (fun _ => rfl) ?_
  simp only [OF, oe, Nat.reduceEqDiff, if_true, if_false, hm, real_inner_smul_left, real_inner_smul_right]
  rw [real_inner_self_eq_norm_sq]; unfold a a' g g'
  generalize 1/(2*(D+B+(E+A))) = h; generalize gs _ r = t; /-> h t : ℝ  ⊢ (long) -/ ring
lemma oe_mul (t a b c d r) : t * OF (oe D E F A B C a b c d) r = OF (oe D E F A B C (t*a) (t*b) (t*c) (t*d)) r := by
  simp only [OF, oe, Nat.reduceEqDiff, if_true, if_false]; generalize 1/(2*(D+B+(E+A))) = h; generalize (D+B)/(D+B+(E+A)) = m; /-> h m : ℝ  ⊢ (long) -/ ring
def cj (ψ : Sm (Conf N)) (o : O3) : Fin N → Sm (Conf N) := o.elim (fun _ => ψ) (dj ψ)
def sym (E : O3 → SS → ℝ) (o : O3) (q : SS) := E o q + sgn o * E o (q.2,q.1)
def SW (ψ : Sm (Conf N)) : (O3 → SS → ℝ) →ₗ[ℝ] ℝ where
  toFun E := ∑ o, SemiT ψ (cj ψ o) (sym E o)
  map_add' _ _ := by simp only [SemiT, Semi, sym, Pi.add_apply, mul_add, Wx_add, S2_add, sum_add_distrib]; ring
  map_smul' c _ := by simp only [SemiT, Semi, sym, Pi.smul_apply, smul_eq_mul, mul_left_comm _ c, ← mul_add, Wx_mul, S2_mul, mul_sum, RingHom.id_apply]
lemma SW_ap (E) : SW ψ E = ∑ o, SemiT ψ (cj ψ o) (sym E o) := rfl
lemma SW_eq (E) : SW ψ E = SV ψ (E none) fun k => E (some k) := by rw [SW_ap]; unfold sym; /-> ⊢ (∑ o, SemiT ψ (cj ψ o) fun q => E o q + sgn o * E o (q.2, q.1)) = SV ψ (E none) fun k => E (some k) -/ simp [SV, cj, sgn, sub_eq_add_neg]
lemma SW_swap (E : O3 → SS → ℝ) : SW ψ E = SW ψ fun o q => sgn o * E o (q.2,q.1) := by
  rw [SW_ap, SW_ap]; congr! 2 with o; ext q; /-> o : O3;  a✝ : o ∈ univ;  q : SS  ⊢ sym E o q = sym (fun o q => sgn o * E o (q.2, q.1)) o q -/ cases o <;> simp [sym, sgn, add_comm]
lemma tri_s (n) : tri (n+1) = tri n + (n+1) := by unfold tri; grind
lemma sum_tri (n) (f : ℕ → ℕ → ℝ) (h : ∀ m < n, ∀ k < m+1, Numerics.row (tri m+k) = m ∧ Numerics.col (tri m+k) = k) {g : ℕ → ℕ → ℝ}
    (e : ∀ m < n, ∀ k < n, f m k = wt m k * (g m k + g k m)) : ∑ t ∈ range (tri n), f (Numerics.row t) (Numerics.col t) = ∑ m ∈ range n, ∑ k ∈ range n, g m k := by
  induction n with
  --> h : ∀ m < 0, ∀ k < m + 1, Numerics.row (tri m + k) = m ∧ Numerics.col (tri m + k) = k
  --> e : ∀ m < 0, ∀ k < 0, f m k = wt m k * (g m k + g k m)
  --> ⊢ ∑ t ∈ range (tri 0), f (Numerics.row t) (Numerics.col t) = ∑ m ∈ range 0, ∑ k ∈ range 0, g m k
  | zero => simp [tri]
  | succ n ih =>
    --> ih : (∀ m < n, ∀ k < m + 1, Numerics.row (tri m + k) = m ∧ Numerics.col (tri m + k) = k) → (∀ m < n, ∀ k < n, f m k = wt m k * (g m k + g k m)) → ∑ t ∈ range (tri n), f (Numerics.row t) (Numerics.col t) = ∑ m ∈ range n, ∑ k ∈ range n, g m k
    --> h : ∀ m < n + 1, ∀ k < m + 1, Numerics.row (tri m + k) = m ∧ Numerics.col (tri m + k) = k
    --> e : ∀ m < n + 1, ∀ k < n + 1, f m k = wt m k * (g m k + g k m)
    --> ⊢ ∑ t ∈ range (tri (n + 1)), f (Numerics.row t) (Numerics.col t) = ∑ m ∈ range (n + 1), ∑ k ∈ range (n + 1), g m k
    rw [tri_s, sum_range_add, ih (fun m l => h m (by omega)) fun m _ k _ => e m (by omega) k (by omega)]
    --> ⊢ ∑ m ∈ range n, ∑ k ∈ range n, g m k + ∑ x ∈ range (n + 1), f (Numerics.row (tri n + x)) (Numerics.col (tri n + x)) = …
    have : ∀ k ∈ range n, f (Numerics.row (tri n+k)) (Numerics.col (tri n+k)) = g n k + g k n := fun k l => by
      --> k : ℕ;  l : k ∈ range n  ⊢ f (Numerics.row (tri n + k)) (Numerics.col (tri n + k)) = g n k + g k n
      have l := mem_range.1 l; /-> l : k < n -/ simp [h n (by omega) k (by omega), e n (by omega) k (by omega), wt, l.ne']
    simp [sum_range_succ, sum_congr rfl this, h n (by omega) n (by omega), e n (by omega) n (by omega), wt, sum_add_distrib]; /-> ⊢ ∑ m ∈ range n, ∑ k ∈ range n, g m k + (∑ x ∈ range n, g n x + ∑ x ∈ range n, g x n + 2⁻¹ * (g n n + g n n)) = ∑ m ∈ range n, ∑ k ∈ range n, g m k + ∑ x ∈ range n, g n x + (∑ x ∈ range n, g x n + g n n) -/ ring
lemma sum_box (n m) (f : ℕ → ℕ → ℝ) : ∑ i ∈ range (n*m), f (i/m) (i%m) = ∑ a ∈ range n, ∑ b ∈ range m, f a b := by
  simp only [sum_range]; rw [← Fintype.sum_prod_type']; exact Fintype.sum_equiv finProdFinEquiv.symm _ _ fun _ => rfl
lemma sum_if {n m} (a b : ℕ → ℝ) : ∑ i ∈ range (n+m), (if i < n then a i else b i) = ∑ i ∈ range n, a i + ∑ i ∈ range m, b (n+i) := by
  rw [sum_range_add]; congr 1 <;> exact sum_congr rfl (by simp +contextual)
lemma F_if (F : (ℕ → ℝ) → ℝ) (p : Prop) [Decidable p] (a b : ℕ → ℝ) : F (fun k => if p then a k else b k) = if p then F a else F b := by split_ifs <;> rfl
end
end J
end

noncomputable section
namespace J
open MeasureTheory Real Filter Topology Function Finset
open scoped RealInnerProductSpace
set_option autoImplicit false
/-! One block of the certificate. -/
section
open Numerics hiding erf row col
variable {N up u m n : ℕ} {ψ : Sm (Conf N)} (H : Facts) (hu : u < 6)
abbrev gb (u m : ℕ) := s2 (be u m 0) (be u m 1) (be u m 2)
def fa (u c r : ℕ) : Sm Space := ∑ m ∈ range (na u), Lf u c m r • sg (al u m)
def fb (u c r : ℕ) : Sm SS := ∑ m ∈ range (nb u), Lf u c m r • gb u m
lemma X_dt (c d) : X u c d m n = dt (Lf u c m) (Lf u d n) := rfl
lemma rot (a b c : Finset ℕ) (f : ℕ → ℕ → ℕ → ℝ) : ∑ m ∈ a, ∑ n ∈ b, ∑ r ∈ c, f m n r = ∑ r ∈ c, ∑ m ∈ a, ∑ n ∈ b, f m n r := by
  rw [sum_comm (s := c)]; congr! 1; exact sum_comm
lemma g3_gs (a x y) : g3 a 0 0 x y = gs a x := by simp [g3, gs]
lemma gs_g3 (a A B C x y) : gs a x * g3 A B C x y = g3 (a+A) B C x y := by simp only [g3, gs, ← exp_add]; /-> ⊢ rexp (-a * ‖x‖ ^ 2 + -(A * ‖x‖ ^ 2 + B * ‖y‖ ^ 2 + C * ‖x - y‖ ^ 2)) = rexp (-((a + A) * ‖x‖ ^ 2 + B * ‖y‖ ^ 2 + C * ‖x - y‖ ^ 2)) -/ ring_nf
lemma gs_gs (a b) (x : Space) : gs a x * gs b x = gs (a+b) x := by simp only [gs, ← exp_add]; /-> ⊢ rexp (-a * ‖x‖ ^ 2 + -b * ‖x‖ ^ 2) = rexp (-(a + b) * ‖x‖ ^ 2) -/ ring_nf
lemma sms (a b : Finset ℕ) (c d f g : ℕ → ℝ) : (∑ m ∈ a, c m * f m) * (∑ n ∈ b, d n * g n) = ∑ m ∈ a, ∑ n ∈ b, c m * d n * (f m * g n) := by
  rw [sum_mul_sum]; congr! 2; /-> x✝¹ : ℕ;  a✝¹ : x✝¹ ∈ a;  x✝ : ℕ;  a✝ : x✝ ∈ b  ⊢ c x✝¹ * f x✝¹ * (d x✝ * g x✝) = c x✝¹ * d x✝ * (f x✝¹ * g x✝) -/ ring
lemma rotX (a b : Finset ℕ) (c d) (f : ℕ → ℕ → ℝ) : ∑ r ∈ range Numerics.rank, ∑ m ∈ a, ∑ n ∈ b, Lf u c m r * Lf u d n r * f m n = ∑ m ∈ a, ∑ n ∈ b, X u c d m n * f m n := by
  rw [← rot]; /-> ⊢ ∑ m ∈ a, ∑ n ∈ b, ∑ r ∈ range rank, Lf u c m r * Lf u d n r * f m n = ∑ m ∈ a, ∑ n ∈ b, X u c d m n * f m n -/ simp only [X, sum_mul]
def UU (u c d r : ℕ) : Sm Space := ∑ m ∈ range (nb u), ∑ n ∈ range (nb u), (Lf u c m r * Lf u d n r * UC u m n) • sg (UA u m n)
def M2l (ψ : Sm (Conf N)) : Sm Space →ₗ[ℝ] ℝ := ⟨⟨M2 ψ, fun _ _ => by simp only [M2, map_add, smul_add, add_ap, add_mul, II_add, sum_add_distrib]⟩,
  fun c _ => by simp only [M2, map_smul, smul_comm _ c, smul_ap, mul_assoc c, II_mul, mul_sum, smul_eq_mul, RingHom.id_apply]⟩
lemma GS_UL (c F) : GS (nU u) (UL u c) F = ∑ m ∈ range (nb u), ∑ n ∈ range (nb u), X u c c m n * (UC u m n * F (UA u m n)) := by
  rw [← sum_box]; /-> ⊢ GS (nU u) (UL u c) F = ∑ i ∈ range (nb u * nb u), X u c c (i / nb u) (i % nb u) * (UC u (i / nb u) (i % nb u) * F (UA u (i / nb u) (i % nb u))) -/ simp [GS, nU, UL, tm, mul_assoc]
lemma UU_sum (c d) (F : Sm Space → ℝ) (l : IsLinearMap ℝ F) : ∑ r ∈ range Numerics.rank, F (UU u c d r) = ∑ m ∈ range (nb u), ∑ n ∈ range (nb u), X u c d m n * (UC u m n * F (sg (UA u m n))) := by
  rw [← rotX]; /-> ⊢ ∑ r ∈ range rank, F (UU u c d r) = ∑ r ∈ range rank, ∑ m ∈ range (nb u), ∑ n ∈ range (nb u), Lf u c m r * Lf u d n r * (UC u m n * F (sg (UA u m n))) -/ simp only [← l.mk'_apply, UU, map_sum, map_smul, smul_eq_mul, mul_assoc]
lemma Kr.zi {K} (h : Kr K) (x y) : HI (fun z => K (x-z) (y-z) (0-z)) (Zi K (x,y)) := by
  obtain ⟨c, C, h⟩ := h
  --> c : Continuous fun p => K p.1 p.2.1 p.2.2;  C : ℝ;  h : ∀ (x x' y : Space), |K x x' y| ≤ C * hw x'
  exact hi (((hiw.mul C).subl y).1.mono' (c.comp (f := fun z => (x-z,y-z,0-z)) (by fun_prop)).aestronglyMeasurable (.of_forall fun _ => h _ _ _))
include H hu
lemma al_pos (h : m ∈ range (na u)) : 0 < al u m := (H.1 u hu).1 m (mem_range.1 h)
lemma be_ok (h : m ∈ range (nb u)) : Ok2 (be u m 0) (be u m 1) (be u m 2) ∧ 0 < be u m 0 + be u m 1 ∧ 0 < be u m 0 + be u m 2 := by
  obtain ⟨a, b, c, -⟩ := (H.1 u hu).2 m (mem_range.1 h); /-> a : 0 < be u m 0 + be u m 2;  b : 0 < be u m 0 + be u m 1;  c : 0 < be u m 0 * be u m 1 + (be u m 0 + be u m 1) * be u m 2 -/ exact ⟨co_iff.2 ⟨a, by linarith⟩, b, a⟩
lemma ua_pos (h : m ∈ range (nb u)) (k : n ∈ range (nb u)) : 0 < kx u m n + kx u n m ∧ 0 < UA u m n := ((H.1 u hu).2 m (mem_range.1 h)).2.2.2.1 n (mem_range.1 k)
lemma sch_fa (c r) : Sch (fa u c r) := .sum _ fun _ h => (sch_sg (al_pos H hu h)).smul _
lemma sch_fb (c r) : Sch (fb u c r) := .sum _ fun _ h => (be_ok H hu h).1.sch.smul _
lemma kk_gb (h : m ∈ range (nb u)) (k : n ∈ range (nb u)) (x y) : HI (fun v => gb u m (v,x) * gb u n (v,y)) (G3 (ks u m n) * g3 (kx u m n) (kx u n m) (be u m 2 * be u n 2 / ks u m n) x y) := by
  simp only [gb, s2_ap]
  --> ⊢ HI (fun v => g3 (be u m 0) (be u m 1) (be u m 2) v x * g3 (be u n 0) (be u n 1) (be u n 2) v y) …
  exact (kk_hi (by linarith [(be_ok H hu h).2.2, (be_ok H hu k).2.2]) x y).cg (fun _ => rfl) (by simp only [kx, ks, add_comm (be u n _) (be u m _)])
lemma cv_fb (c d r) : Cv (fb u c r) (fb u d r) (UU u c d r) := ⟨sch_fb H hu _ _, sch_fb H hu _ _, fun x y => by
  --> ⊢ ∫ (q : SS), ↑(fb u c r) (q.1, x - q.2) * ↑(fb u d r) (q.1, y - q.2) = ↑(UU u c d r) (x - y)
  simp only [fb, UU, sum_ap, smul_ap, sms, mul_assoc _ (UC ..)]
  --> ⊢ ∫ (q : SS), ∑ m ∈ range (nb u), ∑ n ∈ range (nb u), Lf u c m r * Lf u d n r * (↑(gb u m) (q.1, x - q.2) * ↑(gb u n) (q.1, y - q.2)) = ∑ x_1 ∈ range (nb u), ∑ i ∈ range (nb u), Lf u c x_1 r * Lf u d i r * (UC u x_1 i * ↑(sg (UA u x_1 i)) (x - y))
  refine (HI.sum _ fun m h => .sum _ fun n k => .mul ?_ _).2
  --> m : ℕ;  h : m ∈ range (nb u);  n : ℕ;  k : n ∈ range (nb u)
  --> ⊢ HI (fun q => ↑(gb u m) (q.1, x - q.2) * ↑(gb u n) (q.1, y - q.2)) (UC u m n * ↑(sg (UA u m n)) (x - y))
  have R {m} (h : m ∈ range (nb u)) x := (be_ok H hu h).1.sch.z.comp (fun q : SS => (q.1,x-q.2)) fun q : SS => (q.1,x-q.2)
  --> R : ∀ {m : ℕ}, m ∈ range (nb u) → ∀ (x : Space), Rap fun x_1 => ↑(s2 (be u m 0) (be u m 1) (be u m 2)) (x_1.1, x - x_1.2)
  have I := hi ((R h x).m (R k y)).int
  --> I : HI (fun x_1 => ↑(s2 (be u m 0) (be u m 1) (be u m 2)) (x_1.1, x - x_1.2) * ↑(s2 (be u n 0) (be u n 1) (be u n 2)) (x_1.1, y - x_1.2)) (∫ (x_1 : SS), ↑(s2 (be u m 0) (be u m 1) (be u m 2)) (x_1.1, x - x_1.2) * ↑(s2 (be u n 0) (be u n 1) (be u n 2)) (x_1.1, y - x_1.2))
  refine I.cg (fun _ => rfl) ((I.snd.uq ((star0 (a := kx u m n) (b := kx u n m) (c := 0) (by simp [ua_pos H hu h k]) x y 0 0 (be u m 2 * be u n 2 / ks u m n)).mul (G3 (ks u m n))) fun z => ?_).trans ?_)
  --> z : Space
  --> ⊢ ∫ (x_1 : Space), ↑(s2 (be u m 0) (be u m 1) (be u m 2)) ((x_1, z).1, x - (x_1, z).2) * ↑(s2 (be u n 0) (be u n 1) (be u n 2)) ((x_1, z).1, y - (x_1, z).2) = G3 (ks u m n) * (g3 (kx u m n) (kx u n m) 0 (x - z) (y - z) * gs 0 z * g3 0 0 (be u m 2 * be u n 2 / ks u m n) x y)
  · dsimp only; rw [(kk_gb H hu h k (x-z) (y-z)).2]; /-> ⊢ G3 (ks u m n) * g3 (kx u m n) (kx u n m) (be u m 2 * be u n 2 / ks u m n) (x - z) (y - z) = … -/ simp [g3, gs, ← exp_add, add_comm]
  --> ⊢ G3 (ks u m n) * (G3 (kx u m n + kx u n m + 0) * g3 (kx u m n * 0 / (kx u m n + kx u n m + 0) + 0) (kx u n m * 0 / (kx u m n + kx u n m + 0) + 0) (kx u m n * kx u n m / (kx u m n + kx u n m + 0) + be u m 2 * be u n 2 / ks u m n) x y) = UC u m n * ↑(sg (UA u m n)) (x - y)
  · simp only [UC, UA, sg_ap, gs, g3]; /-> ⊢ G3 (ks u m n) * (G3 (kx u m n + kx u n m + 0) * rexp (-(… * ‖x‖ ^ 2 + … * ‖y‖ ^ 2 + … * ‖x - y‖ ^ 2))) = G3 (ks u m n) * G3 (kx u m n + kx u n m) * rexp (-(kx u m n * kx u n m / (kx u m n + kx u n m) + be u m 2 * be u n 2 / ks u m n) * ‖x - y‖ ^ 2) -/ ring_nf⟩
lemma Dg_sum : ∑ r ∈ range Numerics.rank, (2 * (Dg ψ (UU u 2 2 r) (UU u 3 2 r) (UU u 3 3 r) + 2 * (N * ∫ q : SS, fa u 1 r q.1 * fb u 2 r q)) + 2 * (∫ w, fa u 1 r w * fa u 1 r w) * (N/rho))
    = cst u * N + 2 * GS (nU u) (UL u 2) (fun a => Pair ψ (gs a)) + 2 * GS (nU u) (UL u 3) fun a => M2 ψ (sg a) := by
  have a r : ∫ q : SS, fa u 1 r q.1 * fb u 2 r q = ∑ m ∈ range (na u), ∑ n ∈ range (nb u), Lf u 1 m r * Lf u 2 n r * I2 (al u m + be u n 0) (be u n 1) (be u n 2) := by
    simp only [fa, fb, sum_ap, smul_ap, sms, sg_ap, s2_ap, gs_g3]
    --> ⊢ ∫ (q : SS), ∑ x ∈ range (na u), ∑ x_1 ∈ range (nb u), Lf u 1 x r * Lf u 2 x_1 r * g3 (al u x + be u x_1 0) (be u x_1 1) (be u x_1 2) q.1 q.2 = …
    exact (HI.sum _ fun m h => .sum _ fun n k => (Ok2.hi (Co.mono (be_ok H hu k).1 (by linarith [al_pos H hu h]) le_rfl)).mul _).2
  have b r : ∫ w, fa u 1 r w * fa u 1 r w = ∑ m ∈ range (na u), ∑ n ∈ range (na u), Lf u 1 m r * Lf u 1 n r * G3 (al u m + al u n) := by
    simp only [fa, sum_ap, smul_ap, sms, sg_ap, gs_gs]
    --> ⊢ ∫ (w : Space), ∑ x ∈ range (na u), ∑ x_1 ∈ range (na u), Lf u 1 x r * Lf u 1 x_1 r * gs (al u x + al u x_1) w = …
    exact (HI.sum _ fun m h => .sum _ fun n k => (hi_gs (add_pos (al_pos H hu h) (al_pos H hu k))).mul _).2
  have c := UU_sum (u := u) 2 2 (· 0) ⟨by simp, by simp⟩
  --> c : ∑ r ∈ range rank, ↑(UU u 2 2 r) 0 = ∑ m ∈ range (nb u), ∑ n ∈ range (nb u), X u 2 2 m n * (UC u m n * ↑(sg (UA u m n)) 0)
  have d := UU_sum (u := u) 3 2 (lap · 0) ⟨by simp, by simp⟩
  --> d : ∑ r ∈ range rank, ↑(lap (UU u 3 2 r)) 0 = ∑ m ∈ range (nb u), ∑ n ∈ range (nb u), X u 3 2 m n * (UC u m n * ↑(lap (sg (UA u m n))) 0)
  have e := UU_sum (u := u) 2 2 (fun U => Pair ψ U) ⟨fun _ _ => Pair_add _ _, fun _ _ => Pair_mul _ _⟩
  --> e : ∑ r ∈ range rank, Pair ψ ↑(UU u 2 2 r) = ∑ m ∈ range (nb u), ∑ n ∈ range (nb u), X u 2 2 m n * (UC u m n * Pair ψ ↑(sg (UA u m n)))
  have f := UU_sum (u := u) 3 3 (M2 ψ) (M2l ψ).isLinear
  --> f : ∑ r ∈ range rank, M2 ψ (UU u 3 3 r) = ∑ m ∈ range (nb u), ∑ n ∈ range (nb u), X u 3 3 m n * (UC u m n * M2 ψ (sg (UA u m n)))
  have g a x y : x * (y * lap (sg a) 0) = -(6*a*x*y) := by simp [lap_eq]; /-> ⊢ x * (y * (3 * (2 * a))) = 6 * a * x * y -/ ring
  simp only [Dg, sum_add_distrib, sum_sub_distrib, ← mul_sum, ← sum_mul]
  --> ⊢ 2 * (↑N * ∑ i ∈ range rank, ↑(UU u 2 2 i) 0 + ∑ x ∈ range rank, Pair ψ ↑(UU u 2 2 x) - ↑N * ∑ i ∈ range rank, ↑(lap (UU u 3 2 i)) 0 + ∑ x ∈ range rank, M2 ψ (UU u 3 3 x) + 2 * (↑N * ∑ i ∈ range rank, ∫ (q : SS), ↑(fa u 1 i) q.1 * ↑(fb u 2 i) q)) + (2 * ∑ i ∈ range rank, ∫ (w : Space), ↑(fa u 1 i) w * ↑(fa u 1 i) w) * (↑N / rho) = …
  simp only [a, b, c, d, e, f, g, rotX, GS_UL, cst, funext (sg_ap _), gs_zero, mul_one, add_mul, sum_add_distrib, sum_neg_distrib]; ring
lemma Ot_sum (x) : ∑ r ∈ range Numerics.rank, ∫ z, Ot (fa u 0 r) (fa u 1 r) (fb u 2 r) (fb u 3 r) (x-z) (0-z) = ∑ i ∈ range (nO u), OF (OL u i) x := by
  have a c := HI.sum (range (na u)) fun m h => .sum (range (na u)) fun n k => oe_hi (D := al u m) (E := 0) (F := 0) (A := al u n) (B := 0) (C := 0) (by linarith [al_pos H hu h, al_pos H hu k]) (Lf u c m) 0 (Lf u c n) 0 x 0
  --> a : ∀ (c : ℕ), HI (fun x_1 => ∑ i ∈ range (na u), ∑ i_1 ∈ range (na u), ∑ r ∈ range rank, Ok (Lf u c i r • s2 (al u i) 0 0) (0 r • s2 (al u i) 0 0) (Lf u c i_1 r • s2 (al u i_1) 0 0) (0 r • s2 (al u i_1) 0 0) (x - x_1) (0 - x_1)) (∑ i ∈ range (na u), ∑ i_1 ∈ range (na u), OF (oe (al u i) 0 0 (al u i_1) 0 0 (dt (Lf u c i) (Lf u c i_1)) (dt (Lf u c i) 0) (dt 0 (Lf u c i_1)) (dt 0 0)) (x - 0))
  have b x y := HI.sum (range (na u)) fun m h => .sum (range (nb u)) fun n k => oe_hi (D := al u m) (E := 0) (F := 0) (A := be u n 0) (B := be u n 1) (C := be u n 2) (by linarith [al_pos H hu h, (be_ok H hu k).2.1]) (Lf u 1 m) 0 (Lf u 2 n) (Lf u 3 n) x y
  have c := HI.sum (range (nb u)) fun m h => .sum (range (nb u)) fun n k => oe_hi (D := be u m 0) (E := be u m 1) (F := be u m 2) (A := be u n 0) (B := be u n 1) (C := be u n 2) (by linarith [(be_ok H hu h).2.1, (be_ok H hu k).2.1]) (Lf u 2 m) (Lf u 3 m) (Lf u 2 n) (Lf u 3 n) x 0
  refine ((HI.sum _ fun r _ => hi ((rap_Ot (sch_fa H hu 0 r) (sch_fa H hu 1 r) (sch_fb H hu 2 r) (sch_fb H hu 3 r)).comp (fun z => (x-z,0-z)) fun q => -q.2).int).uq
    (((((a 0).sub (a 1)).sub (b x 0)).sub (b 0 x)).sub c) fun z => ?_).trans ?_ <;> clear a b c
  --> z : Space  ⊢ (long)
  · generalize x-z = x; generalize 0-z = y
    --> y : Space  ⊢ (long)
    simp only [rot _ _ (range Numerics.rank), ← sum_sub_distrib (s := range Numerics.rank), Ot]
    refine sum_congr rfl fun r _ => ?_
    --> r : ℕ;  x✝ : r ∈ range rank  ⊢ (long)
    have e t a b c x y : Ok ((t:ℝ) • s2 a 0 0) 0 b c x y = Ob (t • sg a) b c x y := by simp [Ok, Ob, pp, g3_gs, Fin.sum_univ_three]; /-> ⊢ -(↑(d2 2 c) (y, x) * (t * (2 * (a * (x.ofLp 2 * gs a x))))) + (-(↑(d2 1 c) (y, x) * (t * (2 * (a * (x.ofLp 1 * gs a x))))) + -(↑(d2 0 c) (y, x) * (t * (2 * (a * (x.ofLp 0 * gs a x)))))) = -(t * (2 * a * (x.ofLp 2 * gs a x)) * ↑(d2 2 c) (y, x)) + (-(t * (2 * a * (x.ofLp 1 * gs a x)) * ↑(d2 1 c) (y, x)) + -(t * (2 * a * (x.ofLp 0 * gs a x)) * ↑(d2 0 c) (y, x))) -/ ring
    simp only [Pi.zero_apply, zero_smul, e, fa, fb, gb]
    congrm ?_ - ?_ - ?_ - ?_ - ?_
    --> ⊢ ↑(∑ m ∈ range (na u), Lf u 0 m r • sg (al u m)) x * ↑(∑ m ∈ range (na u), Lf u 0 m r • sg (al u m)) y = ∑ x_1 ∈ range (na u), ∑ x_2 ∈ range (na u), Ob (Lf u 0 x_1 r • sg (al u x_1)) (Lf u 0 x_2 r • s2 (al u x_2) 0 0) 0 x y
    iterate 2 simp [Ob, pp, g3_gs, sum_mul_sum]
    --> ⊢ Ob (∑ m ∈ range (na u), Lf u 1 m r • sg (al u m)) (∑ x ∈ range (nb u), Lf u 2 x r • s2 (be u x 0) (be u x 1) (be u x 2)) (∑ x ∈ range (nb u), Lf u 3 x r • s2 (be u x 0) (be u x 1) (be u x 2)) x y = ∑ x_1 ∈ range (na u), ∑ x_2 ∈ range (nb u), Ob (Lf u 1 x_1 r • sg (al u x_1)) (Lf u 2 x_2 r • s2 (be u x_2 0) (be u x_2 1) (be u x_2 2)) (Lf u 3 x_2 r • s2 (be u x_2 0) (be u x_2 1) (be u x_2 2)) x y
    all_goals
      simp only [Ob, Ok, pp, d1, d2, Fin.sum_univ_three, map_sum, map_add, map_smul, add_ap, smul_ap, sum_ap, sum_add_distrib, ← sum_mul, ← mul_sum]
  unfold OL nO
  simp only [F_if (OF · x), sum_if, Nat.add_sub_cancel_left, sum_box _ _ fun m n => OF (o1 u m n) x, sum_box _ _ fun m n => OF (o2 u m n) x, sum_box _ _ fun m n => OF (o3 u m n) x]
  have z b : dt b 0 = 0 ∧ dt 0 b = 0 := by simp [dt]
  have e T : OF T (0-x) = OF T x := by simp [OF, gs]
  simp only [z, e, sub_zero, ← X_dt]
  rw [show ∀ a b c d : ℝ, a-b-c-c-d = a-b+(-2*c+ -1*d) by intros; /-> a✝ b✝ c✝ d✝ : ℝ  ⊢ a✝ - b✝ - c✝ - c✝ - d✝ = a✝ - b✝ + (-2 * c✝ + -1 * d✝) -/ ring]
  simp only [mul_sum, oe_mul, ← sum_sub_distrib]; simp only [mul_zero, neg_one_mul]
  congr 1; congr! 2; simp [OF, o1, oe]; /-> a✝¹ : x✝¹ ∈ range (na u);  a✝ : x✝ ∈ range (na u)  ⊢ G3 (al u x✝¹ + al u x✝) * X u 0 0 x✝¹ x✝ * gs (al u x✝¹ * al u x✝ / (al u x✝¹ + al u x✝)) x - G3 (al u x✝¹ + al u x✝) * X u 1 1 x✝¹ x✝ * gs (al u x✝¹ * al u x✝ / (al u x✝¹ + al u x✝)) x = G3 (al u x✝¹ + al u x✝) * (X u 0 0 x✝¹ x✝ - X u 1 1 x✝¹ x✝) * gs (al u x✝¹ * al u x✝ / (al u x✝¹ + al u x✝)) x -/ ring
lemma XT_sum : ∑ r ∈ range Numerics.rank, XT ψ (fa u 0 r) (fa u 1 r) (fb u 2 r) (fb u 3 r) =
    UnoT ψ (fun x => ∑ i ∈ range (nO u), OF (OL u i) x) + ∑ i ∈ range (nT u), SW ψ (TF (rawT u i)) := by
  simp only [XT, sum_add_distrib]; congr 1
  --> ⊢ (∑ x ∈ range rank, UnoT ψ fun r => ∫ (z : Space), Ot (fa u 0 x) (fa u 1 x) (fb u 2 x) (fb u 3 x) (r - z) (0 - z)) = UnoT ψ …
  · simp only [← Ot_sum H hu, UnoT, Uno, Wx_sum]; /-> ⊢ (∑ x ∈ range rank, ∑ x_1, Wx x_1 ψ ψ fun p => ∫ (z : Space), Ot (fa u 0 x) (fa u 1 x) (fb u 2 x) (fb u 3 x) (p.2 x_1 - p.1 - z) (0 - z)) = ∑ x, ∑ k ∈ range rank, Wx x ψ ψ fun X => ∫ (z : Space), Ot (fa u 0 k) (fa u 1 k) (fb u 2 k) (fb u 3 k) (X.2 x - X.1 - z) (0 - z) -/ exact sum_comm
  --> ⊢ (∑ x ∈ range rank, SV ψ (Zi (Lt (fa u 0 x) (fa u 1 x) (fb u 2 x) (fb u 3 x) (fb u 2 x))) fun k => Zi (Lt (fa u 0 x) (fa u 1 x) (fb u 2 x) (fb u 3 x) (d2 k (fb u 3 x)))) = …
  let Z m n o := Z2 (gb u m) (gb u n) (Lf u 3 m) (Lf u 2 n) (Lf u 3 n) o
  have sc {b c} (h : Sch b) (k : Sch c) o : Sch (cm b c o) := by cases o; /-> ⊢ Sch (cm b c none) -/ exacts [h, k.d _]
  have sb {m} (h : m ∈ range (nb u)) := (be_ok H hu h).1.sch.smul
  --> sb : ∀ {m : ℕ}, m ∈ range (nb u) → ∀ (c : ℝ), Sch (c • s2 (be u m 0) (be u m 1) (be u m 2))
  have z {m n} (h : m ∈ range (nb u)) (k : n ∈ range (nb u)) o x y : HI (fun z => Z m n o (x-z) (y-z) (0-z)) (Zi (Z m n o) (x,y)) :=
    hi (HI.sum _ fun r _ => (Kr.sum fun l => ((sc (sb k _) (sb k _) o).d _).z.kr.m ((sb h _).d _).z fun x _ y => (x,y)).zi x y).1
  have e : ∑ r ∈ range Numerics.rank, (fun o => Zi (Lt (fa u 0 r) (fa u 1 r) (fb u 2 r) (fb u 3 r) (cm (fb u 2 r) (fb u 3 r) o))) =
      ∑ m ∈ range (na u), ∑ n ∈ range (nb u), TF (f3 u m n) + (∑ m ∈ range (nb u), ∑ n ∈ range (nb u), TF (f4 u m n) - ∑ m ∈ range (nb u), ∑ n ∈ range (nb u), fun o => Zi (Z m n o)) := by
    funext o ⟨x,y⟩; simp only [Finset.sum_apply, Pi.add_apply, Pi.sub_apply]
    --> o : O3;  x y : Space
    --> ⊢ ∑ c ∈ range rank, Zi (Lt (fa u 0 c) (fa u 1 c) (fb u 2 c) (fb u 3 c) (cm (fb u 2 c) (fb u 3 c) o)) (x, y) = ∑ x_1 ∈ range (na u), ∑ c ∈ range (nb u), TF (f3 u x_1 c) o (x, y) + (∑ x_1 ∈ range (nb u), ∑ c ∈ range (nb u), TF (f4 u x_1 c) o (x, y) - ∑ x_1 ∈ range (nb u), ∑ c ∈ range (nb u), Zi (Z x_1 c o) (x, y))
    refine (HI.sum _ fun r _ => (kr_Lt (sch_fa H hu 0 r) (sch_fa H hu 1 r) (sch_fb H hu 2 r) (sch_fb H hu 3 r) (sc (sch_fb H hu 2 r) (sch_fb H hu 3 r) o)).zi x y).uq
      (.add (.sum _ fun m h => .sum _ fun n k => (t1_hi (D := al u m) (E := 0) (F := 0) (A := be u n 0) (B := be u n 1) (C := be u n 2) (by linarith [al_pos H hu h, (be_ok H hu k).2.1]) (Lf u 1 m - Lf u 0 m) 0 (Lf u 2 n) (Lf u 3 n) o x y).cg (fun _ => rfl) (by unfold f3; /-> m : ℕ;  h : m ∈ range (na u);  n : ℕ;  k : n ∈ range (nb u)  ⊢ TF (t1 (al u m) 0 0 (be u n 0) (be u n 1) (be u n 2) (dt (Lf u 1 m - Lf u 0 m) (Lf u 2 n)) (dt (Lf u 1 m - Lf u 0 m) (Lf u 3 n)) (dt 0 (Lf u 2 n)) (dt 0 (Lf u 3 n))) o (x, y) = TF (fun k => t1 (al u m) 0 0 (be u n 0) (be u n 1) (be u n 2) (X u 1 2 m n - X u 0 2 m n) (X u 1 3 m n - X u 0 3 m n) 0 0 k) o (x, y) -/ simp [dt, X, sub_mul]))
      (.sub (.sum _ fun m h => .sum _ fun n k => t1_hi (by linarith [(be_ok H hu h).2.1, (be_ok H hu k).2.1]) (Lf u 2 m) (Lf u 3 m) (Lf u 2 n) (Lf u 3 n) o x y) (.sum _ fun m h => .sum _ fun n k => z h k o x y))) fun z => ?_
    --> z : Space  ⊢ (long)
    simp only [Z, Z2, rot _ _ (range Numerics.rank), ← sum_sub_distrib (s := range Numerics.rank), ← sum_add_distrib (s := range Numerics.rank)]
    refine sum_congr rfl fun r _ => ?_
    --> r : ℕ;  x✝ : r ∈ range rank  ⊢ (long)
    rw [show cm (fb u 2 r) (fb u 3 r) o = ∑ n ∈ range (nb u), cm (Lf u 2 n r • gb u n) (Lf u 3 n r • gb u n) o by cases o <;> simp only [cm, Option.elim, fb, d2, map_sum]]
    simp only [Lt, Lk, K1, K2, fa, fb, gb, pp, d1, d2, Fin.sum_univ_three, Pi.zero_apply, Pi.sub_apply, map_sum, map_add, map_smul, add_ap, smul_ap, sum_ap, s2_ap, sg_ap, g3_gs, zero_mul, mul_zero, add_zero,
      sum_neg_distrib, sum_add_distrib, ← sum_mul, ← mul_sum, sub_mul (Lf ..), sum_sub_distrib]
    ring
  apply_fun SW ψ at e
  --> e : (SW ψ) … = (SW ψ) (… + …)
  simp only [map_sum, map_add, map_sub] at e
  --> e : (∑ x ∈ range rank, (SW ψ) fun o => Zi (Lt (fa u 0 x) (fa u 1 x) (fb u 2 x) (fb u 3 x) (cm (fb u 2 x) (fb u 3 x) o))) = ∑ x ∈ range (na u), ∑ x_1 ∈ range (nb u), (SW ψ) (TF (f3 u x x_1)) + (∑ x ∈ range (nb u), ∑ x_1 ∈ range (nb u), (SW ψ) (TF (f4 u x x_1)) - ∑ x ∈ range (nb u), ∑ x_1 ∈ range (nb u), (SW ψ) fun o => Zi (Z x x_1 o))
  refine (Eq.trans (by simp only [SW_eq]; rfl) e).trans ?_
  --> ⊢ ∑ x ∈ range (na u), ∑ x_1 ∈ range (nb u), (SW ψ) (TF (f3 u x x_1)) + (∑ x ∈ range (nb u), ∑ x_1 ∈ range (nb u), (SW ψ) (TF (f4 u x x_1)) - ∑ x ∈ range (nb u), ∑ x_1 ∈ range (nb u), (SW ψ) fun o => Zi (Z x x_1 o)) = …
  unfold rawT nT
  --> ⊢ … = ∑ i ∈ range (na u * nb u + (nb u * nb u + tri (nb u))), (SW ψ) (TF fun k => have j := i - na u * nb u; have l := j - nb u * nb u; if i < na u * nb u then f3 u (i / nb u) (i % nb u) k else if j < nb u * nb u then f4 u (j / nb u) (j % nb u) k else f5 u (Numerics.row l) (Numerics.col l) k)
  simp only [F_if fun T => SW ψ (TF T), sum_if, Nat.add_sub_cancel_left, sum_box _ _ fun m n => SW ψ (TF (f3 u m n)), sum_box _ _ fun m n => SW ψ (TF (f4 u m n))]
  --> ⊢ … = ∑ x ∈ range (na u), ∑ x_1 ∈ range (nb u), (SW ψ) (TF (f3 u x x_1)) + (∑ x ∈ range (nb u), ∑ x_1 ∈ range (nb u), (SW ψ) (TF (f4 u x x_1)) + ∑ x ∈ range (tri (nb u)), (SW ψ) (TF (f5 u (Numerics.row x) (Numerics.col x))))
  rw [sum_tri _ (fun m n => SW ψ (TF (f5 u m n))) (fun m h => ((H.1 u hu).2 m h).2.2.2.2) (g := fun m n => -SW ψ fun o => Zi (Z m n o))]
  --> ⊢ … = … + (… + ∑ m ∈ range (nb u), ∑ k ∈ range (nb u), -(SW ψ) fun o => Zi (Z m k o))
  · simp [sub_eq_add_neg]
  --> ⊢ ∀ m < nb u, ∀ k < nb u, (SW ψ) (TF (f5 u m k)) = wt m k * ((-(SW ψ) fun o => Zi (Z m k o)) + -(SW ψ) fun o => Zi (Z k m o))
  intro m h n k; rw [← mem_range] at h k
  --> m : ℕ;  h : m ∈ range (nb u);  n : ℕ;  k : n ∈ range (nb u)
  --> ⊢ (SW ψ) (TF (f5 u m n)) = wt m n * ((-(SW ψ) fun o => Zi (Z m n o)) + -(SW ψ) fun o => Zi (Z n m o))
  rw [SW_swap fun o => Zi (Z n m o), ← map_neg, ← map_neg, ← map_add, ← smul_eq_mul, ← map_smul]
  --> ⊢ (SW ψ) (TF (f5 u m n)) = (SW ψ) (wt m n • ((-fun o => Zi (Z m n o)) + -fun o q => sgn o * Zi (Z n m o) (q.2, q.1)))
  congr 1; funext o ⟨x,y⟩
  --> o : O3;  x y : Space  ⊢ TF (f5 u m n) o (x, y) = … o (x, y)
  exact ((t2_hi (by linarith [(be_ok H hu h).2.1, (be_ok H hu k).2.1]) (wt m n) (Lf u 2 m) (Lf u 3 m) (Lf u 2 n) (Lf u 3 n) o x y).uq (((z h k o x y).add ((z k h o y x).mul _)).mul _) fun _ => rfl).trans (by simp; /-> ⊢ -(wt m n * (Zi (Z m n o) (x, y) + sgn o * Zi (Z n m o) (y, x))) = wt m n * (-Zi (Z m n o) (x, y) + -(sgn o * Zi (Z n m o) (y, x))) -/ ring)
lemma P_sum (s : CS ψ) : 0 ≤ ∑ m ∈ range (na u), ∑ n ∈ range (na u), X u 0 0 m n * Pair ψ (gs (al u m + al u n)) + ∑ i ∈ range (nP u), SW ψ (TF (rawP u i)) := by
  let S a b c := S2 fun i j => Wx i ψ ψ fun p => g3 a b c (p.2 i - p.2 j) (p.1 - p.2 j)
  have g a b c x y : g3 a b c x y = g3 b a c y x := by rw [g3, g3, norm_sub_rev, add_comm (a*_)]
  have e a b c : S a b c = S b a c := S2_cg fun i j e => by rw [Wx_swap s s _ (by unfold g3; fun_prop)]; /-> a b c : ℝ;  i j : Fin N;  e : j ≠ i  ⊢ (Wx i ψ ψ fun p => g3 a b c ((sw i p).2 i - (sw i p).2 j) ((sw i p).1 - (sw i p).2 j)) = Wx i ψ ψ fun p => g3 b a c (p.2 i - p.2 j) (p.1 - p.2 j) -/ simp [sw, e, g a]
  have t a b c f : SW ψ (TF (t0 a b c f)) = f * (S a b c + S b a c) := by
    unfold t0; simp [SW_eq, SV, SemiT, Semi, TF_pk, sel, Wx_add, Wx_mul, S2_add, S2_mul, S, g b, mul_add]; /-> ⊢ (∑ k, S2 fun i j => Wx i ψ (dj ψ k j) fun p => 0) = 0 -/ simp [S2, Wx, HI.zero.ii]
  have k r x y : KK (fb u 2 r) (x,y) = ∑ m ∈ range (nb u), ∑ n ∈ range (nb u), Lf u 2 m r * Lf u 2 n r * (G3 (ks u m n) * g3 (kx u m n) (kx u n m) (be u m 2 * be u n 2 / ks u m n) x y) := by
    simp only [KK, fb, sum_ap, smul_ap, sms]; /-> ⊢ ∫ (v : Space), ∑ m ∈ range (nb u), ∑ n ∈ range (nb u), Lf u 2 m r * Lf u 2 n r * (↑(gb u m) (v, x) * ↑(gb u n) (v, y)) = … -/ exact (HI.sum _ fun m h => .sum _ fun n k => (kk_gb H hu h k x y).mul _).2
  have := sum_nonneg (s := range Numerics.rank) fun r _ => S2_nn fun i j e => pcone s s e (sch_fb H hu 2 r).z (fa u 0 r).c
  --> this : 0 ≤ ∑ i ∈ range rank, S2 fun i_1 j => ((Ex ψ fun X => ↑(fa u 0 i) (X i_1 - X j) ^ 2) + 2 * Wx i_1 ψ ψ fun p => ↑(fa u 0 i) (p.2 i_1 - p.2 j) * ↑(fb u 2 i) (p.2 i_1 - p.2 j, p.1 - p.2 j)) + Wx i_1 ψ ψ fun p => KK ↑(fb u 2 i) (p.2 i_1 - p.2 j, p.1 - p.2 j)
  simp only [k] at this
  --> this : 0 ≤ ∑ x ∈ range rank, S2 fun i j => ((Ex ψ fun X => ↑(fa u 0 x) (X i - X j) ^ 2) + 2 * Wx i ψ ψ fun p => ↑(fa u 0 x) (p.2 i - p.2 j) * ↑(fb u 2 x) (p.2 i - p.2 j, p.1 - p.2 j)) + Wx i ψ ψ fun p => ∑ m ∈ range (nb u), ∑ n ∈ range (nb u), Lf u 2 m x * Lf u 2 n x * (G3 (ks u m n) * g3 (kx u m n) (kx u n m) (be u m 2 * be u n 2 / ks u m n) (p.2 i - p.2 j) (p.1 - p.2 j))
  simp only [sq, fa, fb, sum_ap, smul_ap, sms, sg_ap, s2_ap, gs_gs, gs_g3, Ex_sum, Ex_mul, Wx_sum, Wx_mul, S2_add, S2_mul, S2_sum, sum_add_distrib, ← mul_sum _ _ (2:ℝ), rotX] at this
  refine this.trans_eq ?_
  unfold rawP nP
  simp only [F_if fun T => SW ψ (TF T), sum_if, Nat.add_sub_cancel_left, sum_box _ _ fun m n => SW ψ (TF (f1 u m n))]
  rw [add_assoc]; congr 2
  --> ⊢ (2 * ∑ m ∈ range (na u), ∑ n ∈ range (nb u), X u 0 2 m n * S2 fun i j => Wx i ψ ψ fun X => g3 (al u m + be u n 0) (be u n 1) (be u n 2) (X.2 i - X.2 j) (X.1 - X.2 j)) = ∑ a ∈ range (na u), ∑ b ∈ range (nb u), (SW ψ) (TF (f1 u a b))
  · unfold f1; simp only [mul_sum, t]; congr! 2; rw [e (be ..)]; unfold S; ring
  --> ⊢ ∑ m ∈ range (nb u), ∑ n ∈ range (nb u), X u 2 2 m n * (G3 (ks u m n) * S2 fun i j => Wx i ψ ψ fun X => g3 (kx u m n) (kx u n m) (be u m 2 * be u n 2 / ks u m n) (X.2 i - X.2 j) (X.1 - X.2 j)) = ∑ x ∈ range (tri (nb u)), (SW ψ) (TF (f2 u (Numerics.row x) (Numerics.col x)))
  refine (sum_tri _ (fun m n => SW ψ (TF (f2 u m n))) (fun m h => ((H.1 u hu).2 m h).2.2.2.2) fun m _ n _ => ?_).symm
  --> m : ℕ;  x✝¹ : m < nb u;  n : ℕ;  x✝ : n < nb u
  --> ⊢ (SW ψ) (TF (f2 u m n)) = wt m n * (… + X u 2 2 n m * (G3 (ks u n m) * S2 fun i j => Wx i ψ ψ fun X => g3 (kx u n m) (kx u m n) (be u n 2 * be u m 2 / ks u n m) (X.2 i - X.2 j) (X.1 - X.2 j)))
  unfold f2; rw [t, show ks u n m = ks u m n by unfold ks; ring, show X u 2 2 n m = X u 2 2 m n by simp only [X, mul_comm], mul_comm (be u n 2)]; unfold S; ring
end
end J
end

noncomputable section
namespace J
open MeasureTheory Real Filter Topology Function Finset
open scoped RealInnerProductSpace
set_option autoImplicit false
/-! The residual: weighted overlaps in six dimensions, and the bound that they give. -/
section
open Numerics hiding erf row col
abbrev V3 := ℝ × ℝ × ℝ
def mv (u : V3) := mq u.1 u.2.1 u.2.2
def CV (u : V3) := Co u.1 u.2.1 u.2.2
def Bq (u v : V3) := u.1*v.2.1 + u.2.1*v.1 - u.2.2/2*v.2.2
def zz (e : V3) := √(1/Bq e e)
def KC := 6*√2*π^3
variable {e : V3}
lemma CV.pos (h : CV e) : 0 < Bq e e := by unfold Bq; /-> ⊢ 0 < e.1 * e.2.1 + e.2.1 * e.1 - e.2.2 / 2 * e.2.2 -/ linarith [(co_iff.1 h).2]
lemma CV.sq (h : CV e) : 1/Bq e e = zz e^2 := (sq_sqrt (by have := h.pos; positivity)).symm
@[fun_prop] lemma pol_mv (u) : Pol (mv u) := by unfold mv mq; /-> ⊢ Pol fun q => u.1 * ‖q.1‖ ^ 2 + u.2.1 * ‖q.2‖ ^ 2 + u.2.2 * ⟪q.1, q.2⟫ -/ fun_prop
lemma dB (e u v : V3) : HasDerivAt (fun t : ℝ => Bq (e+t•u) v) (Bq u v) 0 := by
  exact ((hasDerivAt_mul_const (Bq u v)).const_add (Bq e v)).congr_of_eventuallyEq (.of_forall fun t => by simp [Bq]; /-> t : ℝ  ⊢ (e.1 + t * u.1) * v.2.1 + (e.2.1 + t * u.2.1) * v.1 - (e.2.2 + t * u.2.2) / 2 * v.2.2 = e.1 * v.2.1 + e.2.1 * v.1 - e.2.2 / 2 * v.2.2 + t * (u.1 * v.2.1 + u.2.1 * v.1 - u.2.2 / 2 * v.2.2) -/ ring)
lemma CV.dz (h : CV e) (u) : HasDerivAt (fun t : ℝ => zz (e+t•u)) (-Bq e u * zz e^3) 0 := by
  have a : HasDerivAt (fun t : ℝ => Bq (e+t•u) (e+t•u)) (2*Bq e u) 0 := by
    convert! (dB e u e).fun_add ((hasDerivAt_id' 0).fun_mul (dB e u u)) using 1 <;> (try funext t) <;> simp [Bq] <;> ring
  have p := h.pos; have z : 0 < zz e := by unfold zz; /-> p : 0 < Bq e e  ⊢ 0 < √(1 / Bq e e) -/ positivity
  --> p : 0 < Bq e e
  refine (((hasDerivAt_const _ 1).fun_div a (by simp [p.ne'])).sqrt (by simp [p.ne'])).congr_deriv ?_
  --> ⊢ (0 * Bq (e + 0 • u) (e + 0 • u) - 1 * (2 * Bq e u)) / Bq (e + 0 • u) (e + 0 • u) ^ 2 / (2 * √(1 / Bq (e + 0 • u) (e + 0 • u))) = -Bq e u * zz e ^ 3
  simp only [zero_smul, add_zero]; rw [← zz, ← one_div_one_div (Bq e e), h.sq]; field_simp; /-> ⊢ 0 - zz e ^ 2 * 2 * Bq e u = -(zz e ^ 2 * 2 * Bq e u) -/ ring
def Mo (P : SS → ℝ) (R : V3 → ℝ) := Pol P ∧ ∀ e, CV e → HI (fun q => P q * exp (-mv e q)) (KC * R e)
lemma Mo.step {P R R'} (h : Mo P R) (u) (d : ∀ e, CV e → HasDerivAt (fun t : ℝ => R (e+t•u)) (-R' e) 0) : Mo (fun q => P q * mv u q) R' := by
  obtain ⟨p, h⟩ := h; have := p.1; have cm e := (pol_mv e).1
  --> p : Pol P;  h : ∀ (e : V3), CV e → HI (fun q => P q * rexp (-mv e q)) (KC * R e);  this : Continuous P
  --> cm : ∀ (e : V3), Continuous (mv e)
  refine ⟨by fun_prop, fun e c => ⟨((Co.rap c).mul _).int, ?_⟩⟩
  --> e : V3;  c : CV e  ⊢ ∫ (x : SS), (fun q => P q * mv u q) x * rexp (-mv e x) = KC * R' e
  have ev : ∀ᶠ t : ℝ in 𝓝 0, CV (e+t•u) := by
    simp only [CV, co_iff] at c ⊢
    --> c : 0 < e.1 ∧ e.2.2 ^ 2 < 4 * e.1 * e.2.1
    --> ⊢ ∀ᶠ (t : ℝ) in 𝓝 0, 0 < (e + t • u).1 ∧ (e + t • u).2.2 ^ 2 < 4 * (e + t • u).1 * (e + t • u).2.1
    refine .and ?_ ?_ <;> refine ContinuousAt.eventually_lt (by fun_prop) (by fun_prop) (by simp [c])
  obtain ⟨r, r0, k⟩ := (nhds_basis_Icc_pos _).eventually_iff.1 ev
  --> r : ℝ;  r0 : 0 < r;  k : ∀ ⦃x : ℝ⦄, x ∈ Set.Icc (0 - r) (0 + r) → CV (e + x • u)
  have l (t : ℝ) q : mv (e+t•u) q = mv e q + t * mv u q := by simp [mv, mq]; /-> ⊢ (e.1 + t * u.1) * ‖q.1‖ ^ 2 + (e.2.1 + t * u.2.1) * ‖q.2‖ ^ 2 + (e.2.2 + t * u.2.2) * ⟪q.1, q.2⟫ = e.1 * ‖q.1‖ ^ 2 + e.2.1 * ‖q.2‖ ^ 2 + e.2.2 * ⟪q.1, q.2⟫ + t * (u.1 * ‖q.1‖ ^ 2 + u.2.1 * ‖q.2‖ ^ 2 + u.2.2 * ⟪q.1, q.2⟫) -/ ring
  have I {e} (c : CV e) : Integrable fun q => ‖P q * mv u q‖ * exp (-mv e q) := ((Co.rap c).mul _).int
  have D := (hasDerivAt_integral_of_dominated_loc_of_deriv_le (μ := volume) (F := fun (t : ℝ) q => P q * exp (-mv (e+t•u) q)) (F' := fun t q => -(P q * mv u q * exp (-mv (e+t•u) q)))
    (Icc_mem_nhds (neg_lt_zero.2 r0) r0) (.of_forall fun _ => by fun_prop) (h _ ev.self_of_nhds).1 (by fun_prop) (.of_forall fun q t m => ?_)
    ((I (@k r (by grind))).add (I (@k (-r) (by grind)))) (.of_forall fun q t _ => ?_)).2
  --> D : HasDerivAt (fun n => ∫ (a : SS), P a * rexp (-mv (e + n • u) a)) (∫ (a : SS), -(P a * mv u a * rexp (-mv (e + 0 • u) a))) 0
  · simpa [integral_neg] using D.unique (((d e c).const_mul KC).congr_of_eventuallyEq (ev.mono fun t c => (h _ c).2))
  --> q : SS;  t : ℝ;  m : t ∈ Set.Icc (-r) r
  --> ⊢ ‖-(P q * mv u q * rexp (-mv (e + t • u) q))‖ ≤ ((fun q => ‖P q * mv u q‖ * rexp (-mv (e + r • u) q)) + fun q => ‖P q * mv u q‖ * rexp (-mv (e + -r • u) q)) q
  · rw [norm_neg, norm_mul, Pi.add_apply, ← mul_add, norm_of_nonneg (exp_nonneg _)]; gcongr; simp only [l]
    --> ⊢ rexp (-(mv e q + t * mv u q)) ≤ rexp (-(mv e q + r * mv u q)) + rexp (-(mv e q + -r * mv u q))
    rcases le_total (mv u q) 0 with z | z
    --> z : mv u q ≤ 0
    · exact le_add_of_le_of_nonneg (exp_le_exp.2 (by nlinarith [m.2])) (exp_nonneg _)
    --> z : 0 ≤ mv u q
    · exact le_add_of_nonneg_of_le (exp_nonneg _) (exp_le_exp.2 (by nlinarith [m.1]))
  --> q : SS;  t : ℝ;  x✝ : t ∈ Set.Icc (-r) r
  --> ⊢ HasDerivAt (fun x => P q * rexp (-mv (e + x • u) q)) (-(P q * mv u q * rexp (-mv (e + t • u) q))) t
  simp only [l]; /-> ⊢ HasDerivAt (fun x => P q * rexp (-(mv e q + x * mv u q))) (-(P q * mv u q * rexp (-(mv e q + t * mv u q)))) t -/ exact (((hasDerivAt_mul_const _).const_add _).fun_neg.exp.const_mul _).congr_deriv (by ring)
lemma mo0 : Mo (fun _ => 1) fun e => zz e^3/3 := ⟨.const _, fun ⟨a,b,c⟩ h => by
  --> ⊢ HI (fun q => (fun x => 1) q * rexp (-mv (a, b, c) q)) (KC * (fun e => zz e ^ 3 / 3) (a, b, c))
  have e x : x+c/2+ -c/2 = x := by ring
  have f : -2*(-c/2) = c := by ring
  refine (Ok2.hi (A := a+c/2) (B := b+c/2) (C := -c/2) (by rwa [Ok2, e, e, f])).cg (fun q => by rw [g3_mq, e, e, f, one_mul]; rfl) ?_
  --> ⊢ I2 (a + c / 2) (b + c / 2) (-c / 2) = KC * (fun e => zz e ^ 3 / 3) (a, b, c)
  have p := h.pos; have a0 : 0 < a := (co_iff.1 h).1
  --> p : 0 < Bq (a, b, c) (a, b, c)
  rw [I2, e, show b+c/2+(a+c/2)*(-c/2)/a = Bq (a,b,c) (a,b,c)/(2*a) by simp only [Bq]; field_simp; ring, G3_eq a0, G3_eq (by positivity), ← mul_pow, ← sqrt_mul (by positivity),
    show π/a*(π/(Bq (a,b,c) (a,b,c)/(2*a))) = 2*(π^2*(1/Bq (a,b,c) (a,b,c))) by field_simp, sqrt_mul (by simp), sqrt_mul (sq_nonneg _), sqrt_sq pi_pos.le, ← zz, KC, mul_pow, pow_succ, sq_sqrt (by simp)]
  --> ⊢ 2 * √2 * (π * zz (a, b, c)) ^ 3 = 6 * √2 * π ^ 3 * (fun e => zz e ^ 3 / 3) (a, b, c)
  ring⟩
lemma mo1 (u) : Mo (fun q => 1 * mv u q) fun e => Bq e u * zz e^5 := mo0.step u fun e h => (((h.dz u).fun_pow _).div_const _).congr_deriv (by simp; /-> ⊢ -(3 * zz e ^ 2 * (Bq e u * zz e ^ 3)) / 3 = -(Bq e u * zz e ^ 5) -/ ring)
lemma mo2 (u v) : Mo (fun q => 1 * mv u q * mv v q) fun e => 5 * Bq e u * Bq e v * zz e^7 - Bq v u * zz e^5 :=
  (mo1 u).step v fun e h => ((dB e v u).mul ((h.dz v).fun_pow _)).congr_deriv (by simp; /-> ⊢ Bq v u * zz e ^ 5 + -(Bq e u * (5 * zz e ^ 4 * (Bq e v * zz e ^ 3))) = Bq v u * zz e ^ 5 - 5 * Bq e u * Bq e v * zz e ^ 7 -/ ring)
lemma mo3 (u v w) : Mo (fun q => 1 * mv u q * mv v q * mv w q) fun e => 35 * Bq e u * Bq e v * Bq e w * zz e^9 - 5*(Bq v u * Bq e w + Bq w u * Bq e v + Bq w v * Bq e u) * zz e^7 :=
  (mo2 u v).step w fun e h => (((((dB e w u).const_mul _).fun_mul (dB e w v)).mul ((h.dz w).fun_pow _)).sub (((h.dz w).fun_pow _).const_mul _)).congr_deriv (by simp; /-> ⊢ (5 * Bq w u * Bq e v + 5 * Bq e u * Bq w v) * zz e ^ 7 + -(5 * Bq e u * Bq e v * (7 * zz e ^ 6 * (Bq e w * zz e ^ 3))) + Bq v u * (5 * zz e ^ 4 * (Bq e w * zz e ^ 3)) = 5 * (Bq v u * Bq e w + Bq w u * Bq e v + Bq w v * Bq e u) * zz e ^ 7 - 35 * Bq e u * Bq e v * Bq e w * zz e ^ 9 -/ ring)
def vv (T S : ℕ → ℝ) (i j : ℕ) : V3 := (T i*S j, T (i+1)*S (j+1), T i*S (j+1)+T (i+1)*S j)
def QT (T : ℕ → ℝ) : V3 := (T 3,T 4,T 5)
def eT (T S : ℕ → ℝ) (t : ℝ) : V3 := (T 0-t+(S 0-t), T 1-t+(S 1-t), T 2+S 2)
def HO (T S : ℕ → ℝ) (e : V3) :=
  let p := QT T; let q := QT S; let w := vv T S 8 8; let a := vv T S 8 10 + (T 7*S 7)•q; let b := vv T S 10 8
  ho (Bq e e) (Bq e p) (Bq e q) (Bq e w) (Bq e a - Bq q w) (Bq e b - Bq p w) (Bq e (vv T S 10 10 + (T 7*S 6)•p + (T 6*S 7)•q) - Bq p a - Bq q b) (Bq p q) (T 6/3*S 6)
def OkT (T : ℕ → ℝ) := Co (T 0-eta) (T 1-eta) (T 2)
variable {T S : ℕ → ℝ}
set_option maxHeartbeats 600000 in
lemma ho_hi (h : OkT T) (k : OkT S) (t) (l : t ≤ eta) : HI (fun q : SS => exp (t*(2*(‖q.1‖^2+‖q.2‖^2))) * ∑ o, TF T o q * TF S o q) (KC * HO T S (eT T S t)) := by
  have c : CV (eT T S t) := (Co.mono h (by linarith) (by linarith)).add (Co.mono k (by linarith) (by linarith))
  refine ((((((mo3 (vv T S 8 8) (QT S) (QT T)).2 _ c).add ((mo2 (vv T S 8 10 + (T 7*S 7)•QT S) (QT T)).2 _ c)).add ((mo2 (vv T S 10 8) (QT S)).2 _ c)).add
    ((mo1 (vv T S 10 10 + (T 7*S 6)•QT T + (T 6*S 7)•QT S)).2 _ c)).add ((mo0.2 _ c).mul (T 6*S 6))).cg (fun q => ?_) ?_
  --> q : SS  ⊢ (long)
  · rw [show -mv (eT T S t) q = t*(2*(‖q.1‖^2+‖q.2‖^2)) + -mq (T 0) (T 1) (T 2) q + -mq (S 0) (S 1) (S 2) q by simp only [mv, mq, eT]; /-> ⊢ -((T 0 - t + (S 0 - t)) * ‖q.1‖ ^ 2 + (T 1 - t + (S 1 - t)) * ‖q.2‖ ^ 2 + (T 2 + S 2) * ⟪q.1, q.2⟫) = t * (2 * (‖q.1‖ ^ 2 + ‖q.2‖ ^ 2)) + -(T 0 * ‖q.1‖ ^ 2 + T 1 * ‖q.2‖ ^ 2 + T 2 * ⟪q.1, q.2⟫) + -(S 0 * ‖q.1‖ ^ 2 + S 1 * ‖q.2‖ ^ 2 + S 2 * ⟪q.1, q.2⟫) -/ ring]
    simp only [exp_add, TF]; generalize exp (t*_) = a; generalize exp (-mq (T 0) _ _ _) = b; generalize exp _ = c
    --> a b c : ℝ  ⊢ (long)
    have l (u v : V3) (t : ℝ) : mv (u+t•v) q = mv u q + t * mv v q := by simp [mv, mq]; /-> ⊢ (u.1 + t * v.1) * ‖q.1‖ ^ 2 + (u.2.1 + t * v.2.1) * ‖q.2‖ ^ 2 + (u.2.2 + t * v.2.2) * ⟪q.1, q.2⟫ = u.1 * ‖q.1‖ ^ 2 + u.2.1 * ‖q.2‖ ^ 2 + u.2.2 * ⟪q.1, q.2⟫ + t * (v.1 * ‖q.1‖ ^ 2 + v.2.1 * ‖q.2‖ ^ 2 + v.2.2 * ⟪q.1, q.2⟫) -/ ring
    simp only [l]; simp only [mv, QT]; generalize mq (T 3) _ _ _ = P; generalize mq (S 3) _ _ _ = Q
    --> P Q : ℝ  ⊢ (long)
    simp only [mq, vv, sel, Fintype.sum_option, Fin.sum_univ_three, Option.elim]; coords; ring
  generalize eT T S t = e at c
  --> e : V3;  c : CV e  ⊢ (long)
  simp only [HO, ho, k1, k5, k7]; rw [← zz, c.sq]
  generalize vv T S 8 10 + _ = a; generalize vv T S 10 10 + _ + _ = b; generalize vv T S = v; generalize QT = Q; generalize Bq = B; /-> a b : V3;  v : ℕ → ℕ → V3;  Q : (ℕ → ℝ) → V3;  B : V3 → V3 → ℝ  ⊢ (long) -/ ring1
def wf (t : ℝ) := 256*exp (eta*t)-255
def Wt (q : SS) := wf (‖q.1‖^2+‖q.2‖^2)^2
def OV (T S : ℕ → ℝ) := wa * HO T S (eT T S 0) - wb * HO T S (eT T S (eta/2)) + wc * HO T S (eT T S eta)
lemma eta0 : 0 < eta := by norm_num [eta]
lemma ov_hi (h : OkT T) (k : OkT S) : HI (fun q => Wt q * ∑ o, TF T o q * TF S o q) (KC * OV T S) :=
  ((((ho_hi h k 0 eta0.le).mul wa).sub ((ho_hi h k _ (half_le_self eta0.le)).mul wb)).add ((ho_hi h k _ le_rfl).mul wc)).cg (fun q => by
    --> ⊢ wa * (rexp (0 * (2 * (‖q.1‖ ^ 2 + ‖q.2‖ ^ 2))) * ∑ o, TF T o q * TF S o q) - wb * (rexp (eta / 2 * (2 * (‖q.1‖ ^ 2 + ‖q.2‖ ^ 2))) * ∑ o, TF T o q * TF S o q) + wc * (rexp (eta * (2 * (‖q.1‖ ^ 2 + ‖q.2‖ ^ 2))) * ∑ o, TF T o q * TF S o q) = Wt q * ∑ o, TF T o q * TF S o q
    rw [Wt, wf, wa, wb, wc]; generalize ‖q.1‖^2+_ = t; rw [show eta/2*(2*t) = eta*t by ring, two_mul, mul_add eta, exp_add, zero_mul, exp_zero]; ring) (by rw [OV]; /-> ⊢ wa * (KC * HO T S (eT T S 0)) - wb * (KC * HO T S (eT T S (eta / 2))) + wc * (KC * HO T S (eT T S eta)) = KC * (wa * HO T S (eT T S 0) - wb * HO T S (eT T S (eta / 2)) + wc * HO T S (eT T S eta)) -/ ring)
def RT (s o i k : ℕ) : ℝ := let x := raw s i (if o = 0 then k else flp k); if k < 8 then x else par s 2 * (if o = 0 then x else -x)
lemma TT_eq (s o i k) (h : k < 15) : TT s o i k = if k < 2 then RT s o i k - eta/2 else if k < 12 then RT s o i k else if k = 12 then RT s o i 2/2 else if k = 13 then RT s o i 5/2 else RT s o i 6/3 := by
  interval_cases k <;> simp [TT, RT, flp]
lemma ovF_eq (s o i j) : ovF s o i j = OV (RT s 0 i) (RT s o j) := by
  simp only [ovF, TT_eq, Nat.reduceLT, Nat.reduceEqDiff, if_true, if_false]
  generalize RT s 0 i = T; generalize RT s o j = S
  --> T S : ℕ → ℝ
  --> ⊢ ov (T 0 - eta / 2 + (S 0 - eta / 2)) (T 1 - eta / 2 + (S 1 - eta / 2)) (T 2 + S 2) (T 2 / 2 + S 2 / 2) (T 3) (T 4) (T 5) (T 5 / 2) (T 6) (T 7) (T 8) (T 9) (T 10) (T 11) (S 3) (S 4) (S 5) (S 5 / 2) (S 6) (S 7) (S 8) (S 9) (S 10) (S 11) (T 6 / 3 * S 6) = OV T S
  simp only [ov, OV, HO, Bq, eT, vv, QT, Prod.smul_mk, Prod.mk_add_mk, smul_eq_mul, Nat.reduceAdd, eta1, eta2]
  have c {a b c d e f g a' b' c' d' e' f' g' x y} (h : a = a' ∧ b = b' ∧ c = c' ∧ d = d' ∧ e = e' ∧ f = f' ∧ g = g') (w) : w * ho a b c d e f g x y = w * ho a' b' c' d' e' f' g' x y := by simp only [h]
  refine congrArg₂ (·+·) (congrArg₂ (·-·) (c ?_ _) (c ?_ _)) (c ?_ _) <;> refine ⟨?_, ?_, ?_, ?_, ?_, ?_, ?_⟩ <;> ring
lemma ovS_eq (s i j) : ovS s i j = OV (RT s 0 i) (RT s 0 j) + OV (RT s 0 i) (RT s 1 j) := by
  rw [← ovF_eq, ← ovF_eq, ovS, ite_eq_right_iff]; intro h
  --> h : j < nP (3 * s + 2)  ⊢ ovP s 0 i j + ovP s 1 i j = ovF s 0 i j + ovF s 1 i j
  have z k (l : 6 < k) (u : k < 12) : raw s j k = 0 := by
    simp only [raw, h, if_true, rawP, f1, f2, t0]; interval_cases k <;> simp [pk]
  have y o k (l : 6 < k) (u : k < 12) : TT s o j k = 0 := by by_cases e : o = 0 <;> interval_cases k <;> simp [TT, flp, e, z]
  suffices ∀ o, ovP s o i j = ovF s o i j by rw [this, this]
  intro o; simp only [ovP, ovF, y, Nat.reduceLT]
  --> o : ℕ  ⊢ (long)
  generalize TT s 0 i = T; generalize TT s o j = S
  --> T S : ℕ → ℝ
  --> ⊢ S 6 * ov1 (T 0 + S 0) (T 1 + S 1) (T 2 + S 2) (T 12 + S 12) (T 3) (T 4) (T 5) (T 14) (T 7) = ov (T 0 + S 0) (T 1 + S 1) (T 2 + S 2) (T 12 + S 12) (T 3) (T 4) (T 5) (T 13) (T 6) (T 7) (T 8) (T 9) (T 10) (T 11) (S 3) (S 4) (S 5) (S 13) (S 6) 0 0 0 0 0 (T 14 * S 6)
  have e d p q c pq f : ho d p q 0 0 0 c pq f = ho1 d c f := by simp [ho, ho1]
  obtain ⟨A, B, f⟩ : ∃ A B : ℝ → ℝ, ∀ d c f, ho1 d c f = (c * A d + f) * A d * B d := ⟨_, _, fun _ _ _ => rfl⟩
  simp only [ov, ov1, mul_zero, zero_mul, add_zero, zero_add, sub_zero, e, f]; ring
def Res (s : ℕ) := ∑ i ∈ range (nR s), TF (raw s i)
def lam (v : ℝ) (o : O3) : ℝ := o.elim 1 fun _ => v
lemma norm_res (H : Facts) {s} (hs : s < 2) : (∀ i ∈ range (nR s), OkT (raw s i)) ∧ ∃ a, a < par s 4 ∧ HI (fun q => ∑ o, lam (par s 2) o^2 * (Wt q * sym (Res s) o q^2)) a := by
  obtain ⟨a, b⟩ := H.2.2.2.2.2.1 s hs
  --> a : ∀ i < nR s, eta < raw s i 0 ∧ raw s i 2 ^ 2 < 4 * (raw s i 0 - eta) * (raw s i 1 - eta)
  --> b : 12 * √2 * π ^ 3 * ∑ i ∈ range (nR s), (ovS s i i + 2 * ∑ j ∈ range i, ovS s i j) < par s 4
  have k i (h : i ∈ range (nR s)) : OkT (raw s i) := co_iff.2 (by simpa using a i (mem_range.1 h))
  have k0 i (h : i ∈ range (nR s)) : OkT (RT s 0 i) := by simpa [OkT, RT] using k i h
  have k1 i (h : i ∈ range (nR s)) : OkT (RT s 1 i) := (k i h).imp fun e h => ⟨h.1, fun x y => by simp [RT, flp]; /-> i : ℕ;  h✝ : i ∈ range (nR s);  e : ℝ;  h : e > 0 ∧ ∀ (x y : ℝ), e * (x ^ 2 + y ^ 2) ≤ (raw s i 0 - eta) * x ^ 2 + (raw s i 1 - eta) * y ^ 2 + raw s i 2 * x * y;  x y : ℝ  ⊢ e * (x ^ 2 + y ^ 2) ≤ (raw s i 1 - eta) * x ^ 2 + (raw s i 0 - eta) * y ^ 2 + raw s i 2 * x * y -/ linarith [h.2 y x]⟩
  have e0 i o q : TF (RT s 0 i) o q = lam (par s 2) o * TF (raw s i) o q := by cases o <;> simp [TF, RT, lam, sel]; /-> val✝ : Fin 3  ⊢ (long) -/ ring
  have e1 i o q : TF (RT s 1 i) o q = lam (par s 2) o * sgn o * TF (raw s i) o (q.2,q.1) := by cases o <;> simp [TF, RT, lam, sel, sgn, flp, mq, real_inner_comm q.1] <;> ring_nf
  have I i (h : i ∈ range (nR s)) j (l : j ∈ range (nR s)) : HI (fun q => ∑ o, lam (par s 2) o^2 * (Wt q * (sym (TF (raw s i)) o q * sym (TF (raw s j)) o q))) (2*KC*ovS s i j) := by
    have := (ov_hi (k0 i h) (k0 j l)).add (ov_hi (k0 i h) (k1 j l))
    --> this : HI (fun x => Wt x * ∑ o, TF (RT s 0 i) o x * TF (RT s 0 j) o x + Wt x * ∑ o, TF (RT s 0 i) o x * TF (RT s 1 j) o x) (KC * OV (RT s 0 i) (RT s 0 j) + KC * OV (RT s 0 i) (RT s 1 j))
    refine (this.add (this.comp Measure.measurePreserving_swap)).cg (fun ⟨x,y⟩ => ?_) (by rw [ovS_eq]; /-> ⊢ KC * OV (RT s 0 i) (RT s 0 j) + KC * OV (RT s 0 i) (RT s 1 j) + (KC * OV (RT s 0 i) (RT s 0 j) + KC * OV (RT s 0 i) (RT s 1 j)) = 2 * KC * (OV (RT s 0 i) (RT s 0 j) + OV (RT s 0 i) (RT s 1 j)) -/ ring)
    --> x✝ : SS;  x y : Space
    --> ⊢ Wt (x, y) * ∑ o, TF (RT s 0 i) o (x, y) * TF (RT s 0 j) o (x, y) + Wt (x, y) * ∑ o, TF (RT s 0 i) o (x, y) * TF (RT s 1 j) o (x, y) + (Wt (x, y).swap * ∑ o, TF (RT s 0 i) o (x, y).swap * TF (RT s 0 j) o (x, y).swap + Wt (x, y).swap * ∑ o, TF (RT s 0 i) o (x, y).swap * TF (RT s 1 j) o (x, y).swap) = ∑ o, lam (par s 2) o ^ 2 * (Wt (x, y) * (sym (TF (raw s i)) o (x, y) * sym (TF (raw s j)) o (x, y)))
    simp only [e0, e1, sym, Fintype.sum_option, Fin.sum_univ_three, sgn, Option.elim, Prod.swap, Wt, add_comm (‖y‖^2)]; ring
  have sy i (h : i ∈ range (nR s)) j (l : j ∈ range (nR s)) : ovS s i j = ovS s j i := mul_left_cancel₀ (by unfold KC; positivity) ((I i h j l).uq (I j l i h) (by simp only [mul_comm, implies_true]))
  refine ⟨k, _, b, (HI.sum _ fun i h => .sum _ (I i h)).cg (fun q => ?_) ?_⟩
  --> q : SS
  --> ⊢ ∑ i ∈ range (nR s), ∑ i_1 ∈ range (nR s), ∑ o, lam (par s 2) o ^ 2 * (Wt q * (sym (TF (raw s i)) o q * sym (TF (raw s i_1)) o q)) = …
  · simp only [sum_comm (t := univ), ← mul_sum, ← sum_mul]; /-> ⊢ ∑ x, lam (par s 2) x ^ 2 * (Wt q * ((∑ i ∈ range (nR s), sym (TF (raw s i)) x q) * ∑ i ∈ range (nR s), sym (TF (raw s i)) x q)) = … -/ simp only [sym, Res, Finset.sum_apply, sum_add_distrib, ← mul_sum, sq]
  --> ⊢ ∑ i ∈ range (nR s), ∑ i_1 ∈ range (nR s), 2 * KC * ovS s i i_1 = 12 * √2 * π ^ 3 * ∑ i ∈ range (nR s), (ovS s i i + 2 * ∑ j ∈ range i, ovS s i j)
  simp only [← mul_sum _ _ (2*KC)]; congr 1; rw [KC]; /-> ⊢ 2 * (6 * √2 * π ^ 3) = 12 * √2 * π ^ 3 -/ ring
  --> ⊢ ∑ i ∈ range (nR s), ∑ i_1 ∈ range (nR s), ovS s i i_1 = …
  clear * - sy; generalize nR s = n at sy
  --> n : ℕ;  sy : ∀ i ∈ range n, ∀ j ∈ range n, ovS s i j = ovS s j i
  --> ⊢ ∑ i ∈ range n, ∑ i_1 ∈ range n, ovS s i i_1 = ∑ i ∈ range n, (ovS s i i + 2 * ∑ j ∈ range i, ovS s i j)
  induction n with
  --> sy : ∀ i ∈ range 0, ∀ j ∈ range 0, ovS s i j = ovS s j i
  --> ⊢ ∑ i ∈ range 0, ∑ i_1 ∈ range 0, ovS s i i_1 = ∑ i ∈ range 0, (ovS s i i + 2 * ∑ j ∈ range i, ovS s i j)
  | zero => simp
  | succ n ih =>
    --> ih : (∀ i ∈ range n, ∀ j ∈ range n, ovS s i j = ovS s j i) → ∑ i ∈ range n, ∑ i_1 ∈ range n, ovS s i i_1 = ∑ i ∈ range n, (ovS s i i + 2 * ∑ j ∈ range i, ovS s i j)
    --> sy : ∀ i ∈ range (n + 1), ∀ j ∈ range (n + 1), ovS s i j = ovS s j i
    --> ⊢ ∑ i ∈ range (n + 1), ∑ i_1 ∈ range (n + 1), ovS s i i_1 = ∑ i ∈ range (n + 1), …
    rw [sum_range_succ (fun i => _ + _), ← ih fun i _ j _ => sy i (by grind) j (by grind)]
    --> ⊢ … = ∑ i ∈ range n, ∑ i_1 ∈ range n, ovS s i i_1 + (ovS s n n + 2 * ∑ j ∈ range n, ovS s n j)
    simp only [sum_range_succ, sum_add_distrib]; rw [sum_congr (s₁ := range n) rfl fun i _ => sy i (by grind) n (by simp)]; /-> ⊢ ∑ x ∈ range n, ∑ i ∈ range n, ovS s x i + ∑ i ∈ range n, ovS s n i + ((range n).sum (ovS s n) + ovS s n n) = ∑ x ∈ range n, ∑ i ∈ range n, ovS s x i + (ovS s n n + 2 * ∑ i ∈ range n, ovS s n i) -/ ring
variable {N up : ℕ} {ψ : Sm (Conf N)} {w : Space → ℝ}
lemma resid1 (s : CS ψ) {χ : Fin N → _} (f : Fam up χ) {E θ : SS → ℝ} {n c t : ℝ} (r : Rap E) (r2 : Rap fun q => wf (‖q.1‖^2+‖q.2‖^2) * E q) (I : HI (fun q => Wt q * E q^2) n)
    (e : ∀ x y, E (y,x)^2 = E (x,y)^2) (cw : Continuous w) (w0 : ∀ x, 0 < w x) (cθ : Continuous θ) (t0 : 0 < t) (c0 : 0 < c)
    (h : ∀ x y, θ (x,y)^2/w x + θ (y,x)^2/w y ≤ 4*c*Wt (x,y)) : SemiT ψ χ (fun q => θ q * E q) ≤ t * Pair ψ w + n * (c * ∑ j, nr (χ j)) / t := by
  let K (q : SS) := -(θ q * E q)/(2*√(t*w q.1))
  have p x := mul_pos t0 (w0 x); have p' x := (sqrt_pos.2 (p x)).ne'; have := r.1
  --> p : ∀ (x : Space), 0 < t * w x;  p' : ∀ (x : Space), √(t * w x) ≠ 0;  this : Continuous E
  have b x y : K (x,y)^2 + K (y,x)^2 ≤ c/t*(Wt (x,y) * E (x,y)^2) := by
    simp only [K, div_pow, neg_sq, mul_pow, sq_sqrt (p _).le, e x y]
    --> ⊢ θ (x, y) ^ 2 * E (x, y) ^ 2 / (2 ^ 2 * (t * w x)) + θ (y, x) ^ 2 * E (x, y) ^ 2 / (2 ^ 2 * (t * w y)) ≤ c / t * (Wt (x, y) * E (x, y) ^ 2)
    linear_combination E (x,y)^2/(4*t) * h x y
  have R : Rap K := (r2.cmul √(c/t)).mono (.div (by fun_prop) (by fun_prop) (by simp [p'])) fun ⟨x,y⟩ => sq_le_sq.1 (by
    --> x✝ : SS;  x y : Space
    --> ⊢ K (x, y) ^ 2 ≤ (√(c / t) * (wf (‖(x, y).1‖ ^ 2 + ‖(x, y).2‖ ^ 2) * E (x, y))) ^ 2
    rw [mul_pow, mul_pow, sq_sqrt (by positivity)]; /-> ⊢ K (x, y) ^ 2 ≤ c / t * (wf (‖(x, y).1‖ ^ 2 + ‖(x, y).2‖ ^ 2) ^ 2 * E (x, y) ^ 2) -/ exact le_trans (le_add_of_nonneg_right (sq_nonneg _)) (b x y))
  have J := hi ((R.m R).cg fun _ => (sq _).symm).int
  --> J : HI (fun x => K x ^ 2) (∫ (x : SS), K x ^ 2)
  have l := (J.add (J.comp Measure.measurePreserving_swap)).le (I.mul _) fun q => b q.1 q.2
  --> l : (∫ (x : SS), K x ^ 2) + ∫ (x : SS), K x ^ 2 ≤ c / t * n
  have a := resid0 s f R (g := fun x => √(t*w x)) (by fun_prop)
  --> a : 0 ≤ ((Pair ψ fun r => √(t * w r) ^ 2) + 2 * SemiT ψ χ fun q => √(t * w q.1) * K q) + 2 * ((∫ (q : Space × Space), K q ^ 2) * ∑ j, nr (χ j))
  simp only [sq_sqrt (p _).le, Pair_mul, show ∀ q, √(t*w q.1) * K q = -(1/2)*(θ q * E q) from fun q => by have := p' q.1; unfold K; field_simp] at a
  --> a : 0 ≤ (t * Pair ψ w + 2 * SemiT ψ χ fun q => -(1 / 2) * (θ q * E q)) + …
  simp only [SemiT, Semi, Wx_mul, S2_mul] at a ⊢
  --> a : 0 ≤ t * Pair ψ w + 2 * (-(1 / 2) * S2 fun i j => Wx i ψ (χ j) fun X => θ (X.2 i - X.2 j, X.1 - X.2 j) * E (X.2 i - X.2 j, X.1 - X.2 j)) + …
  --> ⊢ (S2 fun i j => Wx i ψ (χ j) fun p => θ (p.2 i - p.2 j, p.1 - p.2 j) * E (p.2 i - p.2 j, p.1 - p.2 j)) ≤ …
  linear_combination a + mul_le_mul_of_nonneg_right l (sum_nonneg (s := univ) fun j _ => (f j).1.nr0)
theorem resid (H : Facts) {s} (hs : s < 2) (st : St up ψ) (cw : Continuous w) (h0 : ∀ x, 1 ≤ w x * wf (2*‖x‖^2)^2) (h1 : ∀ x, 1 ≤ w x * (4*wf (‖x‖^2)^2-2)) :
    SW ψ (Res s) ≤ par s 3 * Pair ψ w + par s 4 / par s 3 * (N/2 + 2*Kin ψ/par s 2^2) := by
  obtain ⟨k, a, a1, a2⟩ := norm_res H hs
  --> k : ∀ i ∈ range (nR s), OkT (raw s i);  a : ℝ;  a1 : a < par s 4
  --> a2 : HI (fun q => ∑ o, lam (par s 2) o ^ 2 * (Wt q * sym (Res s) o q ^ 2)) a
  obtain ⟨-, v0, t0, -⟩ := H.2.2.2.1 s hs
  --> v0 : 0 < par s 2;  t0 : 0 < par s 3
  have w0 x : 0 < w x := by nlinarith [h0 x, sq_nonneg (wf (2*‖x‖^2))]
  have R o t (l : t ≤ eta) : Rap fun q : SS => exp (t*(‖q.1‖^2+‖q.2‖^2)) * sym (Res s) o q := by
    have : Rap fun q : SS => exp (t*(‖q.1‖^2+‖q.2‖^2)) * Res s o q := by
      simp only [Res, Finset.sum_apply, mul_sum]; refine .sum _ fun i h => ?_
      --> i : ℕ;  h : i ∈ range (nR s)  ⊢ Rap fun q => rexp (t * (‖q.1‖ ^ 2 + ‖q.2‖ ^ 2)) * TF (raw s i) o q
      have k := k i h; generalize raw s i = T at k
      --> T : ℕ → ℝ;  k : OkT T  ⊢ Rap fun q => rexp (t * (‖q.1‖ ^ 2 + ‖q.2‖ ^ 2)) * TF T o q
      refine ((Co.mono k (sub_le_sub_left l _) (sub_le_sub_left l _)).rap.mul (fun q => mq (T 3) (T 4) (T 5) q * sel o (T 7) (T 8 • q.1 + T 9 • q.2) + sel o (T 6) (T 10 • q.1 + T 11 • q.2)) ?_).cg fun q => ?_
      --> ⊢ Pol fun q => mq (T 3) (T 4) (T 5) q * sel o (T 7) (T 8 • q.1 + T 9 • q.2) + sel o (T 6) (T 10 • q.1 + T 11 • q.2)
      · rcases o with _ | l <;> simp [mq, sel]; /-> ⊢ Pol fun q => (T 3 * ‖q.1‖ ^ 2 + T 4 * ‖q.2‖ ^ 2 + T 5 * ⟪q.1, q.2⟫) * T 7 + T 6 -/ fun_prop
        --> l : Fin 3
        --> ⊢ Pol fun q => (T 3 * ‖q.1‖ ^ 2 + T 4 * ‖q.2‖ ^ 2 + T 5 * ⟪q.1, q.2⟫) * (T 8 * q.1.ofLp l + T 9 * q.2.ofLp l) + (T 10 * q.1.ofLp l + T 11 * q.2.ofLp l)
        have a := (Pol.co l).comp (Pol.id (E := SS)).fst; have b := (Pol.co l).comp (Pol.id (E := SS)).snd
        --> a1 : a✝ < par s 4;  a2 : HI (fun q => ∑ o, lam (par s 2) o ^ 2 * (Wt q * sym (Res s) o q ^ 2)) a✝
        --> a : Pol fun x => x.1.ofLp l;  b : Pol fun x => x.2.ofLp l
        have c x y := ((Pol.const x).mul a).add ((Pol.const y).mul b)
        --> c : ∀ (x y : ℝ), Pol fun x_1 => x * x_1.1.ofLp l + y * x_1.2.ofLp l
        exact (Pol.mul (by fun_prop) (c _ _)).add (c _ _)
      --> q : SS
      --> ⊢ (mq (T 3) (T 4) (T 5) q * sel o (T 7) (T 8 • q.1 + T 9 • q.2) + sel o (T 6) (T 10 • q.1 + T 11 • q.2)) * rexp (-mq (T 0 - t) (T 1 - t) (T 2) q) = …
      rw [TF, mul_left_comm (exp _), ← exp_add]; congr 2; unfold mq; /-> ⊢ -((T 0 - t) * ‖q.1‖ ^ 2 + (T 1 - t) * ‖q.2‖ ^ 2 + T 2 * ⟪q.1, q.2⟫) = t * (‖q.1‖ ^ 2 + ‖q.2‖ ^ 2) + -(T 0 * ‖q.1‖ ^ 2 + T 1 * ‖q.2‖ ^ 2 + T 2 * ⟪q.1, q.2⟫) -/ ring
    exact (this.add (this.swap.cmul (sgn o))).cg fun q => by simp only [sym, add_comm (‖q.2‖^2)]; /-> q : SS  ⊢ rexp (t * (‖q.1‖ ^ 2 + ‖q.2‖ ^ 2)) * Res s o q + sgn o * (rexp (t * (‖q.1‖ ^ 2 + ‖q.2‖ ^ 2)) * Res s o (q.2, q.1)) = rexp (t * (‖q.1‖ ^ 2 + ‖q.2‖ ^ 2)) * (Res s o q + sgn o * Res s o (q.2, q.1)) -/ ring
  have R0 o : Rap (sym (Res s) o) := by simpa using R o 0 eta0.le
  have R1 o : Rap fun q : SS => wf (‖q.1‖^2+‖q.2‖^2) * sym (Res s) o q := (((R o _ le_rfl).cmul 256).sub ((R0 o).cmul 255)).cg fun _ => by rw [wf]; /-> o : O3;  x✝ : SS  ⊢ 256 * (rexp (eta * (‖x✝.1‖ ^ 2 + ‖x✝.2‖ ^ 2)) * sym (Res s) o x✝) - 255 * sym (Res s) o x✝ = (256 * rexp (eta * (‖x✝.1‖ ^ 2 + ‖x✝.2‖ ^ 2)) - 255) * sym (Res s) o x✝ -/ ring
  have I o : ∃ n, HI (fun q => Wt q * sym (Res s) o q^2) n := ⟨_, hi (((R1 o).m (R1 o)).cg fun _ => by rw [Wt]; ring).int⟩
  choose n I using I
  --> n : O3 → ℝ;  I : ∀ (o : O3), HI (fun q => Wt q * sym (Res s) o q ^ 2) (n o)
  have n0 o := (I o).nn fun _ => by unfold Wt; /-> o : O3;  x✝ : SS  ⊢ 0 ≤ wf (‖x✝.1‖ ^ 2 + ‖x✝.2‖ ^ 2) ^ 2 * sym (Res s) o x✝ ^ 2 -/ positivity
  --> n0 : ∀ (o : O3), 0 ≤ n o
  have e o x y : sym (Res s) o (y,x)^2 = sym (Res s) o (x,y)^2 := by cases o <;> simp [sym, sgn] <;> ring
  have ex (x : Space) : ∃ a, 0 ≤ a ∧ exp (eta*‖x‖^2) = 1+a := ⟨exp (eta*‖x‖^2)-1, by have := eta0; simp; positivity, by ring⟩
  have key o t (t0 : 0 < t) : SemiT ψ (cj ψ o) (sym (Res s) o) ≤ t * Pair ψ w + n o * (o.elim (1/2) (fun _ => 1) * ∑ j, nr (cj ψ o j)) / t := by
    rcases o with _ | l
    --> ⊢ SemiT ψ (cj ψ none) (sym (Res s) none) ≤ t * Pair ψ w + n none * ((none.elim (1 / 2) fun x => 1) * ∑ j, nr (cj ψ none j)) / t
    · have c : Continuous fun q : SS => 2*w q.1/(w q.1+w q.2) := .div (by fun_prop) (by fun_prop) fun _ => (add_pos (w0 _) (w0 _)).ne'
      refine le_of_eq_of_le (S2_cg fun i j e => ?_) (resid1 st.1 st.f0 (R0 _) (R1 _) (I _) (e _) cw w0 c t0 one_half_pos fun x y => ?_)
      --> i j : Fin N;  e : j ≠ i
      --> ⊢ (Wx i ψ (cj ψ none j) fun p => (fun x x' y => sym (Res s) none (x - y, x' - y)) (p.2 i) p.1 (p.2 j)) = Wx i ψ ((fun x => ψ) j) fun p => (fun x x' y => (fun q => 2 * w q.1 / (w q.1 + w q.2) * sym (Res s) none q) (x - y, x' - y)) (p.2 i) p.1 (p.2 j)
      · have T : Continuous fun p : Om N => (p.2 i - p.2 j, p.1 - p.2 j) := by fun_prop
        have A := st.1.wx st.1 i _ ((c.fun_mul (R0 none).1).comp' T)
        --> A : HI (fun p => 2 * w (p.2 i - p.2 j, p.1 - p.2 j).1 / (w (p.2 i - p.2 j, p.1 - p.2 j).1 + w (p.2 i - p.2 j, p.1 - p.2 j).2) * sym (Res s) none (p.2 i - p.2 j, p.1 - p.2 j) * (↑ψ p.2 * ↑ψ (update p.2 i p.1))) (Wx i ψ ψ fun x => 2 * w (x.2 i - x.2 j, x.1 - x.2 j).1 / (w (x.2 i - x.2 j, x.1 - x.2 j).1 + w (x.2 i - x.2 j, x.1 - x.2 j).2) * sym (Res s) none (x.2 i - x.2 j, x.1 - x.2 j))
        refine ((st.1.wx st.1 i _ ((R0 none).1.comp' T)).uq ((A.add (A.comp (sw_mp i))).mul (1/2)) fun p => ?_).trans (by ring)
        --> p : Om N  ⊢ (long)
        have := w0 (p.2 i - p.2 j); have := w0 (p.1 - p.2 j)
        --> this✝ : 0 < w (p.2 i - p.2 j);  this : 0 < w (p.1 - p.2 j)  ⊢ (long)
        simp [sw, e, sym, sgn]; field_simp; ring
      --> x y : Space
      --> ⊢ (2 * w (x, y).1 / (w (x, y).1 + w (x, y).2)) ^ 2 / w x + (2 * w (y, x).1 / (w (y, x).1 + w (y, x).2)) ^ 2 / w y ≤ (4 * none.elim (1 / 2) fun x => 1) * Wt (x, y)
      have a := h0 x; have b := h0 y; have := w0 x; have := w0 y
      --> a1 : a✝ < par s 4;  a2 : HI (fun q => ∑ o, lam (par s 2) o ^ 2 * (Wt q * sym (Res s) o q ^ 2)) a✝
      --> a : 1 ≤ w x * wf (2 * ‖x‖ ^ 2) ^ 2;  b : 1 ≤ w y * wf (2 * ‖y‖ ^ 2) ^ 2;  this✝ : 0 < w x
      --> this : 0 < w y
      obtain ⟨p, _, hp⟩ := ex x; obtain ⟨q, _, hq⟩ := ex y
      --> p : ℝ;  left✝¹ : 0 ≤ p;  hp : rexp (eta * ‖x‖ ^ 2) = 1 + p;  q : ℝ;  left✝ : 0 ≤ q
      --> hq : rexp (eta * ‖y‖ ^ 2) = 1 + q
      have c : wf (2*‖x‖^2) * wf (2*‖y‖^2) ≤ Wt (x,y) ∧ 0 < wf (2*‖x‖^2) * wf (2*‖y‖^2) := by
        simp only [Wt, wf, two_mul, mul_add eta, exp_add, hp, hq]; /-> ⊢ (256 * ((1 + p) * (1 + p)) - 255) * (256 * ((1 + q) * (1 + q)) - 255) ≤ (256 * ((1 + p) * (1 + q)) - 255) ^ 2 ∧ 0 < (256 * ((1 + p) * (1 + p)) - 255) * (256 * ((1 + q) * (1 + q)) - 255) -/ exact ⟨by linarith [sq_nonneg (p-q)], by ring_nf; /-> ⊢ 0 < 1 + p * 512 + p * q * 262144 + p * q ^ 2 * 131072 + p ^ 2 * 256 + p ^ 2 * q * 131072 + p ^ 2 * q ^ 2 * 65536 + q * 512 + q ^ 2 * 256 -/ positivity⟩
      have d : 2 ≤ (w x+w y) * (wf (2*‖x‖^2) * wf (2*‖y‖^2)) := le_of_sq_le_sq (by linarith [one_le_mul_of_one_le_of_one_le a b, sq_nonneg ((w x-w y) * (wf (2*‖x‖^2) * wf (2*‖y‖^2)))]) (mul_nonneg (by linarith) c.2.le)
      grw [c.1] at d; dsimp only; rw [add_comm (w y)]
      --> d : 2 ≤ (w x + w y) * Wt (x, y)
      --> ⊢ (2 * w x / (w x + w y)) ^ 2 / w x + (2 * w y / (w x + w y)) ^ 2 / w y ≤ …
      calc _ = 2*2/(w x+w y) := by field_simp
        _ ≤ _ := by rw [div_le_iff₀ (by linarith)]; simp only [Option.elim]; /-> ⊢ 2 * 2 ≤ 4 * (1 / 2) * Wt (x, y) * (w x + w y) -/ linarith only [d]
    --> l : Fin 3
    --> ⊢ SemiT ψ (cj ψ (some l)) (sym (Res s) (some l)) ≤ t * Pair ψ w + n (some l) * (((some l).elim (1 / 2) fun x => 1) * ∑ j, nr (cj ψ (some l) j)) / t
    simpa using! resid1 (θ := fun _ => 1) st.1 (st.f1 l) (R0 (some l)) (R1 _) (I _) (e _) cw w0 continuous_const t0 one_pos fun x y => by
      --> x y : Space  ⊢ 1 ^ 2 / w x + 1 ^ 2 / w y ≤ 4 * 1 * Wt (x, y)
      grw [one_pow, (div_le_iff₀' (w0 x)).2 (h1 x), (div_le_iff₀' (w0 y)).2 (h1 y)]
      --> ⊢ 4 * wf (‖x‖ ^ 2) ^ 2 - 2 + (4 * wf (‖y‖ ^ 2) ^ 2 - 2) ≤ 4 * 1 * Wt (x, y)
      obtain ⟨p, _, hp⟩ := ex x; obtain ⟨q, _, hq⟩ := ex y
      --> p : ℝ;  left✝¹ : 0 ≤ p;  hp : rexp (eta * ‖x‖ ^ 2) = 1 + p;  q : ℝ;  left✝ : 0 ≤ q
      --> hq : rexp (eta * ‖y‖ ^ 2) = 1 + q
      simp only [Wt, wf, mul_add eta, exp_add, hp, hq]; rw [← sub_nonneg]; ring_nf; /-> ⊢ 0 ≤ p * q * 526336 + p * q ^ 2 * 524288 + p ^ 2 * q * 524288 + p ^ 2 * q ^ 2 * 262144 -/ positivity
  --> key : ∀ (o : O3) (t : ℝ), 0 < t → SemiT ψ (cj ψ o) (sym (Res s) o) ≤ t * Pair ψ w + n o * ((Option.elim o (1 / 2) fun x => 1) * ∑ j, nr (cj ψ o j)) / t
  have hn := a2.uq (.sum univ fun o _ => (I o).mul (lam (par s 2) o^2)) fun _ => rfl
  --> hn : a = ∑ i, lam (par s 2) i ^ 2 * n i
  clear R R0 R1 I e ex k a2
  obtain ⟨d, d0, hd⟩ : ∃ d, 0 < d ∧ par s 4 = a + 4*d := ⟨(par s 4-a)/4, by linarith, by ring⟩
  have b0 : 0 < par s 4 := by rw [hd, hn]; /-> ⊢ 0 < ∑ i, lam (par s 2) i ^ 2 * n i + 4 * d -/ exact add_pos_of_nonneg_of_pos (sum_nonneg fun o _ => mul_nonneg (sq_nonneg _) (n0 o)) (by linarith)
  have k2 o : SemiT ψ (cj ψ o) (sym (Res s) o) ≤ par s 3 / par s 4 * (lam (par s 2) o^2 * n o + d) * Pair ψ w + par s 4 / par s 3 / lam (par s 2) o^2 * (o.elim (1/2) (fun _ => 1) * ∑ j, nr (cj ψ o j)) := by
    have := n0 o; have : 0 < lam (par s 2) o := by cases o; /-> this : 0 ≤ n none  ⊢ 0 < lam (par s 2) none -/ exacts [one_pos, v0]
    refine (key o _ (by positivity)).trans (add_le_add le_rfl ?_)
    --> ⊢ n o * … / (par s 3 / par s 4 * (lam (par s 2) o ^ 2 * n o + d)) ≤ par s 4 / par s 3 / lam (par s 2) o ^ 2 * ((Option.elim o (1 / 2) fun x => 1) * ∑ j, nr (cj ψ o j))
    rw [mul_div_right_comm]; refine mul_le_mul_of_nonneg_right (by field_simp; linarith) ?_
    --> ⊢ 0 ≤ (Option.elim o (1 / 2) fun x => 1) * ∑ j, nr (cj ψ o j)
    cases o <;> simp [cj, st.3]; /-> val✝ : Fin 3;  this✝ : 0 ≤ n (some val✝);  this : 0 < lam (par s 2) (some val✝)  ⊢ 0 ≤ ∑ j, nr (dj ψ val✝ j) -/ exact sum_nonneg fun _ _ => st.1.d.nr0
  --> k2 : ∀ (o : O3), SemiT ψ (cj ψ o) (sym (Res s) o) ≤ par s 3 / par s 4 * (lam (par s 2) o ^ 2 * n o + d) * Pair ψ w + par s 4 / par s 3 / lam (par s 2) o ^ 2 * ((Option.elim o (1 / 2) fun x => 1) * ∑ j, nr (cj ψ o j))
  rw [SW_ap]; refine (sum_le_sum (s := univ) fun o _ => k2 o).trans_eq ?_
  --> ⊢ ∑ i, (par s 3 / par s 4 * (lam (par s 2) i ^ 2 * n i + d) * Pair ψ w + par s 4 / par s 3 / lam (par s 2) i ^ 2 * ((Option.elim i (1 / 2) fun x => 1) * ∑ j, nr (cj ψ i j))) = …
  rw [sum_add_distrib, ← sum_mul, ← mul_sum, sum_add_distrib, ← hn]
  --> ⊢ par s 3 / par s 4 * (a + ∑ x, d) * Pair ψ w + ∑ x, par s 4 / par s 3 / lam (par s 2) x ^ 2 * ((Option.elim x (1 / 2) fun x => 1) * ∑ j, nr (cj ψ x j)) = …
  simp [← hd, b0.ne', lam, cj, st.3, Kin, ← mul_sum]; /-> ⊢ par s 4 / par s 3 * (2⁻¹ * ↑N) + par s 4 / par s 3 / par s 2 ^ 2 * ∑ i, ∑ j, nr (dj ψ i j) = par s 4 / par s 3 * (↑N / 2 + 2 * ((∑ i, ∑ j, nr (dj ψ i j)) / 2) / par s 2 ^ 2) -/ ring
end
end J
end

noncomputable section
namespace J
open MeasureTheory Real Filter Topology Function Finset
open scoped RealInnerProductSpace
set_option autoImplicit false
/-! Soundness of the check that a function of one variable is nonnegative. -/
section
open Numerics hiding erf row col
variable {f g : ℝ → ℝ} {a b m n p q : ℝ}
def B2 (a b : ℝ) (f : ℝ → ℝ) (m p : ℝ) := ∃ f1 f2 : ℝ → ℝ, (∀ x, HasDerivAt f (f1 x) x) ∧ (∀ x, HasDerivAt f1 (f2 x) x) ∧
  ∀ x ∈ Set.Icc a b, |f x| ≤ m ∧ |f1 x| ≤ m*p ∧ |f2 x| ≤ m*p^2
lemma mul_bd (h : |a| ≤ m) (k : |b| ≤ n) : |a*b| ≤ m*n := by rw [abs_mul]; exact mul_le_mul h k (abs_nonneg _) ((abs_nonneg _).trans h)
lemma B2.mul (h : B2 a b f m p) (k : B2 a b g n q) : B2 a b (fun x => f x * g x) (m*n) (p+q) := by
  obtain ⟨f1, f2, a1, a2, h⟩ := h; obtain ⟨g1, g2, b1, b2, k⟩ := k
  --> f1 f2 : ℝ → ℝ;  a1 : ∀ (x : ℝ), HasDerivAt f (f1 x) x;  a2 : ∀ (x : ℝ), HasDerivAt f1 (f2 x) x
  --> h : ∀ x ∈ Set.Icc a b, |f x| ≤ m ∧ |f1 x| ≤ m * p ∧ |f2 x| ≤ m * p ^ 2;  g1 g2 : ℝ → ℝ
  --> b1 : ∀ (x : ℝ), HasDerivAt g (g1 x) x;  b2 : ∀ (x : ℝ), HasDerivAt g1 (g2 x) x
  --> k : ∀ x ∈ Set.Icc a b, |g x| ≤ n ∧ |g1 x| ≤ n * q ∧ |g2 x| ≤ n * q ^ 2
  refine ⟨_, _, fun x => (a1 x).mul (b1 x), fun x => ((a2 x).mul (b1 x)).add ((a1 x).mul (b2 x)), fun x e => ?_⟩
  --> x : ℝ;  e : x ∈ Set.Icc a b
  --> ⊢ |(fun x => f x * g x) x| ≤ m * n ∧ |f1 x * g x + f x * g1 x| ≤ m * n * (p + q) ∧ |f2 x * g x + f1 x * g1 x + (f1 x * g1 x + f x * g2 x)| ≤ m * n * (p + q) ^ 2
  obtain ⟨h0, h1, h2⟩ := h x e; obtain ⟨k0, k1, k2⟩ := k x e
  --> h0 : |f x| ≤ m;  h1 : |f1 x| ≤ m * p;  h2 : |f2 x| ≤ m * p ^ 2;  k0 : |g x| ≤ n;  k1 : |g1 x| ≤ n * q
  --> k2 : |g2 x| ≤ n * q ^ 2
  refine ⟨mul_bd h0 k0, ?_, ?_⟩
  --> ⊢ |f1 x * g x + f x * g1 x| ≤ m * n * (p + q)
  · grw [abs_add_le, mul_bd h1 k0, mul_bd h0 k1]; /-> ⊢ m * p * n + m * (n * q) ≤ m * n * (p + q) -/ linarith
  --> ⊢ |f2 x * g x + f1 x * g1 x + (f1 x * g1 x + f x * g2 x)| ≤ m * n * (p + q) ^ 2
  · grw [abs_add_le, abs_add_le, abs_add_le, mul_bd h2 k0, mul_bd h0 k2, mul_bd h1 k1]; /-> ⊢ m * p ^ 2 * n + m * p * (n * q) + (m * p * (n * q) + m * (n * q ^ 2)) ≤ m * n * (p + q) ^ 2 -/ linarith
lemma B2.c (c : ℝ) : B2 a b (fun _ => c) |c| 0 := ⟨_, _, fun x => hasDerivAt_const x c, fun x => hasDerivAt_const x 0, by simp⟩
lemma B2.pow (h : B2 a b f m p) (k : ℕ) : B2 a b (fun x => f x ^ k) (m^k) (k*p) := by
  induction k with
  --> ⊢ B2 a b (fun x => f x ^ 0) (m ^ 0) (↑0 * p)
  | zero => simpa using B2.c 1
  --> ih : B2 a b (fun x => f x ^ k) (m ^ k) (↑k * p)
  --> ⊢ B2 a b (fun x => f x ^ (k + 1)) (m ^ (k + 1)) (↑(k + 1) * p)
  | succ k ih => simpa [pow_succ, add_mul] using ih.mul h
lemma B2.ge (h : B2 a b f m p) {x d t : ℝ} (l : a ≤ x) (r : x+d ≤ b) (d0 : 0 ≤ d) (t0 : 0 ≤ t) (t1 : t ≤ 1) :
    (1-t) * f x + t * f (x+d) - m*p^2*(d^2/2) ≤ f (x+t*d) := by
  obtain ⟨f1, f2, a1, a2, h⟩ := h
  --> f1 f2 : ℝ → ℝ;  a1 : ∀ (x : ℝ), HasDerivAt f (f1 x) x;  a2 : ∀ (x : ℝ), HasDerivAt f1 (f2 x) x
  --> h : ∀ x ∈ Set.Icc a b, |f x| ≤ m ∧ |f1 x| ≤ m * p ∧ |f2 x| ≤ m * p ^ 2
  have b1 y : HasDerivAt (fun y => f y - m*p^2/2*(y-x)^2) (f1 y - m*p^2*(y-x)) y := ((a1 y).sub ((((hasDerivAt_id y).sub_const x).pow 2).const_mul _)).congr_deriv (by simp; /-> y : ℝ  ⊢ m * p ^ 2 / 2 * (2 * (y - x)) = m * p ^ 2 * (y - x) -/ ring)
  have b2 y := (a2 y).sub (((hasDerivAt_id y).sub_const x).const_mul (m*p^2))
  --> b2 : ∀ (y : ℝ), HasDerivAt (f1 - fun y => m * p ^ 2 * (id y - x)) (f2 y - m * p ^ 2 * 1) y
  have := (concaveOn_of_hasDerivWithinAt2_nonpos (convex_Icc a b) (fun y _ => (b1 y).continuousAt.continuousWithinAt) (fun y _ => (b1 y).hasDerivWithinAt)
    (fun y _ => (b2 y).hasDerivWithinAt) fun y e => by linarith [le_abs_self (f2 y), (h y (interior_subset e)).2.2]).2 (x := x) ⟨l, by linarith⟩ (y := x+d) ⟨by linarith, r⟩ (sub_nonneg.2 t1) t0 (by ring)
  --> this : (1 - t) • (fun y => f y - m * p ^ 2 / 2 * (y - x) ^ 2) x + t • (fun y => f y - m * p ^ 2 / 2 * (y - x) ^ 2) (x + d) ≤ (fun y => f y - m * p ^ 2 / 2 * (y - x) ^ 2) ((1 - t) • x + t • (x + d))
  simp only [smul_eq_mul, show (1-t)*x+t*(x+d) = x+t*d by ring] at this
  --> this : (1 - t) * (f x - m * p ^ 2 / 2 * (x - x) ^ 2) + t * (f (x + d) - m * p ^ 2 / 2 * (x + d - x) ^ 2) ≤ f (x + t * d) - m * p ^ 2 / 2 * (x + t * d - x) ^ 2
  have z := mul_nonneg ((abs_nonneg _).trans (h x ⟨l, by linarith⟩).2.2) (sq_nonneg d)
  --> z : 0 ≤ m * p ^ 2 * d ^ 2
  nlinarith [mul_nonneg z (sq_nonneg (t-1/2))]
lemma B2.phi (h : 0 ≤ a) (l : a < b) (m) : B2 a b (phi m) (if m < 5 then b^m else 1) (if m < 5 then m/b else 1) := by
  have p := h.trans_lt l
  --> p : 0 < b
  unfold Numerics.phi; split_ifs
  --> h✝ : m < 5  ⊢ B2 a b (fun r => r ^ m) (b ^ m) (↑m / b)
  · exact B2.pow (p := b⁻¹) ⟨_, _, hasDerivAt_id', fun x => hasDerivAt_const x 1, fun x e => by simp [p.ne', abs_of_nonneg (h.trans e.1), e.2]; positivity⟩ m
  --> h✝ : ¬m < 5  ⊢ B2 a b (fun r => sin (0.8 * r)) 1 1
  refine ⟨_, _, fun x => ((hasDerivAt_id' x).const_mul _).sin, fun x => ((hasDerivAt_id' x).const_mul _).cos.mul_const _, fun x _ => ?_⟩
  --> x : ℝ;  x✝ : x ∈ Set.Icc a b
  --> ⊢ |(fun r => sin (0.8 * r)) x| ≤ 1 ∧ |cos (0.8 * x) * (0.8 * 1)| ≤ 1 * 1 ∧ |-sin (0.8 * x) * (0.8 * 1) * (0.8 * 1)| ≤ 1 * 1 ^ 2
  have := abs_sin_le_one (0.8*x); have := abs_cos_le_one (0.8*x); /-> this✝ : |sin (0.8 * x)| ≤ 1;  this : |cos (0.8 * x)| ≤ 1 -/ grind
lemma rem_le (x : ℝ) : |exp x - ∑ k ∈ range 24, x^k/k.factorial| ≤ rem |x| := by
  have e : |exp x - ∑ k ∈ range 24, x^k/k.factorial| = ‖Complex.exp x - ∑ k ∈ range 24, (x:ℂ)^k/k.factorial‖ := by norm_cast
  rw [e, rem]; split_ifs with h
  --> h : |x| < 12  ⊢ ‖Complex.exp ↑x - ∑ k ∈ range 24, ↑x ^ k / ↑k.factorial‖ ≤ |x| ^ 24 * fac
  · exact (Complex.exp_bound' (by simp; linarith)).trans_eq (by rw [fac, Complex.norm_real, norm_eq_abs]; /-> ⊢ |x| ^ 24 / ↑(Nat.factorial 24) * 2 = |x| ^ 24 * (2 / ↑(Nat.factorial 24)) -/ ring)
  --> h : ¬|x| < 12  ⊢ ‖Complex.exp ↑x - ∑ k ∈ range 24, ↑x ^ k / ↑k.factorial‖ ≤ |x| ^ 24 * rexp |x|
  · simpa using Complex.norm_exp_sub_sum_le_norm_mul_exp x 24
def FN (s c : ℕ) (r : ℝ) := ∑ i ∈ range (nL s c), LI s c i 0 * (phi (TG s c i) r * exp (-LI s c i 1 * r^2))
lemma TG_lt (s c i) : TG s c i < 6 := by unfold TG tag; /-> ⊢ (if LI s c i 2 = 0 then 0 else if LI s c i 2 = 1 then 1 else if LI s c i 2 = 2 then 2 else if LI s c i 2 = 4 then 4 else 5) < 6 -/ split_ifs <;> omega
lemma bad_ok {s c} (h : 0 ≤ a) (l : a < b) (e : bad s c a b = 0) {r} (r0 : a ≤ r) (r1 : r < b) : 0 ≤ FN s c r := by
  unfold bad at e; extract_lets H E A F err cur d at e
  --> H : ℝ;  E : ℕ → ℝ;  A : ℕ → ℕ → ℝ;  F : ℝ → ℝ;  err cur d : ℝ
  --> e : (∑ j ∈ range 601, if err + cur * d ^ 2 / 2 ≤ F (a + ↑j * d) then 0 else 1) = 0
  have b0 := h.trans_lt l
  --> b0 : 0 < b
  have H0 : 0 < H := by unfold H; /-> ⊢ 0 < b ^ 2 - a ^ 2 -/ nlinarith
  have d0 : 0 < d := by unfold d; /-> ⊢ 0 < (b - a) / 600 -/ linarith
  have T x (e : x ∈ Set.Icc a b) : |x^2-a^2| ≤ H := by unfold H; rw [abs_le]; /-> ⊢ -(b ^ 2 - a ^ 2) ≤ x ^ 2 - a ^ 2 ∧ x ^ 2 - a ^ 2 ≤ b ^ 2 - a ^ 2 -/ constructor <;> nlinarith [e.1, e.2]
  have bt : B2 a b (fun r => (r^2-a^2)/H) 1 (2*b/H) := ⟨fun r => 2*r/H, _, fun x => by simpa using ((hasDerivAt_pow 2 x).sub_const (a^2)).div_const H,
    fun x => ((hasDerivAt_id' x).const_mul 2).div_const H, fun x e => by
      --> x : ℝ;  e : x ∈ Set.Icc a b
      --> ⊢ |(fun r => (r ^ 2 - a ^ 2) / H) x| ≤ 1 ∧ |(fun r => 2 * r / H) x| ≤ 1 * (2 * b / H) ∧ |2 * 1 / H| ≤ 1 * (2 * b / H) ^ 2
      simp only [abs_div, abs_of_pos H0, one_mul, mul_one, abs_two, div_le_one H0]
      --> ⊢ |x ^ 2 - a ^ 2| ≤ H ∧ |2 * x| / H ≤ 2 * b / H ∧ 2 / H ≤ (2 * b / H) ^ 2
      refine ⟨T x e, by gcongr; grind, ?_⟩; field_simp; unfold H; /-> ⊢ b ^ 2 - a ^ 2 ≤ 2 * b ^ 2 -/ nlinarith⟩
  obtain ⟨j, t, hj, t0, t1, hr⟩ : ∃ (j : ℕ) (t : ℝ), j < 600 ∧ 0 ≤ t ∧ t ≤ 1 ∧ a+j*d+t*d = r := by
    have : 0 ≤ (r-a)/d := div_nonneg (by linarith) d0.le
    refine ⟨⌊(r-a)/d⌋₊, (r-a)/d-⌊(r-a)/d⌋₊, ?_, sub_nonneg.2 (Nat.floor_le this), by linarith [Nat.lt_floor_add_one ((r-a)/d)], by field_simp; /-> ⊢ a + d * ↑⌊(r - a) / d⌋₊ + (r - a - d * ↑⌊(r - a) / d⌋₊) = r -/ ring⟩
    --> ⊢ ⌊(r - a) / d⌋₊ < 600
    rw [Nat.floor_lt this, div_lt_iff₀ d0]; unfold d; push_cast; /-> ⊢ r - a < 600 * ((b - a) / 600) -/ linarith
  have hj' : (j:ℝ)+1 ≤ 600 := by exact_mod_cast hj
  have k1 : (1-t) * F (a+j*d) + t * F (a+j*d+d) - cur*(d^2/2) ≤ F r := by
    simp only [F, cur, mul_sum, sum_mul, ← sum_add_distrib, ← sum_sub_distrib, ← hr]
    have x1 : a ≤ a+j*d := le_add_of_nonneg_right (mul_nonneg j.cast_nonneg d0.le)
    have x2 : a+j*d+d ≤ b := by have : d = (b-a)/600 := rfl; nlinarith only [this, hj', d0]
    clear e; clear_value cur F A d
    apply sum_le_sum; intro m _; apply sum_le_sum; intro k _
    --> m : ℕ;  a✝¹ : m ∈ range 6;  k : ℕ;  a✝ : k ∈ range 24
    --> ⊢ (1 - t) * (phi m (a + ↑j * d) * (A m k * (((a + ↑j * d) ^ 2 - a ^ 2) / H) ^ k)) + t * (phi m (a + ↑j * d + d) * (A m k * (((a + ↑j * d + d) ^ 2 - a ^ 2) / H) ^ k)) - (|A m k| * if m < 5 then b ^ m else 1) * ((if m < 5 then ↑m / b else 1) + ↑k * (2 * b / H)) ^ 2 * (d ^ 2 / 2) ≤ phi m (a + ↑j * d + t * d) * (A m k * (((a + ↑j * d + t * d) ^ 2 - a ^ 2) / H) ^ k)
    have := ((B2.phi h l m).mul ((B2.c (A m k)).mul (bt.pow k))).ge x1 x2 d0.le t0 t1
    --> this : (1 - t) * (phi m (a + ↑j * d) * (A m k * (((a + ↑j * d) ^ 2 - a ^ 2) / H) ^ k)) + t * (phi m (a + ↑j * d + d) * (A m k * (((a + ↑j * d + d) ^ 2 - a ^ 2) / H) ^ k)) - (if m < 5 then b ^ m else 1) * (|A m k| * 1 ^ k) * ((if m < 5 then ↑m / b else 1) + (0 + ↑k * (2 * b / H))) ^ 2 * (d ^ 2 / 2) ≤ phi m (a + ↑j * d + t * d) * (A m k * (((a + ↑j * d + t * d) ^ 2 - a ^ 2) / H) ^ k)
    rw [one_pow] at this; /-> this : … - (if m < 5 then b ^ m else 1) * (|A m k| * 1) * … * (d ^ 2 / 2) ≤ … -/ linarith only [this]
  have k2 : F r - err ≤ FN s c r := by
    have : F r = ∑ i ∈ range (nL s c), E i * phi (TG s c i) r * ∑ k ∈ range 24, (-LI s c i 1 * (r^2-a^2))^k/k.factorial := by
      simp only [F, A, mul_sum, sum_mul, sum_comm (t := range (nL s c))]
      --> ⊢ ∑ y ∈ range (nL s c), ∑ x ∈ range 6, ∑ i ∈ range 24, phi x r * ((if TG s c y = x then E y * PW s c i y else 0) * ((-H) ^ i / ↑i.factorial) * ((r ^ 2 - a ^ 2) / H) ^ i) = ∑ x ∈ range (nL s c), ∑ i ∈ range 24, E x * phi (TG s c x) r * ((-LI s c x 1 * (r ^ 2 - a ^ 2)) ^ i / ↑i.factorial)
      refine sum_congr rfl fun i _ => ?_
      --> i : ℕ;  x✝ : i ∈ range (nL s c)
      --> ⊢ ∑ x ∈ range 6, ∑ i_1 ∈ range 24, phi x r * ((if TG s c i = x then E i * PW s c i_1 i else 0) * ((-H) ^ i_1 / ↑i_1.factorial) * ((r ^ 2 - a ^ 2) / H) ^ i_1) = ∑ i_1 ∈ range 24, E i * phi (TG s c i) r * ((-LI s c i 1 * (r ^ 2 - a ^ 2)) ^ i_1 / ↑i_1.factorial)
      rw [sum_comm]; refine sum_congr rfl fun k _ => ?_
      --> k : ℕ;  x✝ : k ∈ range 24
      --> ⊢ ∑ x ∈ range 6, phi x r * ((if TG s c i = x then E i * PW s c k i else 0) * ((-H) ^ k / ↑k.factorial) * ((r ^ 2 - a ^ 2) / H) ^ k) = E i * phi (TG s c i) r * ((-LI s c i 1 * (r ^ 2 - a ^ 2)) ^ k / ↑k.factorial)
      simp only [ite_mul, mul_ite, zero_mul, mul_zero, sum_ite_eq, mem_range, TG_lt, if_true, PW, mul_pow, div_pow, neg_pow H, neg_pow (LI ..)]; /-> ⊢ phi (TG s c i) r * (E i * LI s c i 1 ^ k * ((-1) ^ k * H ^ k / ↑k.factorial) * ((r ^ 2 - a ^ 2) ^ k / H ^ k)) = E i * phi (TG s c i) r * ((-1) ^ k * LI s c i 1 ^ k * (r ^ 2 - a ^ 2) ^ k / ↑k.factorial) -/ field_simp
    rw [this, ← sum_sub_distrib]; refine sum_le_sum fun i _ => ?_
    --> i : ℕ;  x✝ : i ∈ range (nL s c)
    --> ⊢ E i * phi (TG s c i) r * ∑ k ∈ range 24, (-LI s c i 1 * (r ^ 2 - a ^ 2)) ^ k / ↑k.factorial - (|E i| * if TG s c i < 5 then b ^ TG s c i else 1) * rem (|LI s c i 1| * H) ≤ LI s c i 0 * (phi (TG s c i) r * rexp (-LI s c i 1 * r ^ 2))
    obtain ⟨_, _, -, -, P⟩ := B2.phi h l (TG s c i)
    --> P : ∀ x ∈ Set.Icc a b, (|phi (TG s c i) x| ≤ if TG s c i < 5 then b ^ TG s c i else 1) ∧ (|w✝¹ x| ≤ (if TG s c i < 5 then b ^ TG s c i else 1) * if TG s c i < 5 then ↑(TG s c i) / b else 1) ∧ |w✝ x| ≤ (if TG s c i < 5 then b ^ TG s c i else 1) * (if TG s c i < 5 then ↑(TG s c i) / b else 1) ^ 2
    have R : rem |-LI s c i 1 * (r^2-a^2)| ≤ rem (|LI s c i 1| * H) := by
      have x : |-LI s c i 1 * (r^2-a^2)| ≤ |LI s c i 1| * H := mul_bd (by simp) (T r ⟨r0, r1.le⟩)
      have f : 0 ≤ fac ∧ fac ≤ 1 := by norm_num [fac, Nat.factorial]
      unfold rem; refine mul_le_mul (by gcongr) ?_ (by split_ifs; exacts [f.1, exp_nonneg _]) (by positivity)
      --> ⊢ (if |-LI s c i 1 * (r ^ 2 - a ^ 2)| < 12 then fac else rexp |-LI s c i 1 * (r ^ 2 - a ^ 2)|) ≤ if |LI s c i 1| * H < 12 then fac else rexp (|LI s c i 1| * H)
      split_ifs; rfl; exact f.2.trans (one_le_exp (by positivity)); linarith; /-> h✝¹ : ¬|-LI s c i 1 * (r ^ 2 - a ^ 2)| < 12;  h✝ : ¬|LI s c i 1| * H < 12  ⊢ rexp |-LI s c i 1 * (r ^ 2 - a ^ 2)| ≤ rexp (|LI s c i 1| * H) -/ exact exp_le_exp.2 x
    have := (abs_le.1 (mul_bd (mul_bd (le_refl |E i|) (P r ⟨r0, r1.le⟩).1) ((rem_le _).trans R))).1
    --> this : -((|E i| * if TG s c i < 5 then b ^ TG s c i else 1) * rem (|LI s c i 1| * H)) ≤ E i * phi (TG s c i) r * (rexp (-LI s c i 1 * (r ^ 2 - a ^ 2)) - …)
    have e : E i * exp (-LI s c i 1 * (r^2-a^2)) = LI s c i 0 * exp (-LI s c i 1 * r^2) := by unfold E; rw [mul_assoc, ← exp_add]; /-> ⊢ LI s c i 0 * rexp (-LI s c i 1 * a ^ 2 + -LI s c i 1 * (r ^ 2 - a ^ 2)) = … -/ ring_nf
    linear_combination this + phi (TG s c i) r * e
  simp only [sum_eq_zero_iff, mem_range, ite_eq_left_iff, one_ne_zero, imp_false, not_not] at e
  --> e : ∀ i < 601, err + cur * d ^ 2 / 2 ≤ F (a + ↑i * d)
  have e1 := e j (by omega); have e2 := e (j+1) (by omega)
  --> e1 : err + cur * d ^ 2 / 2 ≤ F (a + ↑j * d);  e2 : err + cur * d ^ 2 / 2 ≤ F (a + ↑(j + 1) * d)
  rw [Nat.cast_succ, add_one_mul, ← add_assoc] at e2
  --> e2 : err + cur * d ^ 2 / 2 ≤ F (a + ↑j * d + d)
  linarith [mul_le_mul_of_nonneg_left e1 (sub_nonneg.2 t1), mul_le_mul_of_nonneg_left e2 t0]
theorem FN_nn (H : Facts) {s c} (hs : s < 2) (hc : c < 6) {r} (r0 : 0 ≤ r) : 0 ≤ FN s c r := by
  obtain ⟨z, h⟩ := H.2.2.1
  --> z : rv 0 = 0
  obtain ⟨R1, n0, t0, A, B, C⟩ := h s hs c hc
  --> R1 : 1 < rv (niv c);  n0 : 0 < nL s c;  t0 : TG s c 0 < 5
  --> A : ∀ i < nL s c - 1, LI s c 0 1 ≤ LI s c (i + 1) 1 ∧ ↑(TG s c (i + 1)) - ↑(TG s c 0) ≤ 2 * (LI s c (i + 1) 1 - LI s c 0 1) * rv (niv c) ^ 2
  --> B : ∑ i ∈ range (nL s c - 1), (if TG s c (i + 1) < 5 then max (-LI s c (i + 1) 0) 0 else |LI s c (i + 1) 0|) * far s c (i + 1) ≤ LI s c 0 0 * far s c 0
  --> C : ∀ j < niv c, 0 ≤ rv j ∧ rv j < rv (j + 1) ∧ bad s c (rv j) (rv (j + 1)) = 0
  rcases lt_or_ge r (rv (niv c)) with l | l
  --> l : r < rv (niv c)
  · generalize niv c = n at l C
    --> n : ℕ;  l : r < rv n;  C : ∀ j < n, 0 ≤ rv j ∧ rv j < rv (j + 1) ∧ bad s c (rv j) (rv (j + 1)) = 0
    induction n with
    --> l : r < rv 0;  C : ∀ j < 0, 0 ≤ rv j ∧ rv j < rv (j + 1) ∧ bad s c (rv j) (rv (j + 1)) = 0
    | zero => linarith
    | succ n ih =>
      --> ih : r < rv n → (∀ j < n, 0 ≤ rv j ∧ rv j < rv (j + 1) ∧ bad s c (rv j) (rv (j + 1)) = 0) → 0 ≤ FN s c r
      --> l : r < rv (n + 1);  C : ∀ j < n + 1, 0 ≤ rv j ∧ rv j < rv (j + 1) ∧ bad s c (rv j) (rv (j + 1)) = 0
      rcases lt_or_ge r (rv n) with k | k
      --> k : r < rv n
      · exact ih k fun j _ => C j (by omega)
      --> k : rv n ≤ r
      obtain ⟨a, b, c⟩ := C n (by omega); exact bad_ok a b c k l
  --> l : rv (niv c) ≤ r
  unfold far at B; generalize rv (niv c) = R at *
  --> R : ℝ;  R1 : 1 < R
  --> A : ∀ i < nL s c - 1, LI s c 0 1 ≤ LI s c (i + 1) 1 ∧ ↑(TG s c (i + 1)) - ↑(TG s c 0) ≤ 2 * (LI s c (i + 1) 1 - LI s c 0 1) * R ^ 2
  --> B : ∑ i ∈ range (nL s c - 1), … * (R ^ TG s c (i + 1) * rexp (-LI s c (i + 1) 1 * R ^ 2)) ≤ LI s c 0 0 * (R ^ TG s c 0 * rexp (-LI s c 0 1 * R ^ 2))
  --> l : R ≤ r
  have R0 : 0 < R := by linarith
  have rp : 0 < r := by linarith
  let w i (r : ℝ) := r^TG s c i * exp (-LI s c i 1 * r^2)
  have w0 : 0 < w 0 R := by unfold w; /-> ⊢ 0 < R ^ TG s c 0 * rexp (-LI s c 0 1 * R ^ 2) -/ positivity
  replace B := mul_le_mul_of_nonneg_right B (a := w 0 r / w 0 R) (by unfold w; /-> ⊢ 0 ≤ r ^ TG s c 0 * rexp (-LI s c 0 1 * r ^ 2) / (R ^ TG s c 0 * rexp (-LI s c 0 1 * R ^ 2)) -/ positivity)
  --> B : (∑ i ∈ range (nL s c - 1), …) * (w 0 r / w 0 R) ≤ … * (w 0 r / w 0 R)
  rw [mul_assoc, mul_div_cancel₀ _ w0.ne', sum_mul] at B
  --> B : ∑ i ∈ range (nL s c - 1), … * (w 0 r / w 0 R) ≤ LI s c 0 0 * w 0 r
  rw [FN, ← Nat.sub_add_cancel n0, sum_range_succ', phi, if_pos t0]
  --> ⊢ 0 ≤ ∑ k ∈ range (nL s c - Nat.succ 0), LI s c (k + 1) 0 * (phi (TG s c (k + 1)) r * rexp (-LI s c (k + 1) 1 * r ^ 2)) + LI s c 0 0 * (r ^ TG s c 0 * rexp (-LI s c 0 1 * r ^ 2))
  refine le_trans ?_ (add_le_add le_rfl B)
  --> ⊢ 0 ≤ … + ∑ i ∈ range (nL s c - 1), (if TG s c (i + 1) < 5 then max (-LI s c (i + 1) 0) 0 else |LI s c (i + 1) 0|) * (R ^ TG s c (i + 1) * rexp (-LI s c (i + 1) 1 * R ^ 2)) * (w 0 r / w 0 R)
  rw [← sum_add_distrib]; refine sum_nonneg fun i e => ?_
  --> i : ℕ;  e : i ∈ range (nL s c - Nat.succ 0)
  --> ⊢ 0 ≤ LI s c (i + 1) 0 * (phi (TG s c (i + 1)) r * rexp (-LI s c (i + 1) 1 * r ^ 2)) + …
  obtain ⟨a, b⟩ := A i (mem_range.1 e)
  --> a : LI s c 0 1 ≤ LI s c (i + 1) 1
  --> b : ↑(TG s c (i + 1)) - ↑(TG s c 0) ≤ 2 * (LI s c (i + 1) 1 - LI s c 0 1) * R ^ 2
  have k : w (i+1) r ≤ w (i+1) R * (w 0 r / w 0 R) := by
    simp only [w, ← rpow_natCast _ (TG ..), rpow_def_of_pos R0, rpow_def_of_pos rp, ← exp_add, ← exp_sub, exp_le_exp]
    --> ⊢ log r * ↑(TG s c (i + 1)) + -LI s c (i + 1) 1 * r ^ 2 ≤ log R * ↑(TG s c (i + 1)) + -LI s c (i + 1) 1 * R ^ 2 + (log r * ↑(TG s c 0) + -LI s c 0 1 * r ^ 2 - (log R * ↑(TG s c 0) + -LI s c 0 1 * R ^ 2))
    have x := sub_nonneg.2 (log_le_log R0 l)
    --> x : 0 ≤ log r - log R
    have y := log_le_sub_one_of_pos (div_pos rp R0); rw [log_div rp.ne' R0.ne', le_sub_iff_add_le, le_div_iff₀ R0] at y
    --> y : (log r - log R + 1) * R ≤ r
    have : 2*R^2*(log r - log R) ≤ r^2-R^2 := by nlinarith only [y, R0, sq_nonneg (r-R)]
    linarith [mul_le_mul_of_nonneg_left b x, mul_le_mul_of_nonneg_left this (sub_nonneg.2 a)]
  have w1 : 0 ≤ w (i+1) r := by unfold w; /-> ⊢ 0 ≤ r ^ TG s c (i + 1) * rexp (-LI s c (i + 1) 1 * r ^ 2) -/ positivity
  rw [mul_assoc]; refine le_trans ?_ (add_le_add le_rfl (mul_le_mul_of_nonneg_left k (by positivity)))
  --> ⊢ 0 ≤ … + … * w (i + 1) r
  unfold phi; split_ifs
  --> h✝ : TG s c (i + 1) < 5
  --> ⊢ 0 ≤ LI s c (i + 1) 0 * (r ^ TG s c (i + 1) * rexp (-LI s c (i + 1) 1 * r ^ 2)) + max (-LI s c (i + 1) 0) 0 * w (i + 1) r
  · grw [← le_max_left]; /-> ⊢ 0 ≤ … + -LI s c (i + 1) 0 * w (i + 1) r -/ simp [w]
  --> h✝ : ¬TG s c (i + 1) < 5
  --> ⊢ 0 ≤ LI s c (i + 1) 0 * (sin (0.8 * r) * rexp (-LI s c (i + 1) 1 * r ^ 2)) + |LI s c (i + 1) 0| * w (i + 1) r
  have := (abs_le.1 (mul_bd (le_refl |LI s c (i+1) 0|) (mul_bd ((abs_sin_le_one (0.8*r)).trans (one_le_pow₀ (n := TG s c (i+1)) (R1.le.trans l))) (abs_exp (-LI s c (i+1) 1 * r^2)).le))).1
  --> this : -(|LI s c (i + 1) 0| * (r ^ TG s c (i + 1) * rexp (-LI s c (i + 1) 1 * r ^ 2))) ≤ LI s c (i + 1) 0 * (sin (0.8 * r) * rexp (-LI s c (i + 1) 1 * r ^ 2))
  unfold w; /-> ⊢ 0 ≤ … + |LI s c (i + 1) 0| * (r ^ TG s c (i + 1) * rexp (-LI s c (i + 1) 1 * r ^ 2)) -/ linarith
def ev (r : ℝ) (T : ℕ → ℝ) := T 0 * (phi (tag (T 2)) r * exp (-T 1 * r^2))
theorem chk (H : Facts) {s} (hs : s < 2) (c) (hc : c < 6) {r} (r0 : 0 ≤ r) : 0 ≤ ∑ i ∈ range (nL s c), ev r (LJ s c i) :=
  (FN_nn H hs hc r0).trans_eq (sum_congr rfl fun i e => by simp only [TG, LI, mem_range.1 e, if_true, ev])
lemma ev_tm (x : Space) (c a m) : ev ‖x‖ (tm c a m) = c * (phi (tag m) ‖x‖ * gs a x) := rfl
lemma phi_tag (r) : phi (tag 0) r = 1 ∧ phi (tag 1) r = r ∧ phi (tag 2) r = r^2 ∧ phi (tag 4) r = r^4 ∧ phi (tag 5) r = sin (0.8*r) := by norm_num [phi, tag]
def omg (x : Space) := ∑ i ∈ range nom, om i 0 * gs (om i 1) x
end
end J
end

noncomputable section
namespace J
open MeasureTheory Real Filter Topology Function Finset
open scoped RealInnerProductSpace
set_option autoImplicit false
/-! The certificate as an inequality between expectations. -/
section
open Numerics hiding erf row col
variable {N up u s : ℕ} {ψ : Sm (Conf N)}
lemma ft_OF (T : ℕ → ℝ) (p : 0 < T 3) (x) : HI (fun k : Space => -(∑ j ∈ range 3, ev ‖k‖ (ft (T 0) (T 1) (T 2) (T 3) j))/(2*π)^3 * cw k 0 x) (OF T x) := by
  unfold OF ft; generalize T 3 = a at p
  --> a : ℝ;  p : 0 < a
  --> ⊢ HI (fun k => (-∑ j ∈ range 3, ev ‖k‖ fun k => tm (-G3 a * if j = 0 then T 0 + 3 * T 1 / (2 * a) + 15 * T 2 / (4 * a ^ 2) else if j = 1 then -T 1 / (4 * a ^ 2) - 5 * T 2 / (4 * a ^ 3) else T 2 / (16 * a ^ 4)) (1 / (4 * a)) (↑(2 * j)) k) / (2 * π) ^ 3 * ↑(cw k 0) x) ((T 0 + T 1 * ‖x‖ ^ 2 + T 2 * (‖x‖ ^ 2) ^ 2) * gs a x)
  refine ((((ft_ds p [] x).mul (T 0+3*T 1/(2*a)+15*T 2/(4*a^2))).add ((HI.sum univ fun r _ => ft_ds p [ee r, ee r] x).mul (T 1/(4*a^2)+5*T 2/(4*a^3)))).add
    ((HI.sum univ fun r _ => .sum univ fun q _ => ft_ds p [ee r, ee r, ee q, ee q] x).mul (T 2/(16*a^4)))).cg (fun k => ?_) ?_
  --> k : Space
  --> ⊢ (T 0 + 3 * T 1 / (2 * a) + 15 * T 2 / (4 * a ^ 2)) * (gh a k * ↑((ds []) (cw k 0)) x) + (T 1 / (4 * a ^ 2) + 5 * T 2 / (4 * a ^ 3)) * ∑ i, gh a k * ↑((ds [ee i, ee i]) (cw k 0)) x + T 2 / (16 * a ^ 4) * ∑ i, ∑ i_1, gh a k * ↑((ds [ee i, ee i, ee i_1, ee i_1]) (cw k 0)) x = …
  · simp only [sum_range_succ, ev_tm, gh]; norm_num [phi_tag]; rw [pow_mul ‖k‖ 2 2, n3]; simp [Fin.sum_univ_three]; ring
  --> ⊢ (T 0 + 3 * T 1 / (2 * a) + 15 * T 2 / (4 * a ^ 2)) * ↑((ds []) (sg a)) x + (T 1 / (4 * a ^ 2) + 5 * T 2 / (4 * a ^ 3)) * ∑ i, ↑((ds [ee i, ee i]) (sg a)) x + T 2 / (16 * a ^ 4) * ∑ i, ∑ i_1, ↑((ds [ee i, ee i, ee i_1, ee i_1]) (sg a)) x = … * gs a x
  rw [n3]; simp; simp [Fin.sum_univ_three]; field_simp; ring
lemma gs_gs' (a b) (x : Space) : gs (a+b) x = gs a x * gs b x := (gs_gs ..).symm
lemma GS_VL (c F) : GS (nV s) (VL s c) F = GS (nU (3*s)) (UL (3*s) c) F + GS (nU (3*s+1)) (UL (3*s+1) c) F := by
  rw [GS, nV, sum_range_add]; /-> ⊢ ∑ x ∈ range (nU (3 * s)), VL s c x 0 * F (VL s c x 1) + ∑ x ∈ range (nU (3 * s + 1)), VL s c (nU (3 * s) + x) 0 * F (VL s c (nU (3 * s) + x) 1) = … -/ congr 1 <;> exact sum_congr rfl (by simp +contextual [VL])
lemma GS_CL (F) : GS (nC s) (CL s) F = par s 5 * F 3 + GS (nV s) (VL s 3) F := by simp [GS, nC, sum_range_add, CL, tm]
lemma omg_c : Continuous omg := by unfold omg; /-> ⊢ Continuous fun x => ∑ i ∈ range nom, om i 0 * gs (om i 1) x -/ fun_prop
lemma L4_eq (a b t) (x : Space) : ∑ i ∈ range (nom*3+1), ev ‖x‖ (L4 a b t i) = omg x * (a*(256*exp (t*‖x‖^2)-255)^2-b) - 1 := by
  unfold L4; simp only [F_if (ev ‖x‖), sum_if, ev_tm, phi_tag]
  --> ⊢ ∑ i ∈ range (nom * 3), (om (i / 3) 0 * if i % 3 = 0 then a * wc else if i % 3 = 1 then -a * wb else a * wa - b) * (1 * gs (om (i / 3) 1 - t * ↑(2 - i % 3)) x) + ∑ i ∈ range 1, -1 * (1 * gs 0 x) = …
  rw [sum_box _ _ fun i j => om i 0 * (if j = 0 then a*wc else if j = 1 then -a*wb else a*wa-b) * (1*gs (om i 1-t*(2-j:ℕ)) x), omg, sum_mul, sub_eq_add_neg]
  --> ⊢ ∑ a_1 ∈ range nom, ∑ b_1 ∈ range 3, (om a_1 0 * if b_1 = 0 then a * wc else if b_1 = 1 then -a * wb else a * wa + -b) * (1 * gs (om a_1 1 - t * ↑(2 - b_1)) x) + ∑ i ∈ range 1, -1 * (1 * gs 0 x) = ∑ i ∈ range nom, om i 0 * gs (om i 1) x * … - 1
  congr 1; swap; /-> ⊢ ∑ i ∈ range 1, -1 * (1 * gs 0 x) = -1 -/ simp [gs]
  --> ⊢ ∑ a_1 ∈ range nom, ∑ b_1 ∈ range 3, (om a_1 0 * if b_1 = 0 then a * wc else if b_1 = 1 then -a * wb else a * wa + -b) * (1 * gs (om a_1 1 - t * ↑(2 - b_1)) x) = ∑ i ∈ range nom, om i 0 * gs (om i 1) x * (a * (256 * rexp (t * ‖x‖ ^ 2) - 255) ^ 2 - b)
  refine sum_congr rfl fun i _ => ?_
  --> i : ℕ;  x✝ : i ∈ range nom
  --> ⊢ ∑ b_1 ∈ range 3, (om i 0 * …) * (1 * gs (om i 1 - t * ↑(2 - b_1)) x) = …
  have e a (n : ℕ) : gs (a-t*n) x = gs a x * exp (t*‖x‖^2)^n := by simp only [gs, ← exp_nat_mul, ← exp_add]; /-> ⊢ rexp (-(a - t * ↑n) * ‖x‖ ^ 2) = rexp (-a * ‖x‖ ^ 2 + ↑n * (t * ‖x‖ ^ 2)) -/ ring_nf
  simp only [e]; simp [sum_range_succ, wa, wb, wc]; /-> ⊢ om i 0 * (a * 65536) * (gs (om i 1) x * rexp (t * ‖x‖ ^ 2) ^ 2) + -(om i 0 * (a * 130560) * (gs (om i 1) x * rexp (t * ‖x‖ ^ 2))) + om i 0 * (a * 65025 + -b) * gs (om i 1) x = … -/ ring
def val (s : ℕ) := sg1 s + par s 1 - par s 0 * (0.01/√π + 5000*rho*π - 0.045481) - cst (3*s) - cst (3*s+1) - 3*zm s 1 1 - 105*zm s 0 3 - 4*π*rho*zm s 0 1 - par s 4/par s 3/2
variable (H : Facts)
include H
lemma block (hu : u < 6) {t : ℝ} (ht : t = 0 ∨ t = 1) : Asy fun n ψ => t * (UnoT ψ (fun x => ∑ i ∈ range (nO u), OF (OL u i) x) + ∑ i ∈ range (nT u), SW ψ (TF (rawT u i))) +
    (cst u * (n^3:ℕ) + 2 * GS (nU u) (UL u 2) (fun a => Pair ψ (gs a)) + 2 * GS (nU u) (UL u 3) fun a => M2 ψ (sg a)) := by
  have := Asy.sum (range Numerics.rank) fun r => T2a (sch_fa H hu 0 r) (sch_fa H hu 1 r) (cv_fb H hu 2 2 r) (cv_fb H hu 3 2 r) (cv_fb H hu 3 3 r) ht
  --> this : Asy fun n ψ => ∑ i ∈ range rank, (t * XT ψ (fa u 0 i) (fa u 1 i) (fb u 2 i) (fb u 3 i) + (2 * (Dg ψ (UU u 2 2 i) (UU u 3 2 i) (UU u 3 3 i) + 2 * (↑(n ^ 3) * ∫ (q : SS), ↑(fa u 1 i) q.1 * ↑(fb u 2 i) q)) + (2 * ∫ (w : Space), ↑(fa u 1 i) w * ↑(fa u 1 i) w) * (↑(n ^ 3) / rho)))
  refine this.mono fun n ψ _ => ?_
  --> n : ℕ;  ψ : Sm (Conf (n ^ 3));  x✝ : St (n ^ 3 / 2) ψ
  --> ⊢ ∑ i ∈ range rank, (t * XT ψ (fa u 0 i) (fa u 1 i) (fb u 2 i) (fb u 3 i) + (2 * (Dg ψ (UU u 2 2 i) (UU u 3 2 i) (UU u 3 3 i) + 2 * (↑(n ^ 3) * ∫ (q : SS), ↑(fa u 1 i) q.1 * ↑(fb u 2 i) q)) + (2 * ∫ (w : Space), ↑(fa u 1 i) w * ↑(fa u 1 i) w) * (↑(n ^ 3) / rho))) ≤ …
  rw [sum_add_distrib, ← mul_sum, XT_sum H hu, Dg_sum H hu]
variable (hs : s < 2)
include hs
lemma misc : 0 < zm s 0 1 ∧ (∀ i < nC s, 0 < CL s i 1) ∧ (∀ i < nO (3*s), 0 < OL (3*s) i 3) ∧ ∀ i < n0 s, 0 < L0 s i 1 := H.2.2.2.2.1.1 s hs
lemma ZL_pos (o) (h : o < 2 := by decide) : ∀ i < ny o * nC s, 0 < ZL s o i 1 := (H.2.2.2.1 s hs).2.2.2.2.2.1 o h
lemma wts (k) : 0 ≤ GS (ny 1*nC s) (ZL s 1) (gh · k) ∧ 0 ≤ GS (ny 0*nC s) (ZL s 0) (gh · k) ∧ GS (nC s) (CL s) (gh · k)^2 ≤ GS (ny 1*nC s) (ZL s 1) (gh · k) * GS (ny 0*nC s) (ZL s 0) (gh · k) := by
  have e o (h : o < 2) : GS (ny o*nC s) (ZL s o) (gh · k) = GS (ny o) (yz s o) (gs · k) * GS (nC s) (CL s) (gh · k) := by
    rw [GS, GS, GS, sum_mul_sum, ← sum_box]; refine sum_congr rfl fun i l => ?_
    --> i : ℕ;  l : i ∈ range (ny o * nC s)
    --> ⊢ ZL s o i 0 * gh (ZL s o i 1) k = yz s o (i / nC s) 0 * gs (yz s o (i / nC s) 1) k * (CL s (i % nC s) 0 * gh (CL s (i % nC s) 1) k)
    have a := ZL_pos H hs o h i (mem_range.1 l); have b := (misc H hs).2.1 (i%nC s) (Nat.mod_lt _ (by simp [nC]))
    --> a : 0 < ZL s o i 1;  b : 0 < CL s (i % nC s) 1
    simp only [ZL, smo, tm, one_ne_zero, if_true, if_false] at a ⊢
    --> a : 0 < CL s (i % nC s) 1 / (1 + 4 * CL s (i % nC s) 1 * yz s o (i / nC s) 1)
    --> ⊢ yz s o (i / nC s) 0 * CL s (i % nC s) 0 * G3 (CL s (i % nC s) 1) / G3 (CL s (i % nC s) 1 / (1 + 4 * CL s (i % nC s) 1 * yz s o (i / nC s) 1)) * gh (CL s (i % nC s) 1 / (1 + 4 * CL s (i % nC s) 1 * yz s o (i / nC s) 1)) k = …
    generalize CL s _ = c at a b; generalize yz s o _ = y at a
    --> c : ℕ → ℝ;  b : 0 < c 1;  y : ℕ → ℝ;  a : 0 < c 1 / (1 + 4 * c 1 * y 1)
    --> ⊢ y 0 * c 0 * G3 (c 1) / G3 (c 1 / (1 + 4 * c 1 * y 1)) * gh (c 1 / (1 + 4 * c 1 * y 1)) k = y 0 * gs (y 1) k * (c 0 * gh (c 1) k)
    have := G3_pos a
    --> this : 0 < G3 (c 1 / (1 + 4 * c 1 * y 1))
    rw [gh, gh, show 1/(4*(c 1/(1+4*c 1*y 1))) = y 1+1/(4*c 1) by field_simp; ring, gs_gs']; generalize G3 (_/_) = g at this; /-> g : ℝ;  this : 0 < g  ⊢ y 0 * c 0 * G3 (c 1) / g * (g / (2 * π) ^ 3 * (gs (y 1) k * gs (1 / (4 * c 1)) k)) = y 0 * gs (y 1) k * (c 0 * (G3 (c 1) / (2 * π) ^ 3 * gs (1 / (4 * c 1)) k)) -/ field_simp
  have a : 0 ≤ GS (nC s) (CL s) (gh · k) := (div_nonneg (chk H hs 2 (by decide) (norm_nonneg k)) (show 0 ≤ (2*π)^3 by positivity)).trans_eq (by
    --> ⊢ (∑ i ∈ range (nL s 2), ev ‖k‖ (LJ s 2 i)) / (2 * π) ^ 3 = GS (nC s) (CL s) fun x => gh x k
    rw [sum_div]; refine sum_congr rfl fun i _ => ?_; change ev _ (tm _ _ _) / _ = _; simp only [ev_tm, phi_tag, gh]; /-> i : ℕ;  x✝ : i ∈ range (nC s)  ⊢ CL s i 0 * G3 (CL s i 1) * (1 * gs (1 / (4 * CL s i 1)) k) / (2 * π) ^ 3 = CL s i 0 * (G3 (CL s i 1) / (2 * π) ^ 3 * gs (1 / (4 * CL s i 1)) k) -/ ring)
  have b : 0 ≤ GS (ny 0) (yz s 0) (gs · k) := sum_nonneg fun i l => mul_nonneg ((H.2.2.2.1 s hs).2.2.2.2.1 i (mem_range.1 l)) (gs_pos ..).le
  have c : 1 ≤ GS (ny 0) (yz s 0) (gs · k) * GS (ny 1) (yz s 1) (gs · k) := by
    have : 0 ≤ ∑ i ∈ range (ny 0*ny 1+1), ev ‖k‖ (L3 s i) := chk H hs 3 (by decide) (norm_nonneg k)
    unfold L3 at this; simp only [F_if (ev ‖k‖), sum_if, ev_tm, phi_tag, gs_gs'] at this
    --> this : 0 ≤ ∑ i ∈ range (ny 0 * ny 1), yz s 0 (i / ny 1) 0 * yz s 1 (i % ny 1) 0 * (1 * (gs (yz s 0 (i / ny 1) 1) k * gs (yz s 1 (i % ny 1) 1) k)) + ∑ i ∈ range 1, -1 * (1 * gs 0 k)
    rw [GS, GS, sms, ← sum_box]; /-> ⊢ 1 ≤ ∑ i ∈ range (ny 0 * ny 1), yz s 0 (i / ny 1) 0 * yz s 1 (i % ny 1) 0 * (gs (yz s 0 (i / ny 1) 1) k * gs (yz s 1 (i % ny 1) 1) k) -/ simpa [gs] using this
  rw [e 0 (by decide), e 1 (by decide)]
  --> ⊢ (0 ≤ (GS (ny 1) (yz s 1) fun x => gs x k) * GS (nC s) (CL s) fun x => gh x k) ∧ (0 ≤ (GS (ny 0) (yz s 0) fun x => gs x k) * GS (nC s) (CL s) fun x => gh x k) ∧ … ≤ ((GS (ny 1) (yz s 1) fun x => gs x k) * GS (nC s) (CL s) fun x => gh x k) * ((GS (ny 0) (yz s 0) fun x => gs x k) * GS (nC s) (CL s) fun x => gh x k)
  exact ⟨mul_nonneg (by nlinarith only [b, c]) a, mul_nonneg b a, by linear_combination GS (nC s) (CL s) (gh · k)^2 * c⟩
lemma k_chk (st : St up ψ) : UnoT ψ (fun x => ∑ i ∈ range (nO (3*s)), OF (OL (3*s) i) x) + par s 1*N ≤ kin s * Kin ψ := by
  have I x := HI.sum _ fun i l => ft_OF _ ((misc H hs).2.2.1 i (mem_range.1 l)) x
  --> I : ∀ (x : Space), HI (fun x_1 => ∑ i ∈ range (nO (3 * s)), (-∑ j ∈ range 3, ev ‖x_1‖ (ft (OL (3 * s) i 0) (OL (3 * s) i 1) (OL (3 * s) i 2) (OL (3 * s) i 3) j)) / (2 * π) ^ 3 * ↑(cw x_1 0) x) (∑ i ∈ range (nO (3 * s)), OF (OL (3 * s) i) x)
  simp only [← sum_mul, ← sum_div, sum_neg_distrib] at I
  --> I : ∀ (x : Space), HI (fun x_1 => (-∑ x ∈ range (nO (3 * s)), ∑ j ∈ range 3, ev ‖x_1‖ (ft (OL (3 * s) x 0) (OL (3 * s) x 1) (OL (3 * s) x 2) (OL (3 * s) x 3) j)) / (2 * π) ^ 3 * ↑(cw x_1 0) x) …
  have c m : Continuous (phi m) := by unfold phi; /-> ⊢ Continuous fun r => if m < 5 then r ^ m else sin (0.8 * r) -/ split_ifs <;> fun_prop
  refine kin_ge st (by unfold ev; fun_prop) (by unfold OF; fun_prop) I fun k => ?_
  --> k : Space
  --> ⊢ (2 * π) ^ 3 * ((-∑ x ∈ range (nO (3 * s)), ∑ j ∈ range 3, ev ‖k‖ (ft (OL (3 * s) x 0) (OL (3 * s) x 1) (OL (3 * s) x 2) (OL (3 * s) x 3) j)) / (2 * π) ^ 3) + par s 1 ≤ kin s / 2 * ‖k‖ ^ 2
  have : 0 ≤ ∑ i ∈ range (2+nO (3*s)*3), ev ‖k‖ (Numerics.L1 s i) := chk H hs 1 (by decide) (norm_nonneg k)
  unfold Numerics.L1 at this; simp only [F_if (ev ‖k‖), sum_if, ev_tm, phi_tag, Nat.add_sub_cancel_left] at this
  --> this : 0 ≤ (∑ i ∈ range 2, if i = 0 then kin s / 2 * (‖k‖ ^ 2 * gs 0 k) else -par s 1 * (1 * gs 0 k)) + ∑ x ∈ range (nO (3 * s) * 3), ev ‖k‖ (ft (OL (3 * s) (x / 3) 0) (OL (3 * s) (x / 3) 1) (OL (3 * s) (x / 3) 2) (OL (3 * s) (x / 3) 3) (x % 3))
  rw [mul_div_cancel₀ _ (by positivity), ← sum_box]; simp [sum_range_succ, gs] at this; /-> this : 0 ≤ kin s / 2 * ‖k‖ ^ 2 + -par s 1 + …  ⊢ -∑ i ∈ range (nO (3 * s) * 3), ev ‖k‖ (ft (OL (3 * s) (i / 3) 0) (OL (3 * s) (i / 3) 1) (OL (3 * s) (i / 3) 2) (OL (3 * s) (i / 3) 3) (i % 3)) + par s 1 ≤ kin s / 2 * ‖k‖ ^ 2 -/ linarith
lemma res_chk (st : St up ψ) : ∑ i ∈ range (nP (3*s+2)), SW ψ (TF (rawP (3*s+2) i)) + ∑ i ∈ range (nT (3*s)), SW ψ (TF (rawT (3*s) i)) ≤ par s 3 * Pair ψ omg + par s 4 / par s 3 * (N/2 + 2*Kin ψ/par s 2^2) := by
  refine le_of_eq_of_le ?_ (resid H hs st omg_c (fun x => ?_) fun x => ?_)
  --> ⊢ … = (SW ψ) (Res s)
  · unfold Res raw nR; /-> ⊢ … = (SW ψ) (∑ i ∈ range (nP (3 * s + 2) + nT (3 * s)), TF fun k => if i < nP (3 * s + 2) then rawP (3 * s + 2) i k else rawT (3 * s) (i - nP (3 * s + 2)) k) -/ simp only [map_sum, F_if fun T => SW ψ (TF T), sum_if, Nat.add_sub_cancel_left]
  --> x : Space  ⊢ 1 ≤ omg x * wf (2 * ‖x‖ ^ 2) ^ 2
  · have := (chk H hs 4 (by decide) (norm_nonneg x)).trans_eq (L4_eq 1 0 (2*eta) x)
    --> this : 0 ≤ omg x * (1 * (256 * rexp (2 * eta * ‖x‖ ^ 2) - 255) ^ 2 - 0) - 1
    rw [wf, ← mul_assoc, mul_comm eta]; /-> ⊢ 1 ≤ omg x * (256 * rexp (2 * eta * ‖x‖ ^ 2) - 255) ^ 2 -/ linarith
  --> x : Space  ⊢ 1 ≤ omg x * (4 * wf (‖x‖ ^ 2) ^ 2 - 2)
  exact sub_nonneg.1 ((chk H hs 5 (by decide) (norm_nonneg x)).trans_eq (L4_eq 4 2 eta x))
omit hs in
lemma QL_le {x : Space} (z : x ≠ 0) : ∑ i ∈ range (nq+2), ev ‖x‖ (QL i) ≤ ‖x‖ * ws x := by
  have r := norm_pos_iff.2 z
  --> r : 0 < ‖x‖
  have nn (S) : 0 ≤ ∫ t : ℝ in S, gs (t^2) x := integral_nonneg fun _ => (gs_pos ..).le
  have k n (l : n ≤ nq) : 0 ≤ tq n ∧ ∑ i ∈ range n, ev ‖x‖ (QL i) + ‖x‖*(2/√π) * ∫ t in Set.Ioi (tq n), gs (t^2) x ≤ ‖x‖ * ws x := by
    induction n with
    --> l : 0 ≤ nq
    --> ⊢ 0 ≤ tq 0 ∧ ∑ i ∈ range 0, ev ‖x‖ (QL i) + ‖x‖ * (2 / √π) * ∫ (t : ℝ) in Set.Ioi (tq 0), gs (t ^ 2) x ≤ ‖x‖ * ws x
    | zero => have := H.2.1.1; refine ⟨by linarith, ?_⟩; grw [ws_i z, ws_sp z this.le, ← nn (Set.Ioc _ _)]; /-> this : 1e-2 < tq 0  ⊢ … ≤ ‖x‖ * (2 / √π * (0 + ∫ (t : ℝ) in Set.Ioi (tq 0), gs (t ^ 2) x)) -/ simp [mul_assoc]
    | succ n ih =>
      --> ih : n ≤ nq → 0 ≤ tq n ∧ ∑ i ∈ range n, ev ‖x‖ (QL i) + ‖x‖ * (2 / √π) * ∫ (t : ℝ) in Set.Ioi (tq n), gs (t ^ 2) x ≤ ‖x‖ * ws x
      --> l : n + 1 ≤ nq
      --> ⊢ 0 ≤ tq (n + 1) ∧ ∑ i ∈ range (n + 1), ev ‖x‖ (QL i) + ‖x‖ * (2 / √π) * ∫ (t : ℝ) in Set.Ioi (tq (n + 1)), gs (t ^ 2) x ≤ ‖x‖ * ws x
      obtain ⟨p, ih⟩ := ih (by omega); have q := (H.2.1.2 n l).le
      --> p : 0 ≤ tq n
      --> ih : ∑ i ∈ range n, ev ‖x‖ (QL i) + ‖x‖ * (2 / √π) * ∫ (t : ℝ) in Set.Ioi (tq n), gs (t ^ 2) x ≤ ‖x‖ * ws x
      --> q : tq n ≤ tq (n + 1)
      refine ⟨p.trans q, le_trans ?_ ih⟩
      --> ⊢ … ≤ ∑ i ∈ range n, ev ‖x‖ (QL i) + ‖x‖ * (2 / √π) * ∫ (t : ℝ) in Set.Ioi (tq n), gs (t ^ 2) x
      rw [sum_range_succ, ws_sp z q, mul_add, add_assoc]; gcongr
      --> ⊢ ev ‖x‖ (QL n) ≤ ‖x‖ * (2 / √π) * ∫ (t : ℝ) in Set.Ioc (tq n) (tq (n + 1)), gs (t ^ 2) x
      unfold QL; simp only [show n < nq from l, if_true, ev_tm, phi_tag]
      --> ⊢ 2 / √π * (tq (n + 1) - tq n) * (‖x‖ * gs ((tq n ^ 2 + tq n * tq (n + 1) + tq (n + 1) ^ 2) / 3) x) ≤ …
      clear * - q r; generalize tq n = a at q; generalize tq (n+1) = b at q
      --> a b : ℝ;  q : a ≤ b
      --> ⊢ 2 / √π * (b - a) * (‖x‖ * gs ((a ^ 2 + a * b + b ^ 2) / 3) x) ≤ ‖x‖ * (2 / √π) * ∫ (t : ℝ) in Set.Ioc a b, gs (t ^ 2) x
      obtain ⟨m, e⟩ : ∃ m, (a^2+a*b+b^2)/3 = m := ⟨_, rfl⟩
      grw [e, ← intervalIntegral.integral_of_le q, ← intervalIntegral.integral_mono (f := fun t => gs m x*((m-t^2)*‖x‖^2+1)) (g := fun t => gs (t^2) x) q (Continuous.intervalIntegrable (by fun_prop) ..) (Continuous.intervalIntegrable (by unfold gs; fun_prop) ..)
        fun t => by simp only [gs]; grw [add_one_le_exp, ← exp_add, exp_le_exp]; /-> t : ℝ  ⊢ -m * ‖x‖ ^ 2 + (m - t ^ 2) * ‖x‖ ^ 2 ≤ -t ^ 2 * ‖x‖ ^ 2 -/ linarith]
      --> ⊢ 2 / √π * (b - a) * (‖x‖ * gs m x) ≤ ‖x‖ * (2 / √π) * ∫ (u : ℝ) in a..b, gs m x * ((m - u ^ 2) * ‖x‖ ^ 2 + 1)
      rw [ftc0 fun t => (((hasDerivAt_mul_const (m*‖x‖^2+1)).fun_sub ((hasDerivAt_pow 3 t).mul_const (‖x‖^2/3))).const_mul (gs m x)).congr_deriv (by push_cast; /-> t : ℝ  ⊢ gs m x * (m * ‖x‖ ^ 2 + 1 - 3 * t ^ 2 * (‖x‖ ^ 2 / 3)) = gs m x * ((m - t ^ 2) * ‖x‖ ^ 2 + 1) -/ ring)]
      --> ⊢ 2 / √π * (b - a) * (‖x‖ * gs m x) ≤ ‖x‖ * (2 / √π) * (gs m x * (b * (m * ‖x‖ ^ 2 + 1) - b ^ 3 * (‖x‖ ^ 2 / 3)) - gs m x * (a * (m * ‖x‖ ^ 2 + 1) - a ^ 3 * (‖x‖ ^ 2 / 3)))
      generalize gs m x = g; subst e; apply le_of_eq; /-> g : ℝ  ⊢ 2 / √π * (b - a) * (‖x‖ * g) = ‖x‖ * (2 / √π) * (g * (b * ((a ^ 2 + a * b + b ^ 2) / 3 * ‖x‖ ^ 2 + 1) - b ^ 3 * (‖x‖ ^ 2 / 3)) - g * (a * ((a ^ 2 + a * b + b ^ 2) / 3 * ‖x‖ ^ 2 + 1) - a ^ 3 * (‖x‖ ^ 2 / 3))) -/ ring
  obtain ⟨p, k⟩ := k nq le_rfl
  --> p : 0 ≤ tq nq
  --> k : ∑ i ∈ range nq, ev ‖x‖ (QL i) + ‖x‖ * (2 / √π) * ∫ (t : ℝ) in Set.Ioi (tq nq), gs (t ^ 2) x ≤ ‖x‖ * ws x
  grw [← k, sum_range_add]; gcongr
  --> ⊢ ∑ x_1 ∈ range 2, ev ‖x‖ (QL (nq + x_1)) ≤ ‖x‖ * (2 / √π) * ∫ (t : ℝ) in Set.Ioi (tq nq), gs (t ^ 2) x
  unfold QL; simp only [F_if (ev ‖x‖), ev_tm, phi_tag]; simp [sum_range_succ]
  --> ⊢ gs (tq nq ^ 2) x ≤ (‖x‖ * (2 / √π) * …) + 2 / √π * tq nq * (‖x‖ * gs (tq nq ^ 2) x)
  have a := (ws_eq z).2; rw [ws_sp z p, c1, div_eq_iff r.ne'] at a
  --> a : 1 = 2 / √π * ((∫ (t : ℝ) in Set.Ioc 0 (tq nq), gs (t ^ 2) x) + ∫ (t : ℝ) in Set.Ioi (tq nq), gs (t ^ 2) x) * ‖x‖
  have b : ∫ t in Set.Ioc 0 (tq nq), gs (t^2) x ≤ tq nq := (integral_mono (ws_eq z).1.integrableOn (integrable_const 1) fun t => gs_le (sq_nonneg t) x).trans (by simp [p])
  have := gs_pos (tq nq^2) x; have := nn (Set.Ioi (tq nq))
  --> this✝ : 0 < gs (tq nq ^ 2) x;  this : 0 ≤ ∫ (t : ℝ) in Set.Ioi (tq nq), gs (t ^ 2) x
  linear_combination gs (tq nq^2) x*a + gs (tq nq^2) x*‖x‖*(2/√π)*b + (‖x‖*(2/√π)*∫ t in Set.Ioi (tq nq), gs (t^2) x) * gs_le (sq_nonneg (tq nq)) x
lemma r_chk (c : CS ψ) : 0 ≤ par s 0/2 * Pair ψ ws + sg1 s * Pair ψ interference - 2 * GS (nV s) (VL s 2) (fun a => Pair ψ (gs a)) - GS (ny 0*nC s) (ZL s 0) (fun a => 4*a^2*Pair ψ fun x => gs a x * c1 x)
    - ∑ m ∈ range (na (3*s+2)), ∑ n ∈ range (na (3*s+2)), X (3*s+2) 0 0 m n * Pair ψ (gs (al (3*s+2) m + al (3*s+2) n)) - par s 3 * Pair ψ omg := by
  have p m : Pol (phi m) := by unfold phi; /-> ⊢ Pol fun r => if m < 5 then r ^ m else sin (0.8 * r) -/ split_ifs <;> fun_prop
  have R : Rap fun x : Space => ∑ i ∈ range (n0 s), ev ‖x‖ (L0 s i) := .sum _ fun i l => ((rap_gs ((misc H hs).2.2.2 i (mem_range.1 l))).mul _ ((p _).comp Pol.id.norm)).cmul _
  refine ((gd1.bm R.1 R.bd).nn c fun x _ => mul_nonneg (chk H hs 0 (by decide) (norm_nonneg x)) (by unfold c1; positivity)).trans ?_
  --> ⊢ (Pair ψ fun x => (∑ i ∈ range (n0 s), ev ‖x‖ (L0 s i)) * c1 x) ≤ …
  simp only [GS, ← Pair_mul, ← Pair_sum, ← Pair_add, ← Pair_sub]
  --> ⊢ … ≤ Pair ψ fun r => par s 0 / 2 * ws r + sg1 s * interference r - 2 * ∑ i ∈ range (nV s), VL s 2 i 0 * gs (VL s 2 i 1) r - ∑ i ∈ range (ny 0 * nC s), ZL s 0 i 0 * (4 * ZL s 0 i 1 ^ 2 * (gs (ZL s 0 i 1) r * c1 r)) - ∑ i ∈ range (na (3 * s + 2)), ∑ i_1 ∈ range (na (3 * s + 2)), X (3 * s + 2) 0 0 i i_1 * gs (al (3 * s + 2) i + al (3 * s + 2) i_1) r - par s 3 * omg r
  have k {u v} (h : Gd u) (e : ∀ x ≠ 0, u x = v x) : Pair ψ u = Pair ψ v := S2_cg fun i j l => by
    --> u v : Space → ℝ;  h : Gd u;  e : ∀ (x : Space), x ≠ 0 → u x = v x;  i j : Fin N;  l : j ≠ i
    --> ⊢ (Ex ψ fun X => u (X i - X j)) = Ex ψ fun X => v (X i - X j)
    have a : (fun X : Conf N => u (X i-X j)*ψ X^2) =ᵐ[volume] fun X => v (X i-X j)*ψ X^2 := (ae_ne l).mono fun X z => by simp only [e _ z]
    exact (HI.ii ⟨(h.ex c l).1.congr a, (integral_congr_ae a).symm.trans (h.ex c l).2⟩).symm
  have Q : Rap fun x : Space => ∑ i ∈ range (nq+2), ev ‖x‖ (QL i) := .sum _ fun i l => ((rap_gs (a := QL i 1) (by
    --> i : ℕ;  l : i ∈ range (nq + 2)  ⊢ 0 < QL i 1
    rw [mem_range] at l; simpa only [L0, l, if_true, tm, one_ne_zero, if_false] using (misc H hs).2.2.2 i (by unfold n0; omega))).mul _ ((p _).comp Pol.id.norm)).cmul _
  have G := (gd_ws.sub (gd1.bm Q.1 Q.bd)).mul (par s 0/2)
  --> G : Gd fun x => par s 0 / 2 * (ws x - (∑ i ∈ range (nq + 2), ev ‖x‖ (QL i)) * c1 x)
  refine (le_add_of_nonneg_right (G.nn c fun x z => mul_nonneg (half_pos (H.2.2.2.1 s hs).1).le (by have := norm_pos_iff.2 z; grw [c1, QL_le H z]; field_simp; simp))).trans_eq ?_
  --> ⊢ (… + Pair ψ fun x => par s 0 / 2 * (ws x - (∑ i ∈ range (nq + 2), ev ‖x‖ (QL i)) * c1 x)) = …
  rw [← Pair_add]; refine k ((gd1.bm R.1 R.bd).add G) fun x z => ?_
  --> x : Space;  z : x ≠ 0
  --> ⊢ … + … = par s 0 / 2 * ws x + sg1 s * interference x - 2 * ∑ i ∈ range (nV s), VL s 2 i 0 * gs (VL s 2 i 1) x - ∑ i ∈ range (ny 0 * nC s), ZL s 0 i 0 * (4 * ZL s 0 i 1 ^ 2 * (gs (ZL s 0 i 1) x * c1 x)) - ∑ i ∈ range (na (3 * s + 2)), ∑ i_1 ∈ range (na (3 * s + 2)), X (3 * s + 2) 0 0 i i_1 * gs … x - par s 3 * omg x
  have r := norm_pos_iff.2 z
  --> r : 0 < ‖x‖
  have e1 t (T : ℕ → ℝ) : t*T 0*(phi (tag (T 2)) ‖x‖*gs (T 1) x) = t*ev ‖x‖ T := mul_assoc ..
  have e2 (a b : ℝ) : a*(‖x‖*b) = a*b*‖x‖ := by ring
  have e3 (c a : ℝ) : c*(4*a^2*(gs a x*c1 x)) = 4*c1 x*(c*(a^2*gs a x)) := by ring
  rw [← sum_box, (eq_inv_mul_iff_mul_eq₀ r.ne').2 (intf_eq x)]
  --> ⊢ … = par s 0 / 2 * ws x + sg1 s * (‖x‖⁻¹ * (1.25 * (sin (0.8 * ‖x‖) * gs 2e-2 x))) - … - … - ∑ i ∈ range (na (3 * s + 2) * na (3 * s + 2)), X (3 * s + 2) 0 0 (i / na (3 * s + 2)) (i % na (3 * s + 2)) * gs (al (3 * s + 2) (i / na (3 * s + 2)) + al (3 * s + 2) (i % na (3 * s + 2))) x - par s 3 * omg x
  unfold L0 n0; simp only [F_if (ev ‖x‖), sum_if, ev_tm, phi_tag, Nat.add_sub_cancel_left, e1, e2, e3, ← sum_mul _ _ ‖x‖, sum_range_one]
  simp only [neg_mul, sum_neg_distrib, one_mul, mul_assoc, ← mul_sum, c1, omg]; field_simp; ring
theorem cert : Asy fun n ψ => par s 0 * (EC n ψ + 0.045481*n^3) + sg1 s * (n^3 + Pair ψ interference) - val s * n^3 +
    (2 * GS (nC s) (CL s) (fun a => M2 ψ (sg a)) - GS (ny 1*nC s) (ZL s 1) (fun a => 3*a*(n^3:ℕ)) - GS (ny 0*nC s) (ZL s 0) (MM ψ)) := by
  obtain ⟨t0, -, -, t5, -⟩ := H.2.2.2.1 s hs
  --> t0 : 0 < par s 0;  t5 : 0 < par s 5
  have B : Asy fun n ψ => par s 0 * (EC n ψ + (0.01/√π + 5000*rho*π)*n^3 - Kin ψ - Pair ψ ws/2) := fun ε e => (base (div_pos e t0)).mono fun n h ψ st _ => by
    --> ε : ℝ;  e : ε > 0;  n : ℕ
    --> h : ∀ (ψ : Sm (Conf (n ^ 3))), St (n ^ 3 / 2) ψ → Kin ψ + Pair ψ ws / 2 ≤ EC n ψ + (1e-2 / √π + 5000 * rho * π + ε / par s 0) * ↑n ^ 3
    --> ψ : Sm (Conf (n ^ 3));  st : St (n ^ 3 / 2) ψ;  x✝ : EC n ψ ≤ 0
    --> ⊢ 0 ≤ (fun n ψ => par s 0 * (EC n ψ + (1e-2 / √π + 5000 * rho * π) * ↑n ^ 3 - Kin ψ - Pair ψ ws / 2)) n ψ + ε * ↑n ^ 3
    linear_combination par s 0 * h ψ st + (n:ℝ)^3 * mul_div_cancel₀ ε t0.ne'
  refine ((B.add (block H (u := 3*s) (by omega) (.inr rfl))).add (block H (u := 3*s+1) (by omega) (.inl rfl))).mono fun n ψ st => ?_
  --> n : ℕ;  ψ : Sm (Conf (n ^ 3));  st : St (n ^ 3 / 2) ψ  ⊢ (long)
  have a := r_chk H hs st.1
  --> a : 0 ≤ ((par s 0 / 2 * Pair ψ ws + sg1 s * Pair ψ interference - 2 * GS (nV s) (VL s 2) fun a => Pair ψ (gs a)) - GS (ny 0 * nC s) (ZL s 0) fun a => 4 * a ^ 2 * Pair ψ fun x => gs a x * c1 x) - ∑ m ∈ range (na (3 * s + 2)), ∑ n_1 ∈ range (na (3 * s + 2)), X (3 * s + 2) 0 0 m n_1 * Pair ψ (gs (al (3 * s + 2) m + al (3 * s + 2) n_1)) - par s 3 * Pair ψ omg
  --> ⊢ (long)
  have e1 : GS (ny 1*nC s) (ZL s 1) (fun a => 3*a*(n^3:ℕ)) = 3*n^3*zm s 1 1 := by simp only [GS, zm, mul_sum]; /-> ⊢ ∑ x ∈ range (ny 1 * nC s), ZL s 1 x 0 * (3 * ZL s 1 x 1 * ↑(n ^ 3)) = ∑ i ∈ range (ny 1 * nC s), 3 * ↑n ^ 3 * (ZL s 1 i 0 * ZL s 1 i 1 ^ 1) -/ exact sum_congr rfl fun _ _ => by push_cast; /-> x✝ : x✝¹ ∈ range (ny 1 * nC s)  ⊢ ZL s 1 x✝¹ 0 * (3 * ZL s 1 x✝¹ 1 * ↑n ^ 3) = 3 * ↑n ^ 3 * (ZL s 1 x✝¹ 0 * ZL s 1 x✝¹ 1 ^ 1) -/ ring
  have e2 : GS (ny 0*nC s) (ZL s 0) (MM ψ) = 60*Kin ψ*zm s 0 2 + 105*n^3*zm s 0 3 + 4*π*rho*n^3*zm s 0 1 + GS (ny 0*nC s) (ZL s 0) (fun a => 4*a^2*Pair ψ fun x => gs a x * c1 x) := by
    simp only [GS, zm, mul_sum, MM, ← sum_add_distrib]; exact sum_congr rfl fun _ _ => by push_cast; /-> x✝ : x✝¹ ∈ range (ny 0 * nC s)  ⊢ (long) -/ ring
  have b := k_chk H hs st; have c := res_chk H hs st
  --> b : (UnoT ψ fun x => ∑ i ∈ range (nO (3 * s)), OF (OL (3 * s) i) x) + par s 1 * ↑(n ^ 3) ≤ kin s * Kin ψ
  --> c : ∑ i ∈ range (nP (3 * s + 2)), (SW ψ) (TF (rawP (3 * s + 2) i)) + ∑ i ∈ range (nT (3 * s)), (SW ψ) (TF (rawT (3 * s) i)) ≤ par s 3 * Pair ψ omg + par s 4 / par s 3 * (↑(n ^ 3) / 2 + 2 * Kin ψ / par s 2 ^ 2)
  --> ⊢ (long)
  rw [e1, e2, GS_CL, GS_VL, val]; rw [GS_VL] at a; rw [kin] at b; push_cast at b c ⊢
  --> a : 0 ≤ (… - 2 * ((GS (nU (3 * s)) (UL (3 * s) 2) fun a => Pair ψ (gs a)) + GS (nU (3 * s + 1)) (UL (3 * s + 1) 2) fun a => Pair ψ (gs a)) - …) - … - par s 3 * Pair ψ omg
  --> b : … + par s 1 * ↑n ^ 3 ≤ (par s 0 - 60 * zm s 0 2 - 2 * par s 4 / par s 3 / par s 2 ^ 2) * Kin ψ
  --> c : … ≤ par s 3 * Pair ψ omg + par s 4 / par s 3 * (↑n ^ 3 / 2 + 2 * Kin ψ / par s 2 ^ 2)  ⊢ (long)
  linear_combination a + b + c + P_sum H (u := 3*s+2) (by omega) st.1 + 2*par s 5*m2g_nn three_pos st.1
end
end J
end

noncomputable section
namespace J
open MeasureTheory Real Filter Topology Function Finset
open scoped RealInnerProductSpace
set_option autoImplicit false
/-! The two bounds. -/
section
open Numerics hiding erf row col
variable {N up s : ℕ} {ψ : Sm (Conf N)}
lemma st_iff (f : Conf N → ℝ) : IsState N up f ↔ ∃ ψ : Sm (Conf N), St up ψ ∧ ψ.f = f := by
  constructor
  --> ⊢ IsState N up f → ∃ ψ, St up ψ ∧ ↑ψ = f
  · rintro ⟨a, b, c, d⟩; /-> a : ContDiff ℝ (↑⊤) f;  b : HasCompactSupport f;  c : ∀ (i j : Fin N), i ≠ j → (↑i < up ↔ ↑j < up) → ∀ (x : Fin N → Space), f (x ∘ ⇑(Equiv.swap i j)) = -f x;  d : ∫ (x : Fin N → Space), f x ^ 2 = 1 -/ exact ⟨sm f a, ⟨b, fun i _ j _ => c i j, (CS.nr (ψ := sm f a) b).2.symm.trans d⟩, rfl⟩
  --> ⊢ (∃ ψ, St up ψ ∧ ↑ψ = f) → IsState N up f
  rintro ⟨ψ, s, rfl⟩; /-> ψ : Sm (Conf N);  s : St up ψ  ⊢ IsState N up ↑ψ -/ exact ⟨ψ.cd, s.1, fun i j => s.2 i (mem_univ _) j (mem_univ _), s.1.nr.2.trans s.3⟩
lemma claim_iff (b) : Claim b ↔ ∃ ε : ℝ, 0 < ε ∧ ∀ᶠ n : ℕ in atTop, ∀ ψ : Sm (Conf (n^3)), St (n^3/2) ψ →
    (∀ φ : Sm (Conf (n^3)), St (n^3/2) φ → EC n ψ ≤ EC n φ + ε*n^3) → n^3*b ≤ n^3 + Pair ψ interference := by
  have e {N up} {ψ : Sm (Conf N)} (s : St up ψ) : ∫ x, intensity x * ψ x^2 = N + Pair ψ interference := by
    obtain ⟨F, h, e⟩ := intf_sm
    --> F : Sm Space;  h : GB (2 * (2 * 5e-3)) F;  e : ↑F = interference
    have z : interference 0 = 1 := by simp [interference]; field_simp; /-> ⊢ 2 * (1 + 1) = 4 -/ ring
    simpa [Qf, e, z, intensity] using (h.ws.1.gd.qf s 0 0).2
  simp only [Claim, st_iff, forall_exists_index, and_imp, forall_apply_eq_imp_iff₂]
  --> ⊢ (∃ ε, 0 < ε ∧ ∀ᶠ (n : ℕ) in atTop, ∀ (a : Sm (Conf (n ^ 3))), St (n ^ 3 / 2) a → (∀ (a_2 : Sm (Conf (n ^ 3))), St (n ^ 3 / 2) a_2 → energy (coulomb n) ↑a ≤ energy (coulomb n) ↑a_2 + ε * ↑n ^ 3) → ↑n ^ 3 * b ≤ ∫ (x : Fin (n ^ 3) → Space), intensity x * ↑a x ^ 2) ↔ …
  refine exists_congr fun ε => and_congr_right' (eventually_congr (.of_forall fun n => forall₂_congr fun ψ s => imp_congr (forall₂_congr fun φ t => ?_) ?_))
  --> ε : ℝ;  n : ℕ;  ψ : Sm (Conf (n ^ 3));  s : St (n ^ 3 / 2) ψ;  φ : Sm (Conf (n ^ 3))
  --> t : St (n ^ 3 / 2) φ
  --> ⊢ energy (coulomb n) ↑ψ ≤ energy (coulomb n) ↑φ + ε * ↑n ^ 3 ↔ EC n ψ ≤ EC n φ + ε * ↑n ^ 3
  · rw [energy_eq s, energy_eq t]
  --> ε : ℝ;  n : ℕ;  ψ : Sm (Conf (n ^ 3));  s : St (n ^ 3 / 2) ψ
  --> ⊢ ↑n ^ 3 * b ≤ ∫ (x : Fin (n ^ 3) → Space), intensity x * ↑ψ x ^ 2 ↔ ↑n ^ 3 * b ≤ ↑n ^ 3 + Pair ψ interference
  rw [e s, Nat.cast_pow]
lemma core (H : Facts) (hs : s < 2) : ∃ t > 0, ∃ γ > 0, ∀ᶠ n : ℕ in atTop, ∀ σ : ℝ, 0 ≤ σ → σ ≤ t → ∀ δ : ℝ, 0 < δ → δ ≤ γ → ∀ ψ : Sm (Conf (n^3)), St (n^3/2) ψ → EC n ψ ≤ -0.0454813*n^3 →
    ∃ φ : Sm (Conf (n^3)), St (n^3/2) φ ∧ EC n φ + σ*Pair φ interference ≤ EC n ψ + σ*Pair ψ interference + δ*n^3 ∧ (par s 6+γ)*n^3 ≤ sg1 s*(n^3+Pair φ interference) := by
  obtain ⟨F, h, e⟩ := intf_sm
  --> F : Sm Space;  h : GB (2 * (2 * 5e-3)) F;  e : ↑F = interference
  obtain ⟨b, ⟨C, hC⟩, D⟩ := h.ws; choose! D hD using D
  --> b : BS F;  C : ℝ;  hC : ∀ {N : ℕ} {ψ : Sm (Conf N)}, CS ψ → |Pair ψ ↑F| ≤ C * Pair ψ ws;  D : ℝ → ℝ
  --> hD : ∀ a > 0, ∀ {N : ℕ} {ψ : Sm (Conf N)}, CS ψ → |Pair ψ ↑(PK a F)| ≤ D a * Pair ψ ws
  obtain ⟨t0, -, -, -, -, -, (v : _ < val s)⟩ := H.2.2.2.1 s hs
  --> t0 : 0 < par s 0;  v : par s 6 < val s
  have sml (C : ℝ) {e : ℝ} (h : 0 < e) : ∀ᶠ r in 𝓝[>] (0:ℝ), C * r ≤ e :=
    ((continuous_const_mul C).tendsto' 0 0 (by simp)).eventually (ge_mem_nhds h) |>.filter_mono nhdsWithin_le_nhds
  have z : (0:ℝ) < 1e-10 := by norm_num
  obtain ⟨γ, (g0 : 0 < γ), g1, g2⟩ := (eventually_mem_nhdsWithin.and ((sml 1 z).and (sml 4 (sub_pos.2 v)))).exists
  --> γ : ℝ;  g0 : 0 < γ;  g1 : 1 * γ ≤ 1e-10;  g2 : 4 * γ ≤ val s - par s 6
  obtain ⟨E, E0, hE⟩ : ∃ E, 0 ≤ E ∧ ∀ {N} {φ : Sm (Conf N)}, CS φ → ∀ σ : ℝ, 0 ≤ σ → GS (ny 0*nC s) (ZL s 0) (fun a => Pair φ (PK a ((2*σ)•F))) ≤ E*(2*σ*Pair φ ws) := by
    refine ⟨∑ i ∈ range (ny 0*nC s), |ZL s 0 i 0| * |D (ZL s 0 i 1)|, by positivity, fun {N φ} c σ p => ?_⟩
    --> N : ℕ;  φ : Sm (Conf N);  c : CS φ;  σ : ℝ;  p : 0 ≤ σ
    --> ⊢ … ≤ (∑ i ∈ range (ny 0 * nC s), |ZL s 0 i 0| * |D (ZL s 0 i 1)|) * (2 * σ * Pair φ ws)
    rw [sum_mul, GS]; refine sum_le_sum fun i l => ?_
    --> i : ℕ;  l : i ∈ range (ny 0 * nC s)
    --> ⊢ ZL s 0 i 0 * Pair φ ↑(PK (ZL s 0 i 1) ((2 * σ) • F)) ≤ |ZL s 0 i 0| * |D (ZL s 0 i 1)| * (2 * σ * Pair φ ws)
    have k a (t : ℝ) : Pair φ (PK a (t•F)) = t * Pair φ (PK a F) := by simp only [PK, J.hs, map_smul, mul_smul_comm, ← smul_sum]; /-> ⊢ Pair φ ↑(t • ∑ x, ∑ x_1, ((dd (ee x)) ((dd (ee x_1)) (sg a)) + -↑((dd (ee x)) ((dd (ee x_1)) (sg a))) 0 • 1) * (dd (ee x)) ((dd (ee x_1)) F)) = t * Pair φ ↑(∑ x, ∑ x_1, ((dd (ee x)) ((dd (ee x_1)) (sg a)) + -↑((dd (ee x)) ((dd (ee x_1)) (sg a))) 0 • 1) * (dd (ee x)) ((dd (ee x_1)) F)) -/ exact Pair_mul _ _
    have := gd_ws.nn c ws_nn
    --> this : 0 ≤ Pair φ ws
    grw [k, mul_left_comm, le_abs_self (ZL s 0 i 0*_), abs_mul, hD _ (ZL_pos H hs 0 two_pos i (mem_range.1 l)) c, ← le_abs_self (D _)]; /-> ⊢ 2 * σ * (|ZL s 0 i 0| * (D (ZL s 0 i 1) * Pair φ ws)) ≤ |ZL s 0 i 0| * D (ZL s 0 i 1) * (2 * σ * Pair φ ws) -/ linarith
  obtain ⟨t, p, t1, t2⟩ := (eventually_mem_nhdsWithin.and ((sml |C| z).and (sml (160*E) g0))).exists
  --> t : ℝ;  p : t ∈ Set.Ioi 0;  t1 : |C| * t ≤ 1e-10;  t2 : 160 * E * t ≤ γ
  refine ⟨t, p, γ, g0, ?_⟩
  --> ⊢ ∀ᶠ (n : ℕ) in atTop, ∀ (σ : ℝ), 0 ≤ σ → σ ≤ t → ∀ (δ : ℝ), 0 < δ → δ ≤ γ → ∀ (ψ : Sm (Conf (n ^ 3))), St (n ^ 3 / 2) ψ → EC n ψ ≤ -454813e-7 * ↑n ^ 3 → ∃ φ, St (n ^ 3 / 2) φ ∧ EC n φ + σ * Pair φ interference ≤ EC n ψ + σ * Pair ψ interference + δ * ↑n ^ 3 ∧ (par s 6 + γ) * ↑n ^ 3 ≤ sg1 s * (↑n ^ 3 + Pair φ interference)
  filter_upwards [base one_pos, cert H hs γ g0, eventually_gt_atTop 0] with n B c n0 σ s0 s1 δ d0 d1 ψ st l
  --> n : ℕ
  --> B : ∀ (ψ : Sm (Conf (n ^ 3))), St (n ^ 3 / 2) ψ → Kin ψ + Pair ψ ws / 2 ≤ EC n ψ + (1e-2 / √π + 5000 * rho * π + 1) * ↑n ^ 3
  --> c : ∀ (ψ : Sm (Conf (n ^ 3))), St (n ^ 3 / 2) ψ → EC n ψ ≤ 0 → 0 ≤ par s 0 * (EC n ψ + 45481e-6 * ↑n ^ 3) + sg1 s * (↑n ^ 3 + Pair ψ interference) - val s * ↑n ^ 3 + (((2 * GS (nC s) (CL s) fun a => M2 ψ (sg a)) - GS (ny 1 * nC s) (ZL s 1) fun a => 3 * a * ↑(n ^ 3)) - GS (ny 0 * nC s) (ZL s 0) (MM ψ)) + γ * ↑n ^ 3
  --> n0 : 0 < n;  σ : ℝ;  s0 : 0 ≤ σ;  s1 : σ ≤ t;  δ : ℝ;  d0 : 0 < δ;  d1 : δ ≤ γ;  ψ : Sm (Conf (n ^ 3))
  --> st : St (n ^ 3 / 2) ψ;  l : EC n ψ ≤ -454813e-7 * ↑n ^ 3
  have n3 : (0:ℝ) < n^3 := by positivity
  replace B {ψ : Sm (Conf (n^3))} (s : St (n^3/2) ψ) : Kin ψ + Pair ψ ws/2 ≤ EC n ψ + 80*n^3 ∧ 0 ≤ Kin ψ ∧ 0 ≤ Pair ψ ws := ⟨by grw [B ψ s, c60], s.1.kin, gd_ws.nn s.1 ws_nn⟩
  obtain ⟨φ, su, k1, k2⟩ := kkt3 (n := n) (K := 80*n^3) (ZL_pos H hs 1) (misc H hs).2.1 (ZL_pos H hs 0) (wts H hs) (by simpa [GS, zm] using (misc H hs).1.le) (b.smul (2*σ)) (fun ψ s => by linarith only [B s]) st (mul_pos d0 n3)
  --> φ : Sm (Conf (n ^ 3));  su : St (n ^ 3 / 2) φ
  --> k1 : EC n φ + Pair φ ↑((2 * σ) • F) / 2 ≤ EC n ψ + Pair ψ ↑((2 * σ) • F) / 2 + δ * ↑n ^ 3
  --> k2 : (2 * GS (nC s) (CL s) fun a => M2 φ (sg a)) ≤ (GS (ny 1 * nC s) (ZL s 1) fun a => 3 * a * ↑(n ^ 3)) + GS (ny 0 * nC s) (ZL s 0) (MM φ) + (GS (ny 0 * nC s) (ZL s 0) fun a => Pair φ ↑(PK a ((2 * σ) • F))) / 2 + δ * ↑n ^ 3
  have k (φ : Sm (Conf (n^3))) : Pair φ ((2*σ)•F).f = 2*σ*Pair φ F := Pair_mul _ _
  have a {ψ : Sm (Conf (n^3))} (s : St (n^3/2) ψ) : |σ*Pair ψ F| ≤ 1e-10*Pair ψ ws := by
    have := (B s).2.2; grw [← t1, ← s1, ← le_abs_self C, abs_mul, hC s.1, abs_of_nonneg s0]; /-> this : 0 ≤ Pair ψ ws  ⊢ σ * (C * Pair ψ ws) ≤ C * σ * Pair ψ ws -/ linarith
  rw [k, k] at k1
  --> k1 : EC n φ + 2 * σ * Pair φ ↑F / 2 ≤ EC n ψ + 2 * σ * Pair ψ ↑F / 2 + δ * ↑n ^ 3
  replace d1 := mul_le_mul_of_nonneg_right d1 n3.le
  --> d1 : δ * ↑n ^ 3 ≤ γ * ↑n ^ 3
  have m : EC n φ ≤ -0.045481*n^3 := by linarith only [k1, abs_le.1 (a st), abs_le.1 (a su), B st, B su, l, n3, d1, mul_le_mul_of_nonneg_right g1 n3.le]
  have w : Pair φ ws ≤ 160*n^3 := by linarith only [B su, m, n3]
  refine ⟨φ, su, by rw [← e]; linarith only [k1], ?_⟩
  --> ⊢ (par s 6 + γ) * ↑n ^ 3 ≤ sg1 s * (↑n ^ 3 + Pair φ interference)
  grw [hE su.1 σ s0, w, s1] at k2
  --> k2 : … ≤ … + E * (2 * t * (160 * ↑n ^ 3)) / 2 + δ * ↑n ^ 3
  linear_combination c φ su (by linarith only [m, n3]) + k2 + par s 0*m + d1 + (n:ℝ)^3*t2 + (n:ℝ)^3*g2
theorem lower (H : Facts) {b} (l : b < par 0 6) : Claim b := by
  obtain ⟨t, t0, γ, g0, h⟩ := core H two_pos
  --> t : ℝ;  t0 : t > 0;  γ : ℝ;  g0 : γ > 0
  --> h : ∀ᶠ (n : ℕ) in atTop, ∀ (σ : ℝ), 0 ≤ σ → σ ≤ t → ∀ (δ : ℝ), 0 < δ → δ ≤ γ → ∀ (ψ : Sm (Conf (n ^ 3))), St (n ^ 3 / 2) ψ → EC n ψ ≤ -454813e-7 * ↑n ^ 3 → ∃ φ, St (n ^ 3 / 2) φ ∧ EC n φ + σ * Pair φ interference ≤ EC n ψ + σ * Pair ψ interference + δ * ↑n ^ 3 ∧ (par 0 6 + γ) * ↑n ^ 3 ≤ sg1 0 * (↑n ^ 3 + Pair φ interference)
  obtain ⟨ε, e0, e1, e2, e3⟩ : ∃ ε > 0, ε ≤ γ ∧ ε ≤ t*γ/2 ∧ ε ≤ 1e-7 := ⟨min γ (min (t*γ/2) 1e-7), by positivity, by simp⟩
  refine (claim_iff b).2 ⟨ε, e0, ?_⟩
  --> ⊢ ∀ᶠ (n : ℕ) in atTop, ∀ (ψ : Sm (Conf (n ^ 3))), St (n ^ 3 / 2) ψ → (∀ (φ : Sm (Conf (n ^ 3))), St (n ^ 3 / 2) φ → EC n ψ ≤ EC n φ + ε * ↑n ^ 3) → ↑n ^ 3 * b ≤ ↑n ^ 3 + Pair ψ interference
  filter_upwards [h, hf] with n h ⟨χ, a, c⟩ ψ s m
  --> n : ℕ
  --> h : ∀ (σ : ℝ), 0 ≤ σ → σ ≤ t → ∀ (δ : ℝ), 0 < δ → δ ≤ γ → ∀ (ψ : Sm (Conf (n ^ 3))), St (n ^ 3 / 2) ψ → EC n ψ ≤ -454813e-7 * ↑n ^ 3 → ∃ φ, St (n ^ 3 / 2) φ ∧ EC n φ + σ * Pair φ interference ≤ EC n ψ + σ * Pair ψ interference + δ * ↑n ^ 3 ∧ (par 0 6 + γ) * ↑n ^ 3 ≤ sg1 0 * (↑n ^ 3 + Pair φ interference)
  --> χ : Sm (Conf (n ^ 3));  a : St (n ^ 3 / 2) χ;  c : EC n χ ≤ -454815e-7 * ↑n ^ 3
  --> ψ : Sm (Conf (n ^ 3));  s : St (n ^ 3 / 2) ψ
  --> m : ∀ (φ : Sm (Conf (n ^ 3))), St (n ^ 3 / 2) φ → EC n ψ ≤ EC n φ + ε * ↑n ^ 3
  have n3 : (0:ℝ) ≤ n^3 := by positivity
  obtain ⟨φ, u, k1, k2⟩ := h t t0.le le_rfl ε e0 e1 ψ s (by linarith [m χ a, mul_le_mul_of_nonneg_right e3 n3])
  --> φ : Sm (Conf (n ^ 3));  u : St (n ^ 3 / 2) φ
  --> k1 : EC n φ + t * Pair φ interference ≤ EC n ψ + t * Pair ψ interference + ε * ↑n ^ 3
  --> k2 : (par 0 6 + γ) * ↑n ^ 3 ≤ sg1 0 * (↑n ^ 3 + Pair φ interference)
  rw [sg1, if_pos rfl] at k2
  --> k2 : (par 0 6 + γ) * ↑n ^ 3 ≤ 1 * (↑n ^ 3 + Pair φ interference)
  exact le_of_mul_le_mul_left (by linear_combination k1 + t*k2 + m φ u + 2*(n:ℝ)^3*e2 + t*n^3*l.le) t0
theorem upper (H : Facts) {b} (l : -b < par 1 6) : ¬Claim b := by
  obtain ⟨t, t0, γ, g0, h⟩ := core H one_lt_two
  --> t : ℝ;  t0 : t > 0;  γ : ℝ;  g0 : γ > 0
  --> h : ∀ᶠ (n : ℕ) in atTop, ∀ (σ : ℝ), 0 ≤ σ → σ ≤ t → ∀ (δ : ℝ), 0 < δ → δ ≤ γ → ∀ (ψ : Sm (Conf (n ^ 3))), St (n ^ 3 / 2) ψ → EC n ψ ≤ -454813e-7 * ↑n ^ 3 → ∃ φ, St (n ^ 3 / 2) φ ∧ EC n φ + σ * Pair φ interference ≤ EC n ψ + σ * Pair ψ interference + δ * ↑n ^ 3 ∧ (par 1 6 + γ) * ↑n ^ 3 ≤ sg1 1 * (↑n ^ 3 + Pair φ interference)
  rw [claim_iff]; rintro ⟨ε, e0, c⟩
  --> ε : ℝ;  e0 : 0 < ε
  --> c : ∀ᶠ (n : ℕ) in atTop, ∀ (ψ : Sm (Conf (n ^ 3))), St (n ^ 3 / 2) ψ → (∀ (φ : Sm (Conf (n ^ 3))), St (n ^ 3 / 2) φ → EC n ψ ≤ EC n φ + ε * ↑n ^ 3) → ↑n ^ 3 * b ≤ ↑n ^ 3 + Pair ψ interference
  --> ⊢ False
  obtain ⟨n, h, c, ⟨χ, a, d⟩, B, n0⟩ := (h.and (c.and (hf.and ((base one_pos).and (eventually_gt_atTop 0))))).exists
  --> n : ℕ
  --> h : ∀ (σ : ℝ), 0 ≤ σ → σ ≤ t → ∀ (δ : ℝ), 0 < δ → δ ≤ γ → ∀ (ψ : Sm (Conf (n ^ 3))), St (n ^ 3 / 2) ψ → EC n ψ ≤ -454813e-7 * ↑n ^ 3 → ∃ φ, St (n ^ 3 / 2) φ ∧ EC n φ + σ * Pair φ interference ≤ EC n ψ + σ * Pair ψ interference + δ * ↑n ^ 3 ∧ (par 1 6 + γ) * ↑n ^ 3 ≤ sg1 1 * (↑n ^ 3 + Pair φ interference)
  --> c : ∀ (ψ : Sm (Conf (n ^ 3))), St (n ^ 3 / 2) ψ → (∀ (φ : Sm (Conf (n ^ 3))), St (n ^ 3 / 2) φ → EC n ψ ≤ EC n φ + ε * ↑n ^ 3) → ↑n ^ 3 * b ≤ ↑n ^ 3 + Pair ψ interference
  --> χ : Sm (Conf (n ^ 3));  a : St (n ^ 3 / 2) χ;  d : EC n χ ≤ -454815e-7 * ↑n ^ 3
  --> B : ∀ (ψ : Sm (Conf (n ^ 3))), St (n ^ 3 / 2) ψ → Kin ψ + Pair ψ ws / 2 ≤ EC n ψ + (1e-2 / √π + 5000 * rho * π + 1) * ↑n ^ 3
  --> n0 : 0 < n
  have n3 : (0:ℝ) < n^3 := by positivity
  let S := EC n '' {ψ : Sm (Conf (n^3)) | St (n^3/2) ψ}
  have lo φ (s : St (N := n^3) (n^3/2) φ) : sInf S ≤ EC n φ := csInf_le ⟨-80*n^3, by
    --> φ : Sm (Conf (n ^ 3));  s : St (n ^ 3 / 2) φ  ⊢ -80 * ↑n ^ 3 ∈ lowerBounds S
    rintro _ ⟨φ, s, rfl⟩; have := B φ s; grw [c60] at this; linarith [s.1.kin, gd_ws.nn s.1 ws_nn]⟩ ⟨φ, s, rfl⟩
  obtain ⟨_, ⟨ψ, s, rfl⟩, m⟩ := exists_lt_of_csInf_lt (s := S) (b := min (sInf S+ε/2*n^3) (-0.0454813*n^3)) ⟨_, χ, a, rfl⟩ (lt_min (by linarith [mul_pos e0 n3]) (by linarith [lo χ a]))
  --> ψ : Sm (Conf (n ^ 3));  s : ψ ∈ {ψ | St (n ^ 3 / 2) ψ}
  --> m : EC n ψ < min (sInf S + ε / 2 * ↑n ^ 3) (-454813e-7 * ↑n ^ 3)
  rw [lt_min_iff] at m
  --> m : EC n ψ < sInf S + ε / 2 * ↑n ^ 3 ∧ EC n ψ < -454813e-7 * ↑n ^ 3
  obtain ⟨φ, u, k1, k2⟩ := h 0 le_rfl t0.le (min γ (ε/2)) (by positivity) (by simp) ψ s m.2.le
  --> φ : Sm (Conf (n ^ 3));  u : St (n ^ 3 / 2) φ
  --> k1 : EC n φ + 0 * Pair φ interference ≤ EC n ψ + 0 * Pair ψ interference + min γ (ε / 2) * ↑n ^ 3
  --> k2 : (par 1 6 + γ) * ↑n ^ 3 ≤ sg1 1 * (↑n ^ 3 + Pair φ interference)
  grw [min_le_right] at k1
  --> k1 : EC n φ + 0 * Pair φ interference ≤ EC n ψ + 0 * Pair ψ interference + ε / 2 * ↑n ^ 3
  rw [sg1, if_neg one_ne_zero] at k2
  --> k2 : (par 1 6 + γ) * ↑n ^ 3 ≤ -1 * (↑n ^ 3 + Pair φ interference)
  linarith [c φ u fun χ a => by linarith [lo χ a], mul_pos g0 n3, mul_lt_mul_of_pos_right l n3]
end
end J
end

theorem main : Facts → Claim (0.648411) ∧ ¬Claim (1.160353) :=
  fun H => ⟨J.lower H H.2.2.2.2.1.2.1, J.upper H H.2.2.2.2.1.2.2⟩
```
